# The two-dimensional Wigner crystal: bounds proved in Lean

## Problem

I want rigorous lower and upper bounds on the ground-state energy of the two-dimensional electron gas at a density low enough that it forms a Wigner crystal, in hartree per electron. There is one electron for each 60° rhombus of side 76.18 bohr, so the Wigner–Seitz radius is 40 bohr. You may not assume that the electrons form a lattice. The electrons are nonrelativistic, have spin 1/2 and repel as 1/r, and a rigid, uniform positive background makes the system neutral. The energy includes the background's own. The n² electrons move in a plane, and the background covers n × n cells of it, in the limit of large n.

## Result

The exact value is between -0.02482012 and -0.02431705. The bounds differ by 2% of the size of the lower one.

## The claim in Lean 4

```lean
import Mathlib

open MeasureTheory

abbrev Space := EuclideanSpace ℝ (Fin 2)

/-- `ψ` is a normalised state of `N` electrons, of which the first `up` have spin up. -/
def IsState (N up : ℕ) (ψ : (Fin N → Space) → ℝ) : Prop :=
  ContDiff ℝ (⊤ : ℕ∞) ψ ∧ HasCompactSupport ψ ∧
    (∀ i j : Fin N, i ≠ j → (i.val < up ↔ j.val < up) → ∀ x, ψ (x ∘ Equiv.swap i j) = -ψ x) ∧
    ∫ x, ψ x ^ 2 = 1

noncomputable def kinetic {N : ℕ} (ψ : (Fin N → Space) → ℝ) : ℝ :=
  1 / 2 * ∫ x, ∑ i, ∑ k, fderiv ℝ ψ x (Pi.single i (EuclideanSpace.single k 1)) ^ 2

/-- The mean energy of `ψ`, if particles at `x` have the potential energy `V x`. -/
noncomputable def energy {N : ℕ} (V ψ : (Fin N → Space) → ℝ) : ℝ :=
  kinetic ψ + ∫ x, V x * ψ x ^ 2

/-- The edges of a cell, which has one electron and a unit of uniform positive charge. -/
noncomputable def edge : Fin 2 → Space :=
  ![!₂[76.18, 0], !₂[38.09, 38.09 * √3]]

/-- The electric potential at `r` of the positive charge in `n` cells along each edge. -/
noncomputable def background (n : ℕ) (r : Space) : ℝ :=
  ∫ t in Set.Icc (0 : Fin 2 → ℝ) (fun _ => n), 1 / ‖r - ∑ k, t k • edge k‖

/-- The Coulomb energy of electrons at `x` and of that positive charge. -/
noncomputable def coulomb {N : ℕ} (n : ℕ) (x : Fin N → Space) : ℝ :=
  (∑ i, ∑ j ∈ Finset.Iio i, 1 / ‖x i - x j‖) - (∑ i, background n (x i)) +
    (∫ t in Set.Icc (0 : Fin 2 → ℝ) (fun _ => n), background n (∑ k, t k • edge k)) / 2

/-- At every large enough size, every state's energy per electron is at least `bound`. -/
def Claim (bound : ℝ) : Prop :=
  ∀ᶠ n : ℕ in Filter.atTop, ∀ ψ, IsState (n ^ 2) (n ^ 2 / 2) ψ →
    n ^ 2 * bound ≤ energy (coulomb n) ψ
```

## Numerical facts

These assertions were checked in ball arithmetic. The proof assumes them, as the proposition `Facts` about exact real numbers, with their definitions in the namespace `Numerics`. A body of `...` stands for an array in the certificate.

```python
# ---- Lower bound ----
# Radial functions are sums of atoms r^l exp(-a r^2) (1 + r^2/512^2)^-p, enclosed on pieces of the half-line.
def nP() -> Nat: ...
def nW() -> Nat: ...
def nU() -> Nat: ...
def nX() -> Nat: ...
def nRP() -> Nat: ...
def nE() -> Nat: ...
def nR() -> Nat: ...
def nM() -> Nat: ...
def nB() -> Nat: ...
def wa(i: Nat) -> Nat: ...
def wm(i: Nat) -> Nat: ...
def f0(i: Nat) -> Nat: ...
def fl(i: Nat) -> Nat: ...
def fwd(i: Nat) -> Nat: ...
def node(i: Nat, j: Nat) -> Nat: ...
def me(i: Nat, j: Nat, k: Nat) -> Nat: ...
def qp(i: Nat) -> Nat: ...
def dv(i: Nat) -> Nat: ...
def rk(i: Nat) -> Nat: ...
def bt(i: Nat) -> Nat: ...
def bn(i: Nat) -> Nat: ...
def bk(i: Nat) -> Nat: ...
def bv(i: Nat) -> Nat: ...
def bp(i: Nat) -> Nat: ...
def b1(i: Nat) -> Nat: ...
def b2(i: Nat) -> Nat: ...
def b3(i: Nat) -> Nat: ...
def eld(i: Nat) -> Nat: ...
def ehd(i: Nat) -> Nat: ...
def ewd(i: Nat) -> Nat: ...
def eud(i: Nat) -> Nat: ...
def erd(i: Nat) -> Nat: ...
def g0(i: Nat) -> Nat: ...
def gn(i: Nat) -> Nat: ...
def gt(i: Nat, j: Nat) -> Nat: ...
def tinv(i: Nat, j: Nat) -> Nat: ...
def alpha(i: Nat) -> Real: ...
def shift() -> Real: ...
def fcd(i: Nat) -> Real: ...
def cut(i: Nat) -> Real: ...
def lw(i: Nat, j: Nat, k: Nat) -> Real: ...
def loc(i: Nat, j: Nat) -> Real: ...
def ds(i: Nat) -> Real: ...
def cb(i: Nat) -> Real: ...
def ecd(i: Nat) -> Real: ...
def emd(i: Nat) -> Real: ...
def low() -> Real: ...
def aa(a: Nat) -> Nat:
    return a % 64
def ab(a: Nat) -> Nat:
    return a // 64 % 64
def ap(a: Nat) -> Nat:
    return a // 4096 % 8
def al(a: Nat) -> Real:
    return abs(alpha(a // 32768))
def wl(w: Nat) -> Nat:
    return aa(wa(w)) + ab(wa(w))
@table(nW())
def wc(w: Nat) -> Real:
    return (1 / (32 * al(wa(w)))) ** (wl(w) + 1) if wm(w) == 2 else 1
@table(nW())
def ws(w: Nat) -> Real:
    return 1 / (1024 * al(wa(w))) - shift() if wm(w) == 2 else al(wa(w))
@table(nW())
def wp(w: Nat) -> Real:
    return real(ap(wa(w))) - 2 if wm(w) == 1 else real(ap(wa(w)))
def fw(u: Nat, k: Nat) -> Nat:
    return fwd(f0(u) + k)
def fc(u: Nat, k: Nat) -> Real:
    return fcd(f0(u) + k)
be = 1 / 262144
def der(n: Nat, l: Nat, p: Real, a: Real, b: Real, r: Real) -> Real:
    return r ** l if n == 0 else l * der(n - 1, l - 1, p, a, b, r) + a * der(n - 1, l + 1, p, a, b, r) + (0 if p == 0 else p * b * der(n - 1, l + 1, p + 1, a, b, r))
def atom(n: Nat, l: Nat, p: Real, s: Real, r: Real) -> Real:
    return der(n, l, p, -(2 * s), -(2 * be / (1 + be * r ** 2)), r) * exp(-s * r ** 2 - p * log(1 + be * r ** 2))
def atomb(l: Nat, p: Real, s: Real, lo: Real, hi: Real) -> Real:
    return der(4, l, abs(p), 2 * s, 2 * be / (1 + be * lo ** 2), hi) * exp(-s * lo ** 2 - min(p * log(1 + be * lo ** 2), p * log(1 + be * hi ** 2)))
@table(nP() + 1, nW(), 5)
def AT(p: Nat, w: Nat, n: Nat) -> Real:
    return wc(w) * (atom(0, wl(w), wp(w), ws(w), cut(p)) if p == nP() else atomb(wl(w), wp(w), ws(w), cut(p), cut(p + 1)) if n == 4 else atom(n, wl(w), wp(w), ws(w), (cut(p) + cut(p + 1)) / 2))
def FD(p: Nat, u: Nat, n: Nat) -> Real:
    return sum(fc(u, k) * AT(p, fw(u, k), n) for k in range(fl(u)))
def fin(p: Nat, u: Nat, c: Nat, h: Real) -> Real:
    return FD(p, u, 0) if c == 0 else h * FD(p, u, 1) if c == 1 else h ** 2 * FD(p, u, 2) / 2 if c == 3 else h ** 2 * (h * (abs(FD(p, u, 3)) + h * sum(abs(fc(u, k) * AT(p, fw(u, k), 4)) for k in range(fl(u)))))
def tl(w: Nat, c: Nat, x: Real) -> Real:
    return (x if c == 0 else 0) if wl(w) == 0 and wp(w) == 0 and ws(w) == 0 else (abs(x) if c == 2 else 0)
def UQ(p: Nat, u: Nat, c: Nat) -> Real:
    return (sum(tl(fw(u, k), c, fc(u, k) * AT(p, fw(u, k), 0)) for k in range(fl(u))) if p == nP() else fin(p, u, c, (cut(p + 1) - cut(p)) / 2)) if u < nU() else 0 if c == 2 else sum(lw(p, c, k) * loc(u - nU(), node(p, k)) for k in range(6))
@table(nP() + 1, nX(), 4)
def UT(p: Nat, u: Nat, c: Nat) -> Real:
    return UQ(p, u, c)
def UU(p: Nat, u: Nat, c: Nat) -> Real:
    return UT(p, u, c) if u < nX() else UQ(p, u, c)
assert cut(0) == 0 and 0 < cut(nP()) and all(0 <= cut(p) and cut(p) < cut(p + 1) for p in range(nP()))
assert all(0 <= ws(fw(u, k)) and wl(fw(u, k)) <= 2 * ws(fw(u, k)) * cut(nP()) ** 2 + 2 * min(wp(fw(u, k)), wp(fw(u, k)) * (1 - 1 / (1 + be * cut(nP()) ** 2))) for u in range(nU()) for k in range(fl(u)))

# A monomial in an electron's 16 marks is coded as a product of primes.
def pr(v: Nat) -> Nat:
    return v * v + v + 17
def cj(v: Nat) -> Nat:
    return v if v < 4 else v + 1 if v % 2 == 0 else v - 1
@table(nM(), 2)
def code(m: Nat, s: Nat) -> Nat:
    return prod(pr(v) ** me(m, s, v) for v in range(16))
@table(nM(), 2)
def codc(m: Nat, s: Nat) -> Nat:
    return prod(pr(cj(v)) ** me(m, s, v) for v in range(16))
def dec(m: Nat, s: Nat, k: Nat) -> Nat:
    return prod(pr(v) ** (me(m, s, v) - (1 if v == k else 0)) for v in range(16))
def QP(m: Nat, s: Nat) -> Nat:
    return sum(me(m, s, v) * qp(v) for v in range(16))
def QN(m: Nat, s: Nat) -> Nat:
    return sum(me(m, s, v) * qp(cj(v)) for v in range(16))
def mat(k: Nat, x: Nat, y: Nat, m: Nat) -> Nat:
    return 1 if k == rk(m) and (x == code(m, 0) and y == code(m, 1) or x == code(m, 1) and y == code(m, 0) or x == codc(m, 0) and y == codc(m, 1) or x == codc(m, 1) and y == codc(m, 0)) else 0
def el(b: Nat, i: Nat) -> Nat:
    return eld(b1(b) + i)
def eh(b: Nat, i: Nat) -> Nat:
    return ehd(b1(b) + i)
def em(b: Nat, i: Nat) -> Real:
    return emd(b1(b) + i)
def eu(b: Nat, i: Nat, j: Nat) -> Nat:
    return eud(b2(b) + i * bn(b) + j)
def er(b: Nat, i: Nat, j: Nat) -> Nat:
    return erd(b2(b) + i * bn(b) + j) % nR()
def ec(b: Nat, i: Nat, j: Nat) -> Real:
    return ecd(b2(b) + i * bn(b) + j)
# Groups of terms: 0 squares, 1 squares times a positive weight, 2 definitions of marks, 3 positive-definite kernel, 4 divergence, 5 energy.
def ns(b: Nat) -> Nat:
    return 1 if bt(b) == 0 else 7 if bt(b) == 3 else 36 if bt(b) == 4 else 3
def gram(b: Nat, i: Nat, j: Nat, s: Nat) -> Nat:
    return code(el(b, i), s) * codc(el(b, j), s)
def hv(b: Nat, i: Nat, j: Nat) -> Nat:
    return (0 if eh(b, j) == 0 else cj(bv(b))) if eh(b, i) == 0 else (bv(b) if eh(b, j) == 0 else 0)
def hc(b: Nat, i: Nat, j: Nat) -> Real:
    return (cb(bv(b)) if eh(b, j) == 0 else 1) if eh(b, i) == 0 else (1 if eh(b, j) == 0 else cb(bv(b)))
def dn(v: Nat, s: Nat) -> Nat:
    return pr(v) if s == 0 else 1 if s == 1 else pr(0)
def dc(v: Nat, k: Nat, s: Nat) -> Real:
    return (-1 if v == 0 else 1) if s == 0 else (real(1) if v == 0 else 0) if s == 1 else (-1 if k == 0 else 0)
def LP(b: Nat, i: Nat, j: Nat) -> Nat:
    return QN(el(b, i), 0) + QP(el(b, j), 0)
rho = 1 / (76.18 * (38.09 * sqrt(3)))
def K0(b: Nat, i: Nat, j: Nat) -> Real:
    return ec(b, i, j) * sum(fc(eu(b, i, j), k) for k in range(fl(eu(b, i, j)))) if LP(b, i, j) == LP(b, j, i) else 0
def KI(b: Nat, i: Nat, j: Nat) -> Real:
    return rho * ec(b, i, j) * sum(fc(eu(b, i, j), k) * (pi / al(wa(fw(eu(b, i, j), k)))) for k in range(fl(eu(b, i, j)))) if LP(b, i, j) == LP(b, j, i) else 0
def sel(c: Nat, k: Nat, x: Nat, y: Nat, u: Nat, v: Nat) -> Nat:
    return k if c == 0 else x if c == 1 else y if c == 2 else u if c == 3 else v
def t3(b: Nat, i: Nat, j: Nat, s: Nat, c: Nat) -> Nat:
    return sel(c, 0, code(el(b, i), 0), codc(el(b, j), 0), eu(b, i, j), 16) if s == 0 else sel(c, 1, gram(b, i, j, 0) if s == 1 else code(el(b, i), 0) if s == 2 else codc(el(b, j), 0) if s == 3 else 1 if s == 4 else gram(b, i, i, 0) if s == 5 else gram(b, j, j, 0), 1, 16, 16)
def t4(m: Nat, u: Nat, s: Nat, c: Nat) -> Nat:
    return sel(c, 0, dec(m, 0, s) * pr(dv(s)), code(m, 1), u, 16) if s < 16 else sel(c, 0, code(m, 0), dec(m, 1, s - 16) * pr(0), u, dv(s - 16)) if s < 32 else sel(c, 0, code(m, 0) * pr(7), code(m, 1), u, 16) if s == 32 else sel(c, 0, code(m, 0), code(m, 1) * pr(0), u, 7) if s == 33 else sel(c, 0, code(m, 0) * pr(5), code(m, 1), u, 16) if s == 34 else sel(c, 0, code(m, 0), code(m, 1), u + 1, 16)
def dz(v: Nat) -> Real:
    return 0 if v == 0 else ds(v)
def dg(m: Nat, s: Nat) -> Real:
    return -ds(0) * sum(me(m, s, v) for v in range(16))
def c4(m: Nat, s: Nat) -> Real:
    return me(m, 0, s) * dz(s) if s < 16 else me(m, 1, s - 16) * dz(s - 16) if s < 32 else dg(m, 0) if s == 32 else dg(m, 1) if s == 33 else 1 / 16 if s == 34 else 1
tiny = 1 / 1000000000000000000
def c3(b: Nat, i: Nat, j: Nat, s: Nat) -> Real:
    return -((-1) ** (LP(b, j, i) - LP(b, i, j)) * (-1) ** LP(b, j, j) * ec(b, i, j)) if s == 0 else -K0(b, i, j) if s == 1 else KI(b, i, j) * em(b, j) if s == 2 else KI(b, i, j) * em(b, i) if s == 3 else -KI(b, i, j) * em(b, i) * em(b, j) - 3 * tiny if s == 4 else -tiny
def tn(b: Nat, i: Nat, j: Nat, s: Nat, c: Nat) -> Nat:
    return sel(c, bk(b), gram(b, i, j, 0), gram(b, i, j, 1), eu(b, i, j), 16) if bt(b) == 0 else sel(c, bk(b), pr(0) ** bp(b) * gram(b, i, j, 0) * dn(hv(b, i, j), s), gram(b, i, j, 1), eu(b, i, j), hv(b, i, j) if s == 2 else 16) if bt(b) == 1 else sel(c, 0 if s == 2 else 1, code(el(b, i), 0) * dn(bv(b), s), 1, eu(b, i, j) if s == 2 else 16, 16) if bt(b) == 2 else t3(b, i, j, s, c) if bt(b) == 3 else t4(el(b, i), eu(b, i, j), s, c) if bt(b) == 4 else sel(c, 0, 1, 1, 17, 16) if s == 0 else sel(c, 1, pr(4) * pr(5) if s == 1 else 1, 1, 16, 16)
def tc(b: Nat, i: Nat, j: Nat, s: Nat) -> Real:
    return -ec(b, i, j) if bt(b) == 0 else -ec(b, i, j) * hc(b, i, j) * dc(hv(b, i, j), bk(b), s) if bt(b) == 1 else ec(b, i, j) * dc(bv(b), 0, s) if bt(b) == 2 else c3(b, i, j, s) if bt(b) == 3 else c4(el(b, i), s) if bt(b) == 4 else 1 if s == 0 else 1 / 512 if s == 1 else -low() - (1 / 512 + rho * pi * (512 + 1 / 1024) + 1e-14) / sqrt(pi)
@table(g0(nR()), 5)
def GN(t: Nat, c: Nat) -> Nat:
    return tn(gt(0, t), gt(1, t), gt(2, t), gt(3, t), c)
@table(g0(nR()))
def GC(t: Nat) -> Real:
    return tc(gt(0, t), gt(1, t), gt(2, t), gt(3, t))
def amp(p: Nat, u: Nat) -> Real:
    return abs(UU(p, u, 0)) + abs(UU(p, u, 1)) + abs(UU(p, u, 3))
def emul(p: Nat, u: Nat, v: Nat, c: Nat) -> Real:
    return UU(p, u, c) if v == 16 else UU(p, u, 0) * UU(p, v, 0) if c == 0 else UU(p, u, 0) * UU(p, v, 1) + UU(p, u, 1) * UU(p, v, 0) if c == 1 else UU(p, u, 0) * UU(p, v, 3) + UU(p, u, 1) * UU(p, v, 1) + UU(p, u, 3) * UU(p, v, 0) if c == 3 else abs(UU(p, u, 1) * UU(p, v, 3) + UU(p, u, 3) * UU(p, v, 1)) + abs(UU(p, u, 3) * UU(p, v, 3)) + (amp(p, u) + UU(p, u, 2)) * UU(p, v, 2) + UU(p, u, 2) * amp(p, v)
def sc(x: Real, c: Nat) -> Real:
    return abs(x) if c == 2 else x
def RQ(p: Nat, m: Nat, c: Nat) -> Real:
    return sum(sc(GC(g0(m) + k), c) * emul(p, GN(g0(m) + k, 3), GN(g0(m) + k, 4), c) for k in range(gn(m)))
@table(nP() + 1, nRP(), 4)
def RT(p: Nat, m: Nat, c: Nat) -> Real:
    return RQ(p, m, c)
def RW(p: Nat, m: Nat, c: Nat) -> Real:
    return RT(p, m, c) if m < nRP() else RQ(p, m, c)
def ti(c: Nat, b: Nat, i: Nat, j: Nat, s: Nat) -> Nat:
    return tinv(c, b3(b) + (i * bn(b) + j) * ns(b) + s)
def gti(c: Nat, b: Nat, i: Nat, j: Nat, s: Nat) -> Nat:
    return gt(c, g0(ti(0, b, i, j, s)) + ti(1, b, i, j, s))
def back(m: Nat, k: Nat, b: Nat, i: Nat, j: Nat, s: Nat) -> Nat:
    return 1 if b < nB() and i < bn(b) and j < bn(b) and s < ns(b) and ti(0, b, i, j, s) == m and ti(1, b, i, j, s) == k else 0
assert all(ti(0, b, i, j, s) < nR() and ti(1, b, i, j, s) < gn(ti(0, b, i, j, s)) and gti(0, b, i, j, s) == b and gti(1, b, i, j, s) == i and gti(2, b, i, j, s) == j and gti(3, b, i, j, s) == s or tc(b, i, j, s) == 0 for b in range(nB()) for i in range(bn(b)) for j in range(bn(b)) for s in range(ns(b)))
assert all(back(m, k, gt(0, g0(m) + k), gt(1, g0(m) + k), gt(2, g0(m) + k), gt(3, g0(m) + k)) == 1 and mat(GN(g0(m) + k, 0), GN(g0(m) + k, 1), GN(g0(m) + k, 2), m) == 1 for m in range(nR()) for k in range(gn(m)))
@table(nR())
def cnt(m: Nat) -> Real:
    return sum(1 if bt(b) == 0 and er(b, i, j) == m else 0 for b in range(nB()) for i in range(bn(b)) for j in range(bn(b)))
assert 0 < nR() and all(0 < cnt(m) for m in range(nR()))
def XX(p: Nat, b: Nat, i: Nat, j: Nat, c: Nat) -> Real:
    return sc(ec(b, i, j), c) * UU(p, eu(b, i, j) + (1 if bt(b) == 3 else 0), c) + (RW(p, er(b, i, j), c) / cnt(er(b, i, j)) if bt(b) == 0 else 0)
@table(nP() + 1, nE())
def ET(p: Nat, e: Nat) -> Real:
    return exp(loc(ewd(e), node(p, 0)))
def EW(p: Nat, e: Nat) -> Real:
    return ET(p, e) if e < nE() else 1
def slack(p: Nat, b: Nat, i: Nat) -> Real:
    return sum((XX(p, b, i, k, 2) + XX(p, b, k, i, 2)) * EW(p, b1(b) + k) for k in range(bn(b))) / (2 * EW(p, b1(b) + i))
assert all(not (bt(b) < 2 or bt(b) == 3) or (bk(b) != 0 and p != 0) or all(psd(bn(b), lambda i, j: XX(p, b, i, j, 0) + (XX(p, b, i, j, 3) + XX(p, b, i, j, 1) if s == 0 else XX(p, b, i, j, 3) - XX(p, b, i, j, 1) if s == 1 else XX(p, b, i, j, 1) * 0.5 if s == 2 else -XX(p, b, i, j, 1) * 0.5) - (slack(p, b, i) if i == j else 0)) for s in range(4)) for p in range(nP() + 1) for b in range(nB()))
assert all(v == 0 or 0 <= cb(v) and amp(p, v + 19) + UU(p, v + 19, 2) <= cb(v) * (UU(p, 19, 0) - abs(UU(p, 19, 1)) - abs(UU(p, 19, 3)) - UU(p, 19, 2)) for p in range(nP() + 1) for v in range(16))
# The structure of each group. These functions count violations.
def isf(u: Nat, m: Nat, x: Nat, y: Nat) -> Nat:
    return (u + 1 - nU()) + sum(0 if wm(fw(u, k)) == m and aa(wa(fw(u, k))) + y == ab(wa(fw(u, k))) + x else 1 for k in range(fl(u)))
def same(u: Nat, v: Nat) -> Nat:
    return (0 if fl(u) == fl(v) else 1) + sum(0 if fc(u, k) == fc(v, k) and wa(fw(u, k)) == wa(fw(v, k)) else 1 for k in range(fl(v)))
def da(a: Nat, t: Nat) -> Nat:
    return a - 1 if t == 0 else a + 64 if t == 1 else a + 4160
def db(a: Nat, t: Nat) -> Real:
    return aa(a) if t == 0 else -al(a) if t == 1 else -be * ap(a)
def fib(u: Nat, v: Nat, c: Real, a: Nat) -> Real:
    return sum(fc(u, k) * db(wa(fw(u, k)), t) if da(wa(fw(u, k)), t) == a else 0 for k in range(fl(u)) for t in range(3)) - sum(c * fc(v, k) if wa(fw(v, k)) == a else 0 for k in range(fl(v)))
def isd(u: Nat, v: Nat, c: Real) -> Nat:
    return sum(0 if ab(wa(fw(u, k))) < 63 and ap(wa(fw(u, k))) < 7 and fib(u, v, c, da(wa(fw(u, k)), t)) == 0 else 1 for k in range(fl(u)) for t in range(3)) + sum(0 if fib(u, v, c, wa(fw(v, k))) == 0 else 1 for k in range(fl(v)))
assert 17 < nU() and fl(16) == 1 and fc(16, 0) == 1 and wa(fw(16, 0)) == 0 and wm(fw(16, 0)) == 0 and alpha(0) == 0
assert dv(0) == 7 and cb(0) == 1 and 0 < cb(1) and 2 <= nB() and bt(0) == 5 and bn(0) == 1 and bt(1) == 3 and bk(1) == 0
assert all(isf(v, 0, qp(v), qp(cj(v))) == 0 and isf(dv(v), 0, qp(v), qp(cj(v)) + 1) == 0 and isd(v, dv(v), ds(v)) == 0 and fl(cj(v)) == fl(v) and all(fc(cj(v), k) == fc(v, k) and wc(fw(cj(v), k)) == wc(fw(v, k)) and wl(fw(cj(v), k)) == wl(fw(v, k)) and wp(fw(cj(v), k)) == wp(fw(v, k)) and ws(fw(cj(v), k)) == ws(fw(v, k)) for k in range(fl(v))) for v in range(16))
assert all(bv(b) < 16 and bv(b) != 4 and bv(b) != 5 and (b < 2 or bt(b) < 3 or bt(b) == 4) for b in range(nB()))
assert all(bt(b) != 0 or mat(bk(b), gram(b, i, j, 0), gram(b, i, j, 1), er(b, i, j)) == 1 for b in range(nB()) for i in range(bn(b)) for j in range(bn(b)))
assert all(bt(b) != 2 or bn(b) == 1 and isf(eu(b, 0, 0), 1, qp(bv(b)), qp(cj(bv(b)))) == 0 and same(eu(b, 0, 0), bv(b)) == 0 and QP(el(b, 0), 0) + qp(bv(b)) == QN(el(b, 0), 0) + qp(cj(bv(b))) for b in range(nB()))
assert all(isf(eu(1, i, j), 1, LP(1, i, j), LP(1, j, i)) == 0 and isf(eu(1, i, j) + 1, 2, LP(1, i, j), LP(1, j, i)) == 0 and same(eu(1, i, j) + 1, eu(1, i, j)) == 0 and all(aa(wa(fw(eu(1, i, j), k))) == LP(1, i, j) - LP(1, j, i) and ap(wa(fw(eu(1, i, j), k))) == 0 and 0 < al(wa(fw(eu(1, i, j), k))) for k in range(fl(eu(1, i, j)))) for i in range(bn(1)) for j in range(bn(1)))
def stein(m: Nat, u: Nat) -> Nat:
    return isf(u, 1, QN(m, 0) + QN(m, 1) + 1, QP(m, 0) + QP(m, 1)) + isf(u + 1, 1, QN(m, 0) + QN(m, 1), QP(m, 0) + QP(m, 1)) + isd(u, u + 1, 1) + sum(me(m, s, 4) + me(m, s, 5) for s in range(2)) + sum(0 if me(m, 0, v) == 0 or dv(v) < 16 and dv(v) != 0 and dv(v) != 4 and dv(v) != 5 else 1 for v in range(16))
assert all(bt(b) != 4 or bn(b) == 1 and stein(el(b, 0), eu(b, 0, 0)) == 0 for b in range(nB()))
# Function 17 lies below the short-range part of 1/(2r).
def tk(i: Nat) -> Real: ...
def ck(a: Real, b: Real, n: Nat) -> Real:
    return sum((-1) ** m * (b ** 2) ** (n - m) * choose(n, m) * ((b ** (2 * m + 1) - a ** (2 * m + 1)) / (2 * m + 1)) for m in range(n + 1)) / factorial(n)
def cok(k: Nat, n: Nat, a: Real, b: Real) -> Nat:
    return 1 if fc(17, k) == 0 or wl(fw(17, k)) == 2 * n and wm(fw(17, k)) == 1 and ap(wa(fw(17, k))) == 0 and al(wa(fw(17, k))) == b ** 2 and fc(17, k) * sqrt(pi) <= ck(a, b, n) else 0
assert fl(17) == 443 and wa(fw(17, 442)) == 8192 and wm(fw(17, 442)) == 1 and fc(17, 442) * sqrt(pi) <= 512 * be ** 2 / 12 and tk(0) == 1 / 512 and all(0 <= tk(j) and tk(j) <= tk(j + 1) and all(cok(26 * j + n, n, tk(j), tk(j + 1)) == 1 for n in range(26)) for j in range(17))
assert qp(4) == qp(5) + 1 and all(16 <= dv(v) or qp(dv(v)) + qp(cj(v)) + 1 == qp(cj(dv(v))) + qp(v) for v in range(16))
assert all(isf(v + 19, 1, qp(v), qp(cj(v))) == 0 and same(v + 19, v) == 0 for v in range(16)) and 35 <= nU()

# ---- Upper bound ----
# The displacements of a 4 by 4 cell are linear in four independent blocks of 32 variables. A block's wave function is a Hermite sum.
def nK() -> Nat: ...
def nJ() -> Nat: ...
def nH() -> Nat: ...
def nL() -> Nat: ...
def hx(i: Nat, j: Nat) -> Nat: ...
def hdn(i: Nat, j: Nat) -> Nat: ...
def hpar(i: Nat) -> Nat: ...
def hvar(i: Nat) -> Nat: ...
def upto(i: Nat) -> Nat: ...
def sd(i: Nat) -> Nat: ...
def sp(i: Nat, j: Nat) -> Nat: ...
def sl(i: Nat, j: Nat) -> Nat: ...
def so(i: Nat) -> Nat: ...
def sinv(i: Nat, j: Nat) -> Nat: ...
def sup(i: Nat) -> Nat: ...
def sdf(i: Nat) -> Nat: ...
def nnb(i: Nat) -> Nat: ...
def nbr(i: Nat, j: Nat) -> Nat: ...
def raw(i: Nat) -> Real: ...
def MM(i: Nat, j: Nat, k: Nat) -> Real: ...
def AA(i: Nat, j: Nat, k: Nat, l: Nat) -> Real: ...
def xw(i: Nat, j: Nat) -> Real: ...
def X0(i: Nat) -> Real: ...
def hs(i: Nat) -> Real: ...
def hw(i: Nat) -> Real: ...
def KT() -> Real: ...
def high() -> Real: ...
@table(nK())
def hdeg(i: Nat) -> Nat:
    return sum(hx(i, l) for l in range(32))
@table(nK())
def hfac(i: Nat) -> Real:
    return prod(factorial(hx(i, l)) for l in range(32))
nrm2 = sum(raw(i) ** 2 * hfac(i) for i in range(nK()))
@table(nK())
def cc(i: Nat) -> Real:
    return raw(i) / sqrt(nrm2)
def hdist(i: Nat, j: Nat) -> Nat:
    return sum((hx(i, l) - hx(j, l)) + (hx(j, l) - hx(i, l)) for l in range(32))
assert 0 < nrm2 and all(i == j or hdist(i, j) != 0 for i in range(nK()) for j in range(nK()))
assert all(hdn(i, l) < nK() and all(hx(hdn(i, l), k) == hx(i, k) - (1 if k == l else 0) for k in range(32)) for i in range(nK()) for l in range(32))
assert all(hdeg(i) <= 5 and sd(i) <= 5 and (hdeg(i) == 0 or hpar(i) < nK() and hvar(i) < 32 and hdeg(i) == hdeg(hpar(i)) + 1 and all(hx(i, k) == hx(hpar(i), k) + (1 if k == hvar(i) else 0) for k in range(32))) for i in range(nK()))
assert all(sum(1 if sup(sp(g, n) + k) == i else 0 for n in range(sd(g) + 1) for k in range(sl(g, n))) == (1 if sum(hx(g, l) - hx(i, l) for l in range(32)) == 0 else 0) for g in range(nK()) for i in range(nK()))
def sgm(i: Nat) -> Nat: ...
assert all(sgm(sp(g, n) + k) == g and sup(sp(g, n) + k) < nK() and sdf(sp(g, n) + k) < nK() and hdeg(sdf(sp(g, n) + k)) == n and all(hx(sdf(sp(g, n) + k), l) == hx(sup(sp(g, n) + k), l) - hx(g, l) for l in range(32)) for g in range(nK()) for n in range(sd(g) + 1) for k in range(sl(g, n)))
def si(g: Nat, n: Nat, m: Nat) -> Nat:
    return so(g) + n * (n + 1) // 2 + m
assert all(sinv(0, si(g, n, m)) == sp(g, n) and sinv(1, si(g, n, m)) == sl(g, n) and sinv(2, si(g, n, m)) == m for g in range(nK()) for n in range(sd(g) + 1) for m in range(n + 1))
assert all(all(nbr(i, k) < nK() for k in range(nnb(i))) and all(sum(1 if nbr(i, k) == j else 0 for k in range(nnb(i))) == (1 if hdist(i, j) <= 2 else 0) for j in range(nK())) for i in range(nK()))
@table(sp(nK(), 0))
def cw(e: Nat) -> Real:
    return cc(sup(e)) * prod(choose(hx(sup(e), l), hx(sgm(e), l)) for l in range(32))
# Kinetic energy. AA is an approximate inverse of the transpose of the linear map.
@table(nK(), 32, 2, 32)
def hy(i: Nat, l: Nat, s: Nat, k: Nat) -> Nat:
    return (hx(i, k) - 1 if s == 0 else hx(i, k) + 1) if k == l else hx(i, k)
def hk(i: Nat, l: Nat, s: Nat) -> Real:
    return cc(i) * (hx(i, l) if s == 0 else -1) / 2
def gram1(i: Nat, l: Nat, s: Nat, j: Nat, m: Nat, t: Nat) -> Real:
    return hk(i, l, s) * hk(j, m, t) * prod(factorial(hy(i, l, s, k)) for k in range(32)) if hy(i, l, s, l) == hy(j, m, t, l) and sum(0 if hy(i, l, s, k) == hy(j, m, t, k) else 1 for k in range(32)) == 0 else 0
@table(32, 32)
def GG(l: Nat, m: Nat) -> Real:
    return sum(gram1(i, l, s, nbr(i, n), m, t) for i in range(nK()) for s in range(2) for n in range(nnb(i)) for t in range(2))
def RR(x: Nat, y: Nat, p: Nat, q: Nat) -> Real:
    return sum(sum(AA(i, j, p, l) * MM(o, q, l) for l in range(32)) if i + 1 - o % 2 == x and j + 1 - o // 2 == y else 0 for i in range(2 * nJ()) for j in range(2 * nJ()) for o in range(4)) - (1 if x == nJ() and y == nJ() and p == q else 0)
@table(2 * nJ() + 1, 2 * nJ() + 1)
def RN(x: Nat, y: Nat) -> Real:
    return sqrt(sum(RR(x, y, p, q) ** 2 for p in range(32) for q in range(32)))
epsA = sum(RN(x, y) for x in range(2 * nJ() + 1) for y in range(2 * nJ() + 1))
def kinp(p: Nat) -> Real:
    return sum(AA(i, j, p, l) * AA(i, j, p, m) * GG(l, m) for i in range(2 * nJ()) for j in range(2 * nJ()) for l in range(32) for m in range(32))
# The local lemma: a function of w by h blocks is inflated by at most 1 / (1 - dbox(w, h)) by the cutoffs.
def crs(a: Nat, k: Nat) -> Nat:
    return 1 if k == 4 and a % 4 == 3 else 0
def dbox(w: Nat, h: Nat) -> Real:
    return sum(((w + 1 + crs(a, k)) * (h + 1)) * xw(a, k) for a in range(16) for k in range(5))
dl2 = 2 * dbox(2, 2)
kin = sum(kinp(p) for p in range(32)) / (1 - dbox(2 * nJ(), 2 * nJ())) / (1 - epsA) ** 2 + 5.1 * sum((2 if k == 4 else 1) * xw(a, k) for a in range(16) for k in range(5)) / (1 - dl2)
assert 0 < epsA and show(epsA) < 1 and show(dbox(2 * nJ(), 2 * nJ())) < 1 and show(dl2) < 1 and dbox(2, 2) < 1 and dbox(3, 2) < 1 and all(0 <= xw(a, k) and xw(a, k) <= dl2 for a in range(16) for k in range(5))
# The law of the difference of displacement a of a cell and displacement b (none if 16) of the cell at offset d.
def ov(d: Nat, o: Nat, p: Nat) -> Nat:
    return 1 if o % 2 + 2 == d % 5 + p % 2 and o // 2 + 2 == d // 5 + p // 2 else 0
def M2(o: Nat, b: Nat, c: Nat, l: Nat) -> Real:
    return MM(o, 2 * b + c, l) if b < 16 else 0
def W0(d: Nat, a: Nat, b: Nat, s: Nat, l: Nat, c: Nat) -> Real:
    return M2(s, a, c, l) - sum(M2(p, b, c, l) if ov(d, s, p) == 1 else 0 for p in range(4)) if s < 4 else -M2(s - 4, b, c, l) if sum(ov(d, o, s - 4) for o in range(4)) == 0 else 0
def cov(d: Nat, a: Nat, b: Nat, i: Nat, j: Nat) -> Real:
    return sum(W0(d, a, b, s, l, i) * W0(d, a, b, s, l, j) for s in range(8) for l in range(32))
def ang(x: Real, y: Real) -> Real:
    return 0 if y == 0 else pi / 4 if x == 0 else arctan(2 * y / x) / 2
@table(14, 16, 17)
def th(d: Nat, a: Nat, b: Nat) -> Real:
    return ang(cov(d, a, b, 0, 0) - cov(d, a, b, 1, 1), cov(d, a, b, 0, 1))
def rot(t: Real, c: Nat, x: Real, y: Real) -> Real:
    return cos(t) * x + sin(t) * y if c == 0 else cos(t) * y - sin(t) * x
@table(14, 16, 17, 8, 32, 2)
def W1(d: Nat, a: Nat, b: Nat, s: Nat, l: Nat, c: Nat) -> Real:
    return rot(th(d, a, b), c, W0(d, a, b, s, l, 0), W0(d, a, b, s, l, 1))
@table(14, 16, 17, 2)
def va(d: Nat, a: Nat, b: Nat, c: Nat) -> Real:
    return sum(W1(d, a, b, s, l, c) ** 2 for s in range(8) for l in range(32))
@table(161, 161)
def hco(m: Nat, j: Nat) -> Real:
    return (real(1) if j == 0 else 0) if m == 0 else (0 if j == 0 else hco(m - 1, j - 1)) - (m - 1) * hco(m - 1 - 1, j)
def cl(x: Nat, y: Nat, n: Nat) -> Nat:
    return min(n, x) + 1 - (n - y)
def dx(k: Nat) -> Real:
    return 1 if k == 0 else -1 if k == 1 else 0 if k < 4 else 0.7 if k < 6 else -0.7
def dy(k: Nat) -> Real:
    return 0 if k < 2 else 1 if k == 2 else -1 if k == 3 else 0.7 if k % 2 == 0 else -0.7
def wall(k: Nat) -> Real:
    return 80 if k < 2 else 65.97 if k < 4 else 76.179
def RX(x: Real, y: Real, a: Nat, b: Nat) -> Real:
    return 76.18 * (real(a % 4) - b % 4 - 4 * x) + 38.09 * (real(a // 4) - b // 4 - 4 * y)
hgt = 38.09 * sqrt(3)
def RY(y: Real, a: Nat, b: Nat) -> Real:
    return hgt * (real(a // 4) - b // 4 - 4 * y)
def dlt(d: Nat) -> Real:
    return dbox(2, 2) if d == 12 else dl2
def gmax(i: Nat) -> Nat: ...
assert all(gmax(n) <= nK() and all(g < gmax(n) or 2 * sd(g) < n for g in range(nK())) for n in range(11))
def momf(n: Nat, v: Real, z0: Real, z1: Real, z2: Real, z3: Real, z4: Real) -> Real:
    return z1 if n == 1 else 2 * z2 + v * z0 if n == 2 else 6 * z3 + 3 * v * z1 if n == 3 else 24 * z4 + 12 * v * z2 + 3 * v ** 2 * z0
def sig(t: Real, v: Real) -> Real:
    return sqrt(v + 1 / (2 * t))
def pre(t: Real, v: Real, x: Real) -> Real:
    return exp(-(x / sig(t, v)) ** 2 / 2) / (sqrt(2 * t) * sig(t, v))
def hb(v: Real, m: Nat) -> Real:
    return sqrt(abs(hco(2 * m, 0))) / sqrt(v) ** (m + 1)
combn = sum(exp(-25 * ((abs(real(i) - 50) + 1) / 100) ** 2) for i in range(100))
def tmo0(a: Nat, b: Nat, s: Nat, i: Nat, m: Nat) -> Real:
    return 1
@table(16, 16, 8, upto(1), 2)
def tmo1(a: Nat, b: Nat, s: Nat, i: Nat, m: Nat) -> Real:
    return 1 if hdeg(i) == 0 else (W1(0, a, b, s, hvar(i), 1) * tmo0(a, b, s, hpar(i), m) if m < hdeg(i) else 0) + (0 if m == 0 else W1(0, a, b, s, hvar(i), 0) * tmo0(a, b, s, hpar(i), m - 1))
@table(16, 16, 8, upto(2), 3)
def tmo2(a: Nat, b: Nat, s: Nat, i: Nat, m: Nat) -> Real:
    return 1 if hdeg(i) == 0 else (W1(0, a, b, s, hvar(i), 1) * tmo1(a, b, s, hpar(i), m) if m < hdeg(i) else 0) + (0 if m == 0 else W1(0, a, b, s, hvar(i), 0) * tmo1(a, b, s, hpar(i), m - 1))
@table(16, 16, 8, upto(3), 4)
def tmo3(a: Nat, b: Nat, s: Nat, i: Nat, m: Nat) -> Real:
    return 1 if hdeg(i) == 0 else (W1(0, a, b, s, hvar(i), 1) * tmo2(a, b, s, hpar(i), m) if m < hdeg(i) else 0) + (0 if m == 0 else W1(0, a, b, s, hvar(i), 0) * tmo2(a, b, s, hpar(i), m - 1))
def tmo4(a: Nat, b: Nat, s: Nat, i: Nat, m: Nat) -> Real:
    return 1 if hdeg(i) == 0 else (W1(0, a, b, s, hvar(i), 1) * tmo3(a, b, s, hpar(i), m) if m < hdeg(i) else 0) + (0 if m == 0 else W1(0, a, b, s, hvar(i), 0) * tmo3(a, b, s, hpar(i), m - 1))
def tmo5(a: Nat, b: Nat, s: Nat, i: Nat, m: Nat) -> Real:
    return 1 if hdeg(i) == 0 else (W1(0, a, b, s, hvar(i), 1) * tmo4(a, b, s, hpar(i), m) if m < hdeg(i) else 0) + (0 if m == 0 else W1(0, a, b, s, hvar(i), 0) * tmo4(a, b, s, hpar(i), m - 1))
@table(16, 16, 8, so(nK()))
def tSf(a: Nat, b: Nat, s: Nat, e: Nat) -> Real:
    return sum(cw(sinv(0, e) + k) * tmo5(a, b, s, sdf(sinv(0, e) + k), sinv(2, e)) for k in range(sinv(1, e)))
@table(16, 16, 8, 11, 11)
def tZ0(a: Nat, b: Nat, s: Nat, n: Nat, m: Nat) -> Real:
    return sum(hfac(g) * sum(tSf(a, b, s, si(g, (n - sd(g) + i), (m - (n - (n - sd(g) + i)) + j))) * tSf(a, b, s, si(g, n - (n - sd(g) + i), m - (m - (n - (n - sd(g) + i)) + j))) for i in range(cl(sd(g), sd(g), n)) for j in range(cl((n - sd(g) + i), n - (n - sd(g) + i), m))) for g in range(gmax(n))) if m <= n else 0
@table(16, 16, 4, 21, 21)
def tZ1(a: Nat, b: Nat, s: Nat, n: Nat, m: Nat) -> Real:
    return sum(tZ0(a, b, 2 * s, (n - 10 + i), (m - (n - (n - 10 + i)) + j)) * tZ0(a, b, 2 * s + 1, n - (n - 10 + i), m - (m - (n - (n - 10 + i)) + j)) for i in range(cl(10, 10, n)) for j in range(cl((n - 10 + i), n - (n - 10 + i), m)))
@table(16, 16, 2, 41, 41)
def tZ2(a: Nat, b: Nat, s: Nat, n: Nat, m: Nat) -> Real:
    return sum(tZ1(a, b, 2 * s, (n - 20 + i), (m - (n - (n - 20 + i)) + j)) * tZ1(a, b, 2 * s + 1, n - (n - 20 + i), m - (m - (n - (n - 20 + i)) + j)) for i in range(cl(20, 20, n)) for j in range(cl((n - 20 + i), n - (n - 20 + i), m)))
@table(16, 16, 1, 81, 81)
def tZ3(a: Nat, b: Nat, s: Nat, n: Nat, m: Nat) -> Real:
    return sum(tZ2(a, b, 2 * s, (n - 40 + i), (m - (n - (n - 40 + i)) + j)) * tZ2(a, b, 2 * s + 1, n - (n - 40 + i), m - (m - (n - (n - 40 + i)) + j)) for i in range(cl(40, 40, n)) for j in range(cl((n - 40 + i), n - (n - 40 + i), m)))
def query(d: Nat, a: Nat, b: Nat, q: Nat) -> Real:
    def mo0(s: Nat, i: Nat, m: Nat) -> Real:
        return 1
    @table(0 if d == 0 else 8, upto(1), 2)
    def mo1(s: Nat, i: Nat, m: Nat) -> Real:
        return 1 if hdeg(i) == 0 else (W1(d, a, b, s, hvar(i), 1) * mo0(s, hpar(i), m) if m < hdeg(i) else 0) + (0 if m == 0 else W1(d, a, b, s, hvar(i), 0) * mo0(s, hpar(i), m - 1))
    @table(0 if d == 0 else 8, upto(2), 3)
    def mo2(s: Nat, i: Nat, m: Nat) -> Real:
        return 1 if hdeg(i) == 0 else (W1(d, a, b, s, hvar(i), 1) * mo1(s, hpar(i), m) if m < hdeg(i) else 0) + (0 if m == 0 else W1(d, a, b, s, hvar(i), 0) * mo1(s, hpar(i), m - 1))
    @table(0 if d == 0 else 8, upto(3), 4)
    def mo3(s: Nat, i: Nat, m: Nat) -> Real:
        return 1 if hdeg(i) == 0 else (W1(d, a, b, s, hvar(i), 1) * mo2(s, hpar(i), m) if m < hdeg(i) else 0) + (0 if m == 0 else W1(d, a, b, s, hvar(i), 0) * mo2(s, hpar(i), m - 1))
    @table(0 if d == 0 else 8, upto(4), 5)
    def mo4(s: Nat, i: Nat, m: Nat) -> Real:
        return 1 if hdeg(i) == 0 else (W1(d, a, b, s, hvar(i), 1) * mo3(s, hpar(i), m) if m < hdeg(i) else 0) + (0 if m == 0 else W1(d, a, b, s, hvar(i), 0) * mo3(s, hpar(i), m - 1))
    @table(0 if d == 0 else 8, upto(5), 6)
    def mo5(s: Nat, i: Nat, m: Nat) -> Real:
        return 1 if hdeg(i) == 0 else (W1(d, a, b, s, hvar(i), 1) * mo4(s, hpar(i), m) if m < hdeg(i) else 0) + (0 if m == 0 else W1(d, a, b, s, hvar(i), 0) * mo4(s, hpar(i), m - 1))
    @table(0 if d == 0 else 8, so(nK()))
    def Sf(s: Nat, e: Nat) -> Real:
        return sum(cw(sinv(0, e) + k) * mo5(s, sdf(sinv(0, e) + k), sinv(2, e)) for k in range(sinv(1, e)))
    @table(0 if d == 0 else 8, 11 if q < 7 or 99 < q else 5, 11 if q < 7 or 99 < q else 5)
    def Z0(s: Nat, n: Nat, m: Nat) -> Real:
        return sum(hfac(g) * sum(Sf(s, si(g, (n - sd(g) + i), (m - (n - (n - sd(g) + i)) + j))) * Sf(s, si(g, n - (n - sd(g) + i), m - (m - (n - (n - sd(g) + i)) + j))) for i in range(cl(sd(g), sd(g), n)) for j in range(cl((n - sd(g) + i), n - (n - sd(g) + i), m))) for g in range(gmax(n))) if m <= n else 0
    @table(0 if d == 0 else 4, 21 if q < 7 or 99 < q else 5, 21 if q < 7 or 99 < q else 5)
    def Z1(s: Nat, n: Nat, m: Nat) -> Real:
        return sum(Z0(2 * s, (n - 10 + i), (m - (n - (n - 10 + i)) + j)) * Z0(2 * s + 1, n - (n - 10 + i), m - (m - (n - (n - 10 + i)) + j)) for i in range(cl(10, 10, n)) for j in range(cl((n - 10 + i), n - (n - 10 + i), m)))
    @table(0 if d == 0 else 2, 41 if q < 7 or 99 < q else 5, 41 if q < 7 or 99 < q else 5)
    def Z2(s: Nat, n: Nat, m: Nat) -> Real:
        return sum(Z1(2 * s, (n - 20 + i), (m - (n - (n - 20 + i)) + j)) * Z1(2 * s + 1, n - (n - 20 + i), m - (m - (n - (n - 20 + i)) + j)) for i in range(cl(20, 20, n)) for j in range(cl((n - 20 + i), n - (n - 20 + i), m)))
    @table(1, 81 if q < 7 or 99 < q else 5, 81 if q < 7 or 99 < q else 5)
    def Z3(s: Nat, n: Nat, m: Nat) -> Real:
        return tZ3(a, b, s, n, m) if d == 0 else sum(Z2(2 * s, (n - 40 + i), (m - (n - (n - 40 + i)) + j)) * Z2(2 * s + 1, n - (n - 40 + i), m - (m - (n - (n - 40 + i)) + j)) for i in range(cl(40, 40, n)) for j in range(cl((n - 40 + i), n - (n - 40 + i), m)))
    def ro(c: Nat, x: Real, y: Real) -> Real:
        return rot(th(d, a, b), c, x, y)
    def zn(n: Nat, x: Real, y: Real) -> Real:
        return sum(Z3(0, n, m) * (x ** m * y ** (n - m)) for m in range(n + 1))
    def vv(x: Real, y: Real) -> Real:
        return va(d, a, b, 0) * x ** 2 + va(d, a, b, 1) * y ** 2
    def mg(x: Real, y: Real) -> Real:
        return exp(vv(ro(0, x, y), ro(1, x, y)) / 2) * sum(zn(n, ro(0, x, y), ro(1, x, y)) for n in range(81))
    def mom(n: Nat, x: Real, y: Real) -> Real:
        return momf(n, vv(ro(0, x, y), ro(1, x, y)), zn(0, ro(0, x, y), ro(1, x, y)), zn(1, ro(0, x, y), ro(1, x, y)), zn(2, ro(0, x, y), ro(1, x, y)), zn(3, ro(0, x, y), ro(1, x, y)), zn(4, ro(0, x, y), ro(1, x, y)))
    def ga2(t: Real, x: Real, y: Real) -> Real:
        @table(2, 81)
        def pw(c: Nat, j: Nat) -> Real:
            return ((x if c == 0 else y) / sig(t, va(d, a, b, c))) ** j
        @table(2, 81)
        def he(c: Nat, m: Nat) -> Real:
            return sum(hco(m, j) * pw(c, j) for j in range(m + 1)) / sig(t, va(d, a, b, c)) ** m
        return pre(t, va(d, a, b, 0), x) * pre(t, va(d, a, b, 1), y) * sum(Z3(0, n, m) * (he(0, m) * he(1, n - m)) for n in range(81) for m in range(n + 1))
    def comb(x: Real, y: Real, w: Real) -> Real:
        @table(81)
        def zt(n: Nat) -> Real:
            return zn(n, x, y)
        def ga1(v: Real, z: Real) -> Real:
            @table(81)
            def pw(j: Nat) -> Real:
                return (z / sig(25, v)) ** j
            return pre(25, v, z) * sum(zt(m) * (sum(hco(m, j) * pw(j) for j in range(m + 1)) / sig(25, v) ** m) for m in range(81))
        return sum(ga1(vv(x, y), w + (real(j) - 50) / 100) for j in range(4100)) / combn
    def coul(x: Real, y: Real) -> Real:
        return sum(hw(j) * ga2(hs(j), ro(0, -x, -y), ro(1, -x, -y)) for j in range(nH())) + hw(nH()) + 6e-9 * sum(abs(Z3(0, n, m)) * (hb(va(d, a, b, 0), m) * hb(va(d, a, b, 1), n - m)) for n in range(81) for m in range(n + 1))
    def eta(w: Real) -> Real:
        return 1.19 * (dlt(d) * w ** 2 + 8 * w * exp(-w / 4) * sum(mg(dx(k) / 4, dy(k) / 4) for k in range(8)))
    def near(x: Real, y: Real) -> Real:
        return (coul(x, y) - 1 / sqrt(x ** 2 + y ** 2) + (mom(1, x, y) + eta(X0((d * 16 + a) * 16 + b)) / 2) / sqrt(x ** 2 + y ** 2) ** 3) / (1 - dlt(d))
    def prob(x: Real, y: Real, w: Real) -> Real:
        return comb(ro(0, x, y), ro(1, x, y), w) + exp(-(w + 40) / 2) * mg(x / 2, y / 2)
    return prob(dx(q % 4), dy(q % 4), wall(q) - 2) if q < 5 else near(RX(real((q - 100) % 5) - 2, real((q - 100) // 5) - 2, a, b), RY(real((q - 100) // 5) - 2, a, b)) if 99 < q else eta(87) if q == 6 else 2 * (mom(4, 1, 0) + mom(4, 0, 1)) / 3 + (mom(4, 1, 1) + mom(4, 1, -1)) / 6 if q == 7 else mom(2, 1, 0) if q == 8 else (mom(2, 1, 1) - mom(2, 1, -1)) / 4 if q == 9 else mom(2, 0, 1) if q == 10 else mom(3, 1, 0) if q == 11 else (mom(3, 1, 1) - mom(3, 1, -1) - 2 * mom(3, 0, 1)) / 6 if q == 12 else (mom(3, 1, 1) + mom(3, 1, -1) - 2 * mom(3, 1, 0)) / 6 if q == 13 else mom(3, 0, 1)
assert all(d == 12 and a == b or 0 < va(d, a, b, 0) and 0 < va(d, a, b, 1) for d in range(14) for a in range(16) for b in range(17))
def nxt(a: Nat, k: Nat) -> Nat:
    return (a - 3 if a % 4 == 3 else a + 1) if k == 4 else 16
@table(16, 5)
def PB(a: Nat, k: Nat) -> Real:
    return query(12 + crs(a, k), a, nxt(a, k), k)
assert all(PB(a, k) <= xw(a, k) * (1 - dbox(3, 2)) for a in range(16) for k in range(5))
# A sum of Gaussians above 1/r, for r at least 1e-9.
def maj(r: Real) -> Real:
    return sum(hw(j) * exp(-hs(j) * r ** 2) for j in range(nH())) + hw(nH())
def grid(k: Nat) -> Real:
    return 1e-9 * exp(k / 1000) if k < 23000 else 1e-9 * exp(23 + (k - 23000) / 1000000)
assert all(0 < hs(j) and 0 <= hw(j) for j in range(nH())) and all(8 <= X0(i) for i in range(3584)) and 1 / grid(7500000) <= hw(nH()) and all(1 / grid(k) <= maj(grid(k + 1)) for k in range(7500000))
def dty(d: Nat) -> Nat:
    return 0 if d < 6 or d == 9 or d == 10 else d
@table(13, 16, 16)
def NB(d: Nat, a: Nat, b: Nat) -> Real:
    return 0 if d == 12 and a == b else query(dty(d), a, b, d + 100)
@table(16, 16, 9)
def FM(a: Nat, b: Nat, q: Nat) -> Real:
    return query(0, a, b, q + 6)
def far(a: Nat, b: Nat, x: Real, y: Real, r: Real) -> Real:
    return ((3 * (x * (x * FM(a, b, 2) + 2 * y * FM(a, b, 3) + FM(a, b, 5) + FM(a, b, 7)) + y * (y * FM(a, b, 4) + FM(a, b, 6) + FM(a, b, 8))) + 3.2 * FM(a, b, 1) - 5 * (x * x * (x * FM(a, b, 5) + 3 * y * FM(a, b, 6)) + y * y * (3 * x * FM(a, b, 7) + y * FM(a, b, 8))) / r) / r - FM(a, b, 2) - FM(a, b, 4) + FM(a, b, 0)) / (2 * r * sqrt(r))
def far2(a: Nat, b: Nat, x: Real, y: Real) -> Real:
    return far(a, b, x, y, x * x + y * y)
def farc(x: Real, y: Real) -> Real:
    return sum(far2(a, b, RX(x, y, a, b), RY(y, a, b)) for a in range(16) for b in range(16)) / (1 - dl2)
def nearc(d: Nat) -> Real:
    return sum(NB(min(d, 24 - d), a, b) for a in range(16) for b in range(16))
def cell(x: Nat, y: Nat) -> Real:
    return nearc(x + 2 - nL() + 5 * (y + 2 - nL())) if nL() <= x + 2 and x <= nL() + 2 and nL() <= y + 2 and y <= nL() + 2 else farc(real(x) - nL(), real(y) - nL())
def fark(a: Nat, b: Nat) -> Real:
    return (max(2 * FM(a, b, 2) - FM(a, b, 4), 2 * FM(a, b, 4) - FM(a, b, 2)) + 3 * abs(FM(a, b, 3)) + FM(a, b, 0) + 18 * (abs(FM(a, b, 5)) + abs(FM(a, b, 6)) + abs(FM(a, b, 7)) + abs(FM(a, b, 8))) / 26000 + 3.2 * abs(FM(a, b, 1)) / 26000 ** 2) / 2
assert 100 <= nL() and 0 <= KT() and all(fark(a, b) <= KT() for a in range(16) for b in range(16))
pairs = sum(cell(x, y) for x in range(2 * nL() + 1) for y in range(2 * nL() + 1)) + 8 * (256 * KT() / 260 ** 3 / (1 - dl2)) / nL()
def ewa(r: Real) -> Real:
    return sqrt(pi) / 2 * (1 - erf(r / 4000)) / r
def ewb(x: Real, y: Real) -> Real:
    return 0 if x == 0 and y == 0 else ewa(sqrt(76.18 ** 2 * (x ** 2 + x * y + y ** 2)))
madel = (sum(ewb(real(x) - 400, real(y) - 400) for x in range(801) for y in range(801)) + 8 * (1 / 65 ** 3) / 400 - 1 / 4000 + 5e-8 - 4000 * pi / (76.18 * hgt)) / sqrt(pi)
assert show(show(madel) + show(kin / 32) + show(pairs / 32)) < high()

assert -0.02482012 <= low() and high() <= -0.02431705
```

The certificate's arrays, by value or by size: nP = 9060; nW = 1132; nU = 3010; nX = 4469; nRP = 1250; nE = 803; nR = 1481; nM = 3136; nB = 619; wa: 1132; wm: 1132; f0: 3010; fl: 3010; fwd: 49736; node: 9061 × 6; me: 3136 × 2 × 16; qp = [0, 0, 0, 0, 1, 0, 1, 0, 2, 0, 1, 0, 0, 0, 0, 0]; dv = [7, 11, 18, 18, 18, 18, 1, 9, 10, 35, 36, 37, 18, 18, 18, 18]; rk: 1481; bt: 619; bn: 619; bk: 619; bv: 619; bp: 619; b1: 620; b2: 620; b3: 619; eld: 1655; ehd: 1655; ewd: 1655; eud: 36139; erd: 36139; g0: 1482; gn: 1481; gt: 4 × 55539; tinv: 2 × 99545; alpha: 169; shift = 0.25; fcd: 49736; cut: 9061; lw: 9061 × 4 × 6; loc: 10731 × 600; ds = [0.0078125, 0.03125, 0.0, 0.0, 0.0, 0.0, 0.03125, 0.03125, 0.03125, 0.03125, 0.03125, 0.03125, 0.0, 0.0, 0.0, 0.0]; cb: 16; ecd: 36139; emd: 1655; low = -0.02482011784922431; tk: 18; nK = 3500; nJ = 4; nH = 43; nL = 150; hx: 3500 × 32; hdn: 3500 × 32; hpar: 3500; hvar: 3500; upto = [1, 33, 357, 1307, 2700, 3500]; sd: 3500; sp: 3501 × 7; sl: 3501 × 6; so: 3501; sinv: 3 × 12503; sup: 35819; sdf: 35819; nnb: 3500; nbr: 3500 × 357; raw: 3500; MM: 4 × 32 × 32; AA: 8 × 8 × 32 × 32; xw: 16 × 5; X0: 3584; hs: 43; hw: 44; KT = 215.0; high = -0.024317050001; sgm: 35819; gmax = [3500, 2700, 2700, 1307, 1307, 357, 357, 33, 33, 1, 1].

The calls to `show` printed:

```text
[0.0005677486832783503601295549 +/- 2.38e-29]
[0.0007492838311339458689329731 +/- 4.35e-29]
[0.0001708772608115211808437377 +/- 3.02e-29]
[0.001560203501488267971909397 +/- 4.78e-28]
[0.001777063538303552403632143 +/- 3.25e-28]
[-0.02765431923059308200988814 +/- 1.92e-27]
[-0.02431705219080126163434660 +/- 2.07e-27]
```

## Proof

Comments that start with `-->` or `/->` are Lean's own output: what is new in the first goal and its hypotheses before the next tactic, apart from very long entries. In them, … is a subterm that hasn't changed since that goal or hypothesis was last shown.

```lean
def FactsNL : Prop :=
  (((Numerics.«cut» (0 : ℕ)) = (0 : ℝ)) ∧ (((0 : ℝ) < (Numerics.«cut» (Numerics.«nP»))) ∧ (∀ «p» : ℕ, «p» < (Numerics.«nP») → (((0 : ℝ) ≤ (Numerics.«cut» «p»)) ∧ ((Numerics.«cut» «p») < (Numerics.«cut» («p» + (1 : ℕ)))))))) ∧
  (∀ «u» : ℕ, «u» < (Numerics.«nU») → (∀ «k» : ℕ, … (the rest restates the numerics in Lean)
def FactsNU : Prop :=
  (((0 : ℝ) < Numerics.«nrm2») ∧ (∀ «i» : ℕ, «i» < (Numerics.«nK») → (∀ «j» : ℕ, «j» < (Numerics.«nK») → ((«i» = «j») ∨ ((Numerics.«hdist» «i» «j») ≠ (0 : ℕ)))))) ∧
  (∀ «i» : ℕ, «i» < (Numerics.«nK») → (∀ «l» : ℕ, «l» < (32 : ℕ) → (((Numerics.«hdn» «i» «l») < (Numerics.«nK»)) … (the rest restates the numerics in Lean)
namespace W
class HNL : Prop where
  h : FactsNL

-- Left out here: 18 repetitive declarations (lf0, lf1, lf2, …, lf17).
class HNU : Prop where
  h : FactsNU

-- Left out here: 14 repetitive declarations (uf0, uf1, uf2, …, uf13).
end W
noncomputable section
namespace W
open MeasureTheory Finset Filter Topology ComplexConjugate
open scoped Real
def hh : ℝ := 38.09 * √3
def ρ : ℝ := 1 / (76.18 * hh)
lemma hh_pos : 0 < hh := by unfold hh; positivity
lemma ρ_pos : 0 < ρ := by unfold ρ hh; /-> ⊢ 0 < 1 / (76.18 * (38.09 * √3)) -/ positivity
def pt (a b : ℝ) : ℂ := ⟨76.18 * a + 38.09 * b, hh * b⟩
def c2 (z : ℂ) : ℝ := z.im / hh
def c1 (z : ℂ) : ℝ := (z.re - 38.09 * (z.im / hh)) / 76.18
@[simp] lemma c1_pt (a b) : c1 (pt a b) = a := by
  have := hh_pos; simp only [c1, pt]; field_simp; /-> this : 0 < hh  ⊢ 76.18 * a + 38.09 * b - 38.09 * b = 76.18 * a -/ ring
@[simp] lemma c2_pt (a b) : c2 (pt a b) = b := by
  have := hh_pos; simp only [c2, pt]; /-> this : 0 < hh  ⊢ hh * b / hh = b -/ field_simp
lemma pt_c (z) : pt (c1 z) (c2 z) = z := by
  have := hh_pos; apply Complex.ext <;> simp only [c1, c2, pt] <;> field_simp; /-> this : 0 < hh  ⊢ z.re * hh - 38.09 * z.im + 38.09 * z.im = z.re * hh -/ ring
lemma pt_eq (a b) : pt a b = ((76.18 * a + 38.09 * b : ℝ) : ℂ) + (hh * b : ℝ) * Complex.I :=
  Complex.mk_eq_add_mul_I _ _
def Ω (n : ℝ) : Set ℂ := {z | (c1 z, c2 z) ∈ Set.Icc 0 n ×ˢ Set.Icc 0 n}
lemma Ω_compact (n) : IsCompact (Ω n) := by
  have : Ω n = (fun p : ℝ × ℝ => pt p.1 p.2) '' (Set.Icc 0 n ×ˢ Set.Icc 0 n) := by
    ext z; constructor
    --> z : ℂ  ⊢ z ∈ Ω n → z ∈ (fun p => pt p.1 p.2) '' Set.Icc 0 n ×ˢ Set.Icc 0 n
    · exact fun h => ⟨_, h, pt_c z⟩
    --> z : ℂ  ⊢ z ∈ (fun p => pt p.1 p.2) '' Set.Icc 0 n ×ˢ Set.Icc 0 n → z ∈ Ω n
    · rintro ⟨p, h, rfl⟩; /-> p : ℝ × ℝ;  h : p ∈ Set.Icc 0 n ×ˢ Set.Icc 0 n  ⊢ (fun p => pt p.1 p.2) p ∈ Ω n -/ simpa only [Ω, Set.mem_setOf_eq, c1_pt, c2_pt] using h
  rw [this]; apply (isCompact_Icc.prod isCompact_Icc).image; simp only [pt_eq]; /-> ⊢ Continuous fun p => ↑(76.18 * p.1 + 38.09 * p.2) + ↑(hh * p.2) * Complex.I -/ fun_prop
lemma Ω_meas (n) : MeasurableSet (Ω n) := (Ω_compact n).measurableSet
def P2 (t : Fin 2 → ℝ) : ℂ := pt (t 0) (t 1)
@[fun_prop] lemma P2_cont : Continuous P2 := by unfold P2; simp only [pt_eq]; /-> ⊢ Continuous fun t => ↑(76.18 * t 0 + 38.09 * t 1) + ↑(hh * t 1) * Complex.I -/ fun_prop
lemma P2_emb : MeasurableEmbedding P2 := P2_cont.measurableEmbedding fun a b h => by
  --> ⊢ a = b
  ext i; fin_cases i
  --> ⊢ a ((fun i => i) ⟨0, ⋯⟩) = b ((fun i => i) ⟨0, ⋯⟩)
  · simpa [P2] using congrArg c1 h
  --> ⊢ a ((fun i => i) ⟨1, ⋯⟩) = b ((fun i => i) ⟨1, ⋯⟩)
  · simpa [P2] using congrArg c2 h
lemma map_P2 : Measure.map P2 volume = ENNReal.ofReal ρ • volume := by
  have := hh_pos
  --> this : 0 < hh
  have h : P2 = Complex.measurableEquivPi.symm ∘ Matrix.toLin' !![76.18, 38.09; 0, hh] := by
    ext t; /-> t : Fin 2 → ℝ  ⊢ P2 t = (⇑Complex.measurableEquivPi.symm ∘ ⇑(Matrix.toLin' !![76.18, 38.09; 0, hh])) t -/ apply Complex.ext <;> simp [P2, pt, Matrix.mulVec, dotProduct, -Complex.ofReal_ofScientific, Matrix.vecHead, Matrix.vecTail]
  have d : (!![76.18, 38.09; 0, hh]).det = 76.18 * hh := by simp
  rw [h, ← Measure.map_map (by fun_prop) (LinearMap.continuous_on_pi _).measurable,
    Real.map_matrix_volume_pi_eq_smul_volume_pi (by rw [d]; positivity), Measure.map_smul,
    Complex.volume_preserving_equiv_pi.symm.map_eq, d, abs_of_pos (by positivity), ρ, one_div]
def bg (n : ℝ) : Measure ℂ := Measure.map P2 (volume.restrict (Set.Icc 0 fun _ => n))
lemma bg_eq (n) : bg n = ENNReal.ofReal ρ • volume.restrict (Ω n) := by
  rw [← Measure.restrict_smul, ← map_P2, P2_emb.restrict_map, bg]
  --> ⊢ Measure.map P2 (volume.restrict (Set.Icc 0 fun x => n)) = Measure.map P2 (volume.restrict (P2 ⁻¹' Ω n))
  congr 2; ext t; /-> t : Fin 2 → ℝ  ⊢ (t ∈ Set.Icc 0 fun x => n) ↔ t ∈ P2 ⁻¹' Ω n -/ simp [Ω, P2, Pi.le_def]
instance (n) : IsFiniteMeasure (bg n) := by
  have : IsFiniteMeasure (volume.restrict (Set.Icc (0 : Fin 2 → ℝ) fun _ => n)) :=
    isFiniteMeasure_restrict.2 isCompact_Icc.measure_lt_top.ne
  --> this : IsFiniteMeasure (volume.restrict (Set.Icc 0 fun x => n))
  unfold bg; /-> ⊢ IsFiniteMeasure (Measure.map P2 (volume.restrict (Set.Icc 0 fun x => n))) -/ infer_instance
lemma bg_ac (n) : bg n ≪ volume := by
  rw [bg_eq]; /-> ⊢ ENNReal.ofReal ρ • volume.restrict (Ω n) ≪ volume -/ exact Measure.absolutelyContinuous_restrict.smul_left _
section
variable {E : Type} [NormedAddCommGroup E] [NormedSpace ℝ E] [CompleteSpace E]
lemma int_bg (n) (f : ℂ → E) : ∫ y, f y ∂bg n = ρ • ∫ y in Ω n, f y := by
  rw [bg_eq, integral_smul_measure, ENNReal.toReal_ofReal ρ_pos.le]
lemma int_bg' (n) (f : ℂ → E) : ∫ y, f y ∂bg n = ∫ t in Set.Icc 0 fun _ => n, f (P2 t) :=
  P2_emb.integral_map f
lemma intg_bg (n) {f : ℂ → E} (h : Integrable f) : Integrable f (bg n) := by
  rw [bg_eq]; /-> ⊢ Integrable f (ENNReal.ofReal ρ • volume.restrict (Ω n)) -/ exact h.restrict.smul_measure (by simp)
def pot (κ : ℂ → E) (n : ℝ) (x : ℂ) : E := ∫ y, κ (x - y) ∂bg n
def self (κ : ℂ → E) (n : ℝ) : E := ∫ x, pot κ n x ∂bg n
lemma Ω_meas' (n) (x : ℂ) : MeasurableSet {v | x - v ∈ Ω n} := (Ω_meas n).preimage (by fun_prop)
lemma pot_eq (κ : ℂ → E) (n x) : pot κ n x = ρ • ∫ v in {v | x - v ∈ Ω n}, κ v := by
  classical
  rw [pot, int_bg, ← integral_indicator (Ω_meas n), ← integral_indicator (Ω_meas' n x),
    ← integral_sub_left_eq_self _ _ x]
  --> ⊢ ρ • ∫ (x_1 : ℂ), (Ω n).indicator (fun y => κ (x - y)) (x - x_1) ∂volume = ρ • ∫ (x_1 : ℂ), {v | x - v ∈ Ω n}.indicator κ x_1 ∂volume
  simp [Set.indicator_apply]
lemma pot_def {κ : ℂ → E} (h : Integrable κ) (n x) :
    ρ • (∫ v, κ v) - pot κ n x = ρ • ∫ v in {v | x - v ∈ Ω n}ᶜ, κ v := by
  rw [pot_eq, setIntegral_compl (Ω_meas' n x) h, smul_sub]
lemma pot_bd {κ : ℂ → E} (h : Integrable κ) (n x) : ‖pot κ n x‖ ≤ ρ * ∫ v, ‖κ v‖ := by
  rw [pot_eq, norm_smul, Real.norm_of_nonneg ρ_pos.le]
  --> ⊢ ρ * ‖∫ (v : ℂ) in {v | x - v ∈ Ω n}, κ v‖ ≤ ρ * ∫ (v : ℂ), ‖κ v‖
  exact mul_le_mul_of_nonneg_left ((norm_integral_le_integral_norm _).trans
    (setIntegral_le_integral h.norm (ae_of_all _ fun _ => norm_nonneg _))) ρ_pos.le
lemma pot_meas {κ : ℂ → E} (h : Integrable κ) (n) : StronglyMeasurable (pot κ n) := by
  have : pot κ n = pot (h.1.mk κ) n := by
    ext x; /-> x : ℂ  ⊢ pot κ n x = pot (AEStronglyMeasurable.mk κ ⋯) n x -/ rw [pot_eq, pot_eq, integral_congr_ae h.1.ae_eq_mk.restrict]
  rw [this]
  --> ⊢ StronglyMeasurable (pot (AEStronglyMeasurable.mk κ ⋯) n)
  exact (h.1.stronglyMeasurable_mk.comp_measurable measurable_sub).integral_prod_right'
lemma pot_intg {κ : ℂ → E} (h : Integrable κ) (n m) : Integrable (pot κ n) (bg m) :=
  .of_bound (pot_meas h n).aestronglyMeasurable _ (ae_of_all _ (pot_bd h n))
def good (L n : ℝ) (x : ℂ) : Prop := ∀ v, ‖v‖ ≤ L → x - v ∈ Ω n
lemma pot_good {κ : ℂ → E} (h : Integrable κ) {ε : ℝ} (hε : 0 < ε) :
    ∀ᶠ L : ℕ in atTop, ∀ n x, good L n x → ‖ρ • (∫ v, κ v) - pot κ n x‖ < ε := by
  have := Antitone.tendsto_setIntegral (s := fun L : ℕ => {v : ℂ | L < ‖v‖})
    (fun L => measurableSet_lt (by fun_prop) (by fun_prop))
    (fun a b hab v (hv : (b : ℝ) < ‖v‖) => show (a : ℝ) < ‖v‖ from lt_of_le_of_lt (Nat.cast_le.2 hab) hv) h.norm.integrableOn
  --> this : Tendsto (fun i => ∫ (a : ℂ) in {v | ↑i < ‖v‖}, ‖κ a‖ ∂volume) atTop (𝓝 (∫ (a : ℂ) in ⋂ n, {v | ↑n < ‖v‖}, ‖κ a‖ ∂volume))
  rw [show ⋂ L : ℕ, {v : ℂ | L < ‖v‖} = ∅ by ext v; simpa using exists_nat_ge ‖v‖] at this
  --> this : Tendsto (fun i => ∫ (a : ℂ) in {v | ↑i < ‖v‖}, ‖κ a‖ ∂volume) atTop (𝓝 (∫ (a : ℂ) in ∅, ‖κ a‖ ∂volume))
  filter_upwards [(this.const_mul ρ).eventually_lt_const (u := ε) (by simpa)] with L hL n x hx
  --> L : ℕ;  hL : ρ * ∫ (a : ℂ) in {v | ↑L < ‖v‖}, ‖κ a‖ ∂volume < ε;  n : ℝ;  x : ℂ;  hx : good (↑L) n x
  rw [pot_def h, norm_smul, Real.norm_of_nonneg ρ_pos.le]
  --> ⊢ ρ * ‖∫ (v : ℂ) in {v | x - v ∈ Ω n}ᶜ, κ v‖ < ε
  refine lt_of_le_of_lt (mul_le_mul_of_nonneg_left ((norm_integral_le_integral_norm _).trans ?_) ρ_pos.le) hL
  --> ⊢ ∫ (a : ℂ) in {v | x - v ∈ Ω n}ᶜ, ‖κ a‖ ≤ ∫ (a : ℂ) in {v | ↑L < ‖v‖}, ‖κ a‖ ∂volume
  exact setIntegral_mono_set h.norm.integrableOn (ae_of_all _ fun _ => norm_nonneg _)
    (ae_of_all _ fun v hv => not_le.1 fun h => hv (hx v h))
lemma hh_gt : 65.97 < hh ∧ hh < 65.98 := by
  unfold hh; /-> ⊢ 65.97 < 38.09 * √3 ∧ 38.09 * √3 < 65.98 -/ constructor <;> nlinarith [Real.sq_sqrt (show (0:ℝ) ≤ 3 by norm_num), Real.sqrt_nonneg 3]
lemma c2_le (v) : |c2 v| ≤ ‖v‖ / hh := by
  have := hh_pos
  --> this : 0 < hh
  rw [c2, abs_div, abs_of_pos this]; gcongr; /-> ⊢ |v.im| ≤ ‖v‖ -/ exact Complex.abs_im_le_norm v
lemma norm_pt (a b) : ‖pt a b‖ ^ 2 = 76.18 ^ 2 * (a ^ 2 + a * b + b ^ 2) := by
  rw [Complex.sq_norm, pt, Complex.normSq_mk, hh]
  --> ⊢ (76.18 * a + 38.09 * b) * (76.18 * a + 38.09 * b) + 38.09 * √3 * b * (38.09 * √3 * b) = 76.18 ^ 2 * (a ^ 2 + a * b + b ^ 2)
  linear_combination (38.09 * b) ^ 2 * Real.sq_sqrt (show (0:ℝ) ≤ 3 by norm_num)
lemma c1_le (v) : |c1 v| ≤ ‖v‖ / hh := by
  have h : ‖pt (c2 v) (c1 v)‖ = ‖pt (c1 v) (c2 v)‖ := by
    rw [← sq_eq_sq₀ (norm_nonneg _) (norm_nonneg _), norm_pt, norm_pt]; /-> ⊢ 76.18 ^ 2 * (c2 v ^ 2 + c2 v * c1 v + c1 v ^ 2) = 76.18 ^ 2 * (c1 v ^ 2 + c1 v * c2 v + c2 v ^ 2) -/ ring
  simpa [h, pt_c] using c2_le (pt (c2 v) (c1 v))
lemma ev_good (L a b : ℝ) (ha : a ∈ Set.Ioo 0 1) (hb : b ∈ Set.Ioo 0 1) :
    ∀ᶠ n : ℕ in atTop, good L n (pt (n * a) (n * b)) := by
  have k (c : ℝ) (h : 0 < c) := (tendsto_natCast_atTop_atTop.atTop_mul_const h).eventually_ge_atTop L
  --> k : ∀ (c : ℝ), 0 < c → ∀ᶠ (x : ℕ) in atTop, L ≤ ↑x * c
  filter_upwards [k a ha.1, k b hb.1, k _ (sub_pos.2 ha.2), k _ (sub_pos.2 hb.2)] with n h1 h2 h3 h4 v hv
  --> n : ℕ;  h1 : L ≤ ↑n * a;  h2 : L ≤ ↑n * b;  h3 : L ≤ ↑n * (1 - a);  h4 : L ≤ ↑n * (1 - b);  v : ℂ
  --> hv : ‖v‖ ≤ L  ⊢ pt (↑n * a) (↑n * b) - v ∈ Ω ↑n
  have e1 (x) : c1 (x - v) = c1 x - c1 v := by simp [c1]; /-> ⊢ (x.re - v.re - 38.09 * ((x.im - v.im) / hh)) / 76.18 = (x.re - 38.09 * (x.im / hh)) / 76.18 - (v.re - 38.09 * (v.im / hh)) / 76.18 -/ ring
  have e2 (x) : c2 (x - v) = c2 x - c2 v := by simp [c2]; /-> ⊢ (x.im - v.im) / hh = x.im / hh - v.im / hh -/ ring
  have := div_le_self (norm_nonneg v) (show 1 ≤ hh by linarith [hh_gt.1])
  --> this : ‖v‖ / hh ≤ ‖v‖
  obtain ⟨_, _⟩ := abs_le.1 (c1_le v)
  --> left✝ : -(‖v‖ / hh) ≤ c1 v;  right✝ : c1 v ≤ ‖v‖ / hh
  obtain ⟨_, _⟩ := abs_le.1 (c2_le v)
  --> left✝ : -(‖v‖ / hh) ≤ c2 v;  right✝ : c2 v ≤ ‖v‖ / hh
  refine ⟨⟨?_, ?_⟩, ?_, ?_⟩ <;> simp only [e1, e2, c1_pt, c2_pt] <;> linarith
lemma self_lim {κ : ℂ → E} (h : Integrable κ) :
    Tendsto (fun n : ℕ => ((n : ℝ) ^ 2)⁻¹ • self κ n) atTop (𝓝 (ρ • ∫ v, κ v)) := by
  have := tendsto_integral_of_dominated_convergence (μ := volume.restrict (Set.Icc (0 : Fin 2 → ℝ) 1))
    (F := fun n t => pot κ n (P2 ((n : ℝ) • t))) (f := fun _ => ρ • ∫ v, κ v) (fun _ => ρ * ∫ v, ‖κ v‖)
    (fun n => ((pot_meas h n).comp_measurable (by fun_prop)).aestronglyMeasurable)
    continuous_const.integrableOn_Icc (fun n => ae_of_all _ fun _ => pot_bd h _ _) (by
      --> ⊢ ∀ᵐ (a : Fin 2 → ℝ) ∂volume.restrict (Set.Icc 0 1), Tendsto (fun n => pot κ (↑n) (P2 (↑n • a))) atTop (𝓝 (ρ • ∫ (v : ℂ), κ v))
      rw [← Measure.restrict_congr_set (μ := volume) Measure.univ_pi_Ioo_ae_eq_Icc]
      --> ⊢ ∀ᵐ (a : Fin 2 → ℝ) ∂volume.restrict (Set.univ.pi fun i => Set.Ioo (0 i) (1 i)), …
      refine ae_restrict_of_forall_mem (.univ_pi fun _ => measurableSet_Ioo) fun t ht => Metric.tendsto_nhds.2 fun ε hε => ?_
      --> t : Fin 2 → ℝ;  ht : t ∈ Set.univ.pi fun x => Set.Ioo (0 x) (1 x);  ε : ℝ;  hε : ε > 0
      --> ⊢ ∀ᶠ (x : ℕ) in atTop, dist (pot κ (↑x) (P2 (↑x • t))) (ρ • ∫ (v : ℂ), κ v) < ε
      obtain ⟨L, hL⟩ := (pot_good h hε).exists
      --> L : ℕ;  hL : ∀ (n : ℝ) (x : ℂ), good (↑L) n x → ‖(ρ • ∫ (v : ℂ), κ v) - pot κ n x‖ < ε
      filter_upwards [ev_good L _ _ (ht 0 trivial) (ht 1 trivial)] with n hn
      --> n : ℕ;  hn : good (↑L) (↑n) (pt (↑n * t 0) (↑n * t 1))
      --> ⊢ dist (pot κ (↑n) (P2 (↑n • t))) (ρ • ∫ (v : ℂ), κ v) < ε
      rw [dist_eq_norm']; /-> ⊢ ‖(ρ • ∫ (v : ℂ), κ v) - pot κ (↑n) (P2 (↑n • t))‖ < ε -/ exact hL _ _ hn)
  --> this : Tendsto (fun n => ∫ (a : Fin 2 → ℝ) in Set.Icc 0 1, pot κ (↑n) (P2 (↑n • a))) atTop (𝓝 (∫ (a : Fin 2 → ℝ) in Set.Icc 0 1, ρ • ∫ (v : ℂ), κ v))
  rw [setIntegral_const, show volume.real (Set.Icc (0 : Fin 2 → ℝ) 1) = 1 by simp [Measure.real, Real.volume_Icc_pi], one_smul] at this
  --> this : Tendsto (fun n => ∫ (a : Fin 2 → ℝ) in Set.Icc 0 1, pot κ (↑n) (P2 (↑n • a))) atTop (𝓝 (ρ • ∫ (v : ℂ), κ v))
  apply this.congr'
  --> ⊢ (fun n => ∫ (a : Fin 2 → ℝ) in Set.Icc 0 1, pot κ (↑n) (P2 (↑n • a))) =ᶠ[atTop] fun n => (↑n ^ 2)⁻¹ • self κ ↑n
  filter_upwards [eventually_gt_atTop 0] with n hn
  --> n : ℕ;  hn : 0 < n
  --> ⊢ ∫ (a : Fin 2 → ℝ) in Set.Icc 0 1, pot κ (↑n) (P2 (↑n • a)) = (↑n ^ 2)⁻¹ • self κ ↑n
  have hn : (0 : ℝ) < n := by positivity
  rw [Measure.setIntegral_comp_smul_of_pos volume (fun t => pot κ n (P2 t)) _ hn, self, int_bg', Module.finrank_fin_fun]
  --> ⊢ (↑n ^ 2)⁻¹ • ∫ (x : Fin 2 → ℝ) in ↑n • Set.Icc 0 1, pot κ (↑n) (P2 x) = (↑n ^ 2)⁻¹ • ∫ (t : Fin 2 → ℝ) in Set.Icc 0 fun x => ↑n, pot κ (↑n) (P2 t)
  congr 3; ext t
  --> t : Fin 2 → ℝ  ⊢ t ∈ ↑n • Set.Icc 0 1 ↔ t ∈ Set.Icc 0 fun x => ↑n
  rw [Set.mem_smul_set_iff_inv_smul_mem₀ hn.ne']
  --> ⊢ (↑n)⁻¹ • t ∈ Set.Icc 0 1 ↔ t ∈ Set.Icc 0 fun x => ↑n
  simp [Pi.le_def, inv_mul_le_iff₀ hn, le_inv_mul_iff₀ hn]
lemma self_ev {κ : ℂ → E} (h : Integrable κ) {ε : ℝ} (hε : 0 < ε) :
    ∀ᶠ n : ℕ in atTop, ‖self κ n - (n : ℝ) ^ 2 • ρ • ∫ v, κ v‖ ≤ n ^ 2 * ε := by
  filter_upwards [eventually_gt_atTop 0, Metric.tendsto_nhds.1 (self_lim h) ε hε] with n hn h
  --> n : ℕ;  hn : 0 < n;  h : dist ((↑n ^ 2)⁻¹ • self κ ↑n) (ρ • ∫ (v : ℂ), κ v) < ε
  have hn : (0 : ℝ) < n ^ 2 := by positivity
  rw [← smul_inv_smul₀ hn.ne' (self κ n), ← smul_sub, norm_smul, Real.norm_of_nonneg hn.le, ← dist_eq_norm]
  --> ⊢ ↑n ^ 2 * dist ((↑n ^ 2)⁻¹ • self κ ↑n) (ρ • ∫ (v : ℂ), κ v) ≤ ↑n ^ 2 * ε
  gcongr
end

abbrev Cf (N : ℕ) := Fin N → ℂ
variable {N : ℕ}
def vc (z : ℂ) : ℝ := 1 / ‖z‖
def Ek {ι : Type} [Fintype ι] (κ : ℂ → ℝ) (n : ℝ) (x : ι → ℂ) : ℝ :=
  (∑ i, ∑ j, κ (x i - x j)) / 2 - ∑ i, pot κ n (x i) + self κ n / 2
def dd (ψ : Cf N → ℝ) (i : Fin N) (x : Cf N) : ℂ := fderiv ℝ ψ x (Pi.single i 1) + fderiv ℝ ψ x (Pi.single i Complex.I) * Complex.I
def En (n : ℝ) (ψ : Cf N → ℝ) : ℝ := 1 / 2 * (∫ x, ∑ i, ‖dd ψ i x‖ ^ 2) + ∫ x, Ek vc n x * ψ x ^ 2
def io : ℂ ≃ₗᵢ[ℝ] Space := Complex.orthonormalBasisOneI.repr
def IO (N) : Cf N ≃L[ℝ] (Fin N → Space) := .piCongrRight fun _ => io.toContinuousLinearEquiv
lemma IO_apply (x : Cf N) (i) : IO N x i = io (x i) := rfl
lemma int_IO (f : (Fin N → Space) → ℝ) : ∫ x, f x = ∫ x, f (IO N x) :=
  ((volume_preserving_pi fun _ => io.measurePreserving).integral_comp (IO N).toHomeomorph.measurableEmbedding f).symm
lemma coulomb_eq (n) (x : Cf N) : coulomb n (IO N x) = Ek vc n x := by
  have e (t : Fin 2 → ℝ) : ∑ k, t k • edge k = io (P2 t) := by
    ext i; /-> i : Fin 2  ⊢ (∑ k, t k • edge k).ofLp i = (io (P2 t)).ofLp i -/ fin_cases i <;> simp [edge, io, P2, pt, hh] <;> ring
  have b (z) : background n (io z) = pot vc n z := by
    simp only [background, pot, int_bg', e, ← map_sub, io.norm_map, vc]
  simp only [coulomb, Ek, IO_apply, e, b, self, int_bg', ← map_sub, io.norm_map]
  --> ⊢ ∑ x_1, ∑ x_2 < x_1, 1 / ‖x x_1 - x x_2‖ - ∑ i, pot vc (↑n) (x i) + (∫ (t : Fin 2 → ℝ) in Set.Icc 0 fun x => ↑n, pot vc (↑n) (P2 t)) / 2 = (∑ i, ∑ j, vc (x i - x j)) / 2 - ∑ i, pot vc (↑n) (x i) + (∫ (t : Fin 2 → ℝ) in Set.Icc 0 fun x => ↑n, pot vc (↑n) (P2 t)) / 2
  congr 2
  --> ⊢ ∑ x_1, ∑ x_2 < x_1, 1 / ‖x x_1 - x x_2‖ = (∑ i, ∑ j, vc (x i - x j)) / 2
  have (i j : Fin N) : vc (x i - x j) = (if j < i then 1 / ‖x i - x j‖ else 0) + if i < j then 1 / ‖x j - x i‖ else 0 := by
    rcases lt_trichotomy i j with h | h | h
    --> h : i < j
    · simp [h, h.not_gt, vc, norm_sub_rev]
    --> h : i = j
    · simp [h, vc]
    --> h : j < i
    · simp [h, h.not_gt, vc]
  simp only [this, sum_add_distrib]
  --> ⊢ … = ((∑ x_1, ∑ x_2, if x_2 < x_1 then 1 / ‖x x_1 - x x_2‖ else 0) + ∑ x_1, ∑ x_2, if x_1 < x_2 then 1 / ‖x x_2 - x x_1‖ else 0) / 2
  rw [sum_comm (f := fun i j => if i < j then _ else _)]
  --> ⊢ … = (… + ∑ y, ∑ x_1, if x_1 < y then 1 / ‖x y - x x_1‖ else 0) / 2
  simp only [← sum_filter, filter_gt_eq_Iio]; /-> ⊢ … = (∑ x_1, ∑ x_2 < x_1, 1 / ‖x x_1 - x x_2‖ + ∑ x_1, ∑ x_2 < x_1, 1 / ‖x x_1 - x x_2‖) / 2 -/ ring
lemma norm_dd (ψ : Cf N → ℝ) (i x) : ‖dd ψ i x‖ ^ 2 = fderiv ℝ ψ x (Pi.single i 1) ^ 2 + fderiv ℝ ψ x (Pi.single i Complex.I) ^ 2 := by
  rw [dd, Complex.sq_norm, Complex.normSq_add_mul_I]
lemma energy_eq (n) (ψ) : energy (coulomb n) ψ = En n (ψ ∘ IO N) := by
  rw [energy, kinetic, int_IO, int_IO, En]
  --> ⊢ (1 / 2 * ∫ (x : Cf N), ∑ i, ∑ k, (fderiv ℝ ψ ((IO N) x)) (Pi.single i (EuclideanSpace.single k 1)) ^ 2) + ∫ (x : Cf N), coulomb n ((IO N) x) * ψ ((IO N) x) ^ 2 = (1 / 2 * ∫ (x : Cf N), ∑ i, ‖dd (ψ ∘ ⇑(IO N)) i x‖ ^ 2) + ∫ (x : Fin N → ℂ), Ek vc (↑n) x * (ψ ∘ ⇑(IO N)) x ^ 2
  have (i : Fin N) (z) : IO N (Pi.single i z) = Pi.single i (io z) := by
    ext1 j; /-> j : Fin N  ⊢ (IO N) (Pi.single i z) j = Pi.single i (io z) j -/ by_cases h : j = i <;> simp [IO_apply, h]
  have h1 : io 1 = EuclideanSpace.single 0 1 := by ext i; /-> i : Fin 2  ⊢ (io 1).ofLp i = (EuclideanSpace.single 0 1).ofLp i -/ fin_cases i <;> simp [io]
  have h2 : io Complex.I = EuclideanSpace.single 1 1 := by ext i; /-> i : Fin 2  ⊢ (io Complex.I).ofLp i = (EuclideanSpace.single 1 1).ofLp i -/ fin_cases i <;> simp [io]
  simp [coulomb_eq, norm_dd, ContinuousLinearEquiv.comp_right_fderiv, this, h1, h2]

def gs (s : ℝ) (z : ℂ) : ℝ := Real.exp (-s * ‖z‖ ^ 2)
lemma gs_pos (s z) : 0 < gs s z := Real.exp_pos _
lemma gs_le {s} (h : 0 ≤ s) (z) : gs s z ≤ 1 := by
  rw [gs, Real.exp_le_one_iff]; nlinarith [sq_nonneg ‖z‖]
@[simp] lemma gs_zero (s) : gs s 0 = 1 := by simp [gs]
@[simp] lemma gs_neg (s z) : gs s (-z) = gs s z := by simp [gs]
@[simp] lemma gs_abs (s z) : |gs s z| = gs s z := abs_of_pos (gs_pos s z)
@[fun_prop] lemma gs_cont {X : Type} [TopologicalSpace X] {f : X → ℝ} {g : X → ℂ} (hf : Continuous f) (hg : Continuous g) :
    Continuous fun x => gs (f x) (g x) := by unfold gs; /-> ⊢ Continuous[inst✝, _] fun x => rexp (-f x * ‖g x‖ ^ 2) -/ fun_prop
@[fun_prop] lemma gs_meas {X : Type} [MeasurableSpace X] {f : X → ℝ} {g : X → ℂ} (hf : Measurable f) (hg : Measurable g) :
    Measurable fun x => gs (f x) (g x) := by unfold gs; /-> ⊢ Measurable fun x => rexp (-f x * ‖g x‖ ^ 2) -/ fun_prop
lemma gs_int {s} (h : 0 < s) : ∫ z, gs s z = π / s := by
  unfold gs; rw [GaussianFourier.integral_rexp_neg_mul_sq_norm h]; simp
lemma gs_intg {s} (h : 0 < s) : Integrable (gs s) :=
  .of_integral_ne_zero (by rw [gs_int h]; positivity)
lemma gs_t (z) : ∫ t in Set.Ioi (0 : ℝ), gs (t ^ 2) z = √π / 2 * vc z := by
  have (t : ℝ) : gs (t ^ 2) z = Real.exp (-‖z‖ ^ 2 * t ^ 2) := by unfold gs; /-> ⊢ rexp (-t ^ 2 * ‖z‖ ^ 2) = rexp (-‖z‖ ^ 2 * t ^ 2) -/ ring_nf
  simp only [this]; rw [integral_gaussian_Ioi, Real.sqrt_div Real.pi_pos.le, Real.sqrt_sq (norm_nonneg _), vc]; /-> ⊢ √π / ‖z‖ / 2 = √π / 2 * (1 / ‖z‖) -/ ring
lemma gs_tg {z} (h : z ≠ 0) : IntegrableOn (fun t : ℝ => gs (t ^ 2) z) (Set.Ioi 0) :=
  Integrable.of_integral_ne_zero (by rw [gs_t, vc]; /-> ⊢ √π / 2 * (1 / ‖z‖) ≠ 0 -/ positivity)
@[fun_prop] lemma vc_meas : Measurable vc := by unfold vc; fun_prop
lemma vc_nn (z) : 0 ≤ vc z := by unfold vc; /-> ⊢ 0 ≤ 1 / ‖z‖ -/ positivity

open Complex (I)
@[fun_prop] lemma conj_cont {X : Type} [TopologicalSpace X] {f : X → ℂ} (hf : Continuous f) : Continuous fun x => conj (f x) := Complex.continuous_conj.comp hf
def ee (k z : ℂ) : ℂ := Complex.exp (I / 32 * (k * conj z + conj k * z))
@[simp] lemma ee_norm (k z) : ‖ee k z‖ = 1 := by
  rw [ee, Complex.norm_exp]; simp; /-> ⊢ -(k.re * z.im) + k.im * z.re + (k.re * z.im + -(k.im * z.re)) = 0 -/ ring
@[fun_prop] lemma ee_cont {X : Type} [TopologicalSpace X] {f g : X → ℂ} (hf : Continuous f) (hg : Continuous g) :
    Continuous fun x => ee (f x) (g x) := by unfold ee; /-> ⊢ Continuous[inst✝, _] fun x => Complex.exp (I / 32 * (f x * (starRingEnd ℂ) (g x) + (starRingEnd ℂ) (f x) * g x)) -/ fun_prop
lemma ee_sub (k x y) : ee k (x - y) = ee k x * conj (ee k y) := by
  simp [ee, ← Complex.exp_conj, ← Complex.exp_add, map_ofNat]; /-> ⊢ Complex.exp (I / 32 * (k * ((starRingEnd ℂ) x - (starRingEnd ℂ) y) + (starRingEnd ℂ) k * (x - y))) = Complex.exp (I / 32 * (k * (starRingEnd ℂ) x + (starRingEnd ℂ) k * x) + -I / 32 * ((starRingEnd ℂ) k * y + k * (starRingEnd ℂ) y)) -/ ring_nf
lemma pgs_intg {s} (h : 0 < s) (l : ℕ) {f : ℂ → ℂ} (hf : Continuous f) (hb : ∀ k, ‖f k‖ = ‖k‖ ^ l * gs s k) : Integrable f := by
  refine ((gs_intg (half_pos h)).const_mul (l.factorial * Real.exp (1 / (2 * s)))).mono' hf.aestronglyMeasurable (ae_of_all _ fun k => ?_)
  --> k : ℂ  ⊢ ‖f k‖ ≤ ↑l.factorial * rexp (1 / (2 * s)) * gs (s / 2) k
  have := Real.pow_div_factorial_le_exp _ (norm_nonneg k) l
  --> this : ‖k‖ ^ l / ↑l.factorial ≤ rexp ‖k‖
  rw [div_le_iff₀' (by positivity)] at this
  --> this : ‖k‖ ^ l ≤ ↑l.factorial * rexp ‖k‖
  rw [hb]; unfold gs; grw [this]; simp only [mul_assoc, ← Real.exp_add]; gcongr 2
  --> ⊢ ‖k‖ + -s * ‖k‖ ^ 2 ≤ 1 / (2 * s) + -(s / 2) * ‖k‖ ^ 2
  field_simp; /-> ⊢ ‖k‖ * s * (1 + -(‖k‖ * s)) * 2 ≤ 1 + -(‖k‖ ^ 2 * s ^ 2) -/ nlinarith [sq_nonneg (s * ‖k‖ - 1)]
lemma hecke {s} (h : 0 < s) (z) (l : ℕ) :
    ∫ k, k ^ l * (gs s k * ee k z) = π / s * (I * z / (32 * s)) ^ l * gs (1 / (1024 * s)) z := by
  have hs : (s : ℂ) ≠ 0 := by exact_mod_cast h.ne'
  induction l with
  | zero =>
    --> ⊢ ∫ (k : ℂ), k ^ 0 * (↑(gs s k) * ee k z) = ↑π / ↑s * (I * z / (32 * ↑s)) ^ 0 * ↑(gs (1 / (1024 * s)) z)
    convert GaussianFourier.integral_cexp_neg_mul_sq_norm_add (b := s) h (I / 16) z using 1
    --> ⊢ ∫ (k : ℂ), k ^ 0 * (↑(gs s k) * ee k z) = ∫ (v : ℂ), Complex.exp (-↑s * ↑‖v‖ ^ 2 + I / 16 * ↑(inner ℝ z v))
    · congr 1; ext k; simp [gs, ee, ← Complex.exp_add]; congr 2; /-> k : ℂ  ⊢ I / 32 * (k * (starRingEnd ℂ) z + (starRingEnd ℂ) k * z) = I / 16 * (↑k.re * ↑z.re + ↑k.im * ↑z.im) -/ apply Complex.ext <;> simp <;> ring
    --> ⊢ … = (↑π / ↑s) ^ (↑(Module.finrank ℝ ℂ) / 2) * Complex.exp ((I / 16) ^ 2 * ↑‖z‖ ^ 2 / (4 * ↑s))
    · simp [gs, div_pow]; left; /-> ⊢ Complex.exp (-((↑s)⁻¹ * 1024⁻¹ * ↑‖z‖ ^ 2)) = Complex.exp (-1 / 16 ^ 2 * ↑‖z‖ ^ 2 / (4 * ↑s)) -/ ring_nf
  | succ l ih =>
    --> ih : ∫ (k : ℂ), k ^ l * (↑(gs s k) * ee k z) = ↑π / ↑s * (I * z / (32 * ↑s)) ^ l * ↑(gs (1 / (1024 * s)) z)
    --> ⊢ ∫ (k : ℂ), k ^ (l + 1) * (↑(gs s k) * ee k z) = ↑π / ↑s * (I * z / (32 * ↑s)) ^ (l + 1) * ↑(gs (1 / (1024 * s)) z)
    set G : ℂ → ℂ := fun k => gs s k * ee k z
    have i1 (l : ℕ) : Integrable fun k => k ^ l * G k := pgs_intg h l (by fun_prop) (by simp [G])
    have i2 : Integrable fun k => conj k * (k ^ l * G k) := pgs_intg h (l + 1) (by fun_prop) (by intro k; simp [G]; /-> k : ℂ  ⊢ ‖k‖ * (‖k‖ ^ l * gs s k) = ‖k‖ ^ (l + 1) * gs s k -/ ring)
    have key (v : ℂ) : (-s * conj v) * (∫ k, k ^ (l + 1) * G k) + (-s * v) * (∫ k, conj k * (k ^ l * G k)) + (I / 32 * (v * conj z + conj v * z)) * (∫ k, k ^ l * G k) = - ((l * v) * ∫ k, k ^ (l - 1) * G k) := by
      simp only [← integral_const_mul]
      --> ⊢ ((∫ (a : ℂ), -↑s * (starRingEnd ℂ) v * (a ^ (l + 1) * G a)) + ∫ (a : ℂ), -↑s * v * ((starRingEnd ℂ) a * (a ^ l * G a))) + ∫ (a : ℂ), … * (a ^ l * G a) = -∫ (a : ℂ), ↑l * v * (a ^ (l - 1) * G a)
      have j1 := (i1 (l + 1)).const_mul (-s * conj v)
      --> j1 : Integrable (fun x => -↑s * (starRingEnd ℂ) v * (x ^ (l + 1) * G x)) volume
      have j2 := i2.const_mul (-s * v)
      --> j2 : Integrable (fun x => -↑s * v * ((starRingEnd ℂ) x * (x ^ l * G x))) volume
      have j3 := (i1 l).const_mul (I / 32 * (v * conj z + conj v * z))
      --> j3 : Integrable (fun x => I / 32 * (v * (starRingEnd ℂ) z + (starRingEnd ℂ) v * z) * (x ^ l * G x)) volume
      rw [← integral_add j1 j2, ← integral_add (j1.fun_add j2) j3]
      --> ⊢ ∫ (a : ℂ), … + … + … = …
      have d (k v : ℂ) : HasDerivAt (fun t : ℝ => k + t • v) v 0 := by
        simpa using ((hasDerivAt_id (0 : ℝ)).smul_const v).const_add k
      have := integral_bilinear_hasLineDerivAt_right_eq_neg_left_of_integrable (μ := volume) (B := ContinuousLinearMap.mul ℝ ℂ) (v := v)
        (f := fun k => k ^ l) (f' := fun k => l * k ^ (l - 1) * v) (g := G)
        (g' := fun k => G k * (-s * (v * conj k + k * conj v) + I / 32 * (v * conj z + conj v * z)))
        (((i1 (l - 1)).const_mul (l * v)).congr (ae_of_all _ fun k => by simp; /-> k : ℂ  ⊢ ↑l * v * (k ^ (l - 1) * G k) = ↑l * k ^ (l - 1) * v * G k -/ ring))
        (((j1.add j2).add j3).congr (ae_of_all _ fun k => by simp; ring)) (i1 l)
        (fun k _ => by simpa [HasLineDerivAt] using (d k v).fun_pow l)
        (fun k _ => by
          --> k : ℂ;  x✝ : k ∈ tsupport fun k => k ^ l
          --> ⊢ HasLineDerivAt ℝ G (G k * (-↑s * (v * (starRingEnd ℂ) k + k * (starRingEnd ℂ) v) + …)) k v
          have e (k) : G k = Complex.exp (-s * (k * conj k) + I / 32 * (k * conj z + conj k * z)) := by
            simp [G, gs, ee, Complex.exp_add, Complex.mul_conj']
          have d' := d (conj k) (conj v)
          --> d' : HasDerivAt (fun t => (starRingEnd ℂ) k + t • (starRingEnd ℂ) v) ((starRingEnd ℂ) v) 0
          simpa [HasLineDerivAt, e] using ((((d k v).fun_mul d').const_mul (-s : ℂ)).fun_add ((((d k v).mul_const (conj z)).fun_add (d'.mul_const z)).const_mul (I / 32))).cexp)
      --> this : ∫ (x : ℂ), ((ContinuousLinearMap.mul ℝ ℂ) (x ^ l)) (G x * (-↑s * (v * (starRingEnd ℂ) x + x * (starRingEnd ℂ) v) + I / 32 * (v * (starRingEnd ℂ) z + (starRingEnd ℂ) v * z))) = -∫ (x : ℂ), ((ContinuousLinearMap.mul ℝ ℂ) (↑l * x ^ (l - 1) * v)) (G x)
      refine Eq.trans ?_ (this.trans ?_)
      --> ⊢ … = ∫ (x : ℂ), ((ContinuousLinearMap.mul ℝ ℂ) (x ^ l)) (G x * (-↑s * (v * (starRingEnd ℂ) x + x * (starRingEnd ℂ) v) + I / 32 * (v * (starRingEnd ℂ) z + (starRingEnd ℂ) v * z)))
      · congr 1; ext k; simp; /-> k : ℂ  ⊢ -(↑s * (starRingEnd ℂ) v * (k ^ (l + 1) * G k)) + -(↑s * v * ((starRingEnd ℂ) k * (k ^ l * G k))) + … * (k ^ l * G k) = k ^ l * (G k * (-(↑s * (v * (starRingEnd ℂ) k + k * (starRingEnd ℂ) v)) + …)) -/ ring
      --> ⊢ -∫ (x : ℂ), ((ContinuousLinearMap.mul ℝ ℂ) (↑l * x ^ (l - 1) * v)) (G x) = …
      · congr 2; ext k; simp; /-> k : ℂ  ⊢ ↑l * k ^ (l - 1) * v * G k = ↑l * v * (k ^ (l - 1) * G k) -/ ring
    have k1 := key 1
    --> k1 : ((-↑s * (starRingEnd ℂ) 1 * ∫ (k : ℂ), k ^ (l + 1) * G k) + -↑s * 1 * ∫ (k : ℂ), (starRingEnd ℂ) k * (k ^ l * G k)) + I / 32 * (1 * (starRingEnd ℂ) z + (starRingEnd ℂ) 1 * z) * ∫ (k : ℂ), k ^ l * G k = -(↑l * 1 * ∫ (k : ℂ), k ^ (l - 1) * G k)
    have k2 := key I
    --> k2 : ((-↑s * (starRingEnd ℂ) I * ∫ (k : ℂ), k ^ (l + 1) * G k) + -↑s * I * ∫ (k : ℂ), (starRingEnd ℂ) k * (k ^ l * G k)) + I / 32 * (I * (starRingEnd ℂ) z + (starRingEnd ℂ) I * z) * ∫ (k : ℂ), k ^ l * G k = -(↑l * I * ∫ (k : ℂ), k ^ (l - 1) * G k)
    have : ∫ k, k ^ (l + 1) * G k = I * z / (32 * s) * ∫ k, k ^ l * G k := by
      simp only [map_one, Complex.conj_I] at k1 k2
      --> k1 : ((-↑s * 1 * ∫ (k : ℂ), k ^ (l + 1) * G k) + …) + I / 32 * (1 * (starRingEnd ℂ) z + 1 * z) * ∫ (k : ℂ), k ^ l * G k = …
      --> k2 : ((-↑s * -I * ∫ (k : ℂ), k ^ (l + 1) * G k) + …) + I / 32 * (I * (starRingEnd ℂ) z + -I * z) * ∫ (k : ℂ), k ^ l * G k = …
      rw [div_mul_eq_mul_div, eq_div_iff (by simpa using hs)]
      --> ⊢ (∫ (k : ℂ), k ^ (l + 1) * G k) * (32 * ↑s) = I * z * ∫ (k : ℂ), k ^ l * G k
      apply mul_left_cancel₀ Complex.I_ne_zero
      --> ⊢ I * ((∫ (k : ℂ), k ^ (l + 1) * G k) * (32 * ↑s)) = I * (I * z * ∫ (k : ℂ), k ^ l * G k)
      linear_combination 16 * k2 - 16 * I * k1
    rw [this, ih]; /-> ⊢ I * z / (32 * ↑s) * (↑π / ↑s * (I * z / (32 * ↑s)) ^ l * ↑(gs (1 / (1024 * s)) z)) = … -/ ring

def FT (h κ : ℂ → ℂ) : Prop := Integrable h ∧ ∀ z, κ z = ∫ k, h k * ee k z
def ft (μ : Measure ℂ) (k : ℂ) : ℂ := ∫ z, ee k z ∂μ
lemma swap_ee {h : ℂ → ℂ} (hh : Integrable h) (μ : Measure ℂ) [IsFiniteMeasure μ] (e : ℂ → ℂ → ℂ)
    (hc : Continuous fun p : ℂ × ℂ => e p.1 p.2) (hb : ∀ k z, ‖e k z‖ ≤ 1) :
    Integrable (fun k => h k * ∫ z, e k z ∂μ) ∧ ∫ z, (∫ k, h k * e k z) ∂μ = ∫ k, h k * ∫ z, e k z ∂μ := by
  have := (hh.comp_fst μ).mul_bdd hc.aestronglyMeasurable (ae_of_all _ fun p => hb p.1 p.2)
  --> this : Integrable (fun x => h x.1 * e x.1 x.2) (volume.prod μ)
  simp only [← integral_const_mul]
  --> ⊢ Integrable (fun k => ∫ (a : ℂ), h k * e k a ∂μ) volume ∧ … = ∫ (k : ℂ), ∫ (a : ℂ), h k * e k a ∂μ
  exact ⟨this.integral_prod_left, (integral_integral_swap this).symm⟩
lemma FT.bil {h κ} (H : FT h κ) (μ ν : Measure ℂ) [IsFiniteMeasure μ] [IsFiniteMeasure ν] :
    Integrable (fun k => h k * conj (ft ν k) * ft μ k) ∧ ∫ x, ∫ y, κ (x - y) ∂ν ∂μ = ∫ k, h k * conj (ft ν k) * ft μ k := by
  have a {h : ℂ → ℂ} (hh : Integrable h) := swap_ee hh ν (fun k z => conj (ee k z)) (conj_cont (by fun_prop)) (by simp)
  --> a : ∀ {h : ℂ → ℂ}, Integrable h volume → Integrable (fun k => h k * ∫ (z : ℂ), (starRingEnd ℂ) (ee k z) ∂ν) volume ∧ ∫ (z : ℂ), ∫ (k : ℂ), h k * (starRingEnd ℂ) (ee k z) ∂ν = ∫ (k : ℂ), h k * ∫ (z : ℂ), (starRingEnd ℂ) (ee k z) ∂ν
  have b := swap_ee (a H.1).1 μ ee (by fun_prop) (by simp)
  --> b : Integrable (fun k => (h k * ∫ (z : ℂ), (starRingEnd ℂ) (ee k z) ∂ν) * ∫ (z : ℂ), ee k z ∂μ) volume ∧ ∫ (z : ℂ), ∫ (k : ℂ), (h k * ∫ (z : ℂ), (starRingEnd ℂ) (ee k z) ∂ν) * ee k z ∂μ = ∫ (k : ℂ), (h k * ∫ (z : ℂ), (starRingEnd ℂ) (ee k z) ∂ν) * ∫ (z : ℂ), ee k z ∂μ
  simp only [integral_conj] at a b
  --> a : ∀ {h : ℂ → ℂ}, Integrable h volume → Integrable (fun k => h k * (starRingEnd ℂ) (∫ (x : ℂ), ee k x ∂ν)) volume ∧ … = ∫ (k : ℂ), h k * (starRingEnd ℂ) (∫ (x : ℂ), ee k x ∂ν)
  --> b : Integrable (fun k => h k * (starRingEnd ℂ) (∫ (x : ℂ), ee k x ∂ν) * ∫ (x : ℂ), ee k x ∂μ) volume ∧ ∫ (z : ℂ), ∫ (k : ℂ), h k * (starRingEnd ℂ) (∫ (x : ℂ), ee k x ∂ν) * ee k z ∂μ = ∫ (k : ℂ), h k * (starRingEnd ℂ) (∫ (x : ℂ), ee k x ∂ν) * ∫ (x : ℂ), ee k x ∂μ
  refine ⟨b.1, Eq.trans ?_ b.2⟩
  --> ⊢ … = ∫ (z : ℂ), ∫ (k : ℂ), h k * (starRingEnd ℂ) (∫ (x : ℂ), ee k x ∂ν) * ee k z ∂μ
  congr 1; ext x
  --> x : ℂ  ⊢ ∫ (y : ℂ), κ (x - y) ∂ν = ∫ (k : ℂ), h k * (starRingEnd ℂ) (∫ (x : ℂ), ee k x ∂ν) * ee k x
  simp only [H.2, ee_sub, ← mul_assoc]
  --> ⊢ ∫ (y : ℂ), ∫ (k : ℂ), h k * ee k x * (starRingEnd ℂ) (ee k y) ∂ν = …
  rw [(a (H.1.mul_bdd (c := 1) (Continuous.aestronglyMeasurable (by fun_prop)) (by simp))).2]
  --> ⊢ ∫ (k : ℂ), h k * ee k x * … = ∫ (k : ℂ), h k * (starRingEnd ℂ) (∫ (x : ℂ), ee k x ∂ν) * ee k x
  simp only [mul_right_comm]
def QC (κ : ℂ → ℂ) (n : ℝ) (x Y Z : Cf N) (c d : ℂ) : ℂ :=
  ∑ i, ∑ j, Y i * conj (Z j) * κ (x i - x j) - ∑ i, Y i * conj d * pot κ n (x i)
    - ∑ i, c * conj (Z i) * pot (fun z => κ (-z)) n (x i) + c * conj d * self κ n
def SF (n : ℝ) (x Y : Cf N) (c k : ℂ) : ℂ := ∑ i : Option (Fin N), i.elim (-c) Y * ft (i.elim (bg n) fun i => .dirac (x i)) k
lemma FT.qc {h κ} (H : FT h κ) (n) (x Y Z : Cf N) (c d) :
    Integrable (fun k => h k * (SF n x Y c k * conj (SF n x Z d k))) ∧
    QC κ n x Y Z c d = ∫ k, h k * (SF n x Y c k * conj (SF n x Z d k)) := by
  let μ (i : Option (Fin N)) : Measure ℂ := i.elim (bg n) fun i => .dirac (x i)
  have fin (i) : IsFiniteMeasure (μ i) := by cases i <;> dsimp [μ] <;> infer_instance
  have e (k) : h k * (SF n x Y c k * conj (SF n x Z d k)) = ∑ p : Option (Fin N) × Option (Fin N),
      p.1.elim (-c) Y * conj (p.2.elim (-d) Z) * (h k * conj (ft (μ p.2) k) * ft (μ p.1) k) := by
    rw [SF, SF, map_sum, sum_mul_sum, ← Fintype.sum_prod_type', mul_sum]
    --> ⊢ ∑ i, h k * (i.1.elim (-c) Y * ft (i.1.elim (bg n) fun i => Measure.dirac (x i)) k * (starRingEnd ℂ) (i.2.elim (-d) Z * ft (i.2.elim (bg n) fun i => Measure.dirac (x i)) k)) = …
    congr 1; ext p; rw [map_mul]; /-> p : Option (Fin N) × Option (Fin N)  ⊢ h k * (p.1.elim (-c) Y * ft (p.1.elim (bg n) fun i => Measure.dirac (x i)) k * ((starRingEnd ℂ) (p.2.elim (-d) Z) * (starRingEnd ℂ) (ft (p.2.elim (bg n) fun i => Measure.dirac (x i)) k))) = … -/ ring
  simp only [e]
  --> ⊢ Integrable (fun k => ∑ p, p.1.elim (-c) Y * (starRingEnd ℂ) (p.2.elim (-d) Z) * (h k * (starRingEnd ℂ) (ft (μ p.2) k) * ft (μ p.1) k)) volume ∧ QC κ n x Y Z c d = ∫ (k : ℂ), ∑ p, p.1.elim (-c) Y * (starRingEnd ℂ) (p.2.elim (-d) Z) * (h k * (starRingEnd ℂ) (ft (μ p.2) k) * ft (μ p.1) k)
  have i (a b c) := (H.bil (μ a) (μ b)).1.const_mul c
  --> i : ∀ (a b : Option (Fin N)) (c : ℂ), Integrable (fun x => c * (h x * (starRingEnd ℂ) (ft (μ b) x) * ft (μ a) x)) volume
  refine ⟨integrable_finset_sum _ fun _ _ => i _ _ _, ?_⟩
  --> ⊢ QC κ n x Y Z c d = ∫ (k : ℂ), ∑ p, p.1.elim (-c) Y * (starRingEnd ℂ) (p.2.elim (-d) Z) * (h k * (starRingEnd ℂ) (ft (μ p.2) k) * ft (μ p.1) k)
  rw [integral_finset_sum _ fun _ _ => i _ _ _]
  --> ⊢ QC κ n x Y Z c d = ∑ i, ∫ (a : ℂ), i.1.elim (-c) Y * (starRingEnd ℂ) (i.2.elim (-d) Z) * (h a * (starRingEnd ℂ) (ft (μ i.2) a) * ft (μ i.1) a)
  simp only [integral_const_mul, ← (H.bil _ _).2]
  --> ⊢ QC κ n x Y Z c d = ∑ x, x.1.elim (-c) Y * (starRingEnd ℂ) (x.2.elim (-d) Z) * ∫ (x_1 : ℂ), ∫ (y : ℂ), κ (x_1 - y) ∂μ x.2 ∂μ x.1
  simp [Fintype.sum_prod_type, μ, QC, pot, self, sum_add_distrib]; ring
lemma FT_atom {s : ℝ} (h : 0 < s) (l : ℕ) :
    FT (fun k => ((1 / (32 * π) * (1 / (32 * s)) ^ (l + 1) : ℝ) * (-I) ^ l) * (k ^ l * gs (1 / (1024 * s)) k)) (fun z => z ^ l * gs s z) := by
  have h' : 0 < 1 / (1024 * s) := by positivity
  have hs : (s : ℂ) ≠ 0 := by exact_mod_cast h.ne'
  refine ⟨(pgs_intg h' l (by fun_prop) (by simp)).const_mul _, fun z => ?_⟩
  --> z : ℂ  ⊢ (fun z => z ^ l * ↑(gs s z)) z = ∫ (k : ℂ), … k * ee k z
  simp only [mul_assoc, integral_const_mul, hecke h']
  --> ⊢ z ^ l * ↑(gs s z) = … * ((-I) ^ l * (↑π / ↑(1 / (1024 * s)) * ((I * z / (32 * ↑(1 / (1024 * s)))) ^ l * ↑(gs (1 / (1024 * (1 / (1024 * s)))) z))))
  rw [show 1 / (1024 * (1 / (1024 * s))) = s by field_simp]
  --> ⊢ z ^ l * ↑(gs s z) = … * ((-I) ^ l * (↑π / ↑(1 / (1024 * s)) * (… * ↑(gs s z))))
  have : z ^ l = (1 / (32 * s)) ^ l * (-I) ^ l * (I * z / (32 * (1 / (1024 * s)))) ^ l := by
    simp only [← mul_pow]; congr 1; field_simp; /-> ⊢ z * 32 ^ 2 = -(z * I ^ 2 * 1024) -/ norm_num
  rw [this]; push_cast; rw [pow_succ]; field_simp; /-> ⊢ 32 ^ 2 * (↑s * I * z * 1024 / 32) ^ l * ↑(gs s z) = 1024 * (↑s * I * z * 1024 / 32) ^ l * ↑(gs s z) -/ ring
def Ql (κ : ℂ → ℝ) (n : ℝ) (x : Cf N) (c : ℝ) : ℝ :=
  (∑ i, ∑ j, κ (x i - x j)) / 2 - c * ∑ i, pot κ n (x i) + c ^ 2 * self κ n / 2
lemma Ql_gs {s : ℝ} (h : 0 < s) (n) (x : Cf N) (c : ℝ) :
    Integrable (fun k => 1 / (2048 * π * s) * gs (1 / (1024 * s)) k * ‖SF n x 1 c k‖ ^ 2) ∧
    Ql (gs s) n x c = ∫ k, 1 / (2048 * π * s) * gs (1 / (1024 * s)) k * ‖SF n x 1 c k‖ ^ 2 := by
  obtain ⟨a, b⟩ := (FT_atom h 0).qc n x 1 1 c c
  --> a : Integrable (fun k => ↑(1 / (32 * π) * (1 / (32 * s)) ^ (0 + 1)) * (-I) ^ 0 * (k ^ 0 * ↑(gs (1 / (1024 * s)) k)) * (SF n x 1 (↑c) k * (starRingEnd ℂ) (SF n x 1 (↑c) k))) volume
  --> b : QC (fun z => z ^ 0 * ↑(gs s z)) n x 1 1 ↑c ↑c = ∫ (k : ℂ), ↑(1 / (32 * π) * (1 / (32 * s)) ^ (0 + 1)) * (-I) ^ 0 * (k ^ 0 * ↑(gs (1 / (1024 * s)) k)) * (SF n x 1 (↑c) k * (starRingEnd ℂ) (SF n x 1 (↑c) k))
  constructor
  --> ⊢ Integrable (fun k => 1 / (2048 * π * s) * gs (1 / (1024 * s)) k * ‖SF n x 1 (↑c) k‖ ^ 2) volume
  · apply (a.div_const 2).re.congr (ae_of_all _ fun k => ?_)
    --> k : ℂ
    --> ⊢ (fun x_1 => RCLike.re (↑(1 / (32 * π) * (1 / (32 * s)) ^ (0 + 1)) * (-I) ^ 0 * (x_1 ^ 0 * ↑(gs (1 / (1024 * s)) x_1)) * (SF n x 1 (↑c) x_1 * (starRingEnd ℂ) (SF n x 1 (↑c) x_1)) / 2)) k = …
    refine (congrArg Complex.re ?_).trans (Complex.ofReal_re _)
    --> ⊢ … * (k ^ 0 * ↑(gs (1 / (1024 * s)) k)) * (SF n x 1 (↑c) k * (starRingEnd ℂ) (SF n x 1 (↑c) k)) / 2 = ↑(… * ‖SF n x 1 (↑c) k‖ ^ 2)
    simp [Complex.mul_conj']; /-> ⊢ (↑π)⁻¹ * 32⁻¹ * ((↑s)⁻¹ * 32⁻¹) * ↑(gs (s⁻¹ * 1024⁻¹) k) * ↑‖SF n x 1 (↑c) k‖ ^ 2 / 2 = (↑s)⁻¹ * ((↑π)⁻¹ * 2048⁻¹) * ↑(gs (s⁻¹ * 1024⁻¹) k) * ↑‖SF n x 1 (↑c) k‖ ^ 2 -/ ring
  --> ⊢ Ql (gs s) n x c = ∫ (k : ℂ), 1 / (2048 * π * s) * gs (1 / (1024 * s)) k * ‖SF n x 1 (↑c) k‖ ^ 2
  · apply Complex.ofReal_injective
    --> ⊢ ↑(Ql (gs s) n x c) = ↑(∫ (k : ℂ), 1 / (2048 * π * s) * gs (1 / (1024 * s)) k * ‖SF n x 1 (↑c) k‖ ^ 2)
    rw [← integral_complex_ofReal]
    --> ⊢ ↑(Ql (gs s) n x c) = ∫ (x_1 : ℂ), ↑(1 / (2048 * π * s) * gs (1 / (1024 * s)) x_1 * ‖SF n x 1 (↑c) x_1‖ ^ 2)
    refine Eq.trans ?_ ((congrArg (· / 2) b).trans ?_)
    --> ⊢ ↑(Ql (gs s) n x c) = QC (fun z => z ^ 0 * ↑(gs s z)) n x 1 1 ↑c ↑c / 2
    · simp only [QC, Ql, self, pot, pow_zero, one_mul, integral_complex_ofReal, gs_neg]
      simp [← mul_sum]; /-> ⊢ (∑ x_1, ∑ i, ↑(gs s (x x_1 - x i))) / 2 - ↑c * ∑ i, ↑(∫ (y : ℂ), gs s (x i - y) ∂bg n) + ↑c ^ 2 * ↑(∫ (x : ℂ), ∫ (y : ℂ), gs s (x - y) ∂bg n ∂bg n) / 2 = (∑ x_1, ∑ i, ↑(gs s (x x_1 - x i)) - ↑c * ∑ i, ↑(∫ (x_1 : ℂ), gs s (x i - x_1) ∂bg n) - ↑c * ∑ i, ↑(∫ (x_1 : ℂ), gs s (x i - x_1) ∂bg n) + ↑c * ↑c * ↑(∫ (x : ℂ), ∫ (x_1 : ℂ), gs s (x - x_1) ∂bg n ∂bg n)) / 2 -/ ring
    --> ⊢ (∫ (k : ℂ), ↑(1 / (32 * π) * (1 / (32 * s)) ^ (0 + 1)) * (-I) ^ 0 * (k ^ 0 * ↑(gs (1 / (1024 * s)) k)) * (SF n x 1 (↑c) k * (starRingEnd ℂ) (SF n x 1 (↑c) k))) / 2 = …
    · simp only [← integral_div]; congr 1; ext k; simp [Complex.mul_conj']; /-> k : ℂ  ⊢ (↑π)⁻¹ * 32⁻¹ * ((↑s)⁻¹ * 32⁻¹) * ↑(gs (s⁻¹ * 1024⁻¹) k) * ↑‖SF n x 1 (↑c) k‖ ^ 2 / 2 = (↑s)⁻¹ * ((↑π)⁻¹ * 2048⁻¹) * ↑(gs (s⁻¹ * 1024⁻¹) k) * ↑‖SF n x 1 (↑c) k‖ ^ 2 -/ ring
lemma Ql_nn {s : ℝ} (h : 0 < s) (n) (x : Cf N) (c) : 0 ≤ Ql (gs s) n x c := by
  rw [(Ql_gs h n x c).2]; unfold gs; /-> ⊢ 0 ≤ ∫ (k : ℂ), 1 / (2048 * π * s) * rexp (-(1 / (1024 * s)) * ‖k‖ ^ 2) * ‖SF n x 1 (↑c) k‖ ^ 2 -/ positivity
lemma Ql_one (κ n) (x : Cf N) : Ek κ n x = Ql κ n x 1 := by simp [Ek, Ql]
lemma Ek_cmp {s u : ℝ} (h : 0 < s) (h1 : s ≤ u) (h2 : u ≤ 4 * s) (n) (x : Cf N) : Ek (gs s) n x / 4 ≤ Ek (gs u) n x := by
  have hu := h.trans_le h1
  --> hu : 0 < u
  rw [Ql_one, Ql_one, (Ql_gs h n x 1).2, (Ql_gs hu n x 1).2, ← integral_div]
  --> ⊢ ∫ (a : ℂ), 1 / (2048 * π * s) * gs (1 / (1024 * s)) a * ‖SF n x 1 (↑1) a‖ ^ 2 / 4 ≤ ∫ (k : ℂ), 1 / (2048 * π * u) * gs (1 / (1024 * u)) k * ‖SF n x 1 (↑1) k‖ ^ 2
  refine integral_mono ((Ql_gs h n x 1).1.div_const 4) (Ql_gs hu n x 1).1 fun k => ?_
  --> k : ℂ  ⊢ 1 / (2048 * π * s) * gs (1 / (1024 * s)) k * ‖SF n x 1 (↑1) k‖ ^ 2 / 4 ≤ …
  calc _ = 1 / (2048 * π * (4 * s)) * gs (1 / (1024 * s)) k * ‖SF n x 1 (1 : ℝ) k‖ ^ 2 := by ring
    _ ≤ _ := by unfold gs; beta_reduce; /-> ⊢ 1 / (2048 * π * (4 * s)) * rexp (-(1 / (1024 * s)) * ‖k‖ ^ 2) * ‖SF n x 1 (↑1) k‖ ^ 2 ≤ 1 / (2048 * π * u) * rexp (-(1 / (1024 * u)) * ‖k‖ ^ 2) * ‖SF n x 1 (↑1) k‖ ^ 2 -/ gcongr
end W
end
noncomputable section
namespace W
open MeasureTheory Finset Filter Topology ComplexConjugate
open scoped Real
set_option maxHeartbeats 1000000
variable {N : ℕ}
open Classical in
def bad (L n : ℝ) (x : ℂ) : ℝ := if good L n x then 0 else 1
lemma bad_nn (L n x) : 0 ≤ bad L n x := by unfold bad; /-> ⊢ 0 ≤ if good L n x then 0 else 1 -/ positivity
lemma pot_le {κ : ℂ → ℝ} (h : Integrable κ) (h0 : ∀ z, 0 ≤ κ z) (n x) : pot κ n x ≤ ρ * ∫ v, κ v := by
  simpa [abs_of_nonneg (h0 _)] using (le_abs_self _).trans (pot_bd h n x)
lemma deficit {s L : ℝ} (h : 0 < s) (hL : s * L ^ 2 ≤ 1 / 4) (n x) :
    pot (gs s) n x ≤ ρ * (π / s) - ρ * (π / s) / 8 * bad L n x := by
  unfold bad; split_ifs with hg
  --> hg : good L n x  ⊢ pot (gs s) n x ≤ ρ * (π / s) - ρ * (π / s) / 8 * 0
  · simpa [gs_int h] using pot_le (gs_intg h) (fun z => (gs_pos s z).le) n x
  --> hg : ¬good L n x  ⊢ pot (gs s) n x ≤ ρ * (π / s) - ρ * (π / s) / 8 * 1
  simp only [good, not_forall] at hg
  --> hg : ∃ x_1, ∃ (_ : ‖x_1‖ ≤ L), x - x_1 ∉ Ω n
  obtain ⟨w, hw, hx⟩ := hg
  --> w : ℂ;  hw : ‖w‖ ≤ L;  hx : x - w ∉ Ω n
  have e := pot_def (gs_intg h) n x
  --> e : (ρ • ∫ (v : ℂ), gs s v) - pot (gs s) n x = ρ • ∫ (v : ℂ) in {v | x - v ∈ Ω n}ᶜ, gs s v
  rw [gs_int h, ← integral_indicator (Ω_meas' n x).compl] at e
  --> e : ρ • (π / s) - pot (gs s) n x = ρ • ∫ (x_1 : ℂ), {v | x - v ∈ Ω n}ᶜ.indicator (gs s) x_1 ∂volume
  have i := (gs_intg h).indicator (Ω_meas' n x).compl
  --> i : Integrable ({v | x - v ∈ Ω n}ᶜ.indicator (gs s)) volume
  set f := {v | x - v ∈ Ω n}ᶜ.indicator (gs s)
  have f0 (v) : 0 ≤ f v := Set.indicator_nonneg (fun z _ => (gs_pos s z).le) _
  have k (v) (hv : x - (w + v) ∉ Ω n) : 1 / 2 * gs (2 * s) v ≤ f (w + v) := by
    rw [show f (w + v) = gs s (w + v) from Set.indicator_of_mem hv _]
    --> ⊢ 1 / 2 * gs (2 * s) v ≤ gs s (w + v)
    unfold gs
    --> ⊢ 1 / 2 * rexp (-(2 * s) * ‖v‖ ^ 2) ≤ rexp (-s * ‖w + v‖ ^ 2)
    grw [show 1 / 2 ≤ Real.exp (-1 / 2) by linarith [Real.add_one_le_exp (-1 / 2)], ← Real.exp_add]
    --> ⊢ rexp (-1 / 2 + -(2 * s) * ‖v‖ ^ 2) ≤ rexp (-s * ‖w + v‖ ^ 2)
    have : ‖w + v‖ ^ 2 ≤ 2 * (L ^ 2 + ‖v‖ ^ 2) := by grw [norm_add_le, hw]; /-> ⊢ (L + ‖v‖) ^ 2 ≤ 2 * (L ^ 2 + ‖v‖ ^ 2) -/ exact add_sq_le
    gcongr 1; /-> ⊢ -1 / 2 + -(2 * s) * ‖v‖ ^ 2 ≤ -s * ‖w + v‖ ^ 2 -/ nlinarith
  have := integral_mono ((gs_intg (s := 2 * s) (by positivity)).const_mul (1 / 2)) ((i.comp_add_left w).fun_add (i.comp_sub_left w)) fun v => by
    --> v : ℂ  ⊢ 1 / 2 * gs (2 * s) v ≤ f (w + v) + f (w - v)
    by_cases h1 : x - (w + v) ∈ Ω n
    --> h1 : x - (w + v) ∈ Ω n
    · have := k (-v) fun h2 => hx (by
        --> h2 : x - (w + -v) ∈ Ω n  ⊢ x - w ∈ Ω n
        simp only [Ω, c1, c2, Set.mem_setOf_eq, Set.mem_prod, Set.mem_Icc, Complex.sub_re, Complex.sub_im, Complex.add_re, Complex.add_im, Complex.neg_re, Complex.neg_im, neg_div] at h1 h2 ⊢
        --> h1 : (0 ≤ (x.re - (w.re + v.re) - 38.09 * ((x.im - (w.im + v.im)) / hh)) / 76.18 ∧ (x.re - (w.re + v.re) - 38.09 * ((x.im - (w.im + v.im)) / hh)) / 76.18 ≤ n) ∧ 0 ≤ (x.im - (w.im + v.im)) / hh ∧ (x.im - (w.im + v.im)) / hh ≤ n
        --> h2 : (0 ≤ (x.re - (w.re + -v.re) - 38.09 * ((x.im - (w.im + -v.im)) / hh)) / 76.18 ∧ (x.re - (w.re + -v.re) - 38.09 * ((x.im - (w.im + -v.im)) / hh)) / 76.18 ≤ n) ∧ 0 ≤ (x.im - (w.im + -v.im)) / hh ∧ (x.im - (w.im + -v.im)) / hh ≤ n
        --> ⊢ (0 ≤ (x.re - w.re - 38.09 * ((x.im - w.im) / hh)) / 76.18 ∧ (x.re - w.re - 38.09 * ((x.im - w.im) / hh)) / 76.18 ≤ n) ∧ 0 ≤ (x.im - w.im) / hh ∧ (x.im - w.im) / hh ≤ n
        ring_nf at h1 h2 ⊢
        --> h1 : (0 ≤ x.re * (50 / 3809) + w.re * (-50 / 3809) + v.re * (-50 / 3809) + x.im * hh⁻¹ * (-1 / 2) + w.im * hh⁻¹ * (1 / 2) + v.im * hh⁻¹ * (1 / 2) ∧ x.re * (50 / 3809) + w.re * (-50 / 3809) + v.re * (-50 / 3809) + x.im * hh⁻¹ * (-1 / 2) + w.im * hh⁻¹ * (1 / 2) + v.im * hh⁻¹ * (1 / 2) ≤ n) ∧ 0 ≤ x.im * hh⁻¹ - w.im * hh⁻¹ - v.im * hh⁻¹ ∧ x.im * hh⁻¹ - w.im * hh⁻¹ - v.im * hh⁻¹ ≤ n
        --> h2 : (0 ≤ x.re * (50 / 3809) + w.re * (-50 / 3809) + v.re * (50 / 3809) + x.im * hh⁻¹ * (-1 / 2) + w.im * hh⁻¹ * (1 / 2) + v.im * hh⁻¹ * (-1 / 2) ∧ x.re * (50 / 3809) + w.re * (-50 / 3809) + v.re * (50 / 3809) + x.im * hh⁻¹ * (-1 / 2) + w.im * hh⁻¹ * (1 / 2) + v.im * hh⁻¹ * (-1 / 2) ≤ n) ∧ 0 ≤ x.im * hh⁻¹ - w.im * hh⁻¹ + v.im * hh⁻¹ ∧ x.im * hh⁻¹ - w.im * hh⁻¹ + v.im * hh⁻¹ ≤ n
        --> ⊢ (0 ≤ x.re * (50 / 3809) + w.re * (-50 / 3809) + x.im * hh⁻¹ * (-1 / 2) + w.im * hh⁻¹ * (1 / 2) ∧ x.re * (50 / 3809) + w.re * (-50 / 3809) + x.im * hh⁻¹ * (-1 / 2) + w.im * hh⁻¹ * (1 / 2) ≤ n) ∧ 0 ≤ x.im * hh⁻¹ - w.im * hh⁻¹ ∧ x.im * hh⁻¹ - w.im * hh⁻¹ ≤ n
        obtain ⟨⟨_, _⟩, _, _⟩ := h1
        --> left✝¹ : 0 ≤ x.re * (50 / 3809) + w.re * (-50 / 3809) + v.re * (-50 / 3809) + x.im * hh⁻¹ * (-1 / 2) + w.im * hh⁻¹ * (1 / 2) + v.im * hh⁻¹ * (1 / 2)
        --> right✝¹ : x.re * (50 / 3809) + w.re * (-50 / 3809) + v.re * (-50 / 3809) + x.im * hh⁻¹ * (-1 / 2) + w.im * hh⁻¹ * (1 / 2) + v.im * hh⁻¹ * (1 / 2) ≤ n
        --> left✝ : 0 ≤ x.im * hh⁻¹ - w.im * hh⁻¹ - v.im * hh⁻¹
        --> right✝ : x.im * hh⁻¹ - w.im * hh⁻¹ - v.im * hh⁻¹ ≤ n
        obtain ⟨⟨_, _⟩, _, _⟩ := h2
        --> left✝¹ : 0 ≤ … + v.re * (50 / 3809) + x.im * hh⁻¹ * (-1 / 2) + w.im * hh⁻¹ * (1 / 2) + v.im * hh⁻¹ * (-1 / 2)
        --> right✝¹ : … + v.re * (50 / 3809) + x.im * hh⁻¹ * (-1 / 2) + w.im * hh⁻¹ * (1 / 2) + v.im * hh⁻¹ * (-1 / 2) ≤ n
        --> left✝ : 0 ≤ x.im * hh⁻¹ - w.im * hh⁻¹ + v.im * hh⁻¹
        --> right✝ : x.im * hh⁻¹ - w.im * hh⁻¹ + v.im * hh⁻¹ ≤ n
        refine ⟨⟨?_, ?_⟩, ?_, ?_⟩ <;> linarith)
      --> this : 1 / 2 * gs (2 * s) (-v) ≤ f (w + -v)
      rw [gs_neg, ← sub_eq_add_neg] at this
      --> this : 1 / 2 * gs (2 * s) v ≤ f (w - v)
      exact le_add_of_nonneg_of_le (f0 _) this
    --> h1 : x - (w + v) ∉ Ω n
    · exact le_add_of_le_of_nonneg (k v h1) (f0 _)
  --> this : ∫ (x : ℂ), 1 / 2 * gs (2 * s) x ≤ ∫ (x : ℂ), f (w + x) + f (w - x)
  rw [integral_add (i.comp_add_left w) (i.comp_sub_left w), integral_add_left_eq_self, integral_sub_left_eq_self, integral_const_mul, gs_int (by positivity)] at this
  --> this : 1 / 2 * (π / (2 * s)) ≤ (∫ (x : ℂ), f x) + ∫ (x : ℂ), f x
  have := mul_le_mul_of_nonneg_left this ρ_pos.le
  --> this : ρ * (1 / 2 * (π / (2 * s))) ≤ ρ * ((∫ (x : ℂ), f x) + ∫ (x : ℂ), f x)
  simp only [smul_eq_mul] at e
  --> e : ρ * (π / s) - pot (gs s) n x = ρ * ∫ (x : ℂ), f x ∂volume
  linear_combination this / 2 - e
lemma count (L : ℝ) {C ε : ℝ} (hC : 0 < C) (hε : 0 < ε) : ∃ t : ℝ, 0 < t ∧ t < 1 / 1024 ∧
    ∀ᶠ n : ℕ in atTop, ∀ x : Cf (n ^ 2), C * ∑ i, bad L n (x i) ≤ t / 8 * Ek (gs (t ^ 2)) n x + 2 * ε * n ^ 2 := by
  have := ρ_pos
  --> this : 0 < ρ
  have k (f : ℝ → ℝ) (c) (hf : Continuous f) (h : f 0 < c) : ∀ᶠ t in 𝓝[>] 0, f t < c :=
    nhdsWithin_le_nhds ((hf.tendsto 0).eventually_lt_const h)
  obtain ⟨t, h0, h1, h2, h3⟩ := (eventually_mem_nhdsWithin.and ((k id (1 / 1024) (by fun_prop) (by simp)).and
    ((k (fun t => t ^ 2 * L ^ 2) (1 / 4) (by fun_prop) (by simp)).and (k (fun t => 4 * C * (64 * C * t / (ρ * π))) ε (by fun_prop) (by simpa))))).exists
  --> t : ℝ;  h0 : t ∈ Set.Ioi 0;  h1 : id t < 1 / 1024;  h2 : t ^ 2 * L ^ 2 < 1 / 4
  --> h3 : 4 * C * (64 * C * t / (ρ * π)) < ε
  change 0 < t at h0
  have hs := pow_pos h0 2
  --> hs : 0 < t ^ 2
  refine ⟨t, h0, h1, ?_⟩
  --> ⊢ ∀ᶠ (n : ℕ) in atTop, ∀ (x : Cf (n ^ 2)), C * ∑ i, bad L (↑n) (x i) ≤ t / 8 * Ek (gs (t ^ 2)) (↑n) x + 2 * ε * ↑n ^ 2
  have hl : 0 < 64 * C * t / (ρ * π) := by positivity
  have hM : C = t * (64 * C * t / (ρ * π)) * (ρ * (π / t ^ 2)) / 64 := by field_simp
  generalize 64 * C * t / (ρ * π) = l at *
  --> l : ℝ;  h3 : 4 * C * l < ε;  hl : 0 < l;  hM : C = t * l * (ρ * (π / t ^ 2)) / 64
  have hp : 0 < t * (2 * l + l ^ 2) / 16 := by positivity
  filter_upwards [self_ev (gs_intg hs) (div_pos hε hp)] with n hn x
  --> n : ℕ
  --> hn : ‖self (gs (t ^ 2)) ↑n - ↑n ^ 2 • ρ • ∫ (v : ℂ), gs (t ^ 2) v‖ ≤ ↑n ^ 2 * (ε / (t * (2 * l + l ^ 2) / 16))
  --> x : Cf (n ^ 2)
  rw [gs_int hs] at hn
  --> hn : ‖self (gs (t ^ 2)) ↑n - ↑n ^ 2 • ρ • (π / t ^ 2)‖ ≤ ↑n ^ 2 * (ε / (t * (2 * l + l ^ 2) / 16))
  have e := div_mul_cancel₀ ε hp.ne'
  --> e : ε / (t * (2 * l + l ^ 2) / 16) * (t * (2 * l + l ^ 2) / 16) = ε
  generalize ε / _ = η at e hn
  --> η : ℝ;  e : η * (t * (2 * l + l ^ 2) / 16) = ε
  --> hn : ‖self (gs (t ^ 2)) ↑n - ↑n ^ 2 • ρ • (π / t ^ 2)‖ ≤ ↑n ^ 2 * η
  obtain ⟨a', a⟩ := abs_le.1 hn
  --> a' : -(↑n ^ 2 * η) ≤ self (gs (t ^ 2)) ↑n - ↑n ^ 2 • ρ • (π / t ^ 2)
  --> a : self (gs (t ^ 2)) ↑n - ↑n ^ 2 • ρ • (π / t ^ 2) ≤ ↑n ^ 2 * η
  have b := sum_le_sum fun i (_ : i ∈ univ) => deficit hs h2.le n (x i)
  --> b : ∑ i, pot (gs (t ^ 2)) (↑n) (x i) ≤ ∑ i, (ρ * (π / t ^ 2) - ρ * (π / t ^ 2) / 8 * bad L (↑n) (x i))
  simp only [sum_sub_distrib, sum_const, card_univ, Fintype.card_fin, nsmul_eq_mul, smul_eq_mul, Nat.cast_pow] at a a' b
  --> a' : -(↑n ^ 2 * η) ≤ self (gs (t ^ 2)) ↑n - ↑n ^ 2 * (ρ * (π / t ^ 2))
  --> a : self (gs (t ^ 2)) ↑n - ↑n ^ 2 * (ρ * (π / t ^ 2)) ≤ ↑n ^ 2 * η
  --> b : ∑ i, pot (gs (t ^ 2)) (↑n) (x i) ≤ ↑n ^ 2 * (ρ * (π / t ^ 2)) - ∑ x_1, ρ * (π / t ^ 2) / 8 * bad L (↑n) (x x_1)
  rw [← mul_sum] at b
  --> b : ∑ i, pot (gs (t ^ 2)) (↑n) (x i) ≤ ↑n ^ 2 * (ρ * (π / t ^ 2)) - ρ * (π / t ^ 2) / 8 * ∑ i, bad L (↑n) (x i)
  have c := Ql_nn hs n x (1 - l)
  --> c : 0 ≤ Ql (gs (t ^ 2)) (↑n) x (1 - l)
  have h3 := h3.le
  --> h3 : 4 * C * l ≤ ε
  unfold Ql at c; unfold Ek; subst hM
  --> c : 0 ≤ (∑ i, ∑ j, gs (t ^ 2) (x i - x j)) / 2 - (1 - l) * ∑ i, pot (gs (t ^ 2)) (↑n) (x i) + (1 - l) ^ 2 * self (gs (t ^ 2)) ↑n / 2
  --> hC : 0 < t * l * (ρ * (π / t ^ 2)) / 64;  h3✝ : 4 * (t * l * (ρ * (π / t ^ 2)) / 64) * l < ε
  --> h3 : 4 * (t * l * (ρ * (π / t ^ 2)) / 64) * l ≤ ε
  --> ⊢ t * l * (ρ * (π / t ^ 2)) / 64 * ∑ i, bad L (↑n) (x i) ≤ t / 8 * ((∑ i, ∑ j, gs (t ^ 2) (x i - x j)) / 2 - ∑ i, pot (gs (t ^ 2)) (↑n) (x i) + self (gs (t ^ 2)) ↑n / 2) + 2 * ε * ↑n ^ 2
  linear_combination t * l ^ 2 / 16 * a + t * l / 8 * a' + (n : ℝ) ^ 2 * e + t * l / 8 * b + t / 8 * c + (n : ℝ) ^ 2 * h3
lemma swap_bd {X Y : Type} [MeasurableSpace X] [MeasurableSpace Y] (μ : Measure X) (ν : Measure Y) [IsFiniteMeasure μ] [IsFiniteMeasure ν]
    (f : X → Y → ℝ) (hm : Measurable fun p : X × Y => f p.1 p.2) (C) (hb : ∀ x y, ‖f x y‖ ≤ C) :
    Integrable (fun x => ∫ y, f x y ∂ν) μ ∧ Integrable (fun y => ∫ x, f x y ∂μ) ν ∧ ∫ x, ∫ y, f x y ∂ν ∂μ = ∫ y, ∫ x, f x y ∂μ ∂ν := by
  have := Integrable.of_bound (μ := μ.prod ν) hm.aestronglyMeasurable C (ae_of_all _ fun p => hb _ _)
  --> this : Integrable (fun p => f p.1 p.2) (μ.prod ν)
  exact ⟨this.integral_prod_left, this.integral_prod_right, integral_integral_swap this⟩
lemma Ek_fub (μ : Measure ℝ) [IsFiniteMeasure μ] (κ : ℝ → ℂ → ℝ) (hm : Measurable ↿κ) (hb : ∀ t z, ‖κ t z‖ ≤ 1) (n) (x : Cf N) :
    (∀ z, Integrable (fun y => ∫ t, κ t (z - y) ∂μ) (bg n)) ∧ Integrable (pot (fun z => ∫ t, κ t z ∂μ) n) (bg n) ∧
    Integrable (fun t => Ek (κ t) n x) μ ∧ ∫ t, Ek (κ t) n x ∂μ = Ek (fun z => ∫ t, κ t z ∂μ) n x := by
  have a (z) := swap_bd μ (bg n) (fun t y => κ t (z - y)) (by fun_prop) 1 fun _ _ => hb _ _
  --> a : ∀ (z : ℂ), Integrable (fun x => ∫ (y : ℂ), κ x (z - y) ∂bg n) μ ∧ Integrable (fun y => ∫ (x : ℝ), κ x (z - y) ∂μ) (bg n) ∧ ∫ (x : ℝ), ∫ (y : ℂ), κ x (z - y) ∂bg n ∂μ = ∫ (y : ℂ), ∫ (x : ℝ), κ x (z - y) ∂μ ∂bg n
  have b := swap_bd μ (bg n) (fun t z => ∫ y, κ t (z - y) ∂bg n)
    (StronglyMeasurable.integral_prod_right (Measurable.stronglyMeasurable (by unfold Function.uncurry; fun_prop))).measurable _
    fun _ _ => norm_integral_le_of_norm_le_const (ae_of_all _ fun _ => hb _ _)
  --> b : Integrable (fun x => ∫ (y : ℂ), ∫ (y_1 : ℂ), κ x (y - y_1) ∂bg n ∂bg n) μ ∧ Integrable (fun y => ∫ (x : ℝ), ∫ (y_1 : ℂ), κ x (y - y_1) ∂bg n ∂μ) (bg n) ∧ ∫ (x : ℝ), ∫ (y : ℂ), ∫ (y_1 : ℂ), κ x (y - y_1) ∂bg n ∂bg n ∂μ = ∫ (y : ℂ), ∫ (x : ℝ), ∫ (y_1 : ℂ), κ x (y - y_1) ∂bg n ∂μ ∂bg n
  simp only [(a _).2.2] at b
  --> b : … ∧ Integrable (fun y => ∫ (y_1 : ℂ), ∫ (x : ℝ), κ x (y - y_1) ∂μ ∂bg n) (bg n) ∧ … = ∫ (y : ℂ), ∫ (y_1 : ℂ), ∫ (x : ℝ), κ x (y - y_1) ∂μ ∂bg n ∂bg n
  have c (z) : Integrable (fun t => κ t z) μ := .of_bound (Measurable.aestronglyMeasurable (by fun_prop)) 1 (ae_of_all _ fun _ => hb _ _)
  have c1 (i) := integrable_finset_sum univ fun j _ => c (x i - x j)
  --> c1 : ∀ (i : Fin N), Integrable (fun a => ∑ i_1, κ a (x i - x i_1)) μ
  have c2 := (integrable_finset_sum univ fun j _ => c1 j).div_const 2
  --> c2 : Integrable (fun x_1 => (∑ i, ∑ i_1, κ x_1 (x i - x i_1)) / 2) μ
  have a1 := integrable_finset_sum univ fun j _ => (a (x j)).1
  --> a1 : Integrable (fun a => ∑ i, ∫ (y : ℂ), κ a (x i - y) ∂bg n) μ
  refine ⟨fun z => (a z).2.1, b.2.1, (c2.sub a1).add (b.1.div_const 2), ?_⟩
  --> ⊢ ∫ (t : ℝ), Ek (κ t) n x ∂μ = Ek (fun z => ∫ (t : ℝ), κ t z ∂μ) n x
  simp only [Ek, self, pot]
  --> ⊢ ∫ (t : ℝ), (∑ i, ∑ j, κ t (x i - x j)) / 2 - ∑ i, ∫ (y : ℂ), κ t (x i - y) ∂bg n + (∫ (x : ℂ), ∫ (y : ℂ), κ t (x - y) ∂bg n ∂bg n) / 2 ∂μ = (∑ x_1, ∑ x_2, ∫ (t : ℝ), κ t (x x_1 - x x_2) ∂μ) / 2 - ∑ i, ∫ (y : ℂ), ∫ (t : ℝ), κ t (x i - y) ∂μ ∂bg n + (∫ (x : ℂ), ∫ (y : ℂ), ∫ (t : ℝ), κ t (x - y) ∂μ ∂bg n ∂bg n) / 2
  rw [integral_add (by exact c2.sub a1) (b.1.div_const 2), integral_sub c2 a1, integral_div, integral_div, b.2.2,
    integral_finset_sum _ fun j _ => c1 j, integral_finset_sum _ fun j _ => (a (x j)).1]
  --> ⊢ (∑ i, ∫ (a : ℝ), ∑ i_1, κ a (x i - x i_1) ∂μ) / 2 - ∑ i, ∫ (a : ℝ), ∫ (y : ℂ), κ a (x i - y) ∂bg n ∂μ + (∫ (y : ℂ), ∫ (y_1 : ℂ), ∫ (x : ℝ), κ x (y - y_1) ∂μ ∂bg n ∂bg n) / 2 = …
  simp only [(a _).2.2, integral_finset_sum _ fun j _ => c _]
lemma Ek_mul {ι : Type} [Fintype ι] (c : ℝ) (κ : ℂ → ℝ) (n) (x : ι → ℂ) : Ek (fun z => c * κ z) n x = c * Ek κ n x := by
  simp only [Ek, self, pot, integral_const_mul, ← mul_sum]; /-> ⊢ (c * ∑ i, ∑ i_1, κ (x i - x i_1)) / 2 - c * ∑ i, ∫ (a : ℂ), κ (x i - a) ∂bg n + (c * ∫ (a : ℂ), ∫ (a_1 : ℂ), κ (a - a_1) ∂bg n ∂bg n) / 2 = c * ((∑ i, ∑ j, κ (x i - x j)) / 2 - ∑ i, ∫ (y : ℂ), κ (x i - y) ∂bg n + (∫ (x : ℂ), ∫ (y : ℂ), κ (x - y) ∂bg n ∂bg n) / 2) -/ ring
def om (t : ℝ) : ℝ := if |t| ≤ 1 / 512 then 512 * |t| ^ 3 else 1
@[fun_prop] lemma om_meas : Measurable om := Measurable.ite (measurableSet_le (by fun_prop) (by fun_prop)) (by fun_prop) (by fun_prop)
lemma om_nn (t) : 0 ≤ om t := by unfold om; /-> ⊢ 0 ≤ if |t| ≤ 1 / 512 then 512 * |t| ^ 3 else 1 -/ positivity
lemma om_le (t) : om t ≤ 1 := by
  unfold om; split_ifs with h
  --> h : |t| ≤ 1 / 512  ⊢ 512 * |t| ^ 3 ≤ 1
  · grw [h]; /-> ⊢ 512 * (1 / 512) ^ 3 ≤ 1 -/ norm_num
  --> h : ¬|t| ≤ 1 / 512  ⊢ 1 ≤ 1
  · rfl
lemma om_lo {t : ℝ} (h : t ∈ Set.Ioc 0 (1 / 512)) : om t = 512 * t ^ 3 := by rw [om, abs_of_pos h.1, if_pos h.2]
lemma om_hi {t : ℝ} (h : 1 / 512 < t) : om t = 1 := if_neg (h.trans_le (le_abs_self t)).not_ge
def vs (z : ℂ) : ℝ := ∫ t in Set.Ioi 0, om t * gs (t ^ 2) z
def vl (z : ℂ) : ℝ := ∫ t in Set.Ioc 0 (1 / 512), (1 - om t) * gs (t ^ 2) z
lemma omg_nn (t z) : 0 ≤ om t * gs (t ^ 2) z := mul_nonneg (om_nn _) (gs_pos _ _).le
lemma vs_nn (z) : 0 ≤ vs z := integral_nonneg fun t => omg_nn t z
lemma omg_intg {z} (h : z ≠ 0) : IntegrableOn (fun t => om t * gs (t ^ 2) z) (Set.Ioi 0) :=
  (gs_tg h).bdd_mul om_meas.aestronglyMeasurable (ae_of_all _ fun t => (abs_of_nonneg (om_nn t)).trans_le (om_le t))
lemma int_isq {a : ℝ} (h : 0 < a) : ∫ t in Set.Ioi a, π / t ^ 2 = π / a := by
  have := integral_Ioi_rpow_of_lt (a := -2) (by norm_num) h
  --> this : ∫ (t : ℝ) in Set.Ioi a, t ^ (-2) = -a ^ (-2 + 1) / (-2 + 1)
  norm_num [Real.rpow_neg_one] at this
  --> this : ∫ (t : ℝ) in Set.Ioi a, (t ^ 2)⁻¹ = a⁻¹
  simp only [div_eq_mul_inv, integral_const_mul]; /-> ⊢ π * ∫ (a : ℝ) in Set.Ioi a, (a ^ 2)⁻¹ = π * a⁻¹ -/ congr 1
lemma Ioi_split {f : ℝ → ℝ} {a : ℝ} (h : 0 ≤ a) (h1 : IntegrableOn f (Set.Ioc 0 a)) (h2 : IntegrableOn f (Set.Ioi a)) :
    ∫ t in Set.Ioi 0, f t = (∫ t in Set.Ioc 0 a, f t) + ∫ t in Set.Ioi a, f t := by
  rw [← setIntegral_union Set.Ioc_disjoint_Ioi_same measurableSet_Ioi h1 h2, Set.Ioc_union_Ioi_eq_Ioi h]
lemma vs_int : ∫ z, vs z = π * (512 + 1 / 1024) := by
  have a : ∫ t in Set.Ioc 0 (1 / 512), ∫ z, om t * gs (t ^ 2) z = π / 1024 := by
    rw [setIntegral_congr_fun (g := fun t => 512 * π * t) measurableSet_Ioc fun t ht => by
      --> t : ℝ;  ht : t ∈ Set.Ioc 0 (1 / 512)  ⊢ ∫ (z : ℂ), om t * gs (t ^ 2) z = (fun t => 512 * π * t) t
      have := ht.1; simp only [integral_const_mul, om_lo ht, gs_int (pow_pos ht.1 2)]; /-> this : 0 < t  ⊢ 512 * t ^ 3 * (π / t ^ 2) = 512 * π * t -/ field_simp]
    --> ⊢ ∫ (x : ℝ) in Set.Ioc 0 (1 / 512), 512 * π * x ∂volume = π / 1024
    rw [integral_const_mul, ← intervalIntegral.integral_of_le (by norm_num), integral_id]; /-> ⊢ 512 * π * (((1 / 512) ^ 2 - 0 ^ 2) / 2) = π / 1024 -/ ring
  have b : ∫ t in Set.Ioi (1 / 512), ∫ z, om t * gs (t ^ 2) z = π / (1 / 512) := by
    rw [← int_isq (by norm_num)]
    --> ⊢ ∫ (t : ℝ) in Set.Ioi (1 / 512), ∫ (z : ℂ), om t * gs (t ^ 2) z = ∫ (t : ℝ) in Set.Ioi (1 / 512), π / t ^ 2
    refine setIntegral_congr_fun measurableSet_Ioi fun t (ht : _ < t) => ?_
    --> t : ℝ;  ht : 1 / 512 < t  ⊢ ∫ (z : ℂ), om t * gs (t ^ 2) z = π / t ^ 2
    simp only [om_hi ht, one_mul]; /-> ⊢ ∫ (z : ℂ), gs (t ^ 2) z = π / t ^ 2 -/ exact gs_int (by nlinarith)
  have c : ∫ t in Set.Ioi 0, ∫ z, om t * gs (t ^ 2) z = π * (512 + 1 / 1024) := by
    rw [Ioi_split (a := 1 / 512) (by norm_num) (Integrable.of_integral_ne_zero (by rw [a]; positivity)) (Integrable.of_integral_ne_zero (by rw [b]; positivity)), a, b]; /-> ⊢ π / 1024 + π / (1 / 512) = π * (512 + 1 / 1024) -/ ring
  rw [← c]; symm; apply integral_integral_swap
  --> ⊢ Integrable (Function.uncurry fun x y => om x * gs (x ^ 2) y) ((volume.restrict (Set.Ioi 0)).prod volume)
  rw [integrable_prod_iff (Measurable.aestronglyMeasurable (by unfold Function.uncurry; /-> ⊢ Measurable fun a => (fun x y => om x * gs (x ^ 2) y) a.1 a.2 -/ fun_prop))]
  --> ⊢ (∀ᵐ (x : ℝ) ∂volume.restrict (Set.Ioi 0), Integrable (fun y => Function.uncurry (fun x y => om x * gs (x ^ 2) y) (x, y)) volume) ∧ Integrable (fun x => ∫ (y : ℂ), ‖Function.uncurry (fun x y => om x * gs (x ^ 2) y) (x, y)‖) (volume.restrict (Set.Ioi 0))
  simp only [Function.uncurry, Real.norm_of_nonneg (omg_nn _ _)]
  --> ⊢ (∀ᵐ (x : ℝ) ∂volume.restrict (Set.Ioi 0), Integrable (fun y => om x * gs (x ^ 2) y) volume) ∧ Integrable (fun x => ∫ (y : ℂ), om x * gs (x ^ 2) y) (volume.restrict (Set.Ioi 0))
  exact ⟨ae_restrict_of_forall_mem measurableSet_Ioi fun t ht => (gs_intg (pow_pos ht 2)).const_mul _, .of_integral_ne_zero (by rw [c]; /-> ⊢ π * (512 + 1 / 1024) ≠ 0 -/ positivity)⟩
lemma vs_intg : Integrable vs := .of_integral_ne_zero (by rw [vs_int]; positivity)
lemma vc_split {z} (h : z ≠ 0) : √π / 2 * vc z = vs z + vl z := by
  rw [← gs_t, vs, vl, ← setIntegral_eq_of_subset_of_forall_diff_eq_zero measurableSet_Ioi Set.Ioc_subset_Ioi_self]
  --> ⊢ ∫ (t : ℝ) in Set.Ioi 0, gs (t ^ 2) z = (∫ (t : ℝ) in Set.Ioi 0, om t * gs (t ^ 2) z) + ∫ (x : ℝ) in Set.Ioi 0, (1 - om x) * gs (x ^ 2) z
  · simp only [sub_mul, one_mul]; rw [integral_sub (gs_tg h) (omg_intg h)]; /-> ⊢ … = … + ((∫ (a : ℝ) in Set.Ioi 0, gs (a ^ 2) z) - ∫ (a : ℝ) in Set.Ioi 0, om a * gs (a ^ 2) z) -/ ring
  --> ⊢ ∀ x ∈ Set.Ioi 0 \ Set.Ioc 0 (1 / 512), (1 - om x) * gs (x ^ 2) z = 0
  · intro t ht; rw [om_hi (not_le.1 fun h => ht.2 ⟨ht.1, h⟩)]; /-> t : ℝ;  ht : t ∈ Set.Ioi 0 \ Set.Ioc 0 (1 / 512)  ⊢ (1 - 1) * gs (t ^ 2) z = 0 -/ simp
lemma vl_bd (t z) : ‖(1 - om t) * gs (t ^ 2) z‖ ≤ 1 := by
  rw [Real.norm_eq_abs, abs_mul, gs_abs, abs_of_nonneg (sub_nonneg.2 (om_le t))]
  --> ⊢ (1 - om t) * gs (t ^ 2) z ≤ 1
  linarith [omg_nn t z, gs_le (sq_nonneg t) z]
def vl_fub (n) (x : Cf N) := Ek_fub (volume.restrict (Set.Ioc 0 (1 / 512))) (fun t z => (1 - om t) * gs (t ^ 2) z) (by change Measurable fun p : ℝ × ℂ => (1 - om p.1) * gs (p.1 ^ 2) p.2; fun_prop) vl_bd n x
lemma pot_split (n z) : √π / 2 * pot vc n z = pot vs n z + pot vl n z := by
  unfold pot
  --> ⊢ √π / 2 * ∫ (y : ℂ), vc (z - y) ∂bg n = ∫ (y : ℂ), vs (z - y) ∂bg n + ∫ (y : ℂ), vl (z - y) ∂bg n
  rw [← integral_const_mul, ← integral_add (intg_bg n (vs_intg.comp_sub_left z)) (by exact (vl_fub n ![]).1 z)]
  --> ⊢ ∫ (a : ℂ), √π / 2 * vc (z - a) ∂bg n = ∫ (a : ℂ), vs (z - a) + vl (z - a) ∂bg n
  apply integral_congr_ae
  --> ⊢ (fun a => √π / 2 * vc (z - a)) =ᵐ[bg n] fun a => vs (z - a) + vl (z - a)
  filter_upwards [(bg_ac n).ae_le (volume.ae_ne z)] with y hy
  --> y : ℂ;  hy : y ≠ z  ⊢ √π / 2 * vc (z - y) = vs (z - y) + vl (z - y)
  exact vc_split (sub_ne_zero.2 (Ne.symm hy))
lemma pot_vc_bd (n) : ∃ C, ∀ z, ‖pot vc n z‖ ≤ C := by
  have a (z) : ‖pot vl n z‖ ≤ _ := norm_integral_le_of_norm_le_const (ae_of_all _ fun y => norm_integral_le_of_norm_le_const (μ := volume.restrict (Set.Ioc 0 (1 / 512))) (ae_of_all _ fun t => vl_bd t (z - y)))
  --> a : ∀ (z : ℂ), ‖pot vl n z‖ ≤ 1 * (volume.restrict (Set.Ioc 0 (1 / 512))).real Set.univ * (bg n).real Set.univ
  have b (z) := norm_add_le_of_le (pot_bd vs_intg n z) (a z)
  --> b : ∀ (z : ℂ), ‖pot vs n z + pot vl n z‖ ≤ (ρ * ∫ (v : ℂ), ‖vs v‖) + 1 * (volume.restrict (Set.Ioc 0 (1 / 512))).real Set.univ * (bg n).real Set.univ
  simp only [← pot_split, norm_mul, ← le_div_iff₀' (show 0 < ‖√π / 2‖ from norm_pos_iff.2 (by positivity))] at b
  --> b : ∀ (z : ℂ), ‖pot vc n z‖ ≤ ((ρ * ∫ (v : ℂ), ‖vs v‖) + …) / ‖√π / 2‖
  exact ⟨_, b⟩
@[fun_prop] lemma pot_vc_meas (n) : Measurable (pot vc n) :=
  (vc_meas.comp measurable_sub).stronglyMeasurable.integral_prod_right'.measurable
lemma coul_low (L : ℝ) {C ε : ℝ} (hC : 0 < C) (hε : 0 < ε) : ∀ᶠ n : ℕ in atTop, ∀ x : Cf (n ^ 2), x.Injective →
    (∑ i, ∑ j, if i = j then 0 else vs (x i - x j)) / 2 + C * ∑ i, bad L n (x i)
      - n ^ 2 * (1 / 1024 + ρ * π * (512 + 1 / 1024) / 2 + 3 * ε) ≤ √π / 2 * Ek vc n x := by
  obtain ⟨t, h0, h1, h⟩ := count L hC hε
  --> t : ℝ;  h0 : 0 < t;  h1 : t < 1 / 1024
  --> h : ∀ᶠ (n : ℕ) in atTop, ∀ (x : Cf (n ^ 2)), C * ∑ i, bad L (↑n) (x i) ≤ t / 8 * Ek (gs (t ^ 2)) (↑n) x + 2 * ε * ↑n ^ 2
  filter_upwards [h, self_ev vs_intg hε] with n hn hs x hx
  --> n : ℕ
  --> hn : ∀ (x : Cf (n ^ 2)), C * ∑ i, bad L (↑n) (x i) ≤ t / 8 * Ek (gs (t ^ 2)) (↑n) x + 2 * ε * ↑n ^ 2
  --> hs : ‖self vs ↑n - ↑n ^ 2 • ρ • ∫ (v : ℂ), vs v‖ ≤ ↑n ^ 2 * ε;  x : Cf (n ^ 2)
  --> hx : Function.Injective x
  obtain ⟨-, f1, f2, f3⟩ := vl_fub n x
  --> f1 : Integrable (pot (fun z => ∫ (t : ℝ) in Set.Ioc 0 (1 / 512), (1 - om t) * gs (t ^ 2) z ∂volume) ↑n) (bg ↑n)
  --> f2 : Integrable (fun t => Ek (fun z => (1 - om t) * gs (t ^ 2) z) (↑n) x) (volume.restrict (Set.Ioc 0 (1 / 512)))
  --> f3 : ∫ (t : ℝ) in Set.Ioc 0 (1 / 512), Ek (fun z => (1 - om t) * gs (t ^ 2) z) (↑n) x ∂volume = Ek (fun z => ∫ (t : ℝ) in Set.Ioc 0 (1 / 512), (1 - om t) * gs (t ^ 2) z ∂volume) (↑n) x
  change _ = Ek vl n x at f3
  --> f3 : ∫ (t : ℝ) in Set.Ioc 0 (1 / 512), Ek (fun z => (1 - om t) * gs (t ^ 2) z) (↑n) x ∂volume = Ek vl (↑n) x
  simp only [Ek_mul] at f2 f3
  --> f2 : Integrable (fun t => (1 - om t) * Ek (gs (t ^ 2)) (↑n) x) (volume.restrict (Set.Ioc 0 (1 / 512)))
  --> f3 : ∫ (t : ℝ) in Set.Ioc 0 (1 / 512), (1 - om t) * Ek (gs (t ^ 2)) (↑n) x ∂volume = Ek vl (↑n) x
  have nn {u : ℝ} (hu : 0 < u) : 0 ≤ Ek (gs (u ^ 2)) n x := by rw [Ql_one]; /-> ⊢ 0 ≤ Ql (gs (u ^ 2)) (↑n) x 1 -/ exact Ql_nn (by positivity) ..
  have a : t / 8 * Ek (gs (t ^ 2)) n x ≤ Ek vl n x := by
    have ss : Set.Ioc t (2 * t) ⊆ Set.Ioc 0 (1 / 512) := Set.Ioc_subset_Ioc h0.le (by linarith)
    rw [← f3]
    --> ⊢ t / 8 * Ek (gs (t ^ 2)) (↑n) x ≤ ∫ (t : ℝ) in Set.Ioc 0 (1 / 512), (1 - om t) * Ek (gs (t ^ 2)) (↑n) x ∂volume
    refine le_trans ?_ (setIntegral_mono_set f2 (ae_restrict_of_forall_mem measurableSet_Ioc fun u hu => mul_nonneg (sub_nonneg.2 (om_le u)) (nn hu.1)) ss.eventuallyLE)
    --> ⊢ t / 8 * Ek (gs (t ^ 2)) (↑n) x ≤ ∫ (x_1 : ℝ) in Set.Ioc t (2 * t), (1 - om x_1) * Ek (gs (x_1 ^ 2)) (↑n) x ∂volume
    refine le_trans ?_ (setIntegral_ge_of_const_le_real (c := 1 / 2 * (Ek (gs (t ^ 2)) n x / 4)) measurableSet_Ioc (by simp) (fun u hu => ?_) (IntegrableOn.mono_set f2 ss))
    --> ⊢ t / 8 * Ek (gs (t ^ 2)) (↑n) x ≤ 1 / 2 * (Ek (gs (t ^ 2)) (↑n) x / 4) * volume.real (Set.Ioc t (2 * t))
    · rw [Real.volume_real_Ioc_of_le (by linarith)]; /-> ⊢ t / 8 * Ek (gs (t ^ 2)) (↑n) x ≤ 1 / 2 * (Ek (gs (t ^ 2)) (↑n) x / 4) * (2 * t - t) -/ linarith
    --> u : ℝ;  hu : u ∈ Set.Ioc t (2 * t)
    --> ⊢ 1 / 2 * (Ek (gs (t ^ 2)) (↑n) x / 4) ≤ (1 - om u) * Ek (gs (u ^ 2)) (↑n) x
    · refine mul_le_mul ?_ (Ek_cmp (by positivity) (by nlinarith [hu.1]) (by nlinarith [hu.1, hu.2]) n x) (by linarith [nn h0]) (sub_nonneg.2 (om_le u))
      --> ⊢ 1 / 2 ≤ 1 - om u
      rw [om_lo (ss hu)]; /-> ⊢ 1 / 2 ≤ 1 - 512 * u ^ 3 -/ linarith [pow_le_pow_left₀ (ss hu).1.le (ss hu).2 3]
  have b : √π / 2 * self vc n = self vs n + self vl n := by
    simp only [self, ← integral_const_mul, pot_split]; /-> ⊢ ∫ (a : ℂ), pot vs (↑n) a + pot vl (↑n) a ∂bg ↑n = ∫ (x : ℂ), pot vs (↑n) x ∂bg ↑n + ∫ (x : ℂ), pot vl (↑n) x ∂bg ↑n -/ exact integral_add (pot_intg vs_intg n n) f1
  have v0 : vl 0 ≤ 1 / 512 := (le_abs_self _).trans ((norm_integral_le_of_norm_le_const (ae_of_all _ fun t => vl_bd t 0)).trans (by simp))
  have c : ∑ i, ∑ j, ((if i = j then 0 else vs (x i - x j)) + vl (x i - x j)) ≤ ∑ i, ∑ j, (√π / 2 * vc (x i - x j) + if i = j then 1 / 512 else 0) := by
    gcongr 2 with i _ j
    --> i : Fin (n ^ 2);  a✝¹ : i ∈ univ;  j : Fin (n ^ 2);  a✝ : j ∈ univ
    --> ⊢ … + vl (x i - x j) ≤ √π / 2 * vc (x i - x j) + if i = j then 1 / 512 else 0
    split_ifs with h
    --> h : i = j  ⊢ 0 + vl (x i - x j) ≤ √π / 2 * vc (x i - x j) + 1 / 512
    · simpa [h, vc] using v0
    --> h : ¬i = j  ⊢ vs (x i - x j) + vl (x i - x j) ≤ √π / 2 * vc (x i - x j) + 0
    · rw [vc_split (sub_ne_zero.2 (hx.ne h)), add_zero]
  have d : ∑ i, √π / 2 * pot vc n (x i) ≤ ∑ i, (ρ * (∫ z, vs z) + pot vl n (x i)) := by
    gcongr 1 with i; /-> i : Fin (n ^ 2);  a✝ : i ∈ univ  ⊢ √π / 2 * pot vc (↑n) (x i) ≤ (ρ * ∫ (z : ℂ), vs z) + pot vl (↑n) (x i) -/ grw [pot_split, pot_le vs_intg vs_nn]
  have e := (abs_le.1 hs).1
  --> e : -(↑n ^ 2 * ε) ≤ self vs ↑n - ↑n ^ 2 • ρ • ∫ (v : ℂ), vs v
  simp only [sum_add_distrib, ← mul_sum, sum_ite_eq, mem_univ, if_true, sum_const, card_univ, Fintype.card_fin, nsmul_eq_mul, smul_eq_mul, Nat.cast_pow, vs_int] at c d e
  --> c : (∑ x_1, ∑ x_2, if x_1 = x_2 then 0 else vs (x x_1 - x x_2)) + ∑ x_1, ∑ x_2, vl (x x_1 - x x_2) ≤ √π / 2 * ∑ i, ∑ i_1, vc (x i - x i_1) + ↑n ^ 2 * (1 / 512)
  --> d : √π / 2 * ∑ i, pot vc (↑n) (x i) ≤ ρ * (π * (↑n ^ 2 * 512 + ↑n ^ 2 * (1 / 1024))) + ∑ x_1, pot vl (↑n) (x x_1)
  --> e : -(↑n ^ 2 * ε) ≤ self vs ↑n - ↑n ^ 2 * (ρ * (π * (512 + 1 / 1024)))
  have a := (hn x).trans (add_le_add a le_rfl)
  --> a : C * ∑ i, bad L (↑n) (x i) ≤ Ek vl (↑n) x + 2 * ε * ↑n ^ 2
  unfold Ek at a ⊢
  --> a : C * ∑ i, bad L (↑n) (x i) ≤ (∑ i, ∑ j, vl (x i - x j)) / 2 - ∑ i, pot vl (↑n) (x i) + self vl ↑n / 2 + 2 * ε * ↑n ^ 2
  --> ⊢ … ≤ √π / 2 * ((∑ i, ∑ j, vc (x i - x j)) / 2 - ∑ i, pot vc (↑n) (x i) + self vc ↑n / 2)
  have : 0 ≤ ε * n ^ 2 := by positivity
  linarith
lemma pot_err {κ : ℂ → ℂ} (h : Integrable κ) (c : ℂ) {δ : ℝ} (hδ : 0 < δ) : ∃ C : ℝ, ∀ᶠ L : ℕ in atTop, ∀ n x (Y : ℂ),
    (Y * c * (ρ * (∫ v, κ v) - pot κ n x)).re ≤ δ * (‖Y‖ ^ 2 + 1) + C * bad L n x := by
  set B := ‖c‖ * (‖ρ * (∫ v, κ v)‖ + ρ * ∫ v, ‖κ v‖)
  refine ⟨B ^ 2 / δ, ?_⟩
  --> ⊢ ∀ᶠ (L : ℕ) in atTop, ∀ (n : ℝ) (x Y : ℂ), … ≤ δ * (‖Y‖ ^ 2 + 1) + B ^ 2 / δ * bad (↑L) n x
  obtain ⟨ε, hε, he⟩ := exists_pos_mul_lt hδ ‖c‖
  --> ε : ℝ;  hε : 0 < ε;  he : ‖c‖ * ε < δ
  filter_upwards [pot_good h hε] with L hL n x Y
  --> L : ℕ;  hL : ∀ (n : ℝ) (x : ℂ), good (↑L) n x → ‖(ρ • ∫ (v : ℂ), κ v) - pot κ n x‖ < ε;  n : ℝ
  --> x Y : ℂ
  grw [Complex.re_le_norm, norm_mul, norm_mul, mul_assoc]
  --> ⊢ ‖Y‖ * (‖c‖ * ‖(↑ρ * ∫ (v : ℂ), κ v) - pot κ n x‖) ≤ δ * (‖Y‖ ^ 2 + 1) + B ^ 2 / δ * bad (↑L) n x
  unfold bad; split_ifs with hg
  --> hg : good (↑L) n x
  --> ⊢ ‖Y‖ * (‖c‖ * ‖(↑ρ * ∫ (v : ℂ), κ v) - pot κ n x‖) ≤ δ * (‖Y‖ ^ 2 + 1) + B ^ 2 / δ * 0
  · have := (hL n x hg).le
    --> this : ‖(ρ • ∫ (v : ℂ), κ v) - pot κ n x‖ ≤ ε
    rw [Complex.real_smul] at this
    --> this : ‖(↑ρ * ∫ (v : ℂ), κ v) - pot κ n x‖ ≤ ε
    grw [this, he.le]; /-> ⊢ ‖Y‖ * δ ≤ δ * (‖Y‖ ^ 2 + 1) + B ^ 2 / δ * 0 -/ nlinarith [sq_nonneg (‖Y‖ - 1 / 2)]
  --> hg : ¬good (↑L) n x
  --> ⊢ ‖Y‖ * (‖c‖ * ‖(↑ρ * ∫ (v : ℂ), κ v) - pot κ n x‖) ≤ δ * (‖Y‖ ^ 2 + 1) + B ^ 2 / δ * 1
  · grw [norm_sub_le, pot_bd h]
    --> ⊢ ‖Y‖ * (‖c‖ * (‖↑ρ * ∫ (v : ℂ), κ v‖ + ρ * ∫ (v : ℂ), ‖κ v‖)) ≤ δ * (‖Y‖ ^ 2 + 1) + B ^ 2 / δ * 1
    change _ * B ≤ _
    --> ⊢ ‖Y‖ * B ≤ δ * (‖Y‖ ^ 2 + 1) + B ^ 2 / δ * 1
    clear_value B; field_simp; /-> ⊢ ‖Y‖ * B * δ ≤ δ ^ 2 * (‖Y‖ ^ 2 + 1) + B ^ 2 -/ nlinarith [sq_nonneg (δ * ‖Y‖ - B / 2), sq_nonneg B]
def QM (κ : ℂ → ℂ) (δ : ℝ) (x Y Z : Cf N) (c d : ℂ) : ℝ :=
  ∑ i, (∑ j, (Y i * conj (Z j) * κ (x i - x j)).re - (ρ * (∫ v, κ v) * (Y i * conj d + c * conj (Z i) - c * conj d)).re + δ * (‖Y i‖ ^ 2 + ‖Z i‖ ^ 2 + 3))
lemma QC_le {κ : ℂ → ℂ} (h : Integrable κ) (c d : ℂ) {δ : ℝ} (hδ : 0 < δ) : ∃ C : ℝ, ∀ᶠ L : ℕ in atTop, ∀ᶠ n : ℕ in atTop, ∀ x Y Z : Cf (n ^ 2),
    (QC κ n x Y Z c d).re ≤ QM κ δ x Y Z c d + C * ∑ i, bad L n (x i) := by
  obtain ⟨A, hA⟩ := pot_err h (conj d) hδ
  --> A : ℝ
  --> hA : ∀ᶠ (L : ℕ) in atTop, ∀ (n : ℝ) (x Y : ℂ), (Y * (starRingEnd ℂ) d * ((↑ρ * ∫ (v : ℂ), κ v) - pot κ n x)).re ≤ δ * (‖Y‖ ^ 2 + 1) + A * bad (↑L) n x
  obtain ⟨B, hB⟩ := pot_err h.comp_neg c hδ
  --> B : ℝ
  --> hB : ∀ᶠ (L : ℕ) in atTop, ∀ (n : ℝ) (x Y : ℂ), (Y * c * ((↑ρ * ∫ (v : ℂ), κ (-v)) - pot (fun t => κ (-t)) n x)).re ≤ δ * (‖Y‖ ^ 2 + 1) + B * bad (↑L) n x
  obtain ⟨ε, hε, he⟩ := exists_pos_mul_lt hδ ‖c * conj d‖
  --> ε : ℝ;  hε : 0 < ε;  he : ‖c * (starRingEnd ℂ) d‖ * ε < δ
  refine ⟨A + B, ?_⟩
  --> ⊢ ∀ᶠ (L : ℕ) (n : ℕ) in atTop, ∀ (x Y Z : Cf (n ^ 2)), (QC κ (↑n) x Y Z c d).re ≤ QM κ δ x Y Z c d + (A + B) * ∑ i, bad (↑L) (↑n) (x i)
  filter_upwards [hA, hB] with L hA hB
  --> L : ℕ
  --> hA : ∀ (n : ℝ) (x Y : ℂ), (Y * (starRingEnd ℂ) d * ((↑ρ * ∫ (v : ℂ), κ v) - pot κ n x)).re ≤ δ * (‖Y‖ ^ 2 + 1) + A * bad (↑L) n x
  --> hB : ∀ (n : ℝ) (x Y : ℂ), (Y * c * ((↑ρ * ∫ (v : ℂ), κ (-v)) - pot (fun t => κ (-t)) n x)).re ≤ δ * (‖Y‖ ^ 2 + 1) + B * bad (↑L) n x
  --> ⊢ ∀ᶠ (n : ℕ) in atTop, …
  filter_upwards [eventually_gt_atTop 0, Metric.tendsto_nhds.1 (self_lim h) ε hε] with n n0 hn x Y Z
  --> n : ℕ;  n0 : 0 < n;  hn : dist ((↑n ^ 2)⁻¹ • self κ ↑n) (ρ • ∫ (v : ℂ), κ v) < ε;  x Y Z : Cf (n ^ 2)
  have e : self κ n = ∑ _i : Fin (n ^ 2), ((n : ℝ) ^ 2)⁻¹ • self κ n := by simp [n0.ne']
  generalize ((n : ℝ) ^ 2)⁻¹ • self κ n = S at *
  --> S : ℂ;  hn : dist S (ρ • ∫ (v : ℂ), κ v) < ε;  e : self κ ↑n = ∑ _i, S
  have k : (c * conj d * (S - ρ * ∫ v, κ v)).re ≤ δ := by
    grw [Complex.re_le_norm, norm_mul, ← dist_eq_norm, ← Complex.real_smul, hn.le, he.le]
  simp only [QC, QM, e, mul_sum, ← sum_sub_distrib, ← sum_add_distrib, Complex.re_sum]
  gcongr 1 with i
  --> i : Fin (n ^ 2);  a✝ : i ∈ univ
  --> ⊢ (∑ j, Y i * (starRingEnd ℂ) (Z j) * κ (x i - x j) - Y i * (starRingEnd ℂ) d * pot κ (↑n) (x i) - c * (starRingEnd ℂ) (Z i) * pot (fun z => κ (-z)) (↑n) (x i) + c * (starRingEnd ℂ) d * S).re ≤ ∑ j, (Y i * (starRingEnd ℂ) (Z j) * κ (x i - x j)).re - ((↑ρ * ∫ (v : ℂ), κ v) * (Y i * (starRingEnd ℂ) d + c * (starRingEnd ℂ) (Z i) - c * (starRingEnd ℂ) d)).re + δ * (‖Y i‖ ^ 2 + ‖Z i‖ ^ 2 + 3) + (A + B) * bad (↑L) (↑n) (x i)
  have a := hA n (x i) (Y i)
  --> a : (Y i * (starRingEnd ℂ) d * ((↑ρ * ∫ (v : ℂ), κ v) - pot κ (↑n) (x i))).re ≤ δ * (‖Y i‖ ^ 2 + 1) + A * bad (↑L) (↑n) (x i)
  have b := hB n (x i) (conj (Z i))
  --> b : ((starRingEnd ℂ) (Z i) * c * ((↑ρ * ∫ (v : ℂ), κ (-v)) - pot (fun t => κ (-t)) (↑n) (x i))).re ≤ δ * (‖(starRingEnd ℂ) (Z i)‖ ^ 2 + 1) + B * bad (↑L) (↑n) (x i)
  rw [integral_neg_eq_self, Complex.norm_conj] at b
  --> b : ((starRingEnd ℂ) (Z i) * c * ((↑ρ * ∫ (x : ℂ), κ x) - pot (fun t => κ (-t)) (↑n) (x i))).re ≤ δ * (‖Z i‖ ^ 2 + 1) + B * bad (↑L) (↑n) (x i)
  simp only [Complex.mul_re, Complex.mul_im, Complex.sub_re, Complex.sub_im, Complex.add_re, Complex.add_im, Complex.re_sum] at a b k ⊢
  --> a : ((Y i).re * ((starRingEnd ℂ) d).re - (Y i).im * ((starRingEnd ℂ) d).im) * ((↑ρ).re * (∫ (v : ℂ), κ v).re - (↑ρ).im * (∫ (v : ℂ), κ v).im - (pot κ (↑n) (x i)).re) - ((Y i).re * ((starRingEnd ℂ) d).im + (Y i).im * ((starRingEnd ℂ) d).re) * ((↑ρ).re * (∫ (v : ℂ), κ v).im + (↑ρ).im * (∫ (v : ℂ), κ v).re - (pot κ (↑n) (x i)).im) ≤ …
  --> b : (((starRingEnd ℂ) (Z i)).re * c.re - ((starRingEnd ℂ) (Z i)).im * c.im) * ((↑ρ).re * (∫ (x : ℂ), κ x).re - (↑ρ).im * (∫ (x : ℂ), κ x).im - (pot (fun t => κ (-t)) (↑n) (x i)).re) - (((starRingEnd ℂ) (Z i)).re * c.im + ((starRingEnd ℂ) (Z i)).im * c.re) * ((↑ρ).re * (∫ (x : ℂ), κ x).im + (↑ρ).im * (∫ (x : ℂ), κ x).re - (pot (fun t => κ (-t)) (↑n) (x i)).im) ≤ …
  --> k : (c.re * ((starRingEnd ℂ) d).re - c.im * ((starRingEnd ℂ) d).im) * (S.re - ((↑ρ).re * (∫ (v : ℂ), κ v).re - (↑ρ).im * (∫ (v : ℂ), κ v).im)) - (c.re * ((starRingEnd ℂ) d).im + c.im * ((starRingEnd ℂ) d).re) * (S.im - ((↑ρ).re * (∫ (v : ℂ), κ v).im + (↑ρ).im * (∫ (v : ℂ), κ v).re)) ≤ δ
  --> ⊢ (long)
  linarith
def E0 : ℝ := (1 / 512 + ρ * π * (512 + 1 / 1024) + 1e-14) / √π
theorem classical {ι : Type} (s : Finset ι) (K H : ι → ι → ℂ → ℂ) (c : ι → ℂ) {δ : ℝ} (hδ : 0 < δ)
    (hK : ∀ a ∈ s, ∀ b ∈ s, FT (H a b) (K a b) ∧ Integrable (K a b))
    (hp : ∀ k (z : ι → ℂ), 0 ≤ ∑ a ∈ s, ∑ b ∈ s, (H a b k * (z a * conj (z b))).re) :
    ∀ᶠ n : ℕ in atTop, ∀ x : Cf (n ^ 2), x.Injective → ∀ Y : ι → Cf (n ^ 2),
    (∑ i, ∑ j, if i = j then 0 else vs (x i - x j)) / √π - n ^ 2 * E0 - ∑ a ∈ s, ∑ b ∈ s, QM (K a b) δ x (Y a) (Y b) (c a) (c b) ≤ Ek vc n x := by
  have hK (p) (h : p ∈ s ×ˢ s) := hK _ (mem_product.1 h).1 _ (mem_product.1 h).2
  --> hK : ∀ p ∈ s ×ˢ s, FT (H p.1 p.2) (K p.1 p.2) ∧ Integrable (K p.1 p.2) volume
  choose! C hC using fun p h => QC_le (hK p h).2 (c p.1) (c p.2) hδ
  --> C : ι × ι → ℝ
  --> hC : ∀ p ∈ s ×ˢ s, ∀ᶠ (L : ℕ) (n : ℕ) in atTop, ∀ (x Y Z : Cf (n ^ 2)), (QC (K p.1 p.2) (↑n) x Y Z (c p.1) (c p.2)).re ≤ QM (K p.1 p.2) δ x Y Z (c p.1) (c p.2) + C p * ∑ i, bad (↑L) (↑n) (x i)
  obtain ⟨L, hL⟩ := ((eventually_all_finset _).2 hC).exists
  --> L : ℕ
  --> hL : ∀ i ∈ s ×ˢ s, ∀ᶠ (n : ℕ) in atTop, ∀ (x Y Z : Cf (n ^ 2)), (QC (K i.1 i.2) (↑n) x Y Z (c i.1) (c i.2)).re ≤ QM (K i.1 i.2) δ x Y Z (c i.1) (c i.2) + C i * ∑ i, bad (↑L) (↑n) (x i)
  filter_upwards [(eventually_all_finset _).2 hL, coul_low L (C := √π / 2 * max 1 (∑ p ∈ s ×ˢ s, C p)) (ε := 1e-14 / 6) (by positivity) (by norm_num)] with n h1 h2 x hx Y
  --> n : ℕ
  --> h1 : ∀ i ∈ s ×ˢ s, ∀ (x Y Z : Cf (n ^ 2)), (QC (K i.1 i.2) (↑n) x Y Z (c i.1) (c i.2)).re ≤ QM (K i.1 i.2) δ x Y Z (c i.1) (c i.2) + C i * ∑ i, bad (↑L) (↑n) (x i)
  --> h2 : ∀ (x : Cf (n ^ 2)), Function.Injective x → (∑ i, ∑ j, if i = j then 0 else vs (x i - x j)) / 2 + √π / 2 * max 1 (∑ p ∈ s ×ˢ s, C p) * ∑ i, bad (↑L) (↑n) (x i) - ↑n ^ 2 * (1 / 1024 + ρ * π * (512 + 1 / 1024) / 2 + 3 * (1e-14 / 6)) ≤ √π / 2 * Ek vc (↑n) x
  --> x : Cf (n ^ 2);  hx : Function.Injective x;  Y : ι → Cf (n ^ 2)
  have a := sum_le_sum fun p h => h1 p h x (Y p.1) (Y p.2)
  --> a : ∑ i ∈ s ×ˢ s, (QC (K i.1 i.2) (↑n) x (Y i.1) (Y i.2) (c i.1) (c i.2)).re ≤ ∑ i ∈ s ×ˢ s, (QM (K i.1 i.2) δ x (Y i.1) (Y i.2) (c i.1) (c i.2) + C i * ∑ i, bad (↑L) (↑n) (x i))
  have q (p h) := (hK p h).1.qc n x (Y p.1) (Y p.2) (c p.1) (c p.2)
  --> q : ∀ p ∈ s ×ˢ s, Integrable (fun k => H p.1 p.2 k * (SF (↑n) x (Y p.1) (c p.1) k * (starRingEnd ℂ) (SF (↑n) x (Y p.2) (c p.2) k))) volume ∧ QC (K p.1 p.2) (↑n) x (Y p.1) (Y p.2) (c p.1) (c p.2) = ∫ (k : ℂ), H p.1 p.2 k * (SF (↑n) x (Y p.1) (c p.1) k * (starRingEnd ℂ) (SF (↑n) x (Y p.2) (c p.2) k))
  rw [← Complex.re_sum, sum_congr rfl fun p h => (q p h).2, ← integral_finset_sum _ fun p h => (q p h).1, ← RCLike.re_to_complex,
    ← integral_re (integrable_finset_sum _ fun p h => (q p h).1), sum_add_distrib, ← sum_mul] at a
  --> a : ∫ (x_1 : ℂ), RCLike.re (∑ i ∈ s ×ˢ s, H i.1 i.2 x_1 * (SF (↑n) x (Y i.1) (c i.1) x_1 * (starRingEnd ℂ) (SF (↑n) x (Y i.2) (c i.2) x_1))) ≤ ∑ x_1 ∈ s ×ˢ s, QM (K x_1.1 x_1.2) δ x (Y x_1.1) (Y x_1.2) (c x_1.1) (c x_1.2) + (∑ i ∈ s ×ˢ s, C i) * ∑ i, bad (↑L) (↑n) (x i)
  have a := le_trans (integral_nonneg fun k => by
    --> k : ℂ
    --> ⊢ 0 k ≤ RCLike.re (∑ i ∈ s ×ˢ s, H i.1 i.2 k * (SF (↑n) x (Y i.1) (c i.1) k * (starRingEnd ℂ) (SF (↑n) x (Y i.2) (c i.2) k)))
    simp only [RCLike.re_to_complex, Complex.re_sum, sum_product]; exact hp k fun a => SF n x (Y a) (c a) k) a
  --> a : 0 ≤ ∑ x_1 ∈ s ×ˢ s, QM (K x_1.1 x_1.2) δ x (Y x_1.1) (Y x_1.2) (c x_1.1) (c x_1.2) + (∑ i ∈ s ×ˢ s, C i) * ∑ i, bad (↑L) (↑n) (x i)
  rw [sum_product] at a
  --> a : 0 ≤ ∑ x_1 ∈ s, ∑ y ∈ s, QM (K (x_1, y).1 (x_1, y).2) δ x (Y (x_1, y).1) (Y (x_1, y).2) (c (x_1, y).1) (c (x_1, y).2) + …
  have b := mul_le_mul_of_nonneg_right (le_max_right 1 (∑ p ∈ s ×ˢ s, C p)) (sum_nonneg fun i (_ : i ∈ univ) => bad_nn L n (x i))
  --> b : (∑ p ∈ s ×ˢ s, C p) * ∑ i, bad (↑L) (↑n) (x i) ≤ max 1 (∑ p ∈ s ×ˢ s, C p) * ∑ i, bad (↑L) (↑n) (x i)
  have p : 0 < √π := by positivity
  have a := mul_nonneg p.le (a.trans (add_le_add le_rfl b))
  --> a : 0 ≤ √π * (… + max 1 (∑ p ∈ s ×ˢ s, C p) * ∑ i, bad (↑L) (↑n) (x i))
  rw [← mul_le_mul_iff_left₀ p]
  --> ⊢ (… - …) * √π ≤ Ek vc (↑n) x * √π
  simp only [E0, sub_mul, mul_assoc, div_mul_cancel₀ _ p.ne']
  --> ⊢ … - ↑n ^ 2 * (1 / 512 + ρ * (π * (512 + 1 / 1024)) + 1e-14) - (∑ a ∈ s, …) * √π ≤ Ek vc (↑n) x * √π
  linarith [h2 x hx]

lemma ae_inj : ∀ᵐ x : Cf N, x.Injective := by
  simp only [Function.Injective, ae_all_iff]
  intro i j
  by_cases h : i = j
  · simp [h]
  have := Measure.addHaar_submodule volume (LinearMap.ker ((LinearMap.proj i : Cf N →ₗ[ℝ] ℂ) - (LinearMap.proj j : Cf N →ₗ[ℝ] ℂ))) (fun e => by
    simpa [h] using Submodule.eq_top_iff'.1 e (Pi.single i 1))
  refine measure_mono_null (fun x hx => ?_) this
  simpa [h, sub_eq_zero] using hx
lemma vc_loc (R : ℝ) : IntegrableOn vc (Metric.closedBall 0 R) := by
  refine Integrable.mono' ((vs_intg.restrict.add (ContinuousOn.integrableOn_compact (isCompact_closedBall _ _) (continuousOn_const (c := (1 : ℝ))))).div_const (√π / 2)) vc_meas.aestronglyMeasurable (ae_restrict_of_ae ?_)
  --> ⊢ ∀ᵐ (x : ℂ), ‖vc x‖ ≤ (vs + fun x => 1) x / (√π / 2)
  filter_upwards [volume.ae_ne (0 : ℂ)] with z hz
  --> z : ℂ;  hz : z ≠ 0  ⊢ ‖vc z‖ ≤ (vs + fun x => 1) z / (√π / 2)
  rw [Real.norm_of_nonneg (vc_nn z), le_div_iff₀' (by positivity), vc_split hz]
  --> ⊢ vs z + vl z ≤ (vs + fun x => 1) z
  exact add_le_add le_rfl ((le_abs_self _).trans ((norm_integral_le_of_norm_le_const (ae_of_all _ fun t => vl_bd t z)).trans (by norm_num)))
lemma pair_intg (i j : Fin N) {f : Cf N → ℝ} (hc : Continuous f) (hs : HasCompactSupport f) : Integrable fun x => vc (x i - x j) * f x := by
  by_cases h : i = j
  --> h : i = j
  · simp [h, vc]
  --> h : ¬i = j
  have k {f : Cf N → ℝ} (hc : Continuous f) (hs : HasCompactSupport f) : Integrable fun x => vc (x i) * f x := by
    obtain ⟨R, R0, hR⟩ := hs.isBounded.subset_closedBall_lt 0 0
    --> R : ℝ;  R0 : 0 < R;  hR : tsupport f ⊆ Metric.closedBall 0 R
    refine (integrableOn_iff_integrable_of_support_subset ((Function.support_mul_subset_right _ _).trans ((subset_tsupport f).trans hR))).1 ?_
    --> ⊢ IntegrableOn (fun x => vc (x i) * f x) (Metric.closedBall 0 R) volume
    refine IntegrableOn.mul_continuousOn ?_ hc.continuousOn (isCompact_closedBall _ _)
    --> ⊢ IntegrableOn (fun x => vc (x i)) (Metric.closedBall 0 R) volume
    rw [IntegrableOn, closedBall_pi _ R0.le, volume_pi, Measure.restrict_pi_pi]
    --> ⊢ Integrable (fun x => vc (x i)) (Measure.pi fun i => volume.restrict (Metric.closedBall (0 i) R))
    have (z : ℂ) : IsFiniteMeasure (volume.restrict (Metric.closedBall z R)) := isFiniteMeasure_restrict.2 measure_closedBall_lt_top.ne
    exact integrable_comp_eval (vc_loc R)
  let S : Cf N ≃ₗ[ℝ] Cf N :=
    { toFun := fun x k => if k = i then x i + x j else x k
      invFun := fun x k => if k = i then x i - x j else x k
      map_add' := by intros; ext k; by_cases h : k = i <;> simp [h]; /-> x✝ y✝ : Cf N;  k : Fin N;  h : k = i  ⊢ x✝ i + y✝ i + (x✝ j + y✝ j) = x✝ i + x✝ j + (y✝ i + y✝ j) -/ ring
      map_smul' := by intros; ext k; /-> m✝ : ℝ;  x✝ : Cf N;  k : Fin N  ⊢ (if k = i then (m✝ • x✝) i + (m✝ • x✝) j else (m✝ • x✝) k) = ((RingHom.id ℝ) m✝ • fun k => if k = i then x✝ i + x✝ j else x✝ k) k -/ simp
      left_inv := by intro x; ext k; /-> x : Cf N;  k : Fin N  ⊢ (fun x k => if k = i then x i - x j else x k) ((fun x k => if k = i then x i + x j else x k) x) k = x k -/ by_cases e : k = i <;> simp [e, Ne.symm h]
      right_inv := by intro x; ext k; by_cases e : k = i <;> simp [e, Ne.symm h] }
  let H := S.toContinuousLinearEquiv.toHomeomorph
  have a : Integrable (fun x => vc (x i - x j) * f x) (Measure.map S.toLinearMap volume) := by
    refine H.measurableEmbedding.integrable_map_iff.2 ((k (hc.comp H.continuous) (hs.comp_homeomorph H)).congr (ae_of_all _ fun x => ?_))
    --> x : Cf N  ⊢ (fun x => vc (x i) * (f ∘ ⇑H) x) x = ((fun x => vc (x i - x j) * f x) ∘ ⇑H) x
    have : H x i - H x j = x i := by change S x i - S x j = _; /-> ⊢ S x i - S x j = x i -/ simp [S, Ne.symm h]
    simp [this]
  rwa [Measure.map_linearMap_addHaar_eq_smul_addHaar _ S.isUnit_det'.ne_zero, integrable_smul_measure (by simpa using S.isUnit_det'.ne_zero) (by simp)] at a
lemma Ek_intg (n) {f : Cf N → ℝ} (hc : Continuous f) (hs : HasCompactSupport f) : Integrable fun x => Ek vc n x * f x := by
  have i : Integrable f := hc.integrable_of_hasCompactSupport hs
  obtain ⟨C, hC⟩ := pot_vc_bd n
  --> C : ℝ;  hC : ∀ (z : ℂ), ‖pot vc n z‖ ≤ C
  simp only [Ek, add_mul, sub_mul, div_mul_eq_mul_div, sum_mul]
  --> ⊢ Integrable (fun x => (∑ x_1, ∑ i, vc (x x_1 - x i) * f x) / 2 - ∑ i, pot vc n (x i) * f x + self vc n * f x / 2) volume
  exact (((integrable_finset_sum _ fun i _ => integrable_finset_sum _ fun j _ => pair_intg i j hc hs).div_const 2).sub
    (integrable_finset_sum _ fun j _ => i.bdd_mul (Measurable.aestronglyMeasurable (by fun_prop)) (ae_of_all _ fun x => hC (x j)))).add ((i.const_mul _).div_const _)

def HD (i : Fin N) (f a : Cf N → ℂ) : Prop := Continuous f ∧ Continuous a ∧ ∃ b : Cf N → ℂ, Continuous b ∧
  ∀ x h, HasDerivAt (fun t : ℝ => f (x + t • (Pi.single i h : Cf N))) (a x * h + b x * conj h) 0
variable {i : Fin N} {f g a b : Cf N → ℂ}
lemma HD.congr (h : HD i f a) (e : ∀ x, a x = b x) : HD i f b := funext e ▸ h
lemma HD.congr' (h : HD i f a) (e : ∀ x, f x = g x) : HD i g a := funext e ▸ h
lemma HD.const (c : ℂ) : HD i (fun _ => c) fun _ => 0 :=
  ⟨by fun_prop, by fun_prop, fun _ => 0, by fun_prop, by simp [hasDerivAt_const]⟩
lemma HD.add : HD i f a → HD i g b → HD i (fun x => f x + g x) fun x => a x + b x := by
  rintro ⟨_, _, c, _, h⟩ ⟨_, _, d, _, k⟩
  --> left✝⁵ : Continuous f;  left✝⁴ : Continuous a;  c : Cf N → ℂ;  left✝³ : Continuous c
  --> h : ∀ (x : Cf N) (h : ℂ), HasDerivAt (fun t => f (x + t • Pi.single i h)) (a x * h + c x * (starRingEnd ℂ) h) 0
  --> left✝² : Continuous g;  left✝¹ : Continuous b;  d : Cf N → ℂ;  left✝ : Continuous d
  --> k : ∀ (x : Cf N) (h : ℂ), HasDerivAt (fun t => g (x + t • Pi.single i h)) (b x * h + d x * (starRingEnd ℂ) h) 0
  exact ⟨by fun_prop, by fun_prop, fun x => c x + d x, by fun_prop, fun x v => ((h x v).add (k x v)).congr_deriv (by ring)⟩
lemma HD.mul : HD i f a → HD i g b → HD i (fun x => f x * g x) fun x => a x * g x + f x * b x := by
  rintro ⟨_, _, c, _, h⟩ ⟨_, _, d, _, k⟩
  --> left✝⁵ : Continuous f;  left✝⁴ : Continuous a;  c : Cf N → ℂ;  left✝³ : Continuous c
  --> h : ∀ (x : Cf N) (h : ℂ), HasDerivAt (fun t => f (x + t • Pi.single i h)) (a x * h + c x * (starRingEnd ℂ) h) 0
  --> left✝² : Continuous g;  left✝¹ : Continuous b;  d : Cf N → ℂ;  left✝ : Continuous d
  --> k : ∀ (x : Cf N) (h : ℂ), HasDerivAt (fun t => g (x + t • Pi.single i h)) (b x * h + d x * (starRingEnd ℂ) h) 0
  exact ⟨by fun_prop, by fun_prop, fun x => c x * g x + f x * d x, by fun_prop, fun x v => ((h x v).mul (k x v)).congr_deriv (by simp; /-> x : Cf N;  v : ℂ  ⊢ (a x * v + c x * (starRingEnd ℂ) v) * g x + f x * (b x * v + d x * (starRingEnd ℂ) v) = (a x * g x + f x * b x) * v + (c x * g x + f x * d x) * (starRingEnd ℂ) v -/ ring)⟩
lemma HD.inv (h : HD i f a) (h0 : ∀ x, f x ≠ 0) : HD i (fun x => (f x)⁻¹) fun x => -a x * (f x)⁻¹ ^ 2 := by
  obtain ⟨hf, ha, c, hc, h⟩ := h
  --> hf : Continuous f;  ha : Continuous a;  c : Cf N → ℂ;  hc : Continuous c
  --> h : ∀ (x : Cf N) (h : ℂ), HasDerivAt (fun t => f (x + t • Pi.single i h)) (a x * h + c x * (starRingEnd ℂ) h) 0
  have := hf.inv₀ h0
  --> this : Continuous f⁻¹
  exact ⟨this, ha.neg.mul (this.pow 2), fun x => -c x * (f x)⁻¹ ^ 2, hc.neg.mul (this.pow 2), fun x v => ((hasDerivAt_inv (h0 _)).comp (0 : ℝ) (h x v)).congr_deriv (by simp; /-> x : Cf N;  v : ℂ  ⊢ -((f x ^ 2)⁻¹ * (a x * v + c x * (starRingEnd ℂ) v)) = -(a x * (f x ^ 2)⁻¹ * v) + -(c x * (f x ^ 2)⁻¹ * (starRingEnd ℂ) v) -/ ring)⟩
lemma HD.pow (h : HD i f a) (n : ℕ) : HD i (fun x => f x ^ n) fun x => n * f x ^ (n - 1) * a x := by
  obtain ⟨hf, ha, c, hc, h⟩ := h
  --> hf : Continuous f;  ha : Continuous a;  c : Cf N → ℂ;  hc : Continuous c
  --> h : ∀ (x : Cf N) (h : ℂ), HasDerivAt (fun t => f (x + t • Pi.single i h)) (a x * h + c x * (starRingEnd ℂ) h) 0
  exact ⟨by fun_prop, by fun_prop, fun x => n * f x ^ (n - 1) * c x, by fun_prop, fun x v => ((h x v).fun_pow n).congr_deriv (by simp; /-> x : Cf N;  v : ℂ  ⊢ ↑n * f x ^ (n - 1) * (a x * v + c x * (starRingEnd ℂ) v) = ↑n * f x ^ (n - 1) * a x * v + ↑n * f x ^ (n - 1) * c x * (starRingEnd ℂ) v -/ ring)⟩
lemma HD.sum {ι : Type} (s : Finset ι) {f a : ι → Cf N → ℂ} (h : ∀ k ∈ s, HD i (f k) (a k)) :
    HD i (fun x => ∑ k ∈ s, f k x) fun x => ∑ k ∈ s, a k x := by
  induction s using Finset.cons_induction with
  --> h : ∀ k ∈ ∅, HD i (f k) (a k)  ⊢ HD i (fun x => ∑ k ∈ ∅, f k x) fun x => ∑ k ∈ ∅, a k x
  | empty => exact HD.const 0
  --> k : ι;  hk : k ∉ s
  --> ih : (∀ k ∈ s, HD i (f k) (a k)) → HD i (fun x => ∑ k ∈ s, f k x) fun x => ∑ k ∈ s, a k x
  --> h : ∀ k_1 ∈ cons k s hk, HD i (f k_1) (a k_1)
  --> ⊢ HD i (fun x => ∑ k ∈ cons k s hk, f k x) fun x => ∑ k ∈ cons k s hk, a k x
  | cons k s hk ih => simp only [sum_cons]; /-> ⊢ HD i (fun x => f k x + ∑ k ∈ s, f k x) fun x => a k x + ∑ k ∈ s, a k x -/ exact (h k (by simp)).add (ih fun k hk => h k (by simp [hk]))
lemma HD.mono (s : Finset ℕ) (e : ℕ → ℕ) {f a : ℕ → Cf N → ℂ} (h : ∀ k ∈ s, HD i (f k) (a k)) :
    HD i (fun x => ∏ k ∈ s, f k x ^ e k) fun x => ∑ k ∈ s, e k * a k x * ∏ l ∈ s, f l x ^ (e l - if l = k then 1 else 0) := by
  induction s using Finset.cons_induction with
  --> h : ∀ k ∈ ∅, HD i (f k) (a k)
  --> ⊢ HD i (fun x => ∏ k ∈ ∅, f k x ^ e k) fun x => ∑ k ∈ ∅, ↑(e k) * a k x * ∏ l ∈ ∅, …
  | empty => exact HD.const 1
  | cons k s hk ih =>
    --> k : ℕ;  hk : k ∉ s
    --> ih : (∀ k ∈ s, HD i (f k) (a k)) → HD i (fun x => ∏ k ∈ s, f k x ^ e k) fun x => ∑ k ∈ s, ↑(e k) * a k x * ∏ l ∈ s, f l x ^ (e l - if l = k then 1 else 0)
    --> h : ∀ k_1 ∈ cons k s hk, HD i (f k_1) (a k_1)
    --> ⊢ HD i (fun x => ∏ k ∈ cons k s hk, f k x ^ e k) fun x => ∑ k_1 ∈ cons k s hk, ↑(e k_1) * a k_1 x * ∏ l ∈ cons k s hk, f l x ^ (e l - if l = k_1 then 1 else 0)
    simp only [sum_cons, prod_cons]
    --> ⊢ HD i (fun x => f k x ^ e k * ∏ k ∈ s, f k x ^ e k) fun x => ↑(e k) * a k x * (f k x ^ (e k - if True then 1 else 0) * ∏ l ∈ s, f l x ^ (e l - if l = k then 1 else 0)) + ∑ x_1 ∈ s, ↑(e x_1) * a x_1 x * (f k x ^ (e k - if k = x_1 then 1 else 0) * ∏ l ∈ s, f l x ^ (e l - if l = x_1 then 1 else 0))
    refine (((h k (by simp)).pow _).mul (ih fun k hk => h k (by simp [hk]))).congr fun x => ?_
    --> x : Cf N
    --> ⊢ ↑(e k) * f k x ^ (e k - 1) * a k x * ∏ k ∈ s, f k x ^ e k + f k x ^ e k * ∑ k ∈ s, ↑(e k) * a k x * … = ↑(e k) * a k x * (f k x ^ (e k - if True then 1 else 0) * ∏ l ∈ s, f l x ^ (e l - if l = k then 1 else 0)) + …
    congr 1
    --> ⊢ ↑(e k) * f k x ^ (e k - 1) * a k x * ∏ k ∈ s, f k x ^ e k = ↑(e k) * a k x * (f k x ^ (e k - if True then 1 else 0) * ∏ l ∈ s, f l x ^ (e l - if l = k then 1 else 0))
    · rw [prod_congr rfl (f := fun l => f l x ^ (e l - _)) (g := fun l => f l x ^ e l) fun l hl => by rw [if_neg (ne_of_mem_of_not_mem hl hk)]; /-> l : ℕ;  hl : l ∈ s  ⊢ f l x ^ (e l - 0) = f l x ^ e l -/ rfl]
      --> ⊢ … = ↑(e k) * a k x * (… * ∏ l ∈ s, f l x ^ e l)
      simp; /-> ⊢ … = ↑(e k) * a k x * (f k x ^ (e k - 1) * ∏ k ∈ s, f k x ^ e k) -/ ring
    --> ⊢ f k x ^ e k * ∑ k ∈ s, ↑(e k) * a k x * ∏ l ∈ s, f l x ^ (e l - if l = k then 1 else 0) = ∑ x_1 ∈ s, ↑(e x_1) * a x_1 x * (f k x ^ (e k - if k = x_1 then 1 else 0) * ∏ l ∈ s, f l x ^ (e l - if l = x_1 then 1 else 0))
    · rw [mul_sum]; refine sum_congr rfl fun l hl => ?_
      --> l : ℕ;  hl : l ∈ s
      --> ⊢ f k x ^ e k * (↑(e l) * a l x * ∏ l_1 ∈ s, f l_1 x ^ (e l_1 - if l_1 = l then 1 else 0)) = ↑(e l) * a l x * (f k x ^ (e k - if k = l then 1 else 0) * ∏ l_1 ∈ s, f l_1 x ^ (e l_1 - if l_1 = l then 1 else 0))
      rw [if_neg (ne_of_mem_of_not_mem hl hk).symm, Nat.sub_zero]; /-> ⊢ … = ↑(e l) * a l x * (f k x ^ e k * …) -/ ring
def dl (i j k : Fin N) : ℂ := (if j = i then 1 else 0) - if k = i then 1 else 0
lemma HD.z (i j k : Fin N) : HD i (fun x => x j - x k) (fun _ => dl i j k) ∧ HD i (fun x => conj (x j - x k)) fun _ => 0 := by
  have d (x : Cf N) (h : ℂ) : HasDerivAt (fun t : ℝ => (x + t • (Pi.single i h : Cf N) : Cf N) j - (x + t • (Pi.single i h : Cf N) : Cf N) k) (dl i j k * h) 0 := by
    have := hasDerivAt_pi.1 (((hasDerivAt_id (0 : ℝ)).smul_const (Pi.single i h : Cf N)).const_add x)
    --> this : ∀ (i_1 : Fin N), HasDerivAt (fun x_1 => (x + id x_1 • Pi.single i h) i_1) ((1 • Pi.single i h) i_1) 0
    exact ((this j).sub (this k)).congr_deriv (by simp [dl, Pi.single_apply, sub_mul])
  exact ⟨⟨by fun_prop, by fun_prop, fun _ => 0, by fun_prop, fun x h => (d x h).congr_deriv (by simp)⟩,
    by fun_prop, by fun_prop, fun _ => conj (dl i j k), by fun_prop, fun x h => (d x h).star.congr_deriv (by simp)⟩
open Complex (I)
lemma HD.int (h : HD i f a) (hs : HasCompactSupport f) : Integrable a ∧ ∫ x, a x = 0 := by
  obtain ⟨hf, ha, c, hc, h⟩ := h
  --> hf : Continuous f;  ha : Continuous a;  c : Cf N → ℂ;  hc : Continuous c
  --> h : ∀ (x : Cf N) (h : ℂ), HasDerivAt (fun t => f (x + t • Pi.single i h)) (a x * h + c x * (starRingEnd ℂ) h) 0
  have k (v) : Integrable fun x => a x * v + c x * conj v := by
    refine Continuous.integrable_of_hasCompactSupport (by fun_prop) (HasCompactSupport.intro hs fun x hx => ?_)
    --> x : Cf N;  hx : x ∉ tsupport f  ⊢ a x * v + c x * (starRingEnd ℂ) v = 0
    exact (h x v).unique ((HasFDerivAt.of_notMem_tsupport ℝ hx).hasLineDerivAt _)
  have z (v) : ∫ x, a x * v + c x * conj v = 0 := by
    simpa using integral_bilinear_hasLineDerivAt_right_eq_neg_left_of_integrable (μ := volume) (B := ContinuousLinearMap.mul ℝ ℂ) (v := (Pi.single i v : Cf N))
      (f := fun k => 1) (f' := fun k => 0) (g := f) (g' := fun x => a x * v + c x * conj v) (by simp) (by simpa using k v)
      (by simpa using hf.integrable_of_hasCompactSupport hs) (fun _ _ => hasDerivAt_const (0 : ℝ) (1 : ℂ)) fun x _ => h x v
  have : a = fun x => ((a x * 1 + c x * conj 1) - I * (a x * I + c x * conj I)) / 2 := by
    ext x; simp; /-> x : Cf N  ⊢ a x = (a x + c x - I * (a x * I + -(c x * I))) / 2 -/ linear_combination (a x - c x) / 2 * Complex.I_sq
  rw [this]
  --> ⊢ Integrable (fun x => (a x * 1 + c x * (starRingEnd ℂ) 1 - I * (a x * I + c x * (starRingEnd ℂ) I)) / 2) volume ∧ ∫ (x : Cf N), (fun x => (a x * 1 + c x * (starRingEnd ℂ) 1 - I * (a x * I + c x * (starRingEnd ℂ) I)) / 2) x = 0
  refine ⟨((k 1).sub ((k I).const_mul I)).div_const 2, ?_⟩
  --> ⊢ ∫ (x : Cf N), (fun x => (a x * 1 + c x * (starRingEnd ℂ) 1 - I * (a x * I + c x * (starRingEnd ℂ) I)) / 2) x = 0
  rw [integral_div, integral_sub (k 1) ((k I).const_mul I), integral_const_mul, z, z]; /-> ⊢ (0 - I * 0) / 2 = 0 -/ simp
variable {ψ : Cf N → ℝ}
lemma dd_cont (h : ContDiff ℝ (⊤ : ℕ∞) ψ) (i) : Continuous (dd ψ i) := by
  have := h.continuous_fderiv (by simp); unfold dd; /-> this : Continuous (fderiv ℝ ψ)  ⊢ Continuous fun x => ↑((fderiv ℝ ψ x) (Pi.single i 1)) + ↑((fderiv ℝ ψ x) (Pi.single i I)) * I -/ fun_prop
lemma dd_zero {x} (h : x ∉ tsupport ψ) (i) : dd ψ i x = 0 := by simp [dd, fderiv_of_notMem_tsupport ℝ h]
lemma dd_intg (h : ContDiff ℝ (⊤ : ℕ∞) ψ) (hs : HasCompactSupport ψ) : Integrable fun x => ∑ i, ‖dd ψ i x‖ ^ 2 := by
  have := dd_cont h
  --> this : ∀ (i : Fin N), Continuous (dd ψ i)
  exact Continuous.integrable_of_hasCompactSupport (by fun_prop) (HasCompactSupport.intro hs fun x hx => by simp [dd_zero hx])
lemma sq_cs (hs : HasCompactSupport ψ) : HasCompactSupport fun x => ψ x ^ 2 := hs.comp_left (g := (· ^ 2)) (by simp)
lemma HD.psi (h : ContDiff ℝ (⊤ : ℕ∞) ψ) (i) : HD i (fun x => ψ x) fun x => conj (dd ψ i x) / 2 := by
  have := dd_cont h i
  --> this : Continuous (dd ψ i)
  have := h.continuous
  --> this : Continuous ψ
  refine ⟨by fun_prop, by fun_prop, fun x => dd ψ i x / 2, by fun_prop, fun x v => ?_⟩
  --> x : Cf N;  v : ℂ
  --> ⊢ HasDerivAt (fun t => (fun x => ↑(ψ x)) (x + t • Pi.single i v)) ((fun x => (starRingEnd ℂ) (dd ψ i x) / 2) x * v + (fun x => dd ψ i x / 2) x * (starRingEnd ℂ) v) 0
  refine (HasDerivAt.ofReal_comp ((h.differentiable (by simp) x).hasFDerivAt.hasLineDerivAt (Pi.single i v))).congr_deriv ?_
  --> ⊢ ↑((fderiv ℝ ψ x) (Pi.single i v)) = … + …
  rw [show (Pi.single i v : Cf N) = v.re • (Pi.single i 1 : Cf N) + v.im • (Pi.single i I : Cf N) by ext j; /-> j : Fin N  ⊢ Pi.single i v j = (v.re • Pi.single i 1 + v.im • Pi.single i I) j -/ by_cases e : j = i <;> simp [e]]
  --> ⊢ ↑((fderiv ℝ ψ x) (v.re • Pi.single i 1 + v.im • Pi.single i I)) = …
  apply Complex.ext <;> simp [dd] <;> ring
lemma quantum (h : ContDiff ℝ (⊤ : ℕ∞) ψ) (hs : HasCompactSupport ψ) (F D : Fin N → Cf N → ℂ) (hF : ∀ i, HD i (F i) (D i)) (n e : ℝ)
    (H : ∀ x : Cf N, x.Injective → ∀ s : Cf N, e ≤ Ek vc n x + ∑ i, ‖s i‖ ^ 2 / 512 + ∑ i, (D i x + conj (s i) / 16 * F i x).re) :
    e * ∫ x, ψ x ^ 2 ≤ En n ψ := by
  have k (i) := ((hF i).mul ((HD.psi h i).pow 2)).int (HasCompactSupport.intro hs fun x hx => by simp [image_eq_zero_of_notMem_tsupport hx])
  --> k : ∀ (i : Fin N), Integrable (fun x => D i x * ↑(ψ x) ^ 2 + F i x * (↑2 * ↑(ψ x) ^ (2 - 1) * ((starRingEnd ℂ) (dd ψ i x) / 2))) volume ∧ ∫ (x : Cf N), D i x * ↑(ψ x) ^ 2 + F i x * (↑2 * ↑(ψ x) ^ (2 - 1) * ((starRingEnd ℂ) (dd ψ i x) / 2)) = 0
  have i1 := integrable_finset_sum univ fun i _ => (k i).1
  --> i1 : Integrable (fun a => ∑ i, (D i a * ↑(ψ a) ^ 2 + F i a * (↑2 * ↑(ψ a) ^ (2 - 1) * ((starRingEnd ℂ) (dd ψ i a) / 2)))) volume
  have z := integral_re i1
  --> z : ∫ (x : Cf N), RCLike.re (∑ i, (D i x * ↑(ψ x) ^ 2 + F i x * (↑2 * ↑(ψ x) ^ (2 - 1) * ((starRingEnd ℂ) (dd ψ i x) / 2)))) = RCLike.re (∫ (x : Cf N), ∑ i, (D i x * ↑(ψ x) ^ 2 + F i x * (↑2 * ↑(ψ x) ^ (2 - 1) * ((starRingEnd ℂ) (dd ψ i x) / 2))))
  rw [integral_finset_sum _ fun i _ => (k i).1, sum_eq_zero fun i _ => (k i).2] at z
  --> z : … = RCLike.re 0
  have c : Continuous fun x => ψ x ^ 2 := h.continuous.pow 2
  have i2 := (dd_intg h hs).const_mul (1 / 2)
  --> i2 : Integrable (fun x => 1 / 2 * ∑ i, ‖dd ψ i x‖ ^ 2) volume
  have i3 := Ek_intg n c (sq_cs hs)
  --> i3 : Integrable (fun x => Ek vc n x * ψ x ^ 2) volume
  rw [← integral_const_mul]
  --> ⊢ ∫ (a : Cf N), e * ψ a ^ 2 ≤ En n ψ
  refine (integral_mono_ae ((c.integrable_of_hasCompactSupport (sq_cs hs)).const_mul e) ((i2.fun_add i3).fun_add i1.re) ?_).trans_eq ?_
  --> ⊢ (fun x => e * ψ x ^ 2) ≤ᵐ[volume] fun i => 1 / 2 * ∑ i_1, ‖dd ψ i_1 i‖ ^ 2 + Ek vc n i * ψ i ^ 2 + RCLike.re (∑ i_1, (D i_1 i * ↑(ψ i) ^ 2 + F i_1 i * (↑2 * ↑(ψ i) ^ (2 - 1) * ((starRingEnd ℂ) (dd ψ i_1 i) / 2))))
  · filter_upwards [ae_inj] with x hx
    --> x : Cf N;  hx : Function.Injective x
    --> ⊢ e * ψ x ^ 2 ≤ 1 / 2 * ∑ i, ‖dd ψ i x‖ ^ 2 + Ek vc n x * ψ x ^ 2 + RCLike.re (∑ i, (D i x * ↑(ψ x) ^ 2 + F i x * (↑2 * ↑(ψ x) ^ (2 - 1) * ((starRingEnd ℂ) (dd ψ i x) / 2))))
    by_cases h0 : ψ x = 0
    --> h0 : ψ x = 0
    · simp [h0]; /-> ⊢ 0 ≤ ∑ i, ‖dd ψ i x‖ ^ 2 -/ positivity
    --> h0 : ¬ψ x = 0
    grw [H x hx fun i => (16 / ψ x : ℝ) * dd ψ i x]
    --> ⊢ (Ek vc n x + ∑ i, ‖↑(16 / ψ x) * dd ψ i x‖ ^ 2 / 512 + ∑ i, (D i x + (starRingEnd ℂ) (↑(16 / ψ x) * dd ψ i x) / 16 * F i x).re) * ψ x ^ 2 ≤ …
    simp only [add_mul, sum_mul, mul_sum, map_sum]
    --> ⊢ Ek vc n x * ψ x ^ 2 + ∑ i, ‖↑(16 / ψ x) * dd ψ i x‖ ^ 2 / 512 * ψ x ^ 2 + ∑ i, … * ψ x ^ 2 ≤ ∑ i, 1 / 2 * ‖dd ψ i x‖ ^ 2 + Ek vc n x * ψ x ^ 2 + ∑ x_1, RCLike.re (D x_1 x * ↑(ψ x) ^ 2 + F x_1 x * (↑2 * ↑(ψ x) ^ (2 - 1) * ((starRingEnd ℂ) (dd ψ x_1 x) / 2)))
    rw [add_comm (Ek _ _ _ * _)]
    --> ⊢ … + Ek vc n x * ψ x ^ 2 + … ≤ …
    refine le_of_eq (congrArg₂ (· + _ + ·) (sum_congr rfl fun i _ => ?_) (sum_congr rfl fun i _ => ?_))
    --> i : Fin N;  x✝ : i ∈ univ  ⊢ ‖↑(16 / ψ x) * dd ψ i x‖ ^ 2 / 512 * ψ x ^ 2 = 1 / 2 * ‖dd ψ i x‖ ^ 2
    · rw [norm_mul, mul_pow, Complex.norm_real, Real.norm_eq_abs, sq_abs]; field_simp; /-> ⊢ 16 ^ 2 * ‖dd ψ i x‖ ^ 2 * 2 = ‖dd ψ i x‖ ^ 2 * 512 -/ ring
    --> i : Fin N;  x✝ : i ∈ univ
    --> ⊢ … = RCLike.re (D i x * ↑(ψ x) ^ 2 + F i x * (↑2 * ↑(ψ x) ^ (2 - 1) * ((starRingEnd ℂ) (dd ψ i x) / 2)))
    · simp [-Complex.ofReal_div, sq]; /-> ⊢ ((D i x).re + (16 / ψ x * (dd ψ i x).re / 16 * (F i x).re - -(16 / ψ x * (dd ψ i x).im) / 16 * (F i x).im)) * (ψ x * ψ x) = (D i x).re * (ψ x * ψ x) + ((F i x).re * (2 * ψ x * ((dd ψ i x).re / 2)) - (F i x).im * (2 * ψ x * (-(dd ψ i x).im / 2))) -/ field_simp
  --> ⊢ ∫ (x : Cf N), 1 / 2 * ∑ i, ‖dd ψ i x‖ ^ 2 + Ek vc n x * ψ x ^ 2 + RCLike.re (∑ i, (D i x * ↑(ψ x) ^ 2 + F i x * (↑2 * ↑(ψ x) ^ (2 - 1) * ((starRingEnd ℂ) (dd ψ i x) / 2)))) ∂volume = En n ψ
  · rw [integral_add (i2.fun_add i3) i1.re, z, integral_add i2 i3, integral_const_mul]; /-> ⊢ ((1 / 2 * ∫ (a : Cf N), ∑ i, ‖dd ψ i a‖ ^ 2) + ∫ (a : Cf N), Ek vc n a * ψ a ^ 2) + RCLike.re 0 = En n ψ -/ simp [En]
end W
end
noncomputable section
namespace W
open MeasureTheory Finset Filter Topology ComplexConjugate
open scoped Real
set_option maxHeartbeats 1000000
open Numerics
lemma be_pos : 0 < be := by norm_num [be]
lemma be1 (r : ℝ) : 0 < 1 + be * r ^ 2 := by have := be_pos; /-> this : 0 < be -/ positivity
lemma der0 (l p a b r) : der 0 l p a b r = r ^ l := by rw [der]; /-> ⊢ (if 0 = 0 then r ^ l else ↑l * der (0 - 1) (l - 1) p a b r + a * der (0 - 1) (l + 1) p a b r + if p = 0 then 0 else p * b * der (0 - 1) (l + 1) (p + 1) a b r) = r ^ l -/ simp
lemma derS (n l p a b r) : der (n + 1) l p a b r = l * der n (l - 1) p a b r + a * der n (l + 1) p a b r + p * b * der n (l + 1) (p + 1) a b r := by
  rw [der]; /-> ⊢ (if n + 1 = 0 then r ^ l else ↑l * der (n + 1 - 1) (l - 1) p a b r + a * der (n + 1 - 1) (l + 1) p a b r + if p = 0 then 0 else p * b * der (n + 1 - 1) (l + 1) (p + 1) a b r) = … -/ by_cases h : p = 0 <;> simp [h]
lemma atomS (n l p s r) : atom (n + 1) l p s r = l * atom n (l - 1) p s r + -(2 * s) * atom n (l + 1) p s r + -(2 * be * p) * atom n (l + 1) (p + 1) s r := by
  simp only [atom, derS, add_mul p, one_mul, ← sub_sub]
  rw [Real.exp_sub _ (Real.log _), Real.exp_log (be1 r)]; ring
lemma atomD (n l p s r) : HasDerivAt (fun r => atom n l p s r) (atom (n + 1) l p s r) r := by
  induction n generalizing l p with
  | zero =>
    --> ⊢ HasDerivAt (fun r => atom 0 l p s r) (atom (0 + 1) l p s r) r
    simp only [atom, derS, der0]
    --> ⊢ HasDerivAt (fun r => r ^ l * rexp (-s * r ^ 2 - p * Real.log (1 + be * r ^ 2))) ((↑l * r ^ (l - 1) + -(2 * s) * r ^ (l + 1) + p * -(2 * be / (1 + be * r ^ 2)) * r ^ (l + 1)) * rexp (-s * r ^ 2 - p * Real.log (1 + be * r ^ 2))) r
    have := hasDerivAt_pow 2 r
    --> this : HasDerivAt (fun x => x ^ 2) (↑2 * r ^ (2 - 1)) r
    exact ((hasDerivAt_pow l r).mul ((this.const_mul (-s)).sub ((((this.const_mul be).const_add 1).log (be1 r).ne').const_mul p)).exp).congr_deriv (by simp; /-> ⊢ ↑l * r ^ (l - 1) * rexp (-(s * r ^ 2) - p * Real.log (1 + be * r ^ 2)) + r ^ l * (rexp (-(s * r ^ 2) - p * Real.log (1 + be * r ^ 2)) * (-(s * (2 * r)) - p * (be * (2 * r) / (1 + be * r ^ 2)))) = (↑l * r ^ (l - 1) + -(2 * s * r ^ (l + 1)) + -(p * (2 * be / (1 + be * r ^ 2)) * r ^ (l + 1))) * rexp (-(s * r ^ 2) - p * Real.log (1 + be * r ^ 2)) -/ ring)
  | succ n ih =>
    --> ih : ∀ (l : ℕ) (p : ℝ), HasDerivAt (fun r => atom n l p s r) (atom (n + 1) l p s r) r
    --> ⊢ HasDerivAt (fun r => atom (n + 1) l p s r) (atom (n + 1 + 1) l p s r) r
    rw [atomS (n + 1), funext (atomS n l p s)]
    --> ⊢ HasDerivAt (fun r => (fun x => ↑l * atom n (l - 1) p s x + -(2 * s) * atom n (l + 1) p s x + -(2 * be * p) * atom n (l + 1) (p + 1) s x) r) (↑l * atom (n + 1) (l - 1) p s r + -(2 * s) * atom (n + 1) (l + 1) p s r + -(2 * be * p) * atom (n + 1) (l + 1) (p + 1) s r) r
    exact (((ih _ _).const_mul _).add ((ih _ _).const_mul _)).add ((ih _ _).const_mul _)
lemma der_bd (n l) {p a b r P A B R : ℝ} (hp : |p| ≤ P) (ha : |a| ≤ A) (hb : |b| ≤ B) (hr : |r| ≤ R) : |der n l p a b r| ≤ der n l P A B R := by
  induction n generalizing l p P with
  --> ⊢ |der 0 l p a b r| ≤ der 0 l P A B R
  | zero => simp only [der0, abs_pow]; /-> ⊢ |r| ^ l ≤ R ^ l -/ gcongr
  | succ n ih =>
    --> ih : ∀ (l : ℕ) {p P : ℝ}, |p| ≤ P → |der n l p a b r| ≤ der n l P A B R
    --> ⊢ |der (n + 1) l p a b r| ≤ der (n + 1) l P A B R
    have := (abs_nonneg _).trans hp
    --> this : 0 ≤ P
    have := (abs_nonneg _).trans ha
    --> this : 0 ≤ A
    have := (abs_nonneg _).trans hb
    --> this : 0 ≤ B
    simp only [derS]; grw [abs_add_three]; simp only [abs_mul, Nat.abs_cast]
    --> ⊢ ↑l * |der n (l - 1) p a b r| + |a| * |der n (l + 1) p a b r| + |p| * |b| * |der n (l + 1) (p + 1) a b r| ≤ ↑l * der n (l - 1) P A B R + A * der n (l + 1) P A B R + P * B * der n (l + 1) (P + 1) A B R
    gcongr
    --> ⊢ |der n (l - 1) p a b r| ≤ der n (l - 1) P A B R
    exacts [ih _ hp, ih _ hp, ih _ (by grw [abs_add_le, hp, abs_one])]
lemma atom_bd (l p) {s lo hi r : ℝ} (hs : 0 ≤ s) (h0 : 0 ≤ lo) (h : r ∈ Set.Icc lo hi) : |atom 4 l p s r| ≤ atomb l p s lo hi := by
  obtain ⟨h1, h2⟩ := h
  --> h1 : lo ≤ r;  h2 : r ≤ hi
  have r0 := h0.trans h1
  --> r0 : 0 ≤ r
  have := be_pos
  --> this : 0 < be
  have k := der_bd 4 l (p := p) (a := -(2 * s)) (A := 2 * s) (b := -(2 * be / (1 + be * r ^ 2))) (B := 2 * be / (1 + be * lo ^ 2)) le_rfl
    (by rw [abs_neg, abs_of_nonneg (by positivity)]) (by rw [abs_neg, abs_of_nonneg (by positivity)]; gcongr) ((abs_of_nonneg r0).trans_le h2)
  --> k : |der 4 l p (-(2 * s)) (-(2 * be / (1 + be * r ^ 2))) r| ≤ der 4 l |p| (2 * s) (2 * be / (1 + be * lo ^ 2)) hi
  rw [atom, atomb, abs_mul, Real.abs_exp]
  --> ⊢ |der 4 l p (-(2 * s)) (-(2 * be / (1 + be * r ^ 2))) r| * rexp (-s * r ^ 2 - p * Real.log (1 + be * r ^ 2)) ≤ der 4 l |p| (2 * s) (2 * be / (1 + be * lo ^ 2)) hi * rexp (-s * lo ^ 2 - min (p * Real.log (1 + be * lo ^ 2)) (p * Real.log (1 + be * hi ^ 2)))
  refine mul_le_mul k (Real.exp_le_exp.2 (sub_le_sub (by simp only [neg_mul]; gcongr) ?_)) (by positivity) ((abs_nonneg _).trans k)
  --> ⊢ min (p * Real.log (1 + be * lo ^ 2)) (p * Real.log (1 + be * hi ^ 2)) ≤ p * Real.log (1 + be * r ^ 2)
  rcases le_total 0 p with hp | hp
  --> hp : 0 ≤ p
  · grw [min_le_left]; /-> ⊢ p * Real.log (1 + be * lo ^ 2) ≤ p * Real.log (1 + be * r ^ 2) -/ gcongr
  --> hp : p ≤ 0
  · grw [min_le_right]; apply mul_le_mul_of_nonpos_left _ hp; /-> ⊢ Real.log (1 + be * r ^ 2) ≤ Real.log (1 + be * hi ^ 2) -/ gcongr
lemma atom_tail {l : ℕ} {p s R r : ℝ} (hs : 0 ≤ s) (h0 : 0 < R) (h : R ≤ r) (hl : l ≤ 2 * s * R ^ 2 + 2 * min p (p * (1 - 1 / (1 + be * R ^ 2)))) :
    |atom 0 l p s r| ≤ |atom 0 l p s R| := by
  have := h0.trans_le h
  --> this : 0 < r
  have := be_pos
  --> this : 0 < be
  apply abs_le_abs_of_nonneg (by rw [atom, der0]; /-> ⊢ 0 ≤ r ^ l * rexp (-s * r ^ 2 - p * Real.log (1 + be * r ^ 2)) -/ positivity)
  --> ⊢ atom 0 l p s r ≤ atom 0 l p s R
  refine antitoneOn_of_hasDerivWithinAt_nonpos (convex_Ici R) (fun r _ => (atomD 0 l p s r).continuousAt.continuousWithinAt)
    (fun r _ => (atomD 0 l p s r).hasDerivWithinAt) (fun x hx => ?_) (le_refl R) h h
  --> x : ℝ;  hx : x ∈ interior (Set.Ici R)  ⊢ atom (0 + 1) l p s x ≤ 0
  have hx : R ≤ x := interior_subset hx
  have x0 := h0.trans_le hx
  --> x0 : 0 < x
  refine mul_nonpos_of_nonpos_of_nonneg (nonpos_of_mul_nonpos_left ?_ x0) (by positivity)
  --> ⊢ der (0 + 1) l p (-(2 * s)) (-(2 * be / (1 + be * x ^ 2))) x * x ≤ 0
  have a : min p (p * (1 - 1 / (1 + be * R ^ 2))) ≤ p * (1 - 1 / (1 + be * x ^ 2)) := by
    rcases le_total 0 p with hp | hp
    --> hp : 0 ≤ p
    · grw [min_le_right]; /-> ⊢ p * (1 - 1 / (1 + be * R ^ 2)) ≤ p * (1 - 1 / (1 + be * x ^ 2)) -/ gcongr
    --> hp : p ≤ 0
    · grw [min_le_left]; /-> ⊢ p ≤ p * (1 - 1 / (1 + be * x ^ 2)) -/ nlinarith [one_div_pos.2 (be1 x)]
  grw [a, hx] at hl
  --> hl : ↑l ≤ 2 * s * x ^ 2 + 2 * (p * (1 - 1 / (1 + be * x ^ 2)))
  rw [show 1 - 1 / (1 + be * x ^ 2) = be * x ^ 2 / (1 + be * x ^ 2) by field_simp; ring] at hl
  --> hl : ↑l ≤ 2 * s * x ^ 2 + 2 * (p * (be * x ^ 2 / (1 + be * x ^ 2)))
  have e : l * x ^ (l - 1) * x = l * x ^ l := by cases l <;> simp [pow_succ, mul_assoc]
  simp only [derS, der0]
  --> ⊢ (↑l * x ^ (l - 1) + -(2 * s) * x ^ (l + 1) + p * -(2 * be / (1 + be * x ^ 2)) * x ^ (l + 1)) * x ≤ 0
  linear_combination e + x ^ l * hl
lemma taylor {f : ℕ → ℝ → ℝ} (d : ∀ n r, HasDerivAt (f n) (f (n + 1) r) r) {m h B : ℝ} (hB : ∀ r, |r - m| ≤ h → |f 4 r| ≤ B) {r} (hr : |r - m| ≤ h) :
    |f 0 r - f 0 m - f 1 m * (r - m) - f 2 m / 2 * (r - m) ^ 2| ≤ h ^ 2 * (h * (|f 3 m| + h * B)) := by
  have h0 := (abs_nonneg _).trans hr
  --> h0 : 0 ≤ h
  have k {g g' : ℝ → ℝ} {C} (d : ∀ r, HasDerivAt g (g' r) r) (b : ∀ r, |r - m| ≤ h → |g' r| ≤ C) (r) (hr : |r - m| ≤ h) : |g r - g m| ≤ C * h :=
    ((convex_closedBall m h).norm_image_sub_le_of_norm_hasDerivWithin_le (fun r _ => (d r).hasDerivWithinAt) b (Metric.mem_closedBall_self h0) hr).trans
      (mul_le_mul_of_nonneg_left hr ((abs_nonneg _).trans (b r hr)))
  have i (r) := (hasDerivAt_id' r).sub_const m
  --> i : ∀ (r : ℝ), HasDerivAt (fun x => x - m) 1 r
  have k2 := k (d 2) (C := |f 3 m| + B * h) fun r hr => by linarith [k (d 3) hB r hr, abs_sub_abs_le_abs_sub (f 3 r) (f 3 m)]
  --> k2 : ∀ (r : ℝ), |r - m| ≤ h → |f 2 r - f 2 m| ≤ (|f 3 m| + B * h) * h
  have k1 := k (fun r => (d 1 r).fun_sub ((i r).const_mul (f 2 m))) (by simpa using k2)
  --> k1 : ∀ (r : ℝ), |r - m| ≤ h → |f 1 r - f 2 m * (r - m) - (f 1 m - f 2 m * (m - m))| ≤ (|f 3 m| + B * h) * h * h
  have k0 := k (fun r => ((d 0 r).fun_sub ((i r).const_mul (f 1 m))).fun_sub (((i r).fun_pow 2).const_mul (f 2 m / 2)))
    (fun r hr => le_trans (le_of_eq (by congr 1; simp; ring)) (k1 r hr)) r hr
  --> k0 : |f 0 r - f 1 m * (r - m) - f 2 m / 2 * (r - m) ^ 2 - (f 0 m - f 1 m * (m - m) - f 2 m / 2 * (m - m) ^ 2)| ≤ (|f 3 m| + B * h) * h * h * h
  have : |f 2 m / 2 * (r - m) ^ 2| ≤ |f 2 m| / 2 * h ^ 2 := by rw [abs_mul, abs_div, abs_two, abs_pow]; /-> ⊢ |f 2 m| / 2 * |r - m| ^ 2 ≤ |f 2 m| / 2 * h ^ 2 -/ gcongr
  rw [abs_le] at this k0 ⊢; constructor <;> linarith
def Enc (τ x : ℝ) (f : ℕ → ℝ) : Prop := |x - f 0 - f 1 * τ - f 3 * τ ^ 2| ≤ f 2
variable {τ x y : ℝ} {f g : ℕ → ℝ}
lemma Enc.add (a : Enc τ x f) (b : Enc τ y g) : Enc τ (x + y) fun c => f c + g c := by
  rw [Enc, abs_le] at *; /-> a : -f 2 ≤ x - f 0 - f 1 * τ - f 3 * τ ^ 2 ∧ x - f 0 - f 1 * τ - f 3 * τ ^ 2 ≤ f 2;  b : -g 2 ≤ y - g 0 - g 1 * τ - g 3 * τ ^ 2 ∧ y - g 0 - g 1 * τ - g 3 * τ ^ 2 ≤ g 2  ⊢ -(f 2 + g 2) ≤ x + y - (f 0 + g 0) - (f 1 + g 1) * τ - (f 3 + g 3) * τ ^ 2 ∧ x + y - (f 0 + g 0) - (f 1 + g 1) * τ - (f 3 + g 3) * τ ^ 2 ≤ f 2 + g 2 -/ constructor <;> linarith
lemma Enc.sum {x : ℕ → ℝ} {f : ℕ → ℕ → ℝ} {n} (h : ∀ k < n, Enc τ (x k) (f k)) : Enc τ (∑ k ∈ range n, x k) fun c => ∑ k ∈ range n, f k c := by
  simp only [Enc, sum_mul, ← sum_sub_distrib]
  --> ⊢ |∑ x_1 ∈ range n, (x x_1 - f x_1 0 - f x_1 1 * τ - f x_1 3 * τ ^ 2)| ≤ ∑ k ∈ range n, f k 2
  exact (abs_sum_le_sum_abs _ _).trans (sum_le_sum fun k hk => h k (mem_range.1 hk))
lemma Enc.mul (a : Enc τ x f) (y) : Enc τ (y * x) fun c => sc y c * f c := by
  norm_num [Enc, sc] at *; grw [← a, ← abs_mul]; apply le_of_eq; /-> a : |x - f 0 - f 1 * τ - f 3 * τ ^ 2| ≤ f 2  ⊢ |y * x - y * f 0 - y * f 1 * τ - y * f 3 * τ ^ 2| = |y * (x - f 0 - f 1 * τ - f 3 * τ ^ 2)| -/ ring_nf
def fld (u : ℕ) (r : ℝ) : ℝ := ∑ k ∈ range (fl u), fc u k * (wc (fw u k) * atom 0 (wl (fw u k)) (wp (fw u k)) (ws (fw u k)) r)
lemma psd_enc {n : ℕ} {X : ℕ → ℕ → ℝ} {F : ℕ → ℕ → ℕ → ℝ} {w : ℕ → ℝ} (hτ : |τ| ≤ 1) (hw : ∀ i, 0 < w i) (h : ∀ i j, Enc τ (X i j) (F i j))
    (hp : ∀ s < 4, psd n fun i j => F i j 0 + (if s = 0 then F i j 3 + F i j 1 else if s = 1 then F i j 3 - F i j 1 else if s = 2 then F i j 1 * 0.5 else -F i j 1 * 0.5) - if i = j then (∑ k ∈ range n, (F i k 2 + F k i 2) * w k) / (2 * w i) else 0) : psd n X := by
  intro v
  have a := hp 0 (by simp) v
  have b := hp 1 (by simp) v
  have c := hp 2 (by simp) v
  have d := hp 3 (by simp) v
  have e : ∑ i ∈ range n, ∑ j ∈ range n, v i * (if i = j then (∑ k ∈ range n, (F i k 2 + F k i 2) * w k) / (2 * w i) else 0) * v j =
      ∑ i ∈ range n, ∑ j ∈ range n, F i j 2 * (v j ^ 2 * w i / (2 * w j) + v i ^ 2 * w j / (2 * w i)) := by
    simp only [mul_add, sum_add_distrib]
    --> ⊢ … = ∑ x ∈ range n, ∑ x_1 ∈ range n, F x x_1 2 * (v x_1 ^ 2 * w x / (2 * w x_1)) + ∑ x ∈ range n, ∑ x_1 ∈ range n, F x x_1 2 * (v x ^ 2 * w x_1 / (2 * w x))
    symm; rw [sum_comm, ← sum_add_distrib]
    --> ⊢ ∑ x ∈ range n, (∑ x_1 ∈ range n, F x_1 x 2 * (v x ^ 2 * w x_1 / (2 * w x)) + …) = ∑ i ∈ range n, ∑ j ∈ range n, (v i * if i = j then (∑ k ∈ range n, (F i k 2 + F k i 2) * w k) / (2 * w i) else 0) * v j
    refine sum_congr rfl fun i hi => ?_
    --> i : ℕ;  hi : i ∈ range n
    --> ⊢ ∑ x ∈ range n, F x i 2 * (v i ^ 2 * w x / (2 * w i)) + ∑ x ∈ range n, F i x 2 * (v i ^ 2 * w x / (2 * w i)) = …
    simp only [mul_ite, ite_mul, mul_zero, zero_mul, sum_ite_eq, hi, if_true, sum_div, mul_sum, sum_mul, ← sum_add_distrib]
    --> ⊢ ∑ x ∈ range n, (… + …) = ∑ i_1 ∈ range n, v i * ((F i i_1 2 + F i_1 i 2) * w i_1 / (2 * w i)) * v i
    exact sum_congr rfl fun _ _ => by ring
  simp only [mul_sub, sub_mul, sum_sub_distrib, e, if_true, Nat.reduceEqDiff, if_false] at a b c d
  obtain ⟨t1, t2⟩ := abs_le.1 (le_refl |τ|)
  --> t1 : -|τ| ≤ τ;  t2 : τ ≤ |τ|
  have t3 := sub_nonneg.2 hτ
  --> t3 : 0 ≤ 1 - |τ|
  refine (add_nonneg (mul_nonneg (abs_nonneg τ) (add_nonneg (mul_nonneg (show 0 ≤ (|τ| + τ) / 2 by linarith) a) (mul_nonneg (show 0 ≤ (|τ| - τ) / 2 by linarith) b)))
    (mul_nonneg t3 (add_nonneg (mul_nonneg (show 0 ≤ (1 + |τ|) / 2 + τ by linarith) c) (mul_nonneg (show 0 ≤ (1 + |τ|) / 2 - τ by linarith) d)))).trans ?_
  simp only [← sum_sub_distrib, mul_sum, ← sum_add_distrib]
  gcongr 2 with i _ j
  --> i : ℕ;  a✝¹ : i ∈ range n;  j : ℕ;  a✝ : j ∈ range n  ⊢ (long)
  have k : |v i * v j| ≤ v j ^ 2 * w i / (2 * w j) + v i ^ 2 * w j / (2 * w i) := by
    have := hw i; have := hw j
    --> this✝ : 0 < w i;  this : 0 < w j
    rw [abs_mul, ← sq_abs, ← sq_abs (v i)]; field_simp; /-> ⊢ |v i| * |v j| * w i * 2 * w j ≤ |v j| ^ 2 * w i ^ 2 + |v i| ^ 2 * w j ^ 2 -/ linarith [sq_nonneg (|v j| * w i - |v i| * w j)]
  have := mul_le_mul (h i j) k (abs_nonneg _) ((abs_nonneg _).trans (h i j))
  --> this : |X i j - F i j 0 - F i j 1 * τ - F i j 3 * τ ^ 2| * |v i * v j| ≤ F i j 2 * (v j ^ 2 * w i / (2 * w j) + v i ^ 2 * w j / (2 * w i))
  --> ⊢ (long)
  rw [← abs_mul, abs_le, ← sq_abs τ] at this; /-> this : -(F i j 2 * …) ≤ (X i j - F i j 0 - F i j 1 * τ - F i j 3 * |τ| ^ 2) * (v i * v j) ∧ (X i j - F i j 0 - F i j 1 * τ - F i j 3 * |τ| ^ 2) * (v i * v j) ≤ F i j 2 * (v j ^ 2 * w i / (2 * w j) + v i ^ 2 * w j / (2 * w i))  ⊢ (long) -/ linarith
lemma UU_eq : UU = UQ := by ext p u c; /-> p u c : ℕ  ⊢ UU p u c = UQ p u c -/ exact ite_self _
lemma RW_eq : RW = RQ := by ext p u c; /-> p u c : ℕ  ⊢ RW p u c = RQ p u c -/ exact ite_self _
variable [HNL]
lemma piece {r : ℝ} (h : 0 ≤ r) : ∃ p < nP + 1, ∃ τ, |τ| ≤ 1 ∧ (r = 0 → p = 0) ∧ ∀ u < nU, Enc τ (fld u r) (UU p u) := by
  obtain ⟨c0, c1, c2⟩ := lf0
  --> c0 : cut 0 = 0;  c1 : 0 < cut nP;  c2 : ∀ p < nP, 0 ≤ cut p ∧ cut p < cut (p + 1)
  by_cases hr : cut nP ≤ r
  --> hr : cut nP ≤ r
  · refine ⟨nP, by simp, 0, by simp, fun _ => by linarith, fun u hu => ?_⟩
    --> u : ℕ;  hu : u < nU  ⊢ Enc 0 (fld u r) (UU nP u)
    rw [UU_eq]; unfold UQ; simp only [hu, if_true, AT]
    --> ⊢ Enc 0 (fld u r) fun c => ∑ x ∈ range (fl u), tl (fw u x) c (fc u x * (wc (fw u x) * atom 0 (wl (fw u x)) (wp (fw u x)) (ws (fw u x)) (cut nP)))
    refine Enc.sum fun k hk => ?_
    --> k : ℕ;  hk : k < fl u
    --> ⊢ Enc 0 (fc u k * (wc (fw u k) * atom 0 (wl (fw u k)) (wp (fw u k)) (ws (fw u k)) r)) fun c => tl (fw u k) c (fc u k * (wc (fw u k) * atom 0 (wl (fw u k)) (wp (fw u k)) (ws (fw u k)) (cut nP)))
    by_cases e : wl (fw u k) = 0 ∧ wp (fw u k) = 0 ∧ ws (fw u k) = 0
    --> e : wl (fw u k) = 0 ∧ wp (fw u k) = 0 ∧ ws (fw u k) = 0
    · simp [Enc, tl, e, atom, der0]
    --> e : ¬(wl (fw u k) = 0 ∧ wp (fw u k) = 0 ∧ ws (fw u k) = 0)
    · simp only [Enc, tl, if_neg e]; norm_num
      --> ⊢ |fc u k| * (|wc (fw u k)| * |…|) ≤ |fc u k| * (|wc (fw u k)| * |…|)
      grw [atom_tail (lf1 u hu k hk).1 c1 hr (lf1 u hu k hk).2]
  --> hr : ¬cut nP ≤ r
  obtain ⟨p, hp, h1, h2, h3⟩ : ∃ p < nP, cut p ≤ r ∧ r ≤ cut (p + 1) ∧ (r = 0 → p = 0) := by
    rcases h.eq_or_lt with rfl | h
    --> h : 0 ≤ 0;  hr : ¬cut nP ≤ 0  ⊢ ∃ p < nP, cut p ≤ 0 ∧ 0 ≤ cut (p + 1) ∧ (0 = 0 → p = 0)
    · have : 0 < nP := Nat.pos_of_ne_zero fun e => by simp [e, c0] at c1
      exact ⟨0, this, c0.le, by linarith [c2 0 this], by simp⟩
    --> h : 0 < r
    clear c1 c2; generalize nP = n at *
    --> n : ℕ;  hr : ¬cut n ≤ r  ⊢ ∃ p < n, cut p ≤ r ∧ r ≤ cut (p + 1) ∧ (r = 0 → p = 0)
    induction n with
    --> hr : ¬cut 0 ≤ r  ⊢ ∃ p < 0, cut p ≤ r ∧ r ≤ cut (p + 1) ∧ (r = 0 → p = 0)
    | zero => linarith
    | succ n ih =>
      --> ih : ¬cut n ≤ r → ∃ p < n, cut p ≤ r ∧ r ≤ cut (p + 1) ∧ (r = 0 → p = 0);  hr : ¬cut (n + 1) ≤ r
      --> ⊢ ∃ p < n + 1, cut p ≤ r ∧ r ≤ cut (p + 1) ∧ (r = 0 → p = 0)
      by_cases e : cut n ≤ r
      --> e : cut n ≤ r
      · exact ⟨n, by simp, e, by linarith, by simp [h.ne']⟩
      --> e : ¬cut n ≤ r
      · obtain ⟨p, a, b⟩ := ih e; /-> p : ℕ;  a : p < n;  b : cut p ≤ r ∧ r ≤ cut (p + 1) ∧ (r = 0 → p = 0) -/ exact ⟨p, by omega, b⟩
  obtain ⟨l0, l1⟩ := c2 p hp
  --> l0 : 0 ≤ cut p;  l1 : cut p < cut (p + 1)
  have ab (r) : |r - (cut p + cut (p + 1)) / 2| ≤ (cut (p + 1) - cut p) / 2 ↔ r ∈ Set.Icc (cut p) (cut (p + 1)) := by
    rw [abs_le]; /-> ⊢ -((cut (p + 1) - cut p) / 2) ≤ r - (cut p + cut (p + 1)) / 2 ∧ r - (cut p + cut (p + 1)) / 2 ≤ (cut (p + 1) - cut p) / 2 ↔ r ∈ Set.Icc (cut p) (cut (p + 1)) -/ constructor <;> rintro ⟨_, _⟩ <;> constructor <;> linarith
  have h0 : 0 < (cut (p + 1) - cut p) / 2 := by linarith
  have hr := (ab r).2 ⟨h1, h2⟩
  --> hr : |r - (cut p + cut (p + 1)) / 2| ≤ (cut (p + 1) - cut p) / 2
  refine ⟨p, by omega, (r - (cut p + cut (p + 1)) / 2) / ((cut (p + 1) - cut p) / 2), by rwa [abs_div, abs_of_pos h0, div_le_one h0], h3, fun u hu => ?_⟩
  --> u : ℕ;  hu : u < nU
  --> ⊢ Enc ((r - (cut p + cut (p + 1)) / 2) / ((cut (p + 1) - cut p) / 2)) (fld u r) (UU p u)
  have := taylor (f := fun n r => ∑ k ∈ range (fl u), fc u k * (wc (fw u k) * atom n (wl (fw u k)) (wp (fw u k)) (ws (fw u k)) r))
    (fun n r => .fun_sum fun k _ => ((atomD ..).const_mul _).const_mul _) (B := ∑ k ∈ range (fl u), |fc u k * AT p (fw u k) 4|) (fun r hr => by
      --> h : 0 ≤ r✝;  hr✝¹ : ¬cut nP ≤ r✝;  h1 : cut p ≤ r✝;  h2 : r✝ ≤ cut (p + 1);  h3 : r✝ = 0 → p = 0
      --> hr✝ : |r✝ - (cut p + cut (p + 1)) / 2| ≤ (cut (p + 1) - cut p) / 2
      --> ⊢ |∑ k ∈ range (fl u), fc u k * (wc (fw u k) * atom 4 (wl (fw u k)) (wp (fw u k)) (ws (fw u k)) r)| ≤ ∑ k ∈ range (fl u), |fc u k * AT p (fw u k) 4|
      refine (abs_sum_le_sum_abs _ _).trans (sum_le_sum fun k hk => ?_)
      --> k : ℕ;  hk : k ∈ range (fl u)
      --> ⊢ |fc u k * (wc (fw u k) * atom 4 (wl (fw u k)) (wp (fw u k)) (ws (fw u k)) r)| ≤ |fc u k * AT p (fw u k) 4|
      simp only [AT, hp.ne, if_false, if_true, abs_mul]
      --> ⊢ |fc u k| * (|wc (fw u k)| * |…|) ≤ |fc u k| * (|wc (fw u k)| * |atomb (wl (fw u k)) (wp (fw u k)) (ws (fw u k)) (cut p) (cut (p + 1))|)
      grw [(atom_bd _ _ (lf1 u hu k (mem_range.1 hk)).1 l0 ((ab r).1 hr)).trans (le_abs_self _)]) hr
  simp only [Enc, UU_eq, UQ, hu, hp.ne, if_true, if_false, fin, Nat.reduceEqDiff]
  --> ⊢ |fld u r - FD p u 0 - (cut (p + 1) - cut p) / 2 * FD p u 1 * … - ((cut (p + 1) - cut p) / 2) ^ 2 * FD p u 2 / 2 * ((r - (cut p + cut (p + 1)) / 2) / ((cut (p + 1) - cut p) / 2)) ^ 2| ≤ ((cut (p + 1) - cut p) / 2) ^ 2 * ((cut (p + 1) - cut p) / 2 * (|FD p u 3| + (cut (p + 1) - cut p) / 2 * ∑ k ∈ range (fl u), |fc u k * AT p (fw u k) 4|))
  rw [mul_comm _ (FD p u 1), mul_assoc, mul_div_cancel₀ _ h0.ne', (show ∀ h a d : ℝ, h ≠ 0 → h ^ 2 * a / 2 * (d / h) ^ 2 = a / 2 * d ^ 2 by intros; field_simp) _ _ _ h0.ne']
  --> ⊢ |fld u r - FD p u 0 - FD p u 1 * (r - (cut p + cut (p + 1)) / 2) - FD p u 2 / 2 * (r - (cut p + cut (p + 1)) / 2) ^ 2| ≤ …
  simpa only [fld, FD, AT, hp.ne, if_true, if_false, Nat.reduceEqDiff] using this
lemma fld16 (r) : fld 16 r = 1 := by
  obtain ⟨-, a, b, c, d, e⟩ := lf7
  --> a : fl 16 = 1;  b : fc 16 0 = 1;  c : wa (fw 16 0) = 0;  d : wm (fw 16 0) = 0;  e : alpha 0 = 0
  simp [fld, a, b, c, d, e, wc, wl, ws, wp, aa, ab, ap, al, atom, der0]
def TV (fn : ℕ → ℝ) (b i j s : ℕ) : ℝ := tc b i j s * (fn (tn b i j s 3) * fn (tn b i j s 4))
def row (fn : ℕ → ℝ) (m : ℕ) : ℝ := ∑ k ∈ range (gn m), TV fn (gt 0 (g0 m + k)) (gt 1 (g0 m + k)) (gt 2 (g0 m + k)) (gt 3 (g0 m + k))
def XM (fn : ℕ → ℝ) (b i j : ℕ) : ℝ := ec b i j * fn (eu b i j + if bt b = 3 then 1 else 0) + if bt b = 0 then row fn (er b i j) / cnt (er b i j) else 0
lemma lt_nU {u} (h : u ≤ 17) : u < nU := h.trans_lt lf7.1
lemma er_lt (b i j) : er b i j < nR := Nat.mod_lt _ lf4.1
lemma core (z : ℂ) : ∃ fn : ℕ → ℝ, (∀ u < nU, fn u = fld u ‖z‖) ∧ ∀ b < nB, bt b < 2 ∨ bt b = 3 → bk b = 0 ∨ z = 0 → psd (bn b) (XM fn b) := by
  obtain ⟨p, hp, τ, hτ, h0, h⟩ := piece (norm_nonneg z)
  --> p : ℕ;  hp : p < nP + 1;  τ : ℝ;  hτ : |τ| ≤ 1;  h0 : ‖z‖ = 0 → p = 0
  --> h : ∀ u < nU, Enc τ (fld u ‖z‖) (UU p u)
  have this (u) : ∃ x, (u < nU → x = fld u ‖z‖) ∧ Enc τ x (UU p u) := by
    by_cases e : u < nU
    --> e : u < nU
    · exact ⟨_, fun _ => rfl, h u e⟩
    --> e : ¬u < nU
    · exact ⟨UU p u 0 + UU p u 1 * τ + UU p u 3 * τ ^ 2, by simp [e], by rw [Enc, show UU p u 2 = 0 by simp [UU_eq, UQ, e], abs_nonpos_iff]; /-> ⊢ UU p u 0 + UU p u 1 * τ + UU p u 3 * τ ^ 2 - UU p u 0 - UU p u 1 * τ - UU p u 3 * τ ^ 2 = 0 -/ ring⟩
  choose fn h1 h2 using this
  --> fn : ℕ → ℝ;  h1 : ∀ u < nU, fn u = fld u ‖z‖;  h2 : ∀ (u : ℕ), Enc τ (fn u) (UU p u)
  have m (u v) : Enc τ (fn u * fn v) (emul p u v) := by
    unfold emul; by_cases e : v = 16
    --> e : v = 16
    --> ⊢ Enc τ (fn u * fn v) fun c => if v = 16 then UU p u c else if c = 0 then UU p u 0 * UU p v 0 else if c = 1 then UU p u 0 * UU p v 1 + UU p u 1 * UU p v 0 else if c = 3 then UU p u 0 * UU p v 3 + UU p u 1 * UU p v 1 + UU p u 3 * UU p v 0 else |UU p u 1 * UU p v 3 + UU p u 3 * UU p v 1| + |UU p u 3 * UU p v 3| + (amp p u + UU p u 2) * UU p v 2 + UU p u 2 * amp p v
    · simpa [e, h1 16 (lt_nU (by simp)), fld16] using h2 u
    --> e : ¬v = 16
    --> ⊢ Enc τ (fn u * fn v) fun c => if v = 16 then UU p u c else if c = 0 then UU p u 0 * UU p v 0 else if c = 1 then UU p u 0 * UU p v 1 + UU p u 1 * UU p v 0 else if c = 3 then UU p u 0 * UU p v 3 + UU p u 1 * UU p v 1 + UU p u 3 * UU p v 0 else |UU p u 1 * UU p v 3 + UU p u 3 * UU p v 1| + |UU p u 3 * UU p v 3| + (amp p u + UU p u 2) * UU p v 2 + UU p u 2 * amp p v
    have a := h2 u; have b := h2 v
    --> a : Enc τ (fn u) (UU p u);  b : Enc τ (fn v) (UU p v)
    simp only [Enc, amp, e, if_true, if_false, Nat.reduceEqDiff] at a b ⊢
    --> a : |fn u - UU p u 0 - UU p u 1 * τ - UU p u 3 * τ ^ 2| ≤ UU p u 2
    --> b : |fn v - UU p v 0 - UU p v 1 * τ - UU p v 3 * τ ^ 2| ≤ UU p v 2
    --> ⊢ |fn u * fn v - UU p u 0 * UU p v 0 - (UU p u 0 * UU p v 1 + UU p u 1 * UU p v 0) * τ - (… + UU p u 3 * UU p v 0) * τ ^ 2| ≤ … + (|UU p u 0| + |UU p u 1| + |UU p u 3| + UU p u 2) * UU p v 2 + UU p u 2 * (|UU p v 0| + |UU p v 1| + |UU p v 3|)
    have := (abs_nonneg _).trans a
    --> this : 0 ≤ UU p u 2
    have := (abs_nonneg _).trans b
    --> this : 0 ≤ UU p v 2
    generalize UU p u = f at *; generalize UU p v = g at *
    --> f : ℕ → ℝ;  a : |fn u - f 0 - f 1 * τ - f 3 * τ ^ 2| ≤ f 2;  this✝ : 0 ≤ f 2;  g : ℕ → ℝ
    --> b : |fn v - g 0 - g 1 * τ - g 3 * τ ^ 2| ≤ g 2;  this : 0 ≤ g 2
    --> ⊢ |fn u * fn v - f 0 * g 0 - (f 0 * g 1 + f 1 * g 0) * τ - (f 0 * g 3 + f 1 * g 1 + f 3 * g 0) * τ ^ 2| ≤ |f 1 * g 3 + f 3 * g 1| + |f 3 * g 3| + (|f 0| + |f 1| + |f 3| + f 2) * g 2 + f 2 * (|g 0| + |g 1| + |g 3|)
    rw [show fn u * fn v - f 0 * g 0 - (f 0 * g 1 + f 1 * g 0) * τ - (f 0 * g 3 + f 1 * g 1 + f 3 * g 0) * τ ^ 2 = (f 1 * g 3 + f 3 * g 1) * τ ^ 3 + f 3 * g 3 * τ ^ 4 + (f 0 + f 1 * τ + f 3 * τ ^ 2 + (fn u - f 0 - f 1 * τ - f 3 * τ ^ 2)) * (fn v - g 0 - g 1 * τ - g 3 * τ ^ 2) + (fn u - f 0 - f 1 * τ - f 3 * τ ^ 2) * (g 0 + g 1 * τ + g 3 * τ ^ 2) by ring]
    --> ⊢ |(f 1 * g 3 + f 3 * g 1) * τ ^ 3 + f 3 * g 3 * τ ^ 4 + (f 0 + f 1 * τ + f 3 * τ ^ 2 + (fn u - f 0 - f 1 * τ - f 3 * τ ^ 2)) * (fn v - g 0 - g 1 * τ - g 3 * τ ^ 2) + (fn u - f 0 - f 1 * τ - f 3 * τ ^ 2) * (g 0 + g 1 * τ + g 3 * τ ^ 2)| ≤ …
    have t (x) : |x * τ| ≤ |x| := by grw [abs_mul, hτ, mul_one]
    have t' (x) (n : ℕ) : |x * τ ^ n| ≤ |x| := by grw [abs_mul, abs_pow, hτ, one_pow, mul_one]
    have k (f : ℕ → ℝ) : |f 0 + f 1 * τ + f 3 * τ ^ 2| ≤ |f 0| + |f 1| + |f 3| := by grw [abs_add_three, t, t']
    refine (abs_add_three ..).trans (add_le_add_three ?_ ?_ ?_)
    --> ⊢ |(f 1 * g 3 + f 3 * g 1) * τ ^ 3 + f 3 * g 3 * τ ^ 4| ≤ |f 1 * g 3 + f 3 * g 1| + |f 3 * g 3|
    · grw [abs_add_le, t', t']
    --> ⊢ |…| ≤ (|f 0| + |f 1| + |f 3| + f 2) * g 2
    · grw [abs_mul, abs_add_le, k, a, b]
    --> ⊢ |(fn u - f 0 - f 1 * τ - f 3 * τ ^ 2) * (g 0 + g 1 * τ + g 3 * τ ^ 2)| ≤ f 2 * (|g 0| + |g 1| + |g 3|)
    · grw [abs_mul, k, a]
  have r (m') : Enc τ (row fn m') (RW p m') := by rw [RW_eq]; /-> ⊢ Enc τ (row fn m') (RQ p m') -/ exact Enc.sum fun k _ => (m _ _).mul _
  refine ⟨fn, h1, fun b hb t k => psd_enc (F := XX p b) (w := fun i => EW p (b1 b + i)) hτ (fun _ => by unfold EW ET; positivity) (fun i j => ((h2 _).mul _).add ?_)
    (((lf5 p hp b hb).resolve_left (not_not.2 t)).resolve_left (by rw [norm_eq_zero] at h0; /-> h0 : z = 0 → p = 0;  b : ℕ;  hb : b < nB;  t : bt b < 2 ∨ bt b = 3;  k : bk b = 0 ∨ z = 0  ⊢ ¬(bk b ≠ 0 ∧ p ≠ 0) -/ tauto))⟩
  --> b : ℕ;  hb : b < nB;  t : bt b < 2 ∨ bt b = 3;  k : bk b = 0 ∨ z = 0;  i j : ℕ
  --> ⊢ Enc τ (if bt b = 0 then row fn (er b i j) / cnt (er b i j) else 0) fun c => if bt b = 0 then RW p (er b i j) c / cnt (er b i j) else 0
  by_cases e : bt b = 0 <;> simp only [e, if_true, if_false, Enc]
  --> e : bt b = 0
  --> ⊢ |row fn (er b i j) / cnt (er b i j) - RW p (er b i j) 0 / cnt (er b i j) - RW p (er b i j) 1 / cnt (er b i j) * τ - RW p (er b i j) 3 / cnt (er b i j) * τ ^ 2| ≤ RW p (er b i j) 2 / cnt (er b i j)
  · have := lf4.2 _ (er_lt b i j)
    --> this : 0 < cnt (er b i j)
    rw [div_mul_eq_mul_div, div_mul_eq_mul_div, ← sub_div, ← sub_div, ← sub_div, abs_div, abs_of_pos this]; gcongr; /-> ⊢ |row fn (er b i j) - RW p (er b i j) 0 - RW p (er b i j) 1 * τ - RW p (er b i j) 3 * τ ^ 2| ≤ RW p (er b i j) 2 -/ exact r _
  --> e : ¬bt b = 0  ⊢ |0 - 0 - 0 * τ - 0 * τ ^ 2| ≤ 0
  · simp
lemma cone' (z : ℂ) : 0 ≤ fld 19 ‖z‖ ∧ ∀ v < 16, |fld (v + 19) ‖z‖| ≤ cb v * fld 19 ‖z‖ := by
  obtain ⟨p, hp, τ, hτ, h0, h⟩ := piece (norm_nonneg z)
  --> p : ℕ;  hp : p < nP + 1;  τ : ℝ;  hτ : |τ| ≤ 1;  h0 : ‖z‖ = 0 → p = 0
  --> h : ∀ u < nU, Enc τ (fld u ‖z‖) (UU p u)
  have t (x) := abs_le.1 (show |x * τ| ≤ |x| by grw [abs_mul, hτ, mul_one])
  --> t : ∀ (x : ℝ), -|x| ≤ x * τ ∧ x * τ ≤ |x|
  have t' (x) := abs_le.1 (show |x * τ ^ 2| ≤ |x| by grw [abs_mul, abs_pow, hτ, one_pow, mul_one])
  --> t' : ∀ (x : ℝ), -|x| ≤ x * τ ^ 2 ∧ x * τ ^ 2 ≤ |x|
  have nu := lf17.2
  --> nu : 35 ≤ nU
  have k (v) (hv : v < 16) (e : v ≠ 0) : |fld (v + 19) ‖z‖| ≤ cb v * fld 19 ‖z‖ := by
    obtain ⟨a, b⟩ := (lf6 p hp v hv).resolve_left e
    --> a : 0 ≤ cb v
    --> b : amp p (v + 19) + UU p (v + 19) 2 ≤ cb v * (UU p 19 0 - |UU p 19 1| - |UU p 19 3| - UU p 19 2)
    refine le_trans (abs_le.2 ?_) (b.trans (mul_le_mul_of_nonneg_left ?_ a))
    --> ⊢ -(amp p (v + 19) + UU p (v + 19) 2) ≤ fld (v + 19) ‖z‖ ∧ fld (v + 19) ‖z‖ ≤ amp p (v + 19) + UU p (v + 19) 2
    · unfold amp; /-> ⊢ -(|UU p (v + 19) 0| + |UU p (v + 19) 1| + |UU p (v + 19) 3| + UU p (v + 19) 2) ≤ fld (v + 19) ‖z‖ ∧ fld (v + 19) ‖z‖ ≤ |UU p (v + 19) 0| + |UU p (v + 19) 1| + |UU p (v + 19) 3| + UU p (v + 19) 2 -/ constructor <;> linarith [abs_le.1 (h (v + 19) (by omega)), t (UU p (v + 19) 1), t' (UU p (v + 19) 3), abs_le.1 (le_refl |UU p (v + 19) 0|)]
    --> ⊢ UU p 19 0 - |UU p 19 1| - |UU p 19 3| - UU p 19 2 ≤ fld 19 ‖z‖
    · linarith [abs_le.1 (h 19 (by omega)), t (UU p 19 1), t' (UU p 19 3)]
  have := nonneg_of_mul_nonneg_right ((abs_nonneg _).trans (k 1 (by simp) (by simp))) lf8.2.2.1
  --> this : 0 ≤ fld 19 ‖z‖
  refine ⟨this, fun v hv => ?_⟩
  --> v : ℕ;  hv : v < 16
  by_cases e : v = 0
  --> e : v = 0
  · simp [e, lf8.2.1, abs_of_nonneg this]
  --> e : ¬v = 0
  · exact k v hv e
def GS (fn : ℕ → ℝ) (val : ℕ → ℕ → ℕ → ℝ) (b i j : ℕ) : ℝ := ∑ s ∈ range (ns b), TV fn b i j s * val (tn b i j s 0) (tn b i j s 1) (tn b i j s 2)
lemma gather (fn : ℕ → ℝ) (val : ℕ → ℕ → ℕ → ℝ) (V : ℕ → ℝ) (h : ∀ k x y m, mat k x y m = 1 → val k x y = V m) :
    ∑ b ∈ range nB, ∑ i ∈ range (bn b), ∑ j ∈ range (bn b), GS fn val b i j =
    ∑ b ∈ range nB, ∑ i ∈ range (bn b), ∑ j ∈ range (bn b), if bt b = 0 then row fn (er b i j) / cnt (er b i j) * V (er b i j) else 0 := by
  trans ∑ m ∈ range nR, row fn m * V m
  --> ⊢ ∑ b ∈ range nB, ∑ i ∈ range (bn b), ∑ j ∈ range (bn b), GS fn val b i j = ∑ m ∈ range nR, row fn m * V m
  · simp only [GS, row, sum_mul]; simp only [sum_sigma']; symm
    have k (p : Σ _ : ℕ, ℕ) (hp : p ∈ (range nR).sigma fun m => range (gn m)) := lf3 p.1 (mem_range.1 (mem_sigma.1 hp).1) p.2 (mem_range.1 (mem_sigma.1 hp).2)
    --> k : ∀ p ∈ (range nR).sigma fun m => range (gn m), back p.fst p.snd (gt 0 (g0 p.fst + p.snd)) (gt 1 (g0 p.fst + p.snd)) (gt 2 (g0 p.fst + p.snd)) (gt 3 (g0 p.fst + p.snd)) = 1 ∧ mat (GN (g0 p.fst + p.snd) 0) (GN (g0 p.fst + p.snd) 1) (GN (g0 p.fst + p.snd) 2) p.fst = 1
    --> ⊢ (long)
    simp only [back, Ne.ite_eq_left_iff one_ne_zero] at k
    refine sum_bij_ne_zero (fun p _ _ => ⟨gt 0 (g0 p.1 + p.2), gt 1 (g0 p.1 + p.2), gt 2 (g0 p.1 + p.2), gt 3 (g0 p.1 + p.2)⟩) ?_ ?_ ?_ ?_
    --> ⊢ ∀ a ∈ (range nR).sigma fun a => range (gn a), TV fn (gt 0 (g0 a.fst + a.snd)) (gt 1 (g0 a.fst + a.snd)) (gt 2 (g0 a.fst + a.snd)) (gt 3 (g0 a.fst + a.snd)) * V a.fst ≠ 0 → ⟨gt 0 (g0 a.fst + a.snd), ⟨gt 1 (g0 a.fst + a.snd), ⟨gt 2 (g0 a.fst + a.snd), gt 3 (g0 a.fst + a.snd)⟩⟩⟩ ∈ (range nB).sigma fun a => (range (bn a)).sigma fun a_1 => (range (bn a)).sigma fun a_2 => range (ns a)
    · intro p hp _; /-> p : (_ : ℕ) × ℕ;  hp : p ∈ (range nR).sigma fun a => range (gn a);  h₂✝ : TV fn (gt 0 (g0 p.fst + p.snd)) (gt 1 (g0 p.fst + p.snd)) (gt 2 (g0 p.fst + p.snd)) (gt 3 (g0 p.fst + p.snd)) * V p.fst ≠ 0  ⊢ ⟨gt 0 (g0 p.fst + p.snd), ⟨gt 1 (g0 p.fst + p.snd), ⟨gt 2 (g0 p.fst + p.snd), gt 3 (g0 p.fst + p.snd)⟩⟩⟩ ∈ … -/ simp [(k p hp).1]
    · intro p hp _ q hq _ e
      --> p : (_ : ℕ) × ℕ;  hp : p ∈ (range nR).sigma fun a => range (gn a)
      --> h₁₂✝ : TV fn (gt 0 (g0 p.fst + p.snd)) (gt 1 (g0 p.fst + p.snd)) (gt 2 (g0 p.fst + p.snd)) (gt 3 (g0 p.fst + p.snd)) * V p.fst ≠ 0
      --> q : (_ : ℕ) × ℕ;  hq : q ∈ (range nR).sigma fun a => range (gn a)
      --> h₂₂✝ : TV fn (gt 0 (g0 q.fst + q.snd)) (gt 1 (g0 q.fst + q.snd)) (gt 2 (g0 q.fst + q.snd)) (gt 3 (g0 q.fst + q.snd)) * V q.fst ≠ 0
      --> e : ⟨gt 0 (g0 p.fst + p.snd), ⟨gt 1 (g0 p.fst + p.snd), ⟨gt 2 (g0 p.fst + p.snd), gt 3 (g0 p.fst + p.snd)⟩⟩⟩ = ⟨gt 0 (g0 q.fst + q.snd), ⟨gt 1 (g0 q.fst + q.snd), ⟨gt 2 (g0 q.fst + q.snd), gt 3 (g0 q.fst + q.snd)⟩⟩⟩
      --> ⊢ p = q
      have a := (k p hp).1.2.2.2.2; have b := (k q hq).1.2.2.2.2
      --> a : ti 0 (gt 0 (g0 p.fst + p.snd)) (gt 1 (g0 p.fst + p.snd)) (gt 2 (g0 p.fst + p.snd)) (gt 3 (g0 p.fst + p.snd)) = p.fst ∧ ti 1 (gt 0 (g0 p.fst + p.snd)) (gt 1 (g0 p.fst + p.snd)) (gt 2 (g0 p.fst + p.snd)) (gt 3 (g0 p.fst + p.snd)) = p.snd
      --> b : ti 0 (gt 0 (g0 q.fst + q.snd)) (gt 1 (g0 q.fst + q.snd)) (gt 2 (g0 q.fst + q.snd)) (gt 3 (g0 q.fst + q.snd)) = q.fst ∧ ti 1 (gt 0 (g0 q.fst + q.snd)) (gt 1 (g0 q.fst + q.snd)) (gt 2 (g0 q.fst + q.snd)) (gt 3 (g0 q.fst + q.snd)) = q.snd
      simp only [Sigma.mk.injEq, heq_eq_eq] at e
      --> e : gt 0 (g0 p.fst + p.snd) = gt 0 (g0 q.fst + q.snd) ∧ gt 1 (g0 p.fst + p.snd) = gt 1 (g0 q.fst + q.snd) ∧ gt 2 (g0 p.fst + p.snd) = gt 2 (g0 q.fst + q.snd) ∧ gt 3 (g0 p.fst + p.snd) = gt 3 (g0 q.fst + q.snd)
      simp only [e, b] at a; /-> a : q.fst = p.fst ∧ q.snd = p.snd -/ exact Sigma.ext a.1.symm (heq_of_eq a.2.symm)
    · rintro ⟨b, i, j, s⟩ hp ne
      --> b i j s : ℕ
      --> hp : ⟨b, ⟨i, ⟨j, s⟩⟩⟩ ∈ (range nB).sigma fun a => (range (bn a)).sigma fun a_1 => (range (bn a)).sigma fun a_2 => range (ns a)
      --> ⊢ ∃ a, ∃ (_ : a ∈ (range nR).sigma fun a => range (gn a)) (_ : TV fn (gt 0 (g0 a.fst + a.snd)) (gt 1 (g0 a.fst + a.snd)) (gt 2 (g0 a.fst + a.snd)) (gt 3 (g0 a.fst + a.snd)) * V a.fst ≠ 0), ⟨gt 0 (g0 a.fst + a.snd), ⟨gt 1 (g0 a.fst + a.snd), ⟨gt 2 (g0 a.fst + a.snd), gt 3 (g0 a.fst + a.snd)⟩⟩⟩ = ⟨b, ⟨i, ⟨j, s⟩⟩⟩
      simp only [mem_sigma, mem_range] at hp
      --> hp : b < nB ∧ i < bn b ∧ j < bn b ∧ s < ns b
      obtain ⟨a1, a2, a⟩ := (lf2 b hp.1 i hp.2.1 j hp.2.2.1 s hp.2.2.2).resolve_right fun e => ne (by simp [TV, e])
      --> a1 : ti 0 b i j s < nR;  a2 : ti 1 b i j s < gn (ti 0 b i j s)
      --> a : gti 0 b i j s = b ∧ gti 1 b i j s = i ∧ gti 2 b i j s = j ∧ gti 3 b i j s = s
      have m : (⟨ti 0 b i j s, ti 1 b i j s⟩ : Σ _ : ℕ, ℕ) ∈ (range nR).sigma fun m => range (gn m) := by simp [a1, a2]
      --> m : ⟨ti 0 b i j s, ti 1 b i j s⟩ ∈ (range nR).sigma fun m => range (gn m)
      unfold gti at a
      --> a : gt 0 (g0 (ti 0 b i j s) + ti 1 b i j s) = b ∧ gt 1 (g0 (ti 0 b i j s) + ti 1 b i j s) = i ∧ gt 2 (g0 (ti 0 b i j s) + ti 1 b i j s) = j ∧ gt 3 (g0 (ti 0 b i j s) + ti 1 b i j s) = s
      refine ⟨_, m, ?_, by simp only [a]⟩
      --> ⊢ TV fn (gt 0 (g0 ⟨ti 0 b i j s, ti 1 b i j s⟩.fst + ⟨ti 0 b i j s, ti 1 b i j s⟩.snd)) (gt 1 (g0 ⟨ti 0 b i j s, ti 1 b i j s⟩.fst + ⟨ti 0 b i j s, ti 1 b i j s⟩.snd)) (gt 2 (g0 ⟨ti 0 b i j s, ti 1 b i j s⟩.fst + ⟨ti 0 b i j s, ti 1 b i j s⟩.snd)) (gt 3 (g0 ⟨ti 0 b i j s, ti 1 b i j s⟩.fst + ⟨ti 0 b i j s, ti 1 b i j s⟩.snd)) * V ⟨ti 0 b i j s, ti 1 b i j s⟩.fst ≠ 0
      rw [← h _ _ _ _ (k _ m).2]; /-> ⊢ … * val (GN (g0 ⟨ti 0 b i j s, ti 1 b i j s⟩.fst + ⟨ti 0 b i j s, ti 1 b i j s⟩.snd) 0) (GN (g0 ⟨ti 0 b i j s, ti 1 b i j s⟩.fst + ⟨ti 0 b i j s, ti 1 b i j s⟩.snd) 1) (GN (g0 ⟨ti 0 b i j s, ti 1 b i j s⟩.fst + ⟨ti 0 b i j s, ti 1 b i j s⟩.snd) 2) ≠ 0 -/ simpa only [GN, a] using ne
    · intro p hp _; rw [← h _ _ _ _ (k p hp).2]; /-> p : (_ : ℕ) × ℕ;  hp : p ∈ (range nR).sigma fun a => range (gn a);  h₂✝ : TV fn (gt 0 (g0 p.fst + p.snd)) (gt 1 (g0 p.fst + p.snd)) (gt 2 (g0 p.fst + p.snd)) (gt 3 (g0 p.fst + p.snd)) * V p.fst ≠ 0  ⊢ (long) -/ rfl
  --> ⊢ ∑ m ∈ range nR, row fn m * V m = …
  trans ∑ m ∈ range nR, row fn m / cnt m * V m * cnt m
  --> ⊢ ∑ m ∈ range nR, row fn m * V m = ∑ m ∈ range nR, row fn m / cnt m * V m * cnt m
  · exact sum_congr rfl fun m hm => by have := lf4.2 m (mem_range.1 hm); /-> m : ℕ;  hm : m ∈ range nR;  this : 0 < cnt m  ⊢ row fn m * V m = row fn m / cnt m * V m * cnt m -/ field_simp
  --> ⊢ ∑ m ∈ range nR, row fn m / cnt m * V m * cnt m = …
  have (F : ℕ → ℝ) : ∑ m ∈ range nR, F m * cnt m = ∑ b ∈ range nB, ∑ i ∈ range (bn b), ∑ j ∈ range (bn b), if bt b = 0 then F (er b i j) else 0 := by
    simp only [cnt, Nat.cast_sum, mul_sum]
    --> ⊢ ∑ x ∈ range nR, ∑ x_1 ∈ range nB, ∑ x_2 ∈ range (bn x_1), ∑ i ∈ range (bn x_1), F x * ↑(if bt x_1 = 0 ∧ er x_1 x_2 i = x then 1 else 0) = …
    rw [sum_comm]; congr 1; ext b; rw [sum_comm]; congr 1; ext i; rw [sum_comm]; congr 1; ext j
    --> b i j : ℕ
    --> ⊢ ∑ x ∈ range nR, F x * ↑(if bt b = 0 ∧ er b i j = x then 1 else 0) = if bt b = 0 then F (er b i j) else 0
    by_cases e : bt b = 0 <;> simp [e, er_lt]
  exact this _
end W
end
noncomputable section
namespace W
open MeasureTheory Finset Filter Topology ComplexConjugate
open scoped Real
set_option maxHeartbeats 1000000
open Numerics
open Complex (I)
def un (z : ℂ) : ℂ := Complex.exp (z.arg * I)
@[simp] lemma un_ne (z) : un z ≠ 0 := Complex.exp_ne_zero _
@[simp] lemma un_zero : un 0 = 1 := by simp [un]
@[simp] lemma un_norm (z) : ‖un z‖ = 1 := by simp [un]
lemma un_mul (z : ℂ) : ‖z‖ * un z = z := Complex.norm_mul_exp_arg_mul_I z
lemma un_conj (z) : conj (un z) = (un z)⁻¹ := (Complex.inv_eq_conj (un_norm z)).symm
lemma un_cz (z) (k : ℤ) : conj (un z ^ k) = un z ^ (-k) := by simp [un_conj]
lemma un_neg {z} (h : z ≠ 0) : un (-z) = -1 * un z := by
  apply mul_left_cancel₀ (show (‖z‖ : ℂ) ≠ 0 by simpa)
  --> ⊢ ↑‖z‖ * un (-z) = ↑‖z‖ * (-1 * un z)
  have := un_mul (-z); rw [norm_neg] at this; /-> this : ↑‖z‖ * un (-z) = -z -/ linear_combination this + un_mul z
lemma polar (z : ℂ) (a b : ℕ) : z ^ a * conj z ^ b = un z ^ (a - b : ℤ) * ‖z‖ ^ (a + b) := by
  conv_lhs => rw [← un_mul z]
  --> ⊢ (↑‖z‖ * un z) ^ a * (starRingEnd ℂ) (↑‖z‖ * un z) ^ b = un z ^ (↑a - ↑b) * ↑‖z‖ ^ (a + b)
  simp [un_conj, zpow_sub₀]; /-> ⊢ (↑‖z‖ * un z) ^ a * (↑‖z‖ * (un z)⁻¹) ^ b = un z ^ a / un z ^ b * ↑‖z‖ ^ (a + b) -/ ring
def ba (a : ℕ) (r : ℝ) : ℝ := Real.exp (-al a * r ^ 2) * (1 + be * r ^ 2)⁻¹ ^ ap a
def atm (a : ℕ) (z : ℂ) : ℂ := z ^ aa a * conj z ^ ab a * ba a ‖z‖
def ph (u : ℕ) (z : ℂ) : ℂ := ∑ k ∈ range (fl u), fc u k * atm (wa (fw u k)) z
def rf (u : ℕ) (r : ℝ) : ℝ := ∑ k ∈ range (fl u), fc u k * (r ^ wl (fw u k) * ba (wa (fw u k)) r)
def ww (r : ℝ) : ℝ := (1 + be * r ^ 2) ^ 2
lemma ww_pos (r) : 0 < ww r := pow_pos (be1 r) 2
@[simp] lemma ww0 : ww 0 = 1 := by simp [ww]
lemma ite01 (p : Prop) [Decidable p] : (if p then 0 else 1) = 0 ↔ p := by simp
lemma isf_iff {u m x y} (h : isf u m x y = 0) : u < nU ∧ ∀ k ∈ range (fl u), wm (fw u k) = m ∧ aa (wa (fw u k)) + y = ab (wa (fw u k)) + x := by
  simp only [isf, Nat.add_eq_zero_iff, sum_eq_zero_iff, ite01] at h; /-> h : u + 1 - nU = 0 ∧ ∀ i ∈ range (fl u), wm (fw u i) = m ∧ aa (wa (fw u i)) + y = ab (wa (fw u i)) + x -/ exact ⟨by omega, h.2⟩
lemma same_iff {u v} (h : same u v = 0) : fl u = fl v ∧ ∀ k ∈ range (fl v), fc u k = fc v k ∧ wa (fw u k) = wa (fw v k) := by
  simpa only [same, Nat.add_eq_zero_iff, sum_eq_zero_iff, ite01] using h
lemma isf_ph {u m x y} (h : isf u m x y = 0) (z) : ph u z = un z ^ (x - y : ℤ) * rf u ‖z‖ := by
  simp only [ph, rf, atm, polar, wl]; push_cast; rw [mul_sum]
  --> ⊢ ∑ x ∈ range (fl u), ↑(fc u x) * (un z ^ (↑(aa (wa (fw u x))) - ↑(ab (wa (fw u x)))) * ↑‖z‖ ^ (aa (wa (fw u x)) + ab (wa (fw u x))) * ↑(ba (wa (fw u x)) ‖z‖)) = ∑ i ∈ range (fl u), un z ^ (↑x - ↑y) * (↑(fc u i) * (↑‖z‖ ^ (aa (wa (fw u i)) + ab (wa (fw u i))) * ↑(ba (wa (fw u i)) ‖z‖)))
  refine sum_congr rfl fun k hk => ?_
  --> k : ℕ;  hk : k ∈ range (fl u)
  --> ⊢ ↑(fc u k) * (un z ^ (↑(aa (wa (fw u k))) - ↑(ab (wa (fw u k)))) * ↑‖z‖ ^ (aa (wa (fw u k)) + ab (wa (fw u k))) * ↑(ba (wa (fw u k)) ‖z‖)) = un z ^ (↑x - ↑y) * (↑(fc u k) * (↑‖z‖ ^ (aa (wa (fw u k)) + ab (wa (fw u k))) * ↑(ba (wa (fw u k)) ‖z‖)))
  have := ((isf_iff h).2 k hk).2
  --> this : aa (wa (fw u k)) + y = ab (wa (fw u k)) + x
  rw [show (aa (wa (fw u k)) - ab (wa (fw u k)) : ℤ) = x - y by omega]; /-> ⊢ ↑(fc u k) * (un z ^ (↑x - ↑y) * … * ↑(ba (wa (fw u k)) ‖z‖)) = … -/ ring
lemma atom_eq {w m} (h : wm w = m) (hm : m ≤ 1) (r) : wc w * atom 0 (wl w) (wp w) (ws w) r = r ^ wl w * ba (wa w) r * ww r ^ m := by
  have := be1 r
  --> this : 0 < 1 + be * r ^ 2
  have e : Real.exp (2 * Real.log (1 + be * r ^ 2)) = ww r := by rw [two_mul, Real.exp_add, Real.exp_log this, ww]; /-> ⊢ (1 + be * r ^ 2) * (1 + be * r ^ 2) = (1 + be * r ^ 2) ^ 2 -/ ring
  interval_cases m <;> simp only [wc, wp, ws, h, atom, der0, ba, Nat.reduceEqDiff, if_true, if_false, sub_mul, Real.exp_sub, Real.exp_nat_mul, Real.exp_log this, e, inv_pow] <;> field_simp
lemma isf_fld {u m x y} (h : isf u m x y = 0) (hm : m ≤ 1) (r) : fld u r = rf u r * ww r ^ m := by
  rw [fld, rf, sum_mul]
  --> ⊢ ∑ k ∈ range (fl u), fc u k * (wc (fw u k) * atom 0 (wl (fw u k)) (wp (fw u k)) (ws (fw u k)) r) = ∑ i ∈ range (fl u), fc u i * (r ^ wl (fw u i) * ba (wa (fw u i)) r) * ww r ^ m
  exact sum_congr rfl fun k hk => by rw [atom_eq ((isf_iff h).2 k hk).1 hm]; /-> k : ℕ;  hk : k ∈ range (fl u)  ⊢ fc u k * (r ^ wl (fw u k) * ba (wa (fw u k)) r * ww r ^ m) = fc u k * (r ^ wl (fw u k) * ba (wa (fw u k)) r) * ww r ^ m -/ ring
variable {N : ℕ}
lemma HD.exp {i : Fin N} {f a} (h : HD i f a) : HD i (fun x => Complex.exp (f x)) fun x => Complex.exp (f x) * a x := by
  obtain ⟨hf, ha, c, hc, h⟩ := h
  --> hf : Continuous f;  ha : Continuous a;  c : Cf N → ℂ;  hc : Continuous c
  --> h : ∀ (x : Cf N) (h : ℂ), HasDerivAt (fun t => f (x + t • Pi.single i h)) (a x * h + c x * (starRingEnd ℂ) h) 0
  exact ⟨by fun_prop, by fun_prop, fun x => Complex.exp (f x) * c x, by fun_prop, fun x v => (h x v).cexp.congr_deriv (by simp; /-> x : Cf N;  v : ℂ  ⊢ Complex.exp (f x) * (a x * v + c x * (starRingEnd ℂ) v) = Complex.exp (f x) * a x * v + Complex.exp (f x) * c x * (starRingEnd ℂ) v -/ ring)⟩
lemma HD.atm (i j k : Fin N) {a} (h1 : ab a < 63) (h2 : ap a < 7) :
    HD i (fun x => atm a (x j - x k)) fun x => dl i j k * ∑ t ∈ range 3, db a t * atm (da a t) (x j - x k) := by
  obtain ⟨p, q⟩ := HD.z i j k
  --> p : HD i (fun x => x j - x k) fun x => dl i j k
  --> q : HD i (fun x => (starRingEnd ℂ) (x j - x k)) fun x => 0
  have e (a z) : W.atm a z = z ^ aa a * conj z ^ ab a * (Complex.exp (-al a * (z * conj z)) * (1 + be * (z * conj z))⁻¹ ^ ap a) := by
    simp [W.atm, ba, Complex.mul_conj']
  have e0 (z) : aa a * W.atm (a - 1) z = aa a * (z ^ (aa a - 1) * conj z ^ ab a * (Complex.exp (-al a * (z * conj z)) * (1 + be * (z * conj z))⁻¹ ^ ap a)) := by
    by_cases h : aa a = 0
    --> h : aa a = 0
    · simp [h]
    --> h : ¬aa a = 0
    have : aa (a - 1) = aa a - 1 ∧ ab (a - 1) = ab a ∧ ap (a - 1) = ap a ∧ (a - 1) / 32768 = a / 32768 := by unfold aa ab ap at *; /-> h1 : a / 64 % 64 < 63;  h2 : a / 4096 % 8 < 7;  e : ∀ (a : ℕ) (z : ℂ), W.atm a z = z ^ (a % 64) * (starRingEnd ℂ) z ^ (a / 64 % 64) * (… * … ^ (a / 4096 % 8));  h : ¬a % 64 = 0  ⊢ (a - 1) % 64 = a % 64 - 1 ∧ (a - 1) / 64 % 64 = a / 64 % 64 ∧ (a - 1) / 4096 % 8 = a / 4096 % 8 ∧ (a - 1) / 32768 = a / 32768 -/ omega
    simp only [e, al, this]
  have e1 : aa (a + 64) = aa a ∧ ab (a + 64) = ab a + 1 ∧ ap (a + 64) = ap a ∧ (a + 64) / 32768 = a / 32768 := by simp only [aa, ab, ap] at h1 h2 ⊢; /-> h1 : a / 64 % 64 < 63;  h2 : a / 4096 % 8 < 7  ⊢ (a + 64) % 64 = a % 64 ∧ (a + 64) / 64 % 64 = a / 64 % 64 + 1 ∧ (a + 64) / 4096 % 8 = a / 4096 % 8 ∧ (a + 64) / 32768 = a / 32768 -/ omega
  have e2 : aa (a + 4160) = aa a ∧ ab (a + 4160) = ab a + 1 ∧ ap (a + 4160) = ap a + 1 ∧ (a + 4160) / 32768 = a / 32768 := by simp only [aa, ab, ap] at h1 h2 ⊢; /-> h1 : a / 64 % 64 < 63;  h2 : a / 4096 % 8 < 7  ⊢ (a + 4160) % 64 = a % 64 ∧ (a + 4160) / 64 % 64 = a / 64 % 64 + 1 ∧ (a + 4160) / 4096 % 8 = a / 4096 % 8 + 1 ∧ (a + 4160) / 32768 = a / 32768 -/ omega
  simp only [e a]
  --> ⊢ HD i (fun x => (x j - x k) ^ aa a * (starRingEnd ℂ) (x j - x k) ^ ab a * (Complex.exp (-↑(al a) * ((x j - x k) * (starRingEnd ℂ) (x j - x k))) * (1 + ↑be * ((x j - x k) * (starRingEnd ℂ) (x j - x k)))⁻¹ ^ ap a)) …
  refine (((p.pow _).mul (q.pow _)).mul (((HD.const _).mul (p.mul q)).exp.mul ((((HD.const 1).add ((HD.const be).mul (p.mul q))).inv fun x => ?_).pow _))).congr fun x => ?_
  --> x : Cf N  ⊢ 1 + ↑be * ((x j - x k) * (starRingEnd ℂ) (x j - x k)) ≠ 0
  · rw [Complex.mul_conj']; /-> ⊢ 1 + ↑be * ↑‖x j - x k‖ ^ 2 ≠ 0 -/ exact_mod_cast (be1 _).ne'
  --> x : Cf N  ⊢ (long)
  simp only [sum_range_succ, sum_range_zero, da, db, if_true, if_false, Nat.reduceEqDiff]; push_cast
  simp only [e0]; simp only [e, al, e1, e2]
  generalize x j - x k = z; generalize (1 + be * (z * conj z))⁻¹ = y
  --> z y : ℂ  ⊢ (long)
  cases ap a <;> push_cast [Nat.add_sub_cancel] <;> ring
lemma HD.ph (i j k : Fin N) {u v c} (h : isd u v c = 0) : HD i (fun x => ph u (x j - x k)) fun x => dl i j k * (c * ph v (x j - x k)) := by
  simp only [isd, Nat.add_eq_zero_iff, sum_eq_zero_iff, ite01] at h
  --> h : (∀ i ∈ range (fl u), ∀ i_1 ∈ range 3, ab (wa (fw u i)) < 63 ∧ ap (wa (fw u i)) < 7 ∧ fib u v c (da (wa (fw u i)) i_1) = 0) ∧ ∀ i ∈ range (fl v), fib u v c (wa (fw v i)) = 0
  refine (HD.sum _ fun l hl => (HD.const _).mul (HD.atm i j k (h.1 l hl 0 (by simp)).1 (h.1 l hl 0 (by simp)).2.1)).congr fun x => ?_
  --> x : Cf N
  --> ⊢ ∑ k_1 ∈ range (fl u), (0 * W.atm (wa (fw u k_1)) (x j - x k) + ↑(fc u k_1) * (dl i j k * ∑ t ∈ range 3, ↑(db (wa (fw u k_1)) t) * W.atm (da (wa (fw u k_1)) t) (x j - x k))) = …
  have : ∑ k ∈ range (fl u), ∑ t ∈ range 3, Finsupp.single (da (wa (fw u k)) t) (fc u k * db (wa (fw u k)) t) = ∑ k ∈ range (fl v), Finsupp.single (wa (fw v k)) (c * fc v k) := by
    ext a; simp only [Finsupp.finset_sum_apply, Finsupp.single_apply]
    --> a : ℕ
    --> ⊢ (∑ x ∈ range (fl u), ∑ x_1 ∈ range 3, if da (wa (fw u x)) x_1 = a then fc u x * db (wa (fw u x)) x_1 else 0) = ∑ x ∈ range (fl v), if wa (fw v x) = a then c * fc v x else 0
    rw [← sub_eq_zero]; by_contra e; apply e
    --> e : ¬((∑ x ∈ range (fl u), ∑ x_1 ∈ range 3, if da (wa (fw u x)) x_1 = a then fc u x * db (wa (fw u x)) x_1 else 0) - ∑ x ∈ range (fl v), if wa (fw v x) = a then c * fc v x else 0) = 0
    --> ⊢ ((∑ x ∈ range (fl u), ∑ x_1 ∈ range 3, if da (wa (fw u x)) x_1 = a then fc u x * db (wa (fw u x)) x_1 else 0) - ∑ x ∈ range (fl v), if wa (fw v x) = a then c * fc v x else 0) = 0
    rw [sum_eq_zero fun l hl => sum_eq_zero fun t ht => if_neg (by rintro rfl; /-> l : ℕ;  hl : l ∈ range (fl u);  t : ℕ;  ht : t ∈ range 3;  e : ¬((∑ x ∈ range (fl u), ∑ x_1 ∈ range 3, if da (wa (fw u x)) x_1 = da (wa (fw u l)) t then fc u x * db (wa (fw u x)) x_1 else 0) - ∑ x ∈ range (fl v), if wa (fw v x) = da (wa (fw u l)) t then c * fc v x else 0) = 0  ⊢ False -/ exact e (h.1 l hl t ht).2.2),
      sum_eq_zero fun l hl => if_neg (by rintro rfl; exact e (h.2 l hl)), sub_zero]
  have := congrArg (Finsupp.linearCombination ℝ fun a => W.atm a (x j - x k)) this
  --> this : (Finsupp.linearCombination ℝ fun a => W.atm a (x j - x k)) … = (Finsupp.linearCombination ℝ fun a => W.atm a (x j - x k)) (∑ k ∈ range (fl v), fun₀ | wa (fw v k) => c * fc v k)
  simp only [map_sum, Finsupp.linearCombination_single, Complex.real_smul, Complex.ofReal_mul, mul_assoc, ← mul_sum] at this
  --> this : ∑ x_1 ∈ range (fl u), ↑(fc u x_1) * ∑ i ∈ range 3, ↑(db (wa (fw u x_1)) i) * W.atm (da (wa (fw u x_1)) i) (x j - x k) = ↑c * ∑ i ∈ range (fl v), ↑(fc v i) * W.atm (wa (fw v i)) (x j - x k)
  rw [W.ph, ← this, mul_sum]; /-> ⊢ … = ∑ i_1 ∈ range (fl u), dl i j k * (↑(fc u i_1) * ∑ i ∈ range 3, ↑(db (wa (fw u i_1)) i) * W.atm (da (wa (fw u i_1)) i) (x j - x k)) -/ exact sum_congr rfl fun _ _ => by ring

def mon (y : ℕ → ℂ) (e : ℕ → ℕ) : ℂ := ∏ v ∈ range 16, y v ^ e v
def ev (y : ℕ → ℂ) : ℕ →* ℂ where
  toFun n := if n = 0 then 0 else mon y fun v => n.factorization (pr v)
  map_one' := by simp [mon]
  map_mul' a b := by
    --> ⊢ (if a * b = 0 then 0 else mon y fun v => (a * b).factorization (pr v)) = (if a = 0 then 0 else mon y fun v => a.factorization (pr v)) * if b = 0 then 0 else mon y fun v => b.factorization (pr v)
    by_cases h : a = 0 <;> by_cases k : b = 0 <;> simp [h, k, mon, Nat.factorization_mul, pow_add, prod_mul_distrib]
lemma ev_pr (y) {v} (h : v < 16) : ev y (pr v) = y v := by
  have p : (pr v).Prime := by interval_cases v <;> norm_num [pr]
  have : StrictMono pr := fun a b h => by unfold pr; /-> a b : ℕ;  h : a < b  ⊢ a * a + a + 17 < b * b + b + 17 -/ gcongr
  simp [ev, p.ne_zero, p.factorization, mon, Finsupp.single_apply, this.injective.eq_iff, h]
lemma cj_lt : ∀ v < 16, cj v < 16 ∧ cj (cj v) = v ∧ (cj v = 0 ↔ v = 0) ∧ (cj v = 4 ↔ v = 5) ∧ (cj v = 5 ↔ v = 4) := by unfold cj; decide
lemma ev_prod (y) (e : ℕ → ℕ) : ev y (∏ v ∈ range 16, pr v ^ e v) = mon y e := by
  rw [map_prod]; /-> ⊢ ∏ x ∈ range 16, (ev y) (pr x ^ e x) = mon y e -/ exact prod_congr rfl fun v hv => by rw [map_pow, ev_pr y (mem_range.1 hv)]
lemma ev_code (y m s) : ev y (code m s) = mon y (me m s) := ev_prod ..
lemma ev_dec (y m s k) : ev y (dec m s k) = mon y fun v => me m s v - if v = k then 1 else 0 := ev_prod ..
def ch (v : ℕ) : ℤ := qp v - qp (cj v)
def QQ (m s : ℕ) : ℤ := QP m s - QN m s
lemma QQ_eq (m s) : ∑ v ∈ range 16, me m s v * ch v = QQ m s := by simp [QQ, QP, QN, ch, mul_sub]
lemma mon_rot {y y' : ℕ → ℂ} {e : ℕ → ℕ} (z) (h : ∀ v < 16, e v ≠ 0 → y' v = y v * un z ^ (-ch v)) :
    mon y' e = mon y e * un z ^ (-∑ v ∈ range 16, e v * ch v) := by
  unfold mon; generalize 16 = n at *
  --> n : ℕ;  h : ∀ v < n, e v ≠ 0 → y' v = y v * un z ^ (-ch v)
  --> ⊢ ∏ v ∈ range n, y' v ^ e v = (∏ v ∈ range n, y v ^ e v) * un z ^ (-∑ v ∈ range n, ↑(e v) * ch v)
  induction n with
  --> h : ∀ v < 0, e v ≠ 0 → y' v = y v * un z ^ (-ch v)
  --> ⊢ ∏ v ∈ range 0, y' v ^ e v = (∏ v ∈ range 0, y v ^ e v) * un z ^ (-∑ v ∈ range 0, ↑(e v) * ch v)
  | zero => simp
  | succ n ih =>
    --> ih : (∀ v < n, e v ≠ 0 → y' v = y v * un z ^ (-ch v)) → ∏ v ∈ range n, y' v ^ e v = (∏ v ∈ range n, y v ^ e v) * un z ^ (-∑ v ∈ range n, ↑(e v) * ch v)
    --> h : ∀ v < n + 1, e v ≠ 0 → y' v = y v * un z ^ (-ch v)
    --> ⊢ ∏ v ∈ range (n + 1), y' v ^ e v = (∏ v ∈ range (n + 1), y v ^ e v) * un z ^ (-∑ v ∈ range (n + 1), ↑(e v) * ch v)
    simp only [prod_range_succ, sum_range_succ, ih fun v hv => h v (by omega)]
    --> ⊢ (∏ v ∈ range n, y v ^ e v) * un z ^ (-∑ v ∈ range n, ↑(e v) * ch v) * y' n ^ e n = (∏ v ∈ range n, y v ^ e v) * y n ^ e n * un z ^ (-(∑ v ∈ range n, ↑(e v) * ch v + ↑(e n) * ch n))
    by_cases k : e n = 0
    --> k : e n = 0
    · simp [k]
    --> k : ¬e n = 0
    rw [h n (by simp) k, neg_add, zpow_add₀ (un_ne z), ← mul_neg, zpow_mul', zpow_natCast]; /-> ⊢ … * (y n * un z ^ (-ch n)) ^ e n = … * (un z ^ (-∑ v ∈ range n, ↑(e v) * ch v) * (un z ^ (-ch n)) ^ e n) -/ ring
def SD (m s : ℕ) (y δ : ℕ → ℂ) : ℂ := ∑ k ∈ range 16, me m s k * dz k * δ (dv k) * ev y (dec m s k) + dg m s * δ 7 * mon y (me m s)
def Tw (x : Cf N) (i : Fin N) : ℝ := (1 + ∑ j ∈ univ.erase i, rf 0 ‖x i - x j‖)⁻¹
def TM (x : Cf N) (i : Fin N) (v : ℕ) : ℂ := Tw x i * ∑ j ∈ univ.erase i, ph v (x i - x j)
def mrk (x s : Cf N) (i : Fin N) (v : ℕ) : ℂ := if v = 0 then Tw x i else if v = 4 then s i else if v = 5 then conj (s i) else TM x i v
def bm (x s : Cf N) (i j : Fin N) (v : ℕ) : ℂ := mrk x s i v * un (x i - x j) ^ (-ch v)
@[simp] lemma ch0 : ch 0 = 0 := by simp [ch, cj]
variable [HNL] (x s : Cf N) (i j : Fin N)
lemma ph_v {v} (h : v < 16) (z) : ph v z = un z ^ ch v * rf v ‖z‖ := isf_ph (lf9 v h).1 z
lemma fld_v {v} (h : v < 16) (r) : fld v r = rf v r := by simpa using isf_fld (lf9 v h).1 (by simp) r
lemma cone (z : ℂ) : 0 ≤ fld 0 ‖z‖ ∧ ∀ v < 16, |fld v ‖z‖| ≤ cb v * fld 0 ‖z‖ := by
  have e (v) (h : v < 16) (r) : fld (v + 19) r = fld v r * ww r := by
    obtain ⟨a, b⟩ := lf17.1 v h
    --> a : isf (v + 19) 1 (qp v) (qp (cj v)) = 0;  b : same (v + 19) v = 0
    rw [isf_fld a le_rfl, fld_v h, pow_one, rf, (same_iff b).1]; congr 1
    --> ⊢ ∑ k ∈ range (fl v), fc (v + 19) k * (r ^ wl (fw (v + 19) k) * ba (wa (fw (v + 19) k)) r) = rf v r
    exact sum_congr rfl fun k hk => by simp only [wl, (same_iff b).2 k hk]
  obtain ⟨a, b⟩ := cone' z
  --> a : 0 ≤ fld 19 ‖z‖;  b : ∀ v < 16, |fld (v + 19) ‖z‖| ≤ cb v * fld 19 ‖z‖
  rw [e 0 (by simp)] at a b
  --> a : 0 ≤ fld 0 ‖z‖ * ww ‖z‖;  b : ∀ v < 16, |fld (v + 19) ‖z‖| ≤ cb v * (fld 0 ‖z‖ * ww ‖z‖)
  refine ⟨nonneg_of_mul_nonneg_left a (ww_pos _), fun v h => le_of_mul_le_mul_right ?_ (ww_pos ‖z‖)⟩
  --> v : ℕ;  h : v < 16  ⊢ |fld v ‖z‖| * ww ‖z‖ ≤ cb v * fld 0 ‖z‖ * ww ‖z‖
  simpa only [e v h, abs_mul, abs_of_pos (ww_pos _), mul_assoc] using b v h
lemma ph0 (z) : ph 0 z = rf 0 ‖z‖ := by simp [ph_v]
lemma Tw_pos : 0 < Tw x i := by
  have := sum_nonneg fun j (_ : j ∈ univ.erase i) => (cone (x i - x j)).1.trans_eq (fld_v (by simp) _)
  --> this : 0 ≤ ∑ i_1 ∈ univ.erase i, rf 0 ‖x i - x i_1‖
  unfold Tw; /-> ⊢ 0 < (1 + ∑ j ∈ univ.erase i, rf 0 ‖x i - x j‖)⁻¹ -/ positivity
lemma TM0 : TM x i 0 = 1 - Tw x i := by
  have := inv_pos.1 (Tw_pos x i)
  --> this : 0 < 1 + ∑ j ∈ univ.erase i, rf 0 ‖x i - x j‖
  simp only [TM, ph0]; norm_cast; unfold Tw; field_simp; /-> ⊢ ∑ j ∈ univ.erase i, rf 0 ‖x i - x j‖ = 1 + ∑ j ∈ univ.erase i, rf 0 ‖x i - x j‖ - 1 -/ ring
lemma ch_cj {v} (h : v < 16) : ch (cj v) = -ch v := by simp [ch, cj_lt v h]
lemma ph_cj {v} (h : v < 16) (z) : ph (cj v) z = conj (ph v z) := by
  have c := (cj_lt v h).1
  --> c : cj v < 16
  obtain ⟨-, -, -, a, b⟩ := lf9 v h
  --> a : fl (cj v) = fl v
  --> b : ∀ k < fl v, fc (cj v) k = fc v k ∧ wc (fw (cj v) k) = wc (fw v k) ∧ wl (fw (cj v) k) = wl (fw v k) ∧ wp (fw (cj v) k) = wp (fw v k) ∧ ws (fw (cj v) k) = ws (fw v k)
  rw [ph_v h, ph_v c, ch_cj h, map_mul, un_cz, Complex.conj_ofReal, ← fld_v h, ← fld_v c, fld, a]
  --> ⊢ un z ^ (-ch v) * ↑(∑ k ∈ range (fl v), fc (cj v) k * (wc (fw (cj v) k) * atom 0 (wl (fw (cj v) k)) (wp (fw (cj v) k)) (ws (fw (cj v) k)) ‖z‖)) = un z ^ (-ch v) * ↑(fld v ‖z‖)
  congr 2; /-> ⊢ ∑ k ∈ range (fl v), … = fld v ‖z‖ -/ exact sum_congr rfl fun k hk => by simp only [b k (mem_range.1 hk)]
lemma ev_codc (m t) : ev (bm x s i j) (codc m t) = conj (mon (bm x s i j) (me m t)) := by
  rw [codc, mon, map_prod, map_prod]; refine prod_congr rfl fun v hv => ?_
  --> v : ℕ;  hv : v ∈ range 16
  --> ⊢ (ev (bm x s i j)) (pr (cj v) ^ me m t v) = (starRingEnd ℂ) (bm x s i j v ^ me m t v)
  rw [mem_range] at hv
  --> hv : v < 16
  rw [map_pow, map_pow, ev_pr _ (cj_lt v hv).1, bm, bm, map_mul, un_cz, ch_cj hv]
  --> ⊢ (mrk x s i (cj v) * un (x i - x j) ^ (- -ch v)) ^ me m t v = ((starRingEnd ℂ) (mrk x s i v) * un (x i - x j) ^ (- -ch v)) ^ me m t v
  congr 2; simp only [mrk, cj_lt v hv]
  --> ⊢ (if v = 0 then ↑(Tw x i) else if v = 5 then s i else if v = 4 then (starRingEnd ℂ) (s i) else TM x i (cj v)) = (starRingEnd ℂ) (if v = 0 then ↑(Tw x i) else if v = 4 then s i else if v = 5 then (starRingEnd ℂ) (s i) else TM x i v)
  split_ifs <;> first | omega | simp [TM, ph_cj hv]
@[simp] lemma bm_self : bm x s i i = mrk x s i := by ext v; /-> v : ℕ  ⊢ bm x s i i v = mrk x s i v -/ simp [bm]
lemma ev_codc' (m t) : ev (mrk x s i) (codc m t) = conj (mon (mrk x s i) (me m t)) := by simpa using ev_codc x s i i m t
@[simp] lemma bm0 : bm x s i j 0 = Tw x i := by simp [bm, mrk]
def FN (z : ℂ) : ℕ → ℝ := (core z).choose
lemma FN_eq (z) {u} (h : u < nU) : FN z u = fld u ‖z‖ := (core z).choose_spec.1 u h
@[simp] lemma FN16 (z) : FN z 16 = 1 := by rw [FN_eq z (lt_nU (by simp)), fld16]
lemma FN0 {u a b} (h : isf u 0 a b = 0) (z) : FN z u = rf u ‖z‖ := by simp [FN_eq z (isf_iff h).1, isf_fld h]
lemma FN1 {u a b} (h : isf u 1 a b = 0) (z) : FN z u = rf u ‖z‖ * ww ‖z‖ := by simp [FN_eq z (isf_iff h).1, isf_fld h]
def val (k a b : ℕ) : ℝ := if (k = 0 ↔ i ≠ j) then (ev (bm x s i j) a * ev (bm x s j i) b).re else 0
lemma val_self (k a b) : val x s i i k a b = if k = 0 then 0 else (ev (mrk x s i) a * ev (mrk x s i) b).re := by simp [val]
lemma val_ne (h : i ≠ j) (k a b) : val x s i j k a b = if k = 0 then (ev (bm x s i j) a * ev (bm x s j i) b).re else 0 := by simp [val, h]
lemma psd_c {n X} (h : psd n X) (z : ℕ → ℂ) : 0 ≤ ∑ a ∈ range n, ∑ b ∈ range n, X a b * (z a * conj (z b)).re := by
  refine (add_nonneg (h fun a => (z a).re) (h fun a => (z a).im)).trans_eq ?_
  --> ⊢ ∑ i ∈ range n, ∑ j ∈ range n, (z i).re * X i j * (z j).re + ∑ i ∈ range n, ∑ j ∈ range n, (z i).im * X i j * (z j).im = …
  simp only [← sum_add_distrib]; congr! 2; simp; /-> a✝¹ : x✝¹ ∈ range n;  a✝ : x✝ ∈ range n  ⊢ (z x✝¹).re * X x✝¹ x✝ * (z x✝).re + (z x✝¹).im * X x✝¹ x✝ * (z x✝).im = X x✝¹ x✝ * ((z x✝¹).re * (z x✝).re + (z x✝¹).im * (z x✝).im) -/ ring
lemma psd_cone {n X} (h : psd n X) (z : ℕ → ℂ) (t : ℕ → ℕ) {w : ℂ} {d : ℝ} (hw : ‖w‖ ≤ d) :
    0 ≤ ∑ a ∈ range n, ∑ b ∈ range n, X a b * (z a * conj (z b) * if t a = 0 then (if t b = 0 then (d : ℂ) else conj w) else if t b = 0 then w else d).re := by
  have k (e) := psd_c h fun a => z a * if t a = 0 then 1 else e
  --> k : ∀ (e : ℂ), 0 ≤ ∑ a ∈ range n, ∑ b ∈ range n, X a b * ((z a * if t a = 0 then 1 else e) * (starRingEnd ℂ) (z b * if t b = 0 then 1 else e)).re
  refine (add_nonneg (mul_nonneg (show 0 ≤ (d + ‖w‖) / 2 by linarith [norm_nonneg w]) (k (un w))) (mul_nonneg (show 0 ≤ (d - ‖w‖) / 2 by linarith) (k (-un w)))).trans_eq ?_
  --> ⊢ (d + ‖w‖) / 2 * ∑ a ∈ range n, ∑ b ∈ range n, X a b * ((z a * if t a = 0 then 1 else un w) * (starRingEnd ℂ) (z b * if t b = 0 then 1 else un w)).re + (d - ‖w‖) / 2 * ∑ a ∈ range n, ∑ b ∈ range n, X a b * ((z a * if t a = 0 then 1 else -un w) * (starRingEnd ℂ) (z b * if t b = 0 then 1 else -un w)).re = …
  simp only [mul_sum, ← sum_add_distrib, ← Complex.re_ofReal_mul, ← Complex.add_re]
  conv_rhs => rw [← un_mul w]
  have := un_ne w
  --> this : un w ≠ 0  ⊢ (long)
  congr! 3; /-> a✝¹ : x✝¹ ∈ range n;  a✝ : x✝ ∈ range n  ⊢ (long) -/ split_ifs <;> simp [un_conj] <;> field_simp <;> ring
lemma defect {v} (h : v < 16) (h4 : v ≠ 4) (h5 : v ≠ 5) (k) :
    dc v k 0 * bm x s i j v + dc v k 1 = TM x i v * un (x i - x j) ^ (-ch v) := by
  by_cases e : v = 0
  --> e : v = 0
  · simp [e, dc, TM0]; /-> ⊢ -↑(Tw x i) + 1 = 1 - ↑(Tw x i) -/ ring
  --> e : ¬v = 0
  · simp [dc, e, bm, mrk, h4, h5]
lemma unun (z) (k : ℤ) : un z ^ k * un z ^ (-k) = 1 := by rw [← zpow_add₀ (un_ne z)]; /-> ⊢ un z ^ (k + -k) = 1 -/ simp
def rest (v : ℕ) : ℂ := Tw x i * (∑ k ∈ (univ.erase i).erase j, ph v (x i - x k)) * un (x i - x j) ^ (-ch v)
lemma defect' {v} (h : v < 16) (h4 : v ≠ 4) (h5 : v ≠ 5) {k} (hk : k = 0 ↔ i ≠ j) :
    dc v k 0 * bm x s i j v + dc v k 1 + dc v k 2 * Tw x i * rf v ‖x i - x j‖ = rest x i j v := by
  rw [defect x s i j h h4 h5, rest, TM]
  --> ⊢ (↑(Tw x i) * ∑ j ∈ univ.erase i, ph v (x i - x j)) * un (x i - x j) ^ (-ch v) + … = (↑(Tw x i) * ∑ k ∈ (univ.erase i).erase j, ph v (x i - x k)) * un (x i - x j) ^ (-ch v)
  by_cases e : i = j
  --> e : i = j
  · simp [e, dc, hk]
  --> e : ¬i = j
  · rw [sum_erase_eq_sub (a := j) (by simp [Ne.symm e]), ph_v h, show dc v k 2 = -1 by simp [dc, hk, e]]
    --> ⊢ … + ↑(-1) * ↑(Tw x i) * ↑(rf v ‖x i - x j‖) = ↑(Tw x i) * (∑ x_1 ∈ univ.erase i, ph v (x i - x x_1) - un (x i - x j) ^ ch v * ↑(rf v ‖x i - x j‖)) * un (x i - x j) ^ (-ch v)
    push_cast; /-> ⊢ … + -1 * ↑(Tw x i) * ↑(rf v ‖x i - x j‖) = ↑(Tw x i) * (∑ j ∈ univ.erase i, ph v (x i - x j) - …) * un (x i - x j) ^ (-ch v) -/ linear_combination (Tw x i * rf v ‖x i - x j‖ : ℂ) * unun (x i - x j) (ch v)
def FR (z : ℂ) := FN (‖z‖ : ℂ)
lemma FR_psd {b} (hb : b < nB) (t : bt b < 2) (hk : bk b = 0 ↔ i ≠ j) : psd (bn b) (XM (FR (x i - x j)) b) :=
  (core _).choose_spec.2 b hb (.inl t) (by by_cases e : i = j <;> simp [hk, e])
@[simp] lemma FR16 (z) : FR z 16 = 1 := FN16 _
lemma FR0 {u a b} (h : isf u 0 a b = 0) (z) : FR z u = rf u ‖z‖ := by simp [FR, FN0 h]
lemma FR1 {u a b} (h : isf u 1 a b = 0) (z) : FR z u = rf u ‖z‖ * ww ‖z‖ := by simp [FR, FN1 h]
def G (b p q : ℕ) : ℝ := GS (FR (x i - x j)) (val x s i j) b p q
def YY (b p : ℕ) : ℂ := mon (bm x s i j) (me (el b p) 0) * mon (bm x s j i) (me (el b p) 1)
lemma grp0 {b} (hb : b < nB) (t : bt b = 0) : 0 ≤ ∑ p ∈ range (bn b), ∑ q ∈ range (bn b),
    (row (FR (x i - x j)) (er b p q) / cnt (er b p q) * val x s i j (bk b) (gram b p q 0) (gram b p q 1) - G x s i j b p q) := by
  have this (p q) : G x s i j b p q = -(ec b p q * FR (x i - x j) (eu b p q) * val x s i j (bk b) (gram b p q 0) (gram b p q 1)) := by
    simp [G, GS, ns, t, TV, tc, tn, sel]
  simp only [this, val]; split_ifs with hk
  swap; /-> hk : ¬(bk b = 0 ↔ i ≠ j)  ⊢ 0 ≤ ∑ x_1 ∈ range (bn b), ∑ x_2 ∈ range (bn b), (row (FR (x i - x j)) (er b x_1 x_2) / cnt (er b x_1 x_2) * 0 - -(ec b x_1 x_2 * FR (x i - x j) (eu b x_1 x_2) * 0)) -/ simp
  --> hk : bk b = 0 ↔ i ≠ j
  --> ⊢ 0 ≤ ∑ x_1 ∈ range (bn b), ∑ x_2 ∈ range (bn b), (row (FR (x i - x j)) (er b x_1 x_2) / cnt (er b x_1 x_2) * ((ev (bm x s i j)) (gram b x_1 x_2 0) * (ev (bm x s j i)) (gram b x_1 x_2 1)).re - -(ec b x_1 x_2 * FR (x i - x j) (eu b x_1 x_2) * ((ev (bm x s i j)) (gram b x_1 x_2 0) * (ev (bm x s j i)) (gram b x_1 x_2 1)).re))
  refine (psd_c (FR_psd x i j hb (by omega) hk) (YY x s i j b)).trans_eq ?_
  --> ⊢ ∑ a ∈ range (bn b), ∑ b_1 ∈ range (bn b), XM (FR (x i - x j)) b a b_1 * (YY x s i j b a * (starRingEnd ℂ) (YY x s i j b b_1)).re = …
  congr! 2; simp only [XM, t, if_true, if_false, Nat.reduceEqDiff, add_zero, gram, map_mul, ev_code, ev_codc, YY]; /-> a✝¹ : x✝¹ ∈ range (bn b);  a✝ : x✝ ∈ range (bn b)  ⊢ (long) -/ ring_nf
lemma grp1 {b} (hb : b < nB) (t : bt b = 1) : 0 ≤ ∑ p ∈ range (bn b), ∑ q ∈ range (bn b), (0 - G x s i j b p q) := by
  simp only [G, GS, ns, t, TV, tc, tn, sel, if_true, if_false, Nat.reduceEqDiff, val]
  --> ⊢ 0 ≤ ∑ x_1 ∈ range (bn b), ∑ x_2 ∈ range (bn b), (0 - ∑ x_3 ∈ range 3, -ec b x_1 x_2 * hc b x_1 x_2 * dc (hv b x_1 x_2) (bk b) x_3 * (FR (x i - x j) (eu b x_1 x_2) * FR (x i - x j) (if x_3 = 2 then hv b x_1 x_2 else 16)) * if bk b = 0 ↔ i ≠ j then ((ev (bm x s i j)) (pr 0 ^ bp b * gram b x_1 x_2 0 * dn (hv b x_1 x_2) x_3) * (ev (bm x s j i)) (gram b x_1 x_2 1)).re else 0)
  by_cases hk : bk b = 0 ↔ i ≠ j
  swap; simp only [if_neg hk]; /-> hk : ¬(bk b = 0 ↔ i ≠ j)  ⊢ 0 ≤ ∑ x_1 ∈ range (bn b), ∑ x_2 ∈ range (bn b), (0 - ∑ x_3 ∈ range 3, … * 0) -/ simp
  --> hk : bk b = 0 ↔ i ≠ j
  obtain ⟨v1, v4, v5, -⟩ := lf10 b hb
  --> v1 : bv b < 16;  v4 : bv b ≠ 4;  v5 : bv b ≠ 5
  have T := Tw_pos x i
  --> T : 0 < Tw x i
  set d := Tw x i * ∑ k ∈ (univ.erase i).erase j, cb (bv b) * rf 0 ‖x i - x k‖ with hd
  have w : ‖rest x i j (bv b)‖ ≤ d := by
    simp only [rest, norm_mul, norm_zpow, un_norm, one_zpow, mul_one, Complex.norm_of_nonneg T.le, hd]
    --> ⊢ Tw x i * ‖∑ k ∈ (univ.erase i).erase j, ph (bv b) (x i - x k)‖ ≤ Tw x i * ∑ k ∈ (univ.erase i).erase j, cb (bv b) * rf 0 ‖x i - x k‖
    grw [norm_sum_le]; gcongr with k
    --> k : Fin N;  a✝ : k ∈ (univ.erase i).erase j  ⊢ ‖ph (bv b) (x i - x k)‖ ≤ cb (bv b) * rf 0 ‖x i - x k‖
    simpa [ph_v v1, fld_v, v1] using (cone (x i - x k)).2 _ v1
  have d0 : (d : ℂ) = cb (bv b) * rest x i j 0 := by simp [hd, rest, ph0, ← mul_sum]; /-> ⊢ ↑(Tw x i) * (↑(cb (bv b)) * ∑ i_1 ∈ (univ.erase i).erase j, ↑(rf 0 ‖x i - x i_1‖)) = ↑(cb (bv b)) * (↑(Tw x i) * ∑ i_1 ∈ (univ.erase i).erase j, ↑(rf 0 ‖x i - x i_1‖)) -/ ring
  have d1 : conj (rest x i j (bv b)) = rest x i j (cj (bv b)) := by simp only [rest, map_mul, un_cz, map_sum, ph_cj v1, ch_cj v1, Complex.conj_ofReal]
  refine (mul_nonneg (pow_pos T (bp b)).le (psd_cone (FR_psd x i j hb (by omega) hk) (YY x s i j b) (eh b) w)).trans_eq ?_
  --> ⊢ Tw x i ^ bp b * ∑ a ∈ range (bn b), ∑ b_1 ∈ range (bn b), XM (FR (x i - x j)) b a b_1 * (YY x s i j b a * (starRingEnd ℂ) (YY x s i j b b_1) * if eh b a = 0 then if eh b b_1 = 0 then ↑d else (starRingEnd ℂ) (rest x i j (bv b)) else if eh b b_1 = 0 then rest x i j (bv b) else ↑d).re = …
  simp only [mul_sum, if_pos hk, d0, d1]; congr! 2 with p _ q
  --> p : ℕ;  a✝¹ : p ∈ range (bn b);  q : ℕ;  a✝ : q ∈ range (bn b)  ⊢ (long)
  obtain ⟨a1, a4, a5⟩ : hv b p q < 16 ∧ hv b p q ≠ 4 ∧ hv b p q ≠ 5 := by have := cj_lt _ v1; unfold hv; split_ifs <;> omega
  trans Tw x i ^ bp b * (XM (FR (x i - x j)) b p q * (YY x s i j b p * conj (YY x s i j b q) * (hc b p q * rest x i j (hv b p q))).re)
  --> ⊢ Tw x i ^ bp b * (XM (FR (x i - x j)) b p q * (YY x s i j b p * (starRingEnd ℂ) (YY x s i j b q) * if eh b p = 0 then if eh b q = 0 then ↑(cb (bv b)) * rest x i j 0 else rest x i j (cj (bv b)) else if eh b q = 0 then rest x i j (bv b) else ↑(cb (bv b)) * rest x i j 0).re) = Tw x i ^ bp b * (XM (FR (x i - x j)) b p q * (YY x s i j b p * (starRingEnd ℂ) (YY x s i j b q) * (↑(hc b p q) * rest x i j (hv b p q))).re)
  · congr 4; unfold hc hv; /-> ⊢ (if eh b p = 0 then … else …) = ↑(if eh b p = 0 then if eh b q = 0 then cb (bv b) else 1 else if eh b q = 0 then 1 else cb (bv b)) * rest x i j (if eh b p = 0 then if eh b q = 0 then 0 else cj (bv b) else if eh b q = 0 then bv b else 0) -/ split_ifs <;> simp
  --> ⊢ Tw x i ^ bp b * (XM (FR (x i - x j)) b p q * (YY x s i j b p * (starRingEnd ℂ) (YY x s i j b q) * (↑(hc b p q) * rest x i j (hv b p q))).re) = 0 - ∑ x_1 ∈ range 3, -ec b p q * hc b p q * dc (hv b p q) (bk b) x_1 * (FR (x i - x j) (eu b p q) * FR (x i - x j) (if x_1 = 2 then hv b p q else 16)) * ((ev (bm x s i j)) (pr 0 ^ bp b * gram b p q 0 * dn (hv b p q) x_1) * (ev (bm x s j i)) (gram b p q 1)).re
  rw [← defect' x s i j a1 a4 a5 hk]
  --> ⊢ Tw x i ^ bp b * (XM (FR (x i - x j)) b p q * (… * (↑(hc b p q) * (↑(dc (hv b p q) (bk b) 0) * bm x s i j (hv b p q) + ↑(dc (hv b p q) (bk b) 1) + ↑(dc (hv b p q) (bk b) 2) * ↑(Tw x i) * ↑(rf (hv b p q) ‖x i - x j‖)))).re) = …
  simp only [XM, t, if_true, if_false, Nat.reduceEqDiff, add_zero, zero_add, zero_sub, gram, map_mul, map_pow, map_one, ev_code, ev_codc, YY, sum_range_succ, sum_range_zero, dn, ev_pr _ a1,
    ev_pr _ (show 0 < 16 by simp), bm0, FR16, FR0 (lf9 _ a1).1, ← Complex.re_ofReal_mul, ← Complex.add_re, ← Complex.neg_re]
  congr 1; push_cast; ring
def tot (b p q : ℕ) : ℝ := ∑ i, ∑ j, G x s i j b p q / ww ‖x i - x j‖
lemma symz {f g : Fin N → Fin N → ℝ} (h : ∀ i j, f i j + f j i = g i j + g j i) : ∑ i, ∑ j, f i j = ∑ i, ∑ j, g i j := by
  have := sum_congr (rfl (a := univ)) fun i _ => sum_congr (rfl (a := univ)) fun j _ => h i j
  --> this : ∑ i, ∑ j, (f i j + f j i) = ∑ i, ∑ j, (g i j + g j i)
  simp only [sum_add_distrib] at this
  --> this : ∑ x, ∑ x_1, f x x_1 + ∑ x, ∑ x_1, f x_1 x = ∑ x, ∑ x_1, g x x_1 + ∑ x, ∑ x_1, g x_1 x
  linarith [sum_comm (s := univ) (t := univ) (f := f), sum_comm (s := univ) (t := univ) (f := g)]
lemma total : 0 ≤ ∑ b ∈ range nB, if bt b < 2 then 0 else ∑ p ∈ range (bn b), ∑ q ∈ range (bn b), tot x s b p q := by
  let R (i j b p q) := (if bt b = 0 then row (FR (x i - x j)) (er b p q) / cnt (er b p q) * val x s i j (bk b) (gram b p q 0) (gram b p q 1) else 0) - G x s i j b p q
  have := symz (f := fun i j => (∑ b ∈ range nB, ∑ p ∈ range (bn b), ∑ q ∈ range (bn b), R i j b p q) / ww ‖x i - x j‖) (g := fun _ _ => 0) fun i j => by
    --> i j : Fin N
    --> ⊢ (∑ b ∈ range nB, ∑ p ∈ range (bn b), ∑ q ∈ range (bn b), R i j b p q) / ww ‖x i - x j‖ + (∑ b ∈ range nB, ∑ p ∈ range (bn b), ∑ q ∈ range (bn b), R j i b p q) / ww ‖x j - x i‖ = 0 + 0
    let V (k a b) := val x s i j k a b + val x s j i k a b
    have m (k a b m) (h : mat k a b m = 1) : V k a b = V (rk m) (code m 0) (code m 1) := by
      simp only [mat, Ne.ite_eq_left_iff one_ne_zero] at h
      --> h : k = rk m ∧ (a = code m 0 ∧ b = code m 1 ∨ a = code m 1 ∧ b = code m 0 ∨ a = codc m 0 ∧ b = codc m 1 ∨ a = codc m 1 ∧ b = codc m 0)
      simp only [V, val, h.1, ne_comm (a := j)]; split_ifs
      --> h✝ : rk m = 0 ↔ i ≠ j
      --> ⊢ ((ev (bm x s i j)) a * (ev (bm x s j i)) b).re + ((ev (bm x s j i)) a * (ev (bm x s i j)) b).re = ((ev (bm x s i j)) (code m 0) * (ev (bm x s j i)) (code m 1)).re + ((ev (bm x s j i)) (code m 0) * (ev (bm x s i j)) (code m 1)).re
      · rcases h.2 with h | h | h | h <;> simp [h, ev_code, ev_codc] <;> ring
      --> h✝ : ¬(rk m = 0 ↔ i ≠ j)  ⊢ 0 + 0 = 0 + 0
      · rfl
    rw [norm_sub_rev (x j), ← add_div, add_zero, div_eq_zero_iff]; left
    --> ⊢ ∑ b ∈ range nB, … + ∑ b ∈ range nB, … = 0
    rw [← sub_eq_zero.2 (gather (FR (x i - x j)) V _ m).symm]
    --> ⊢ … = (∑ b ∈ range nB, ∑ i_1 ∈ range (bn b), ∑ j_1 ∈ range (bn b), if bt b = 0 then row (FR (x i - x j)) (er b i_1 j_1) / cnt (er b i_1 j_1) * V (rk (er b i_1 j_1)) (code (er b i_1 j_1) 0) (code (er b i_1 j_1) 1) else 0) - ∑ b ∈ range nB, ∑ i_1 ∈ range (bn b), ∑ j_1 ∈ range (bn b), GS (FR (x i - x j)) V b i_1 j_1
    simp only [← sum_add_distrib, ← sum_sub_distrib]; congr! 3 with b hb p hp q hq
    --> b : ℕ;  hb : b ∈ range nB;  p : ℕ;  hp : p ∈ range (bn b);  q : ℕ;  hq : q ∈ range (bn b)
    --> ⊢ R i j b p q + R j i b p q = (if bt b = 0 then row (FR (x i - x j)) (er b p q) / cnt (er b p q) * V (rk (er b p q)) (code (er b p q) 0) (code (er b p q) 1) else 0) - GS (FR (x i - x j)) V b p q
    simp only [R, G, show FR (x j - x i) = FR (x i - x j) by rw [FR, FR, norm_sub_rev]]
    --> ⊢ (if bt b = 0 then … * val x s i j (bk b) (gram b p q 0) (gram b p q 1) else 0) - GS (FR (x i - x j)) (val x s i j) b p q + ((if bt b = 0 then row (FR (x i - x j)) (er b p q) / cnt (er b p q) * val x s j i (bk b) (gram b p q 0) (gram b p q 1) else 0) - GS (FR (x i - x j)) (val x s j i) b p q) = (if bt b = 0 then row (FR (x i - x j)) (er b p q) / cnt (er b p q) * … else 0) - GS (FR (x i - x j)) V b p q
    rw [mem_range] at hb hp hq
    --> hb : b < nB;  hp : p < bn b;  hq : q < bn b
    split_ifs with t
    --> t : bt b = 0  ⊢ … - … + (… - …) = … - GS (FR (x i - x j)) V b p q
    · rw [← m _ _ _ _ ((lf11 b hb p hp q hq).resolve_left (not_not.2 t))]
      --> ⊢ … = … * V (bk b) (gram b p q 0) (gram b p q 1) - GS (FR (x i - x j)) V b p q
      simp only [GS, V, mul_add, sum_add_distrib]; ring
    --> t : ¬bt b = 0  ⊢ 0 - … + (0 - …) = 0 - GS (FR (x i - x j)) V b p q
    · simp only [GS, V, mul_add, sum_add_distrib]; ring
  --> this : ∑ i, ∑ j, (∑ b ∈ range nB, ∑ p ∈ range (bn b), ∑ q ∈ range (bn b), R i j b p q) / ww ‖x i - x j‖ = ∑ i, ∑ j, 0
  simp only [sum_const_zero, sum_div (range nB), sum_comm (s := univ) (t := range nB)] at this
  --> this : ∑ y ∈ range nB, ∑ x_1, ∑ x_2, (∑ p ∈ range (bn y), ∑ q ∈ range (bn y), R x_1 x_2 y p q) / ww ‖x x_1 - x x_2‖ = 0
  refine le_trans ?_ ((congrArg (_ + ·) this).trans (add_zero _)).le
  --> ⊢ 0 ≤ (∑ b ∈ range nB, …) + ∑ y ∈ range nB, ∑ x_1, ∑ x_2, (∑ p ∈ range (bn y), ∑ q ∈ range (bn y), R x_1 x_2 y p q) / ww ‖x x_1 - x x_2‖
  rw [← sum_add_distrib]; refine sum_nonneg fun b hb => ?_
  --> b : ℕ;  hb : b ∈ range nB
  --> ⊢ 0 ≤ (if bt b < 2 then 0 else …) + ∑ x_1, ∑ x_2, (∑ p ∈ range (bn b), ∑ q ∈ range (bn b), R x_1 x_2 b p q) / ww ‖x x_1 - x x_2‖
  rw [mem_range] at hb
  --> hb : b < nB
  split_ifs with t
  --> t : bt b < 2
  --> ⊢ 0 ≤ 0 + ∑ x_1, ∑ x_2, (∑ p ∈ range (bn b), ∑ q ∈ range (bn b), R x_1 x_2 b p q) / ww ‖x x_1 - x x_2‖
  · refine add_nonneg le_rfl (sum_nonneg fun i _ => sum_nonneg fun j _ => div_nonneg ?_ (ww_pos _).le)
    --> i : Fin N;  x✝¹ : i ∈ univ;  j : Fin N;  x✝ : j ∈ univ
    --> ⊢ 0 ≤ ∑ p ∈ range (bn b), ∑ q ∈ range (bn b), R i j b p q
    simp only [R]; split_ifs with e
    --> e : bt b = 0
    --> ⊢ 0 ≤ ∑ x_1 ∈ range (bn b), ∑ x_2 ∈ range (bn b), (row (FR (x i - x j)) (er b x_1 x_2) / cnt (er b x_1 x_2) * val x s i j (bk b) (gram b x_1 x_2 0) (gram b x_1 x_2 1) - G x s i j b x_1 x_2)
    exacts [grp0 x s i j hb e, grp1 x s i j hb (by omega)]
  --> t : ¬bt b < 2
  --> ⊢ 0 ≤ ∑ p ∈ range (bn b), ∑ q ∈ range (bn b), tot x s b p q + ∑ x_1, ∑ x_2, (∑ p ∈ range (bn b), ∑ q ∈ range (bn b), R x_1 x_2 b p q) / ww ‖x x_1 - x x_2‖
  · simp [R, show bt b ≠ 0 by omega, tot, sum_div, neg_div, sum_comm (s := univ) (t := range (bn b))]
lemma tot_eq (b p q) : tot x s b p q = ∑ i, (G x s i i b p q + ∑ j ∈ univ.erase i, G x s i j b p q / ww ‖x i - x j‖) := by
  simp [tot]
lemma bm_mon (m t) : mon (bm x s i j) (me m t) = mon (mrk x s i) (me m t) * un (x i - x j) ^ (-QQ m t) := by
  rw [← QQ_eq]; /-> ⊢ mon (bm x s i j) (me m t) = mon (mrk x s i) (me m t) * un (x i - x j) ^ (-∑ v ∈ range 16, ↑(me m t v) * ch v) -/ exact mon_rot _ fun _ _ _ => rfl
lemma grp2 {b} (hb : b < nB) (t : bt b = 2) : tot x s b 0 0 = 0 := by
  obtain ⟨v1, v4, v5, -⟩ := lf10 b hb
  --> v1 : bv b < 16;  v4 : bv b ≠ 4;  v5 : bv b ≠ 5
  obtain ⟨-, h1, h2, h3⟩ := (lf12 b hb).resolve_left (not_not.2 t)
  --> h1 : isf (eu b 0 0) 1 (qp (bv b)) (qp (cj (bv b))) = 0;  h2 : same (eu b 0 0) (bv b) = 0
  --> h3 : QP (el b 0) 0 + qp (bv b) = QN (el b 0) 0 + qp (cj (bv b))
  have e (r) : rf (eu b 0 0) r = rf (bv b) r := by
    rw [rf, (same_iff h2).1]; /-> ⊢ ∑ k ∈ range (fl (bv b)), fc (eu b 0 0) k * (r ^ wl (fw (eu b 0 0) k) * ba (wa (fw (eu b 0 0) k)) r) = rf (bv b) r -/ exact sum_congr rfl fun k hk => by simp only [wl, (same_iff h2).2 k hk]
  have q : -QQ (el b 0) 0 = ch (bv b) := by unfold QQ ch; /-> ⊢ -(↑(QP (el b 0) 0) - ↑(QN (el b 0) 0)) = ↑(qp (bv b)) - ↑(qp (cj (bv b))) -/ omega
  rw [tot_eq]; refine sum_eq_zero fun i _ => ?_
  --> i : Fin N;  x✝ : i ∈ univ
  --> ⊢ G x s i i b 0 0 + ∑ j ∈ univ.erase i, G x s i j b 0 0 / ww ‖x i - x j‖ = 0
  rw [sum_congr rfl (g := fun j => (-ec b 0 0 * mon (mrk x s i) (me (el b 0) 0) * (Tw x i * ph (bv b) (x i - x j))).re)]
  --> ⊢ G x s i i b 0 0 + ∑ j ∈ univ.erase i, (-↑(ec b 0 0) * mon (mrk x s i) (me (el b 0) 0) * (↑(Tw x i) * ph (bv b) (x i - x j))).re = 0
  · have := defect x s i i v1 v4 v5 0
    --> this : ↑(dc (bv b) 0 0) * bm x s i i (bv b) + ↑(dc (bv b) 0 1) = TM x i (bv b) * un (x i - x i) ^ (-ch (bv b))
    simp only [bm_self, sub_self, un_zero, one_zpow, mul_one, TM] at this
    --> this : ↑(dc (bv b) 0 0) * mrk x s i (bv b) + ↑(dc (bv b) 0 1) = ↑(Tw x i) * ∑ j ∈ univ.erase i, ph (bv b) (x i - x j)
    rw [← Complex.re_sum, ← mul_sum, ← mul_sum, ← this]
    --> ⊢ G x s i i b 0 0 + (… * (↑(dc (bv b) 0 0) * mrk x s i (bv b) + ↑(dc (bv b) 0 1))).re = 0
    simp only [G, GS, ns, t, TV, tc, tn, sel, if_true, if_false, Nat.reduceEqDiff, val_self, sum_range_succ, sum_range_zero, dn, map_mul, map_one, ev_code, ev_pr _ v1, FR16]
    --> ⊢ 0 + ec b 0 0 * dc (bv b) 0 0 * (1 * 1) * (mon (mrk x s i) (me (el b 0) 0) * mrk x s i (bv b) * 1).re + ec b 0 0 * dc (bv b) 0 1 * (1 * 1) * (mon (mrk x s i) (me (el b 0) 0) * 1 * 1).re + ec b 0 0 * dc (bv b) 0 2 * (FR (x i - x i) (eu b 0 0) * 1) * 0 + … = 0
    simp; ring
  --> ⊢ ∀ x_1 ∈ univ.erase i, G x s i x_1 b 0 0 / ww ‖x i - x x_1‖ = (-↑(ec b 0 0) * mon (mrk x s i) (me (el b 0) 0) * (↑(Tw x i) * ph (bv b) (x i - x x_1))).re
  · intro j hj
    --> j : Fin N;  hj : j ∈ univ.erase i
    --> ⊢ G x s i j b 0 0 / ww ‖x i - x j‖ = (… * (↑(Tw x i) * ph (bv b) (x i - x j))).re
    rw [div_eq_iff (ww_pos _).ne']
    --> ⊢ G x s i j b 0 0 = … * ww ‖x i - x j‖
    simp only [G, GS, ns, t, TV, tc, tn, sel, if_true, if_false, Nat.reduceEqDiff, val_ne x s i j (ne_of_mem_erase hj).symm, sum_range_succ, sum_range_zero, dn, map_mul, map_one, ev_code, FR1 h1, FR0 (lf9 _ v1).1, e, bm_mon, q, ph_v v1]
    simp [ev_pr, dc]; ring

def del (i k : Fin N) (u : ℕ) : ℂ := Tw x k * ∑ l ∈ univ.erase k, dl i k l * ph u (x k - x l)
lemma del_self (u) : del x i i u = TM x i u := by
  unfold del TM; congr 1; /-> ⊢ ∑ l ∈ univ.erase i, dl i i l * ph u (x i - x l) = ∑ j ∈ univ.erase i, ph u (x i - x j) -/ exact sum_congr rfl fun l hl => by simp [dl, ne_of_mem_erase hl]
lemma del_ne (h : i ≠ j) (u) : del x i j u = -(Tw x j * ph u (x j - x i)) := by
  simp [del, dl, h.symm, h]
lemma HD.mon {m t} (h4 : me m t 4 = 0) (h5 : me m t 5 = 0) :
    HD i (fun x => mon (mrk x 0 j) (me m t)) fun x => SD m t (mrk x 0 j) (del x i j) := by
  have a (v) (h : v < 16) := HD.sum (univ.erase j) fun l _ => HD.ph i j l (lf9 v h).2.2.1
  --> a : ∀ v < 16, HD i (fun x => ∑ k ∈ univ.erase j, W.ph v (x j - x k)) fun x => ∑ k ∈ univ.erase j, dl i j k * (↑(ds v) * W.ph (dv v) (x j - x k))
  simp only [mul_left_comm (dl _ _ _), ← mul_sum] at a
  --> a : ∀ v < 16, HD i … fun x => ↑(ds v) * ∑ i_1 ∈ univ.erase j, dl i j i_1 * W.ph (dv v) (x j - x i_1)
  have e (x : Cf N) : (1 + ∑ l ∈ univ.erase j, W.ph 0 (x j - x l))⁻¹ = Tw x j := by simp [Tw, ph0]
  have T := ((HD.const 1).add (a 0 (by simp))).inv fun x h => (Tw_pos x j).ne (by have := e x; rw [h, inv_zero] at this; /-> x : Cf N;  h : 1 + ∑ k ∈ univ.erase j, W.ph 0 (x j - x k) = 0;  this : 0 = ↑(Tw x j)  ⊢ 0 = Tw x j -/ exact_mod_cast this)
  --> T : HD i (fun x => (1 + ∑ k ∈ univ.erase j, W.ph 0 (x j - x k))⁻¹) fun x => -(0 + ↑(ds 0) * ∑ i_1 ∈ univ.erase j, dl i j i_1 * W.ph (dv 0) (x j - x i_1)) * (1 + ∑ k ∈ univ.erase j, W.ph 0 (x j - x k))⁻¹ ^ 2
  simp only [e, lf8.1] at T
  --> T : HD i (fun x => ↑(Tw x j)) fun x => -(0 + ↑(ds 0) * ∑ x_1 ∈ univ.erase j, dl i j x_1 * W.ph 7 (x j - x x_1)) * ↑(Tw x j) ^ 2
  refine (HD.mono (range 16) (me m t) (f := fun v x => mrk x 0 j v) (a := fun v x => if v = 4 ∨ v = 5 then 0 else dz v * del x i j (dv v) - ds 0 * del x i j 7 * mrk x 0 j v) fun v hv => ?_).congr fun x => ?_
  --> v : ℕ;  hv : v ∈ range 16
  --> ⊢ HD i (fun x => mrk x 0 j v) fun x => if v = 4 ∨ v = 5 then 0 else ↑(dz v) * del x i j (dv v) - ↑(ds 0) * del x i j 7 * mrk x 0 j v
  · by_cases k : v = 4 ∨ v = 5
    --> k : v = 4 ∨ v = 5
    · rcases k with rfl | rfl <;> simpa [mrk] using HD.const 0
    --> k : ¬(v = 4 ∨ v = 5)
    rw [not_or] at k
    --> k : ¬v = 4 ∧ ¬v = 5
    simp only [k, or_self, if_false, mrk, dz]
    --> ⊢ HD i (fun x => if v = 0 then ↑(Tw x j) else TM x j v) fun x => ↑(if v = 0 then 0 else ds v) * del x i j (dv v) - ↑(ds 0) * del x i j 7 * if v = 0 then ↑(Tw x j) else TM x j v
    split_ifs
    --> h✝ : v = 0
    --> ⊢ HD i (fun x => ↑(Tw x j)) fun x => ↑0 * del x i j (dv v) - ↑(ds 0) * del x i j 7 * ↑(Tw x j)
    · exact T.congr fun x => by simp only [del]; push_cast; /-> x : Cf N  ⊢ -(0 + ↑(ds 0) * ∑ x_1 ∈ univ.erase j, dl i j x_1 * W.ph 7 (x j - x x_1)) * ↑(Tw x j) ^ 2 = 0 * (↑(Tw x j) * ∑ l ∈ univ.erase j, dl i j l * W.ph (dv v) (x j - x l)) - ↑(ds 0) * (↑(Tw x j) * ∑ l ∈ univ.erase j, dl i j l * W.ph 7 (x j - x l)) * ↑(Tw x j) -/ ring
    --> h✝ : ¬v = 0
    --> ⊢ HD i (fun x => TM x j v) fun x => ↑(ds v) * del x i j (dv v) - ↑(ds 0) * del x i j 7 * TM x j v
    · exact (T.mul (a v (mem_range.1 hv))).congr fun x => by simp only [del, TM]; /-> x : Cf N  ⊢ (long) -/ ring
  --> x : Cf N
  --> ⊢ ∑ k ∈ range 16, (↑(me m t k) * if k = 4 ∨ k = 5 then 0 else ↑(dz k) * del x i j (dv k) - ↑(ds 0) * del x i j 7 * mrk x 0 j k) * ∏ l ∈ range 16, mrk x 0 j l ^ (me m t l - if l = k then 1 else 0) = SD m t (mrk x 0 j) (del x i j)
  · unfold SD dg; push_cast; rw [mul_sum, sum_mul, sum_mul, ← sum_add_distrib]
    --> ⊢ … = ∑ x_1 ∈ range 16, (↑(me m t x_1) * ↑(dz x_1) * del x i j (dv x_1) * (ev (mrk x 0 j)) (dec m t x_1) + -↑(ds 0) * ↑(me m t x_1) * del x i j 7 * W.mon (mrk x 0 j) (me m t))
    refine sum_congr rfl fun v hv => ?_
    --> v : ℕ;  hv : v ∈ range 16
    --> ⊢ (↑(me m t v) * if v = 4 ∨ v = 5 then 0 else ↑(dz v) * del x i j (dv v) - ↑(ds 0) * del x i j 7 * mrk x 0 j v) * ∏ l ∈ range 16, mrk x 0 j l ^ (me m t l - if l = v then 1 else 0) = ↑(me m t v) * ↑(dz v) * del x i j (dv v) * (ev (mrk x 0 j)) (dec m t v) + -↑(ds 0) * ↑(me m t v) * del x i j 7 * W.mon (mrk x 0 j) (me m t)
    by_cases k : me m t v = 0
    --> k : me m t v = 0
    · simp [k]
    --> k : ¬me m t v = 0
    have : code m t = dec m t v * pr v := by
      rw [code, dec, ← prod_erase_mul _ _ hv, ← prod_erase_mul _ _ hv, mul_assoc, if_pos rfl, pow_sub_one_mul k]
      --> ⊢ (∏ x ∈ (range 16).erase v, pr x ^ me m t x) * pr v ^ me m t v = (∏ x ∈ (range 16).erase v, pr x ^ (me m t x - if x = v then 1 else 0)) * pr v ^ me m t v
      congr 1; /-> ⊢ ∏ x ∈ (range 16).erase v, pr x ^ me m t x = ∏ x ∈ (range 16).erase v, … -/ exact prod_congr rfl fun l hl => by simp [ne_of_mem_erase hl]
    rw [if_neg (by rintro (rfl | rfl) <;> contradiction), ← ev_code, this, map_mul, ev_pr _ (mem_range.1 hv), ev_dec, W.mon]; /-> ⊢ ↑(me m t v) * (↑(dz v) * del x i j (dv v) - ↑(ds 0) * del x i j 7 * mrk x 0 j v) * … = … * ∏ v_1 ∈ range 16, mrk x 0 j v_1 ^ (me m t v_1 - if v_1 = v then 1 else 0) + … * ((∏ v_1 ∈ range 16, mrk x 0 j v_1 ^ (me m t v_1 - if v_1 = v then 1 else 0)) * mrk x 0 j v) -/ ring
lemma bm_rot {m t} (h4 : me m t 4 = 0) (h5 : me m t 5 = 0) (v) (h : me m t v ≠ 0) : bm x s i j v = mrk x 0 i v * un (x i - x j) ^ (-ch v) := by
  have : v ≠ 4 ∧ v ≠ 5 := by constructor <;> rintro rfl <;> contradiction
  simp only [bm, mrk, this, if_false]
lemma SD_rot {m t} (h4 : me m t 4 = 0) (h5 : me m t 5 = 0) {δ δ' : ℕ → ℂ} (h : ∀ v < 16, v = 0 ∨ me m t v ≠ 0 → δ' (dv v) = δ (dv v) * un (x i - x j) ^ (1 - ch v)) :
    mon (bm x s i j) (me m t) = mon (mrk x 0 i) (me m t) * un (x i - x j) ^ (-QQ m t) ∧
    SD m t (bm x s i j) δ' = SD m t (mrk x 0 i) δ * (un (x i - x j) * un (x i - x j) ^ (-QQ m t)) := by
  have a := mon_rot _ fun v _ => bm_rot x s i j h4 h5 v
  --> a : mon (bm x s i j) (me m t) = mon (mrk x 0 i) (me m t) * un (x i - x j) ^ (-∑ v ∈ range 16, ↑(me m t v) * ch v)
  have b := h 0 (by simp) (by simp)
  --> b : δ' (dv 0) = δ (dv 0) * un (x i - x j) ^ (1 - ch 0)
  rw [QQ_eq] at a; rw [lf8.1, ch0, sub_zero, zpow_one] at b
  --> a : mon (bm x s i j) (me m t) = mon (mrk x 0 i) (me m t) * un (x i - x j) ^ (-QQ m t)
  --> b : δ' 7 = δ 7 * un (x i - x j)
  refine ⟨a, ?_⟩
  --> ⊢ SD m t (bm x s i j) δ' = SD m t (mrk x 0 i) δ * (un (x i - x j) * un (x i - x j) ^ (-QQ m t))
  rw [SD, SD, add_mul, sum_mul, a, b]; refine congrArg₂ _ (sum_congr rfl fun v hv => ?_) (by ring)
  --> v : ℕ;  hv : v ∈ range 16
  --> ⊢ ↑(me m t v) * ↑(dz v) * δ' (dv v) * (ev (bm x s i j)) (dec m t v) = ↑(me m t v) * ↑(dz v) * δ (dv v) * (ev (mrk x 0 i)) (dec m t v) * …
  by_cases k : me m t v = 0
  --> k : me m t v = 0
  · simp [k]
  --> k : ¬me m t v = 0
  have this (l) : ((me m t l - if l = v then 1 else 0 : ℕ) : ℤ) = me m t l - if l = v then 1 else 0 := by
    split_ifs with e
    --> e : l = v  ⊢ ↑(me m t l - 1) = ↑(me m t l) - 1
    · subst e; /-> hv : l ∈ range 16;  k : ¬me m t l = 0 -/ omega
    --> e : ¬l = v  ⊢ ↑(me m t l - 0) = ↑(me m t l) - 0
    · simp
  rw [h v (mem_range.1 hv) (.inr k), ev_dec, ev_dec, mon_rot _ fun l _ e => bm_rot x s i j h4 h5 l (by omega)]
  --> ⊢ ↑(me m t v) * ↑(dz v) * (δ (dv v) * un (x i - x j) ^ (1 - ch v)) * ((mon (mrk x 0 i) fun v_1 => me m t v_1 - if v_1 = v then 1 else 0) * un (x i - x j) ^ (-∑ v_1 ∈ range 16, ↑(me m t v_1 - if v_1 = v then 1 else 0) * ch v_1)) = (↑(me m t v) * ↑(dz v) * δ (dv v) * mon (mrk x 0 i) fun v_1 => me m t v_1 - if v_1 = v then 1 else 0) * …
  simp only [this, sub_mul, sum_sub_distrib, QQ_eq, ite_mul, one_mul, zero_mul, sum_ite_eq', hv, if_true, zpow_neg, zpow_sub₀ (un_ne _), zpow_one]
  --> ⊢ ↑(me m t v) * ↑(dz v) * (δ (dv v) * (un (x i - x j) / un (x i - x j) ^ ch v)) * (… * (un (x i - x j) ^ QQ m t / un (x i - x j) ^ ch v)⁻¹) = … * (un (x i - x j) * (un (x i - x j) ^ QQ m t)⁻¹)
  have := un_ne (x i - x j); /-> this : un (x i - x j) ≠ 0 -/ field_simp
def FF (b : ℕ) (x : Cf N) : ℂ := (-1) ^ (-QQ (el b 0) 1) * (mon (mrk x 0 i) (me (el b 0) 0) * mon (mrk x 0 j) (me (el b 0) 1) * ph (eu b 0 0) (x i - x j))
lemma grp4' {b} (hb : b < nB) (t : bt b = 4) (ne : i ≠ j) : ∃ D, HD i (FF i j b) D ∧ ∀ x s : Cf N, x.Injective →
    G x s i j b 0 0 / ww ‖x i - x j‖ = (D x + conj (s i) / 16 * FF i j b x).re := by
  obtain ⟨-, h⟩ := (lf14 b hb).resolve_left (not_not.2 t)
  --> h : stein (el b 0) (eu b 0 0) = 0
  simp only [stein, Nat.add_eq_zero_iff, sum_eq_zero_iff, ite01, mem_range] at h
  --> h : (((isf (eu b 0 0) 1 (QN (el b 0) 0 + QN (el b 0) 1 + 1) (QP (el b 0) 0 + QP (el b 0) 1) = 0 ∧ isf (eu b 0 0 + 1) 1 (QN (el b 0) 0 + QN (el b 0) 1) (QP (el b 0) 0 + QP (el b 0) 1) = 0) ∧ isd (eu b 0 0) (eu b 0 0 + 1) 1 = 0) ∧ ∀ i < 2, me (el b 0) i 4 = 0 ∧ me (el b 0) i 5 = 0) ∧ ∀ i < 16, me (el b 0) 0 i = 0 ∨ dv i < 16 ∧ dv i ≠ 0 ∧ dv i ≠ 4 ∧ dv i ≠ 5
  obtain ⟨⟨⟨⟨f1, f2⟩, f3⟩, f4⟩, f5⟩ := h
  --> f5 : ∀ i < 16, me (el b 0) 0 i = 0 ∨ dv i < 16 ∧ dv i ≠ 0 ∧ dv i ≠ 4 ∧ dv i ≠ 5
  --> f4 : ∀ i < 2, me (el b 0) i 4 = 0 ∧ me (el b 0) i 5 = 0;  f3 : isd (eu b 0 0) (eu b 0 0 + 1) 1 = 0
  --> f1 : isf (eu b 0 0) 1 (QN (el b 0) 0 + QN (el b 0) 1 + 1) (QP (el b 0) 0 + QP (el b 0) 1) = 0
  --> f2 : isf (eu b 0 0 + 1) 1 (QN (el b 0) 0 + QN (el b 0) 1) (QP (el b 0) 0 + QP (el b 0) 1) = 0
  obtain ⟨a4, a5⟩ := f4 0 (by simp)
  --> a4 : me (el b 0) 0 4 = 0;  a5 : me (el b 0) 0 5 = 0
  obtain ⟨b4, b5⟩ := f4 1 (by simp)
  --> b4 : me (el b 0) 1 4 = 0;  b5 : me (el b 0) 1 5 = 0
  refine ⟨_, (HD.const _).mul (((HD.mon i i a4 a5).mul (HD.mon i j b4 b5)).mul (HD.ph i i j f3)), fun x s hx => ?_⟩
  --> x s : Cf N;  hx : Function.Injective x  ⊢ (long)
  obtain ⟨r1, r2⟩ := SD_rot x s i j a4 a5 (δ := del x i i) (δ' := bm x s i j) fun v hv k => by
    --> v : ℕ;  hv : v < 16;  k : v = 0 ∨ me (el b 0) 0 v ≠ 0
    --> ⊢ bm x s i j (dv v) = del x i i (dv v) * un (x i - x j) ^ (1 - ch v)
    have : dv v < 16 ∧ dv v ≠ 0 ∧ dv v ≠ 4 ∧ dv v ≠ 5 := k.elim (fun e => by simp [e, lf8.1]) (f5 v hv).resolve_left
    simp only [bm, mrk, this, if_false, del_self]; congr 2
    --> ⊢ -ch (dv v) = 1 - ch v
    have := lf16.2 v hv; unfold ch; /-> this : 16 ≤ dv v ∨ qp (dv v) + qp (cj v) + 1 = qp (cj (dv v)) + qp v  ⊢ -(↑(qp (dv v)) - ↑(qp (cj (dv v)))) = 1 - (↑(qp v) - ↑(qp (cj v))) -/ omega
  --> r1 : mon (bm x s i j) (me (el b 0) 0) = mon (mrk x 0 i) (me (el b 0) 0) * un (x i - x j) ^ (-QQ (el b 0) 0)
  --> r2 : SD (el b 0) 0 (bm x s i j) (bm x s i j) = SD (el b 0) 0 (mrk x 0 i) (del x i i) * (un (x i - x j) * un (x i - x j) ^ (-QQ (el b 0) 0))
  --> ⊢ (long)
  obtain ⟨r3, r4⟩ := SD_rot x s j i b4 b5 (δ := del x i j) (δ' := fun u => -(Tw x j * FR (x i - x j) u)) fun v hv _ => by
    --> v : ℕ;  hv : v < 16;  x✝ : v = 0 ∨ me (el b 0) 1 v ≠ 0
    --> ⊢ -(↑(Tw x j) * ↑(FR (x i - x j) (dv v))) = del x i j (dv v) * un (x j - x i) ^ (1 - ch v)
    rw [del_ne x i j ne, FR0 (lf9 v hv).2.1, isf_ph (lf9 v hv).2.1, norm_sub_rev, show (qp v - (qp (cj v) + 1 : ℕ) : ℤ) = -(1 - ch v) by unfold ch; /-> ⊢ ↑(qp v) - ↑(qp (cj v) + 1) = -(1 - (↑(qp v) - ↑(qp (cj v)))) -/ omega]
    --> ⊢ -(↑(Tw x j) * ↑(rf (dv v) ‖x j - x i‖)) = -(↑(Tw x j) * (un (x j - x i) ^ (-(1 - ch v)) * ↑(rf (dv v) ‖x j - x i‖))) * un (x j - x i) ^ (1 - ch v)
    linear_combination (Tw x j * rf (dv v) ‖x j - x i‖ : ℂ) * unun (x j - x i) (1 - ch v)
  --> r3 : mon (bm x s j i) (me (el b 0) 1) = mon (mrk x 0 j) (me (el b 0) 1) * un (x j - x i) ^ (-QQ (el b 0) 1)
  --> r4 : (SD (el b 0) 1 (bm x s j i) fun u => -(↑(Tw x j) * ↑(FR (x i - x j) u))) = SD (el b 0) 1 (mrk x 0 j) (del x i j) * (un (x j - x i) * un (x j - x i) ^ (-QQ (el b 0) 1))
  --> ⊢ (long)
  have e : G x s i j b 0 0 = ((SD (el b 0) 0 (bm x s i j) (bm x s i j) * mon (bm x s j i) (me (el b 0) 1) * FR (x i - x j) (eu b 0 0)) +
      SD (el b 0) 1 (bm x s j i) (fun u => -(Tw x j * FR (x i - x j) u)) * -mon (bm x s i j) (me (el b 0) 0) * FR (x i - x j) (eu b 0 0) +
      YY x s i j b 0 * (bm x s i j 5 / 16 * FR (x i - x j) (eu b 0 0) + FR (x i - x j) (eu b 0 0 + 1))).re := by
    have k (s) : t4 (el b 0) (eu b 0 0) s 0 = 0 := by simp [t4, sel]
    simp only [G, GS, ns, t, TV, tc, tn, if_true, if_false, Nat.reduceEqDiff, k, val_ne x s i j ne, ← Complex.re_ofReal_mul, ← Complex.re_sum]
    --> ⊢ (∑ i_1 ∈ range 36, ↑(c4 (el b 0) i_1 * (FR (x i - x j) (t4 (el b 0) (eu b 0 0) i_1 3) * FR (x i - x j) (t4 (el b 0) (eu b 0 0) i_1 4))) * ((ev (bm x s i j)) (t4 (el b 0) (eu b 0 0) i_1 1) * (ev (bm x s j i)) (t4 (el b 0) (eu b 0 0) i_1 2))).re = …
    congr 1
    --> ⊢ ∑ i_1 ∈ range 36, … = … + …
    rw [sum_range_add _ 32 4, sum_range_add _ 16 16]
    simp only [SD, add_mul, sum_mul]
    have z (a b c a' b' d e f : ℂ) (h1 : a = a') (h2 : b = b') (h3 : c = d + e + f) : a + b + c = a' + d + (b' + e) + f := by rw [h1, h2, h3]; /-> ⊢ a' + b' + (d + e + f) = a' + d + (b' + e) + f -/ ring
    apply z
    --> ⊢ ∑ x_1 ∈ range 16, ↑(c4 (el b 0) x_1 * (FR (x i - x j) (t4 (el b 0) (eu b 0 0) x_1 3) * FR (x i - x j) (t4 (el b 0) (eu b 0 0) x_1 4))) * ((ev (bm x s i j)) (t4 (el b 0) (eu b 0 0) x_1 1) * (ev (bm x s j i)) (t4 (el b 0) (eu b 0 0) x_1 2)) = ∑ i_1 ∈ range 16, ↑(me (el b 0) 0 i_1) * ↑(dz i_1) * bm x s i j (dv i_1) * (ev (bm x s i j)) (dec (el b 0) 0 i_1) * mon (bm x s j i) (me (el b 0) 1) * ↑(FR (x i - x j) (eu b 0 0))
    · refine sum_congr rfl fun v hv => ?_
      --> v : ℕ;  hv : v ∈ range 16
      --> ⊢ ↑(c4 (el b 0) v * (FR (x i - x j) (t4 (el b 0) (eu b 0 0) v 3) * FR (x i - x j) (t4 (el b 0) (eu b 0 0) v 4))) * ((ev (bm x s i j)) (t4 (el b 0) (eu b 0 0) v 1) * (ev (bm x s j i)) (t4 (el b 0) (eu b 0 0) v 2)) = ↑(me (el b 0) 0 v) * ↑(dz v) * bm x s i j (dv v) * (ev (bm x s i j)) (dec (el b 0) 0 v) * mon (bm x s j i) (me (el b 0) 1) * ↑(FR (x i - x j) (eu b 0 0))
      rw [mem_range] at hv
      --> hv : v < 16
      rcases f5 v hv with k | k
      --> k : me (el b 0) 0 v = 0
      · simp [c4, hv, k]
      --> k : dv v < 16 ∧ dv v ≠ 0 ∧ dv v ≠ 4 ∧ dv v ≠ 5
      · simp [c4, t4, sel, hv, ev_code, ev_pr _ k.1]; /-> ⊢ ↑(me (el b 0) 0 v) * ↑(dz v) * ↑(FR (x i - x j) (eu b 0 0)) * (… * bm x s i j (dv v) * mon (bm x s j i) (me (el b 0) 1)) = ↑(me (el b 0) 0 v) * ↑(dz v) * bm x s i j (dv v) * (ev (bm x s i j)) (dec (el b 0) 0 v) * mon (bm x s j i) (me (el b 0) 1) * ↑(FR (x i - x j) (eu b 0 0)) -/ ring
    · refine sum_congr rfl fun v hv => ?_
      --> v : ℕ;  hv : v ∈ range 16  ⊢ (long)
      rw [mem_range] at hv
      --> hv : v < 16  ⊢ (long)
      simp [c4, t4, sel, show 16 + v < 32 by omega, ev_code, ev_pr]; /-> ⊢ ↑(me (el b 0) 1 v) * ↑(dz v) * (↑(FR (x i - x j) (eu b 0 0)) * ↑(FR (x i - x j) (dv v))) * (mon (bm x s i j) (me (el b 0) 0) * ((ev (bm x s j i)) (dec (el b 0) 1 v) * ↑(Tw x j))) = ↑(me (el b 0) 1 v) * ↑(dz v) * (↑(Tw x j) * ↑(FR (x i - x j) (dv v))) * (ev (bm x s j i)) (dec (el b 0) 1 v) * mon (bm x s i j) (me (el b 0) 0) * ↑(FR (x i - x j) (eu b 0 0)) -/ ring
    · simp [sum_range_succ, c4, t4, sel, ev_code, ev_pr, YY]; ring
  rw [div_eq_iff (ww_pos _).ne', e, ← Complex.re_mul_ofReal]; congr 1
  have q := lf16.1
  --> q : qp 4 = qp 5 + 1  ⊢ (long)
  rw [YY, r1, r2, r3, r4, FR1 f1, FR1 f2, FF, isf_ph f1, isf_ph f2, ← neg_sub (x i) (x j), un_neg (sub_ne_zero.2 (hx.ne ne)), mul_zpow, bm,
    show -ch 5 = 1 by simp [ch, cj, q], show mrk x s i 5 = conj (s i) from rfl, show dl i i j = 1 by simp [dl, ne.symm]]
  generalize (-1 : ℂ) ^ (-QQ (el b 0) 1) = σ
  --> σ : ℂ  ⊢ (long)
  have := un_ne (x i - x j)
  --> this : un (x i - x j) ≠ 0  ⊢ (long)
  push_cast
  simp only [QQ, zpow_neg, zpow_sub₀ this, zpow_add₀ this, zpow_natCast, zpow_one]
  field_simp; ring
lemma grp4 (b) (hb : b + 2 < nB) : ∃ F D : Fin N → Cf N → ℂ, (∀ i, HD i (F i) (D i)) ∧ ∀ x s : Cf N, x.Injective →
    (if bt (b + 2) < 2 then 0 else ∑ p ∈ range (bn (b + 2)), ∑ q ∈ range (bn (b + 2)), tot x s (b + 2) p q) = ∑ i, (D i x + conj (s i) / 16 * F i x).re := by
  rcases (lf10 _ hb).2.2.2.resolve_left (by omega) with t | t
  --> t : bt (b + 2) < 3
  · refine ⟨_, _, fun i => HD.const 0, fun x s _ => ?_⟩
    --> x s : Cf N;  x✝ : Function.Injective x  ⊢ … = ∑ i, (0 + (starRingEnd ℂ) (s i) / 16 * 0).re
    split_ifs
    --> h✝ : bt (b + 2) < 2  ⊢ 0 = ∑ i, (0 + (starRingEnd ℂ) (s i) / 16 * 0).re
    · simp
    --> h✝ : ¬bt (b + 2) < 2
    --> ⊢ ∑ p ∈ range (bn (b + 2)), ∑ q ∈ range (bn (b + 2)), tot x s (b + 2) p q = ∑ i, (0 + (starRingEnd ℂ) (s i) / 16 * 0).re
    have t : bt (b + 2) = 2 := by omega
    simp [((lf12 _ hb).resolve_left (not_not.2 t)).1, grp2 x s hb t]
  --> t : bt (b + 2) = 4
  choose! D h1 h2 using fun (i j : Fin N) (h : j ∈ univ.erase i) => grp4' i j hb t (ne_of_mem_erase h).symm
  --> D : Fin N → Fin N → Cf N → ℂ;  h1 : ∀ (i j : Fin N), j ∈ univ.erase i → HD i (FF i j (b + 2)) (D i j)
  --> h2 : ∀ (i j : Fin N), j ∈ univ.erase i → ∀ (x s : Cf N), Function.Injective x → G x s i j (b + 2) 0 0 / ww ‖x i - x j‖ = (D i j x + (starRingEnd ℂ) (s i) / 16 * FF i j (b + 2) x).re
  refine ⟨_, _, fun i => HD.sum _ (h1 i), fun x s hx => ?_⟩
  --> x s : Cf N;  hx : Function.Injective x
  --> ⊢ … = ∑ i, (∑ k ∈ univ.erase i, D i k x + (starRingEnd ℂ) (s i) / 16 * ∑ k ∈ univ.erase i, FF i k (b + 2) x).re
  rw [if_neg (by omega), ((lf14 _ hb).resolve_left (not_not.2 t)).1, sum_range_one, sum_range_one, tot_eq]
  --> ⊢ ∑ i, (G x s i i (b + 2) 0 0 + ∑ j ∈ univ.erase i, G x s i j (b + 2) 0 0 / ww ‖x i - x j‖) = …
  congr! 1 with i
  --> i : Fin N;  a✝ : i ∈ univ  ⊢ G x s i i (b + 2) 0 0 + … = …
  have k (m u s) : t4 m u s 0 = 0 := by simp [t4, sel]
  rw [show G x s i i (b + 2) 0 0 = 0 by simp [G, GS, tn, t, k, val_self], zero_add, mul_sum, ← sum_add_distrib, Complex.re_sum]
  --> ⊢ … = ∑ i_1 ∈ univ.erase i, (D i i_1 x + (starRingEnd ℂ) (s i) / 16 * FF i i_1 (b + 2) x).re
  exact sum_congr rfl fun j hj => h2 i j hj x s hx
end W
end
noncomputable section
namespace W
open MeasureTheory Finset Filter Topology ComplexConjugate
open scoped Real
set_option maxHeartbeats 1000000
open Numerics
open Complex (I)
variable [HNL] {N : ℕ}
lemma FT.conj' {h κ} (H : FT h κ) : FT (fun k => conj (h (-k))) fun z => conj (κ z) := by
  refine ⟨Complex.conjLIE.toContinuousLinearEquiv.toContinuousLinearMap.integrable_comp H.1.comp_neg, fun z => ?_⟩
  --> z : ℂ
  --> ⊢ (fun z => (starRingEnd ℂ) (κ z)) z = ∫ (k : ℂ), (fun k => (starRingEnd ℂ) (h (-k))) k * ee k z
  beta_reduce; rw [H.2, ← integral_conj, ← integral_neg_eq_self]
  --> ⊢ ∫ (x : ℂ), (starRingEnd ℂ) (h (-x) * ee (-x) z) = ∫ (k : ℂ), (starRingEnd ℂ) (h (-k)) * ee k z
  congr 1; ext k; rw [map_mul]; congr 1; simp [ee, ← Complex.exp_conj, map_ofNat]; /-> k : ℂ  ⊢ Complex.exp (-I / 32 * (-((starRingEnd ℂ) k * z) + -(k * (starRingEnd ℂ) z))) = Complex.exp (I / 32 * (k * (starRingEnd ℂ) z + (starRingEnd ℂ) k * z)) -/ ring_nf
lemma FT_ab {s : ℝ} (h : 0 < s) {a b : ℕ} (e : b = 0 ∨ a = 0) :
    FT (fun k => ((1 / (32 * π) * (1 / (32 * s)) ^ (a + b + 1) : ℝ) * (-I) ^ (a + b)) * (k ^ a * conj k ^ b * gs (1 / (1024 * s)) k)) (fun z => z ^ a * conj z ^ b * gs s z) ∧
    ∫ z, z ^ a * conj z ^ b * gs s z = if a + b = 0 then (π / s : ℂ) else 0 := by
  have k (l : ℕ) : ∫ z, z ^ l * gs s z = if l = 0 then (π / s : ℂ) else 0 := by simpa [ee, zero_pow_eq] using hecke h 0 l
  rcases e with rfl | rfl
  --> ⊢ (FT (fun k => ↑(1 / (32 * π) * (1 / (32 * s)) ^ (a + 0 + 1)) * (-I) ^ (a + 0) * (k ^ a * (starRingEnd ℂ) k ^ 0 * ↑(gs (1 / (1024 * s)) k))) fun z => z ^ a * (starRingEnd ℂ) z ^ 0 * ↑(gs s z)) ∧ ∫ (z : ℂ), z ^ a * (starRingEnd ℂ) z ^ 0 * ↑(gs s z) = if a + 0 = 0 then ↑π / ↑s else 0
  · exact ⟨by simpa using FT_atom h a, by simp [k]⟩
  --> ⊢ (FT (fun k => ↑(1 / (32 * π) * (1 / (32 * s)) ^ (0 + b + 1)) * (-I) ^ (0 + b) * (k ^ 0 * (starRingEnd ℂ) k ^ b * ↑(gs (1 / (1024 * s)) k))) fun z => z ^ 0 * (starRingEnd ℂ) z ^ b * ↑(gs s z)) ∧ ∫ (z : ℂ), z ^ 0 * (starRingEnd ℂ) z ^ b * ↑(gs s z) = if 0 + b = 0 then ↑π / ↑s else 0
  constructor
  --> ⊢ FT (fun k => ↑(1 / (32 * π) * (1 / (32 * s)) ^ (0 + b + 1)) * (-I) ^ (0 + b) * (k ^ 0 * (starRingEnd ℂ) k ^ b * ↑(gs (1 / (1024 * s)) k))) fun z => z ^ 0 * (starRingEnd ℂ) z ^ b * ↑(gs s z)
  · convert (FT_atom h b).conj' using 2
    --> x✝ : ℂ
    --> ⊢ … * (x✝ ^ 0 * (starRingEnd ℂ) x✝ ^ b * ↑(gs (1 / (1024 * s)) x✝)) = (starRingEnd ℂ) (↑(1 / (32 * π) * (1 / (32 * s)) ^ (b + 1)) * (-I) ^ b * ((-x✝) ^ b * ↑(gs (1 / (1024 * s)) (-x✝))))
    · simp [map_ofNat, neg_pow I, neg_pow (conj _)]; ring_nf; /-> ⊢ (↑π)⁻¹ * (↑s)⁻¹ * (↑s)⁻¹ ^ b * I ^ b * (starRingEnd ℂ) x✝ ^ b * ↑(gs (s⁻¹ * (1 / 1024)) x✝) * (-1) ^ b * (1 / 32) ^ b * (1 / 1024) = (↑π)⁻¹ * (↑s)⁻¹ * (↑s)⁻¹ ^ b * I ^ b * (starRingEnd ℂ) x✝ ^ b * ↑(gs (s⁻¹ * (1 / 1024)) x✝) * (-1) ^ (b * 3) * (1 / 32) ^ b * (1 / 1024) -/ norm_num [pow_mul']
    --> x✝ : ℂ  ⊢ x✝ ^ 0 * (starRingEnd ℂ) x✝ ^ b * ↑(gs s x✝) = (starRingEnd ℂ) (x✝ ^ b * ↑(gs s x✝))
    · simp
  --> ⊢ ∫ (z : ℂ), z ^ 0 * (starRingEnd ℂ) z ^ b * ↑(gs s z) = if 0 + b = 0 then ↑π / ↑s else 0
  · simpa [← integral_conj, apply_ite conj] using congrArg conj (k b)
def KK (a b : ℕ) (z : ℂ) : ℂ := (-1) ^ (LP 1 b a - LP 1 a b) * ec 1 a b * ph (eu 1 a b) z
def HH (a b : ℕ) (k : ℂ) : ℂ := (gs shift k / (32 * π) * ec 1 a b * (-I * un k) ^ (LP 1 a b - LP 1 b a : ℤ)) * fld (eu 1 a b + 1) ‖k‖
lemma kern {a b} (ha : a < bn 1) (hb : b < bn 1) : FT (HH a b) (KK a b) ∧ Integrable (KK a b) ∧ KK a b 0 = K0 1 a b ∧ ρ * ∫ z, KK a b z = KI 1 a b := by
  obtain ⟨h1, h2, h3, h4⟩ := lf13 a ha b hb
  --> h1 : isf (eu 1 a b) 1 (LP 1 a b) (LP 1 b a) = 0;  h2 : isf (eu 1 a b + 1) 2 (LP 1 a b) (LP 1 b a) = 0
  --> h3 : same (eu 1 a b + 1) (eu 1 a b) = 0
  --> h4 : ∀ k < fl (eu 1 a b), aa (wa (fw (eu 1 a b) k)) = LP 1 a b - LP 1 b a ∧ ap (wa (fw (eu 1 a b) k)) = 0 ∧ 0 < al (wa (fw (eu 1 a b) k))
  unfold KK HH K0 KI ph fld
  generalize LP 1 a b = P at *; generalize LP 1 b a = M at *; generalize eu 1 a b = u at *; generalize ec 1 a b = c
  --> P M u : ℕ;  h3 : same (u + 1) u = 0;  h1 : isf u 1 P M = 0;  h2 : isf (u + 1) 2 P M = 0
  --> h4 : ∀ k < fl u, aa (wa (fw u k)) = P - M ∧ ap (wa (fw u k)) = 0 ∧ 0 < al (wa (fw u k));  c : ℝ
  --> ⊢ (long)
  have key (k) (hk : k ∈ range (fl u)) : FT (fun z => (gs shift z / (32 * π) * c * (-I * un z) ^ (P - M : ℤ)) * (fc (u + 1) k * (wc (fw (u + 1) k) * atom 0 (wl (fw (u + 1) k)) (wp (fw (u + 1) k)) (ws (fw (u + 1) k)) ‖z‖) : ℝ))
      (fun z => (-1) ^ (M - P) * c * (fc u k * atm (wa (fw u k)) z)) ∧ Integrable (atm (wa (fw u k))) ∧ atm (wa (fw u k)) 0 = (if P = M then 1 else 0) ∧
      ∫ z, atm (wa (fw u k)) z = if P = M then (π / al (wa (fw u k)) : ℂ) else 0 := by
    obtain ⟨e1, e2, e3⟩ := h4 k (mem_range.1 hk)
    --> e1 : aa (wa (fw u k)) = P - M;  e2 : ap (wa (fw u k)) = 0;  e3 : 0 < al (wa (fw u k))
    have e4 : ab (wa (fw u k)) = M - P := by have := (isf_iff h1).2 k hk; /-> this : wm (fw u k) = 1 ∧ aa (wa (fw u k)) + M = ab (wa (fw u k)) + P -/ omega
    have e : atm (wa (fw u k)) = fun z => z ^ (P - M) * conj z ^ (M - P) * gs (al (wa (fw u k))) z := by ext z; /-> z : ℂ  ⊢ atm (wa (fw u k)) z = z ^ (P - M) * (starRingEnd ℂ) z ^ (M - P) * ↑(gs (al (wa (fw u k))) z) -/ simp [atm, ba, gs, e1, e2, e4]
    simp only [e, wc, wl, wp, ws, ((isf_iff h2).2 k ((same_iff h3).1 ▸ hk)).1, (same_iff h3).2 k hk, e1, e2, e4, atom, der0, if_true, if_false, Nat.reduceEqDiff]
    generalize al (wa (fw u k)) = s at *
    --> s : ℝ;  e3 : 0 < s
    --> e : atm (wa (fw u k)) = fun z => z ^ (P - M) * (starRingEnd ℂ) z ^ (M - P) * ↑(gs s z)  ⊢ (long)
    obtain ⟨f1, f2⟩ := FT_ab e3 (a := P - M) (b := M - P) (by omega)
    --> f1 : FT (fun k => ↑(1 / (32 * π) * (1 / (32 * s)) ^ (P - M + (M - P) + 1)) * (-I) ^ (P - M + (M - P)) * (k ^ (P - M) * (starRingEnd ℂ) k ^ (M - P) * ↑(gs (1 / (1024 * s)) k))) fun z => z ^ (P - M) * (starRingEnd ℂ) z ^ (M - P) * ↑(gs s z)
    --> f2 : ∫ (z : ℂ), z ^ (P - M) * (starRingEnd ℂ) z ^ (M - P) * ↑(gs s z) = if P - M + (M - P) = 0 then ↑π / ↑s else 0
    --> ⊢ (long)
    have z : P - M + (M - P) = 0 ↔ P = M := by omega
    refine ⟨?_, pgs_intg e3 (P - M + (M - P)) (((continuous_pow _).mul (Complex.continuous_conj.pow _)).mul (by fun_prop)) (by simp [pow_add]), ?_, by simp only [f2, z]⟩
    --> ⊢ FT (fun z => … * ↑(fc u k * ((1 / (32 * s)) ^ (P - M + (M - P) + 1) * (‖z‖ ^ (P - M + (M - P)) * rexp (-(1 / (1024 * s) - shift) * ‖z‖ ^ 2 - ↑0 * Real.log (1 + be * ‖z‖ ^ 2)))))) fun z => (-1) ^ (M - P) * ↑c * (↑(fc u k) * (z ^ (P - M) * (starRingEnd ℂ) z ^ (M - P) * ↑(gs s z)))
    · have m {h κ} (H : FT h κ) (c : ℂ) : FT (fun k => c * h k) fun z => c * κ z := ⟨H.1.const_mul c, by simp [H.2, mul_assoc, integral_const_mul]⟩
      convert m f1 ((-1) ^ (M - P) * c * fc u k) using 2 with z z
      swap; /-> z : ℂ  ⊢ … = (-1) ^ (M - P) * ↑c * ↑(fc u k) * (z ^ (P - M) * (starRingEnd ℂ) z ^ (M - P) * ↑(gs s z)) -/ ring
      --> z : ℂ
      --> ⊢ … = (-1) ^ (M - P) * ↑c * ↑(fc u k) * (↑(1 / (32 * π) * (1 / (32 * s)) ^ (P - M + (M - P) + 1)) * (-I) ^ (P - M + (M - P)) * (… * ↑(gs (1 / (1024 * s)) z)))
      rw [polar, show (P - M : ℤ) = (P - M : ℕ) - (M - P : ℕ) by omega, mul_zpow, zpow_sub₀ (by simp), zpow_natCast, zpow_natCast, div_eq_mul_inv ((-I) ^ _), ← inv_pow,
        show (-I)⁻¹ = -1 * -I by simp, mul_pow, show gs (1 / (1024 * s)) z = gs shift z * Real.exp (-(1 / (1024 * s) - shift) * ‖z‖ ^ 2 - (0 : ℕ) * Real.log (1 + be * ‖z‖ ^ 2)) by
          simp only [gs, ← Real.exp_add]; congr 1; simp; /-> ⊢ -(s⁻¹ * 1024⁻¹ * ‖z‖ ^ 2) = -(shift * ‖z‖ ^ 2) + (shift - s⁻¹ * 1024⁻¹) * ‖z‖ ^ 2 -/ ring]
      --> ⊢ ↑(gs shift z) / (32 * ↑π) * ↑c * ((-I) ^ (P - M) * ((-1) ^ (M - P) * (-I) ^ (M - P)) * un z ^ (↑(P - M) - ↑(M - P))) * … = (-1) ^ (M - P) * ↑c * ↑(fc u k) * (… * (un z ^ (↑(P - M) - ↑(M - P)) * ↑‖z‖ ^ (P - M + (M - P)) * ↑(gs shift z * rexp (-(1 / (1024 * s) - shift) * ‖z‖ ^ 2 - ↑0 * Real.log (1 + be * ‖z‖ ^ 2)))))
      generalize Real.exp _ = E; generalize -I = J; push_cast; /-> E : ℝ;  J : ℂ  ⊢ ↑(gs shift z) / (32 * ↑π) * ↑c * (J ^ (P - M) * ((-1) ^ (M - P) * J ^ (M - P)) * un z ^ (↑(P - M) - ↑(M - P))) * (↑(fc u k) * ((1 / (32 * ↑s)) ^ (P - M + (M - P) + 1) * (↑‖z‖ ^ (P - M + (M - P)) * ↑E))) = (-1) ^ (M - P) * ↑c * ↑(fc u k) * (1 / (32 * ↑π) * (1 / (32 * ↑s)) ^ (P - M + (M - P) + 1) * J ^ (P - M + (M - P)) * (… * (↑(gs shift z) * ↑E))) -/ ring
    --> ⊢ 0 ^ (P - M) * (starRingEnd ℂ) 0 ^ (M - P) * ↑(gs s 0) = if P = M then 1 else 0
    · simp only [polar, norm_zero, Complex.ofReal_zero]; simp only [zero_pow_eq, z]; /-> ⊢ (un 0 ^ (↑(P - M) - ↑(M - P)) * if P = M then 1 else 0) * ↑(gs s 0) = if P = M then 1 else 0 -/ simp
  rw [(same_iff h3).1]
  have i (k hk) := (key k hk).2.1.const_mul (fc u k : ℂ)
  --> i : ∀ k ∈ range (fl u), Integrable (fun x => ↑(fc u k) * atm (wa (fw u k)) x) volume  ⊢ (long)
  refine ⟨?_, (integrable_finset_sum _ i).const_mul _, ?_, ?_⟩
  --> ⊢ FT (fun k => ↑(gs shift k) / (32 * ↑π) * ↑c * (-I * un k) ^ (↑P - ↑M) * ↑(∑ k_1 ∈ range (fl u), fc (u + 1) k_1 * (wc (fw (u + 1) k_1) * atom 0 (wl (fw (u + 1) k_1)) (wp (fw (u + 1) k_1)) (ws (fw (u + 1) k_1)) ‖k‖))) fun z => (-1) ^ (M - P) * ↑c * ∑ k ∈ range (fl u), ↑(fc u k) * atm (wa (fw u k)) z
  · simp only [Complex.ofReal_sum, mul_sum]
    --> ⊢ FT (fun k => ∑ i ∈ range (fl u), … * ↑(fc (u + 1) i * (wc (fw (u + 1) i) * atom 0 (wl (fw (u + 1) i)) (wp (fw (u + 1) i)) (ws (fw (u + 1) i)) ‖k‖))) fun z => ∑ i ∈ range (fl u), (-1) ^ (M - P) * ↑c * (↑(fc u i) * atm (wa (fw u i)) z)
    refine ⟨integrable_finset_sum _ fun k hk => (key k hk).1.1, fun z => ?_⟩
    --> z : ℂ
    --> ⊢ (fun z => …) z = ∫ (k : ℂ), (fun k => ∑ i ∈ range (fl u), ↑(gs shift k) / (32 * ↑π) * ↑c * (-I * un k) ^ (↑P - ↑M) * ↑(fc (u + 1) i * (wc (fw (u + 1) i) * atom 0 (wl (fw (u + 1) i)) (wp (fw (u + 1) i)) (ws (fw (u + 1) i)) ‖k‖))) k * ee k z
    simp only [sum_mul]
    --> ⊢ … = ∫ (k : ℂ), ∑ i ∈ range (fl u), … * ee k z
    rw [integral_finset_sum _ fun k hk => (key k hk).1.1.mul_bdd (c := 1) (Continuous.aestronglyMeasurable (by fun_prop)) (by simp)]
    --> ⊢ … = ∑ i ∈ range (fl u), ∫ (a : ℂ), ↑(gs shift a) / (32 * ↑π) * ↑c * (-I * un a) ^ (↑P - ↑M) * ↑(fc (u + 1) i * (wc (fw (u + 1) i) * atom 0 (wl (fw (u + 1) i)) (wp (fw (u + 1) i)) (ws (fw (u + 1) i)) ‖a‖)) * ee a z
    exact sum_congr rfl fun k hk => (key k hk).1.2 z
  --> ⊢ (-1) ^ (M - P) * ↑c * ∑ k ∈ range (fl u), ↑(fc u k) * atm (wa (fw u k)) 0 = ↑(if P = M then c * ∑ k ∈ range (fl u), fc u k else 0)
  · rw [sum_congr rfl fun k hk => by rw [(key k hk).2.2.1]]
    --> ⊢ ((-1) ^ (M - P) * ↑c * ∑ k ∈ range (fl u), ↑(fc u k) * if P = M then 1 else 0) = …
    split_ifs with e <;> simp [e]
  --> ⊢ ↑ρ * ∫ (z : ℂ), (-1) ^ (M - P) * ↑c * ∑ k ∈ range (fl u), ↑(fc u k) * atm (wa (fw u k)) z = ↑(if P = M then rho * c * ∑ k ∈ range (fl u), fc u k * (π / al (wa (fw u k))) else 0)
  · rw [integral_const_mul, integral_finset_sum _ i, sum_congr rfl fun k hk => by rw [integral_const_mul, (key k hk).2.2.2], show rho = ρ from rfl]
    --> ⊢ ↑ρ * ((-1) ^ (M - P) * ↑c * ∑ k ∈ range (fl u), ↑(fc u k) * if P = M then ↑π / ↑(al (wa (fw u k))) else 0) = ↑(if P = M then ρ * c * … else 0)
    split_ifs with e <;> simp [e, mul_assoc]
def Yf (x s : Cf N) (a : ℕ) (i : Fin N) : ℂ := mon (mrk x s i) (me (el 1 a) 0)
lemma LP_eq (a b) : (LP 1 a b - LP 1 b a : ℤ) = QQ (el 1 b) 0 - QQ (el 1 a) 0 := by unfold LP QQ; /-> ⊢ ↑(QN (el 1 a) 0 + QP (el 1 b) 0) - ↑(QN (el 1 b) 0 + QP (el 1 a) 0) = ↑(QP (el 1 b) 0) - ↑(QN (el 1 b) 0) - (↑(QP (el 1 a) 0) - ↑(QN (el 1 a) 0)) -/ omega
lemma grp3 (x s : Cf N) (hx : x.Injective) {a b} (ha : a < bn 1) (hb : b < bn 1) :
    tot x s 1 a b = -QM (KK a b) tiny x (Yf x s a) (Yf x s b) (Numerics.em 1 a) (Numerics.em 1 b) := by
  have t := lf8.2.2.2.2.2.2.1
  --> t : bt 1 = 3
  have f := (lf13 a ha b hb).1
  --> f : isf (eu 1 a b) 1 (LP 1 a b) (LP 1 b a) = 0
  obtain ⟨-, -, k0, k1⟩ := kern ha hb
  --> k0 : KK a b 0 = ↑(K0 1 a b);  k1 : ↑ρ * ∫ (z : ℂ), KK a b z = ↑(KI 1 a b)
  rw [tot_eq, QM, ← sum_neg_distrib]; congr! 1 with i
  --> i : Fin N;  a✝ : i ∈ univ
  --> ⊢ G x s i i 1 a b + ∑ j ∈ univ.erase i, G x s i j 1 a b / ww ‖x i - x j‖ = -(∑ j, (Yf x s a i * (starRingEnd ℂ) (Yf x s b j) * KK a b (x i - x j)).re - ((↑ρ * ∫ (v : ℂ), KK a b v) * (Yf x s a i * (starRingEnd ℂ) ↑(Numerics.em 1 b) + ↑(Numerics.em 1 a) * (starRingEnd ℂ) (Yf x s b i) - ↑(Numerics.em 1 a) * (starRingEnd ℂ) ↑(Numerics.em 1 b))).re + tiny * (‖Yf x s a i‖ ^ 2 + ‖Yf x s b i‖ ^ 2 + 3))
  rw [sum_congr rfl (g := fun j => -(Yf x s a i * conj (Yf x s b j) * KK a b (x i - x j)).re)]
  --> ⊢ G x s i i 1 a b + ∑ j ∈ univ.erase i, -… = -(∑ j, (Yf x s a i * (starRingEnd ℂ) (Yf x s b j) * KK a b (x i - x j)).re - … + …)
  · rw [sum_neg_distrib, sum_erase_eq_sub (mem_univ i), sub_self, k0, k1]
    --> ⊢ G x s i i 1 a b + -(∑ x_1, (Yf x s a i * (starRingEnd ℂ) (Yf x s b x_1) * KK a b (x i - x x_1)).re - (Yf x s a i * (starRingEnd ℂ) (Yf x s b i) * ↑(K0 1 a b)).re) = -(… - (↑(KI 1 a b) * …).re + …)
    simp [G, GS, ns, t, TV, tc, tn, sel, val_self, sum_range_succ, t3, c3, gram, ev_code, ev_codc', Yf, Complex.sq_norm, Complex.normSq_apply]; ring
  --> ⊢ ∀ x_1 ∈ univ.erase i, G x s i x_1 1 a b / ww ‖x i - x x_1‖ = -(Yf x s a i * (starRingEnd ℂ) (Yf x s b x_1) * KK a b (x i - x x_1)).re
  intro j hj
  --> j : Fin N;  hj : j ∈ univ.erase i
  --> ⊢ G x s i j 1 a b / ww ‖x i - x j‖ = -(Yf x s a i * (starRingEnd ℂ) (Yf x s b j) * KK a b (x i - x j)).re
  have ne := (ne_of_mem_erase hj).symm
  --> ne : i ≠ j
  rw [div_eq_iff (ww_pos _).ne', mul_comm]
  --> ⊢ G x s i j 1 a b = ww ‖x i - x j‖ * -(Yf x s a i * (starRingEnd ℂ) (Yf x s b j) * KK a b (x i - x j)).re
  simp only [G, GS, ns, t, TV, tc, tn, sel, t3, c3, if_true, if_false, Nat.reduceEqDiff, val_ne x s i j ne, sum_range_succ, sum_range_zero, mul_zero, add_zero, zero_add,
    ev_code, ev_codc, FR1 f, FR16, bm_mon, map_mul, un_cz, neg_neg, KK, isf_ph f, LP_eq, Yf, ← Complex.neg_re, ← Complex.re_ofReal_mul]
  congr 1
  have : (-1 : ℂ) ^ QQ (el 1 b) 0 = (-1) ^ LP 1 b b := by simp [QQ, LP, zpow_sub₀, pow_add, div_eq_inv_mul, ← inv_pow]
  rw [← neg_sub (x i) (x j), un_neg (sub_ne_zero.2 (hx.ne ne)), mul_zpow, this, zpow_sub₀ (un_ne _), zpow_neg]
  push_cast; ring_nf; simp [pow_mul']
lemma ck_eq (a b : ℝ) (n) : ck a b n = ∫ t in a..b, (-t ^ 2 + b ^ 2) ^ n / n.factorial := by
  simp only [ck, intervalIntegral.integral_div, add_pow]
  --> ⊢ (∑ m ∈ range (n + 1), (-1) ^ m * (b ^ 2) ^ (n - m) * ↑(n.choose m) * ((b ^ (2 * m + 1) - a ^ (2 * m + 1)) / ↑(2 * m + 1))) / ↑n.factorial = (∫ (x : ℝ) in a..b, ∑ m ∈ range (n + 1), (-x ^ 2) ^ m * (b ^ 2) ^ (n - m) * ↑(n.choose m)) / ↑n.factorial
  rw [intervalIntegral.integral_finset_sum fun _ _ => Continuous.intervalIntegrable (by fun_prop) _ _]
  --> ⊢ … = (∑ i ∈ range (n + 1), ∫ (x : ℝ) in a..b, (-x ^ 2) ^ i * (b ^ 2) ^ (n - i) * ↑(n.choose i)) / ↑n.factorial
  congr! 2 with m
  --> m : ℕ;  a✝ : m ∈ range (n + 1)
  --> ⊢ … = ∫ (x : ℝ) in a..b, (-x ^ 2) ^ m * (b ^ 2) ^ (n - m) * ↑(n.choose m)
  simp only [neg_pow (_ ^ 2), ← pow_mul, intervalIntegral.integral_mul_const, intervalIntegral.integral_const_mul, integral_pow]
  --> ⊢ (-1) ^ m * b ^ (2 * (n - m)) * ↑(n.choose m) * … = (-1) ^ m * ((b ^ (2 * m + 1) - a ^ (2 * m + 1)) / (↑(2 * m) + 1)) * b ^ (2 * (n - m)) * ↑(n.choose m)
  push_cast; /-> ⊢ … * ((b ^ (2 * m + 1) - a ^ (2 * m + 1)) / (2 * ↑m + 1)) = (-1) ^ m * ((b ^ (2 * m + 1) - a ^ (2 * m + 1)) / (2 * ↑m + 1)) * b ^ (2 * (n - m)) * ↑(n.choose m) -/ ring
lemma minor {z : ℂ} (hz : z ≠ 0) : fld 17 ‖z‖ / ww ‖z‖ * √π ≤ vs z := by
  obtain ⟨l, w1, w2, c, t0, h⟩ := lf15
  --> l : fl 17 = 443;  w1 : wa (fw 17 442) = 8192;  w2 : wm (fw 17 442) = 1
  --> c : fc 17 442 * √π ≤ 512 * be ^ 2 / 12;  t0 : tk 0 = 1 / 512
  --> h : ∀ j < 17, 0 ≤ tk j ∧ tk j ≤ tk (j + 1) ∧ ∀ n < 26, cok (26 * j + n) n (tk j) (tk (j + 1)) = 1
  have ii {a b : ℝ} (ha : 0 ≤ a) (h : a ≤ b) : IntervalIntegrable (fun t => om t * gs (t ^ 2) z) volume a b :=
    (intervalIntegrable_iff_integrableOn_Ioc_of_le h).2 ((omg_intg hz).mono_set fun t ht => ha.trans_lt ht.1)
  have W := ww_pos ‖z‖
  --> W : 0 < ww ‖z‖
  set F := fun k => fc 17 k * (wc (fw 17 k) * atom 0 (wl (fw 17 k)) (wp (fw 17 k)) (ws (fw 17 k)) ‖z‖) / ww ‖z‖ * √π
  have key (j) (hj : j ≤ 17) : 0 ≤ tk j ∧ ∑ k ∈ range (26 * j), F k + F 442 ≤ ∫ t in 0..tk j, om t * gs (t ^ 2) z := by
    induction j with
    | zero =>
      --> hj : 0 ≤ 17
      --> ⊢ 0 ≤ tk 0 ∧ ∑ k ∈ range (26 * 0), F k + F 442 ≤ ∫ (t : ℝ) in 0..tk 0, om t * gs (t ^ 2) z
      have B := be1 ‖z‖
      --> B : 0 < 1 + be * ‖z‖ ^ 2
      obtain ⟨τ, p, e⟩ : ∃ τ : ℝ, 0 ≤ τ ∧ τ ^ 2 = be / (1 + be * ‖z‖ ^ 2) := ⟨_, Real.sqrt_nonneg _, Real.sq_sqrt (div_pos be_pos B).le⟩
      have e' := (eq_div_iff B.ne').1 e
      --> e' : τ ^ 2 * (1 + be * ‖z‖ ^ 2) = be
      rw [be] at e'
      --> e' : τ ^ 2 * (1 + 1 / 262144 * ‖z‖ ^ 2) = 1 / 262144
      have t1 : τ ≤ 1 / 512 := abs_le_of_sq_le_sq' (by nlinarith [sq_nonneg (τ * ‖z‖)]) (by norm_num) |>.2
      rw [t0]; refine ⟨by norm_num, le_trans ?_ (intervalIntegral.integral_mono_interval le_rfl p t1 (ae_of_all _ fun _ => omg_nn _ _) (ii le_rfl (by norm_num)))⟩
      --> ⊢ ∑ k ∈ range (26 * 0), F k + F 442 ≤ ∫ (x : ℝ) in 0..τ, om x * gs (x ^ 2) z
      refine le_trans ?_ (intervalIntegral.integral_mono_on_of_le_Ioo (f := fun t => 512 * t ^ 3 * (1 / 3)) p (Continuous.intervalIntegrable (by fun_prop) _ _) (ii le_rfl p) fun t ht => ?_)
      --> ⊢ ∑ k ∈ range (26 * 0), F k + F 442 ≤ ∫ (u : ℝ) in 0..τ, 512 * u ^ 3 * (1 / 3)
      · have : F 442 = fc 17 442 * √π / (1 + be * ‖z‖ ^ 2) ^ 2 := by
          simp only [F, atom_eq w2 le_rfl]; simp [wl, ba, w1, aa, ab, ap, al, lf7.2.2.2.2.2]; /-> ⊢ fc 17 442 * (((1 + be * ‖z‖ ^ 2) ^ 2)⁻¹ * ww ‖z‖) / ww ‖z‖ * √π = fc 17 442 * √π / (1 + be * ‖z‖ ^ 2) ^ 2 -/ field_simp
        grw [this, c]; simp only [intervalIntegral.integral_mul_const, intervalIntegral.integral_const_mul, integral_pow]
        --> ⊢ ∑ k ∈ range (26 * 0), F k + 512 * be ^ 2 / 12 / (1 + be * ‖z‖ ^ 2) ^ 2 ≤ 512 * ((τ ^ (3 + 1) - 0 ^ (3 + 1)) / (↑3 + 1)) * (1 / 3)
        rw [pow_mul τ 2 2, e, div_pow]; norm_num; apply le_of_eq; /-> ⊢ 512 * be ^ 2 / 12 / (1 + be * ‖z‖ ^ 2) ^ 2 = 512 * (be ^ 2 / (1 + be * ‖z‖ ^ 2) ^ 2 / 4) * (1 / 3) -/ ring
      --> t : ℝ;  ht : t ∈ Set.Ioo 0 τ  ⊢ 512 * t ^ 3 * (1 / 3) ≤ om t * gs (t ^ 2) z
      · have := ht.1
        --> this : 0 < t
        rw [om_lo ⟨ht.1, ht.2.le.trans t1⟩]; gcongr
        --> ⊢ 1 / 3 ≤ gs (t ^ 2) z
        refine le_trans (by linarith [Real.exp_neg_one_gt_d9]) (Real.exp_le_exp.2 (show -1 ≤ _ from ?_))
        --> ⊢ -1 ≤ -t ^ 2 * ‖z‖ ^ 2
        rw [neg_mul]; grw [ht.2.le]; /-> ⊢ -1 ≤ -(τ ^ 2 * ‖z‖ ^ 2) -/ linarith [sq_nonneg τ]
    | succ j ih =>
      --> ih : j ≤ 17 → 0 ≤ tk j ∧ ∑ k ∈ range (26 * j), F k + F 442 ≤ ∫ (t : ℝ) in 0..tk j, om t * gs (t ^ 2) z
      --> hj : j + 1 ≤ 17
      --> ⊢ 0 ≤ tk (j + 1) ∧ ∑ k ∈ range (26 * (j + 1)), F k + F 442 ≤ ∫ (t : ℝ) in 0..tk (j + 1), om t * gs (t ^ 2) z
      obtain ⟨a, b, c⟩ := h j hj
      --> a : 0 ≤ tk j;  b : tk j ≤ tk (j + 1);  c : ∀ n < 26, cok (26 * j + n) n (tk j) (tk (j + 1)) = 1
      refine ⟨a.trans b, ?_⟩
      --> ⊢ ∑ k ∈ range (26 * (j + 1)), F k + F 442 ≤ ∫ (t : ℝ) in 0..tk (j + 1), om t * gs (t ^ 2) z
      rw [← intervalIntegral.integral_add_adjacent_intervals (ii le_rfl a) (ii a b), Nat.mul_succ, sum_range_add, add_right_comm]
      --> ⊢ ∑ x ∈ range (26 * j), F x + F 442 + ∑ x ∈ range 26, F (26 * j + x) ≤ (∫ (x : ℝ) in 0..tk j, om x * gs (x ^ 2) z) + ∫ (x : ℝ) in tk j..tk (j + 1), om x * gs (x ^ 2) z
      refine add_le_add (ih (by omega)).2 (le_trans ?_ (intervalIntegral.integral_mono_on_of_le_Ioo
        (f := fun t => ∑ n ∈ range 26, (-t ^ 2 + tk (j + 1) ^ 2) ^ n / n.factorial * (‖z‖ ^ (2 * n) * gs (tk (j + 1) ^ 2) z)) b (Continuous.intervalIntegrable (by fun_prop) _ _) (ii a b) fun t ht => ?_))
      --> ⊢ ∑ x ∈ range 26, F (26 * j + x) ≤ ∫ (u : ℝ) in tk j..tk (j + 1), ∑ n ∈ range 26, (-u ^ 2 + tk (j + 1) ^ 2) ^ n / ↑n.factorial * (‖z‖ ^ (2 * n) * gs (tk (j + 1) ^ 2) z)
      · rw [intervalIntegral.integral_finset_sum fun _ _ => Continuous.intervalIntegrable (by fun_prop) _ _]
        --> ⊢ ∑ x ∈ range 26, F (26 * j + x) ≤ ∑ i ∈ range 26, ∫ (x : ℝ) in tk j..tk (j + 1), (-x ^ 2 + tk (j + 1) ^ 2) ^ i / ↑i.factorial * (‖z‖ ^ (2 * i) * gs (tk (j + 1) ^ 2) z)
        gcongr 1 with n hn
        --> n : ℕ;  hn : n ∈ range 26
        --> ⊢ F (26 * j + n) ≤ ∫ (x : ℝ) in tk j..tk (j + 1), (-x ^ 2 + tk (j + 1) ^ 2) ^ n / ↑n.factorial * (‖z‖ ^ (2 * n) * gs (tk (j + 1) ^ 2) z)
        have := gs_pos (tk (j + 1) ^ 2) z
        --> this : 0 < gs (tk (j + 1) ^ 2) z
        have c := c n (mem_range.1 hn)
        --> c : cok (26 * j + n) n (tk j) (tk (j + 1)) = 1
        simp only [cok, Ne.ite_eq_left_iff one_ne_zero] at c
        --> c : fc 17 (26 * j + n) = 0 ∨ wl (fw 17 (26 * j + n)) = 2 * n ∧ wm (fw 17 (26 * j + n)) = 1 ∧ ap (wa (fw 17 (26 * j + n))) = 0 ∧ al (wa (fw 17 (26 * j + n))) = tk (j + 1) ^ 2 ∧ fc 17 (26 * j + n) * √π ≤ ck (tk j) (tk (j + 1)) n
        rw [intervalIntegral.integral_mul_const]
        --> ⊢ F (26 * j + n) ≤ (∫ (x : ℝ) in tk j..tk (j + 1), …) * …
        rcases c with c | ⟨c1, c2, c3, c4, c5⟩
        --> c : fc 17 (26 * j + n) = 0
        · simp only [F, c, zero_mul, zero_div]
          --> ⊢ 0 ≤ (∫ (x : ℝ) in tk j..tk (j + 1), (-x ^ 2 + tk (j + 1) ^ 2) ^ n / ↑n.factorial) * (‖z‖ ^ (2 * n) * gs (tk (j + 1) ^ 2) z)
          exact mul_nonneg (intervalIntegral.integral_nonneg b fun t ht => div_nonneg (pow_nonneg (by nlinarith [ht.1, ht.2]) _) (by simp)) (by positivity)
        --> c : ∀ n < 26, cok (26 * j + n) n (tk j) (tk (j + 1)) = 1;  c1 : wl (fw 17 (26 * j + n)) = 2 * n
        --> c2 : wm (fw 17 (26 * j + n)) = 1;  c3 : ap (wa (fw 17 (26 * j + n))) = 0
        --> c4 : al (wa (fw 17 (26 * j + n))) = tk (j + 1) ^ 2
        --> c5 : fc 17 (26 * j + n) * √π ≤ ck (tk j) (tk (j + 1)) n
        · grw [← ck_eq, ← c5]; simp only [F, atom_eq c2 le_rfl]; simp only [c1, ba, c3, c4, gs, pow_zero]; apply le_of_eq; /-> ⊢ fc 17 (26 * j + n) * (‖z‖ ^ (2 * n) * (rexp (-tk (j + 1) ^ 2 * ‖z‖ ^ 2) * 1) * ww ‖z‖ ^ 1) / ww ‖z‖ * √π = fc 17 (26 * j + n) * √π * (‖z‖ ^ (2 * n) * rexp (-tk (j + 1) ^ 2 * ‖z‖ ^ 2)) -/ field_simp
      --> t : ℝ;  ht : t ∈ Set.Ioo (tk j) (tk (j + 1))
      --> ⊢ ∑ n ∈ range 26, (-t ^ 2 + tk (j + 1) ^ 2) ^ n / ↑n.factorial * (‖z‖ ^ (2 * n) * gs (tk (j + 1) ^ 2) z) ≤ om t * gs (t ^ 2) z
      · have m (j) (hj : j ≤ 17) : 1 / 512 ≤ tk j := by
          induction j with
          --> ih : j ≤ 17 → 0 ≤ tk j ∧ ∑ k ∈ range (26 * j), F k + F 442 ≤ ∫ (t : ℝ) in 0..tk j, om t * gs (t ^ 2) z
          --> a : 0 ≤ tk j;  b : tk j ≤ tk (j + 1);  c : ∀ n < 26, cok (26 * j + n) n (tk j) (tk (j + 1)) = 1
          --> ht : t ∈ Set.Ioo (tk j) (tk (j + 1));  hj : 0 ≤ 17  ⊢ 1 / 512 ≤ tk 0
          | zero => exact t0.ge
          --> ih : j ≤ 17 → 1 / 512 ≤ tk j;  hj : j + 1 ≤ 17  ⊢ 1 / 512 ≤ tk (j + 1)
          | succ j ih => exact (ih (by omega)).trans (h j hj).2.1
        rw [om_hi ((m j (by omega)).trans_lt ht.1), one_mul]
        --> ⊢ … ≤ gs (t ^ 2) z
        have := Real.sum_le_exp_of_nonneg (mul_nonneg (show 0 ≤ -t ^ 2 + tk (j + 1) ^ 2 by nlinarith [ht.1, ht.2]) (sq_nonneg ‖z‖)) 26
        --> this : ∑ i ∈ range 26, ((-t ^ 2 + tk (j + 1) ^ 2) * ‖z‖ ^ 2) ^ i / ↑i.factorial ≤ rexp ((-t ^ 2 + tk (j + 1) ^ 2) * ‖z‖ ^ 2)
        refine le_trans (le_of_eq ?_) ((mul_le_mul_of_nonneg_right this (gs_pos (tk (j + 1) ^ 2) z).le).trans_eq ?_)
        --> ⊢ … = (∑ i ∈ range 26, ((-t ^ 2 + tk (j + 1) ^ 2) * ‖z‖ ^ 2) ^ i / ↑i.factorial) * gs (tk (j + 1) ^ 2) z
        · rw [sum_mul]; /-> ⊢ … = ∑ i ∈ range 26, … * gs (tk (j + 1) ^ 2) z -/ exact sum_congr rfl fun _ _ => by rw [mul_pow]; /-> x✝ : x✝¹ ∈ range 26  ⊢ (-t ^ 2 + tk (j + 1) ^ 2) ^ x✝¹ / ↑x✝¹.factorial * (‖z‖ ^ (2 * x✝¹) * gs (tk (j + 1) ^ 2) z) = (-t ^ 2 + tk (j + 1) ^ 2) ^ x✝¹ * (‖z‖ ^ 2) ^ x✝¹ / ↑x✝¹.factorial * gs (tk (j + 1) ^ 2) z -/ ring
        --> ⊢ rexp ((-t ^ 2 + tk (j + 1) ^ 2) * ‖z‖ ^ 2) * gs (tk (j + 1) ^ 2) z = gs (t ^ 2) z
        · simp only [gs, ← Real.exp_add]; /-> ⊢ rexp ((-t ^ 2 + tk (j + 1) ^ 2) * ‖z‖ ^ 2 + -tk (j + 1) ^ 2 * ‖z‖ ^ 2) = rexp (-t ^ 2 * ‖z‖ ^ 2) -/ ring_nf
  obtain ⟨a, b⟩ := key 17 le_rfl
  --> a : 0 ≤ tk 17;  b : ∑ k ∈ range (26 * 17), F k + F 442 ≤ ∫ (t : ℝ) in 0..tk 17, om t * gs (t ^ 2) z
  rw [fld, l, sum_div, sum_mul, sum_range_succ]
  --> ⊢ ∑ x ∈ range 442, fc 17 x * (wc (fw 17 x) * atom 0 (wl (fw 17 x)) (wp (fw 17 x)) (ws (fw 17 x)) ‖z‖) / ww ‖z‖ * √π + fc 17 442 * (wc (fw 17 442) * atom 0 (wl (fw 17 442)) (wp (fw 17 442)) (ws (fw 17 442)) ‖z‖) / ww ‖z‖ * √π ≤ vs z
  refine b.trans ?_
  --> ⊢ ∫ (t : ℝ) in 0..tk 17, om t * gs (t ^ 2) z ≤ vs z
  rw [intervalIntegral.integral_of_le a]
  --> ⊢ ∫ (x : ℝ) in Set.Ioc 0 (tk 17), om x * gs (x ^ 2) z ∂volume ≤ vs z
  exact setIntegral_mono_set (omg_intg hz) (ae_of_all _ fun _ => omg_nn _ _) Set.Ioc_subset_Ioi_self.eventuallyLE
theorem lower : Claim low := by
  obtain ⟨-, -, -, n2, t0, n0, t1, k1⟩ := lf8
  --> n2 : 2 ≤ nB;  t0 : bt 0 = 5;  n0 : bn 0 = 1;  t1 : bt 1 = 3;  k1 : bk 1 = 0
  filter_upwards [classical (range (bn 1)) KK HH (fun a => Numerics.em 1 a) (δ := tiny) (by norm_num [tiny])
    (fun a ha b hb => (kern (mem_range.1 ha) (mem_range.1 hb)).imp_right And.left) fun k z => by
      --> k : ℂ;  z : ℕ → ℂ
      --> ⊢ 0 ≤ ∑ a ∈ range (bn 1), ∑ b ∈ range (bn 1), (HH a b k * (z a * (starRingEnd ℂ) (z b))).re
      have := gs_pos shift k
      --> this : 0 < gs shift k
      refine (mul_nonneg (show 0 ≤ gs shift k / (32 * π) by positivity) (psd_c (show psd (bn 1) (XM (FN k) 1) from (core k).choose_spec.2 1 n2 (.inr t1) (.inl k1))
        fun a => z a / (-I * un k) ^ QQ (el 1 a) 0)).trans_eq ?_
      --> ⊢ gs shift k / (32 * π) * ∑ a ∈ range (bn 1), ∑ b ∈ range (bn 1), XM (FN k) 1 a b * (z a / (-I * un k) ^ QQ (el 1 a) 0 * (starRingEnd ℂ) (z b / (-I * un k) ^ QQ (el 1 b) 0)).re = …
      simp only [mul_sum, ← Complex.re_ofReal_mul]; congr! 3 with a ha b hb
      --> a : ℕ;  ha : a ∈ range (bn 1);  b : ℕ;  hb : b ∈ range (bn 1)
      --> ⊢ ↑(gs shift k / (32 * π)) * (↑(XM (FN k) 1 a b) * …) = HH a b k * (z a * (starRingEnd ℂ) (z b))
      have e : conj (-I * un k) = (-I * un k)⁻¹ := (Complex.inv_eq_conj (by simp)).symm
      simp only [XM, t1, if_true, if_false, Nat.reduceEqDiff, FN_eq k (isf_iff (lf13 a (mem_range.1 ha) b (mem_range.1 hb)).2.1).1, HH, LP_eq, map_div₀, map_zpow₀, e, inv_zpow, div_inv_eq_mul]
      --> ⊢ ↑(gs shift k / (32 * π)) * (↑(ec 1 a b * fld (eu 1 a b + 1) ‖k‖ + 0) * (z a / (-I * un k) ^ QQ (el 1 a) 0 * ((starRingEnd ℂ) (z b) * (-I * un k) ^ QQ (el 1 b) 0))) = ↑(gs shift k) / (32 * ↑π) * ↑(ec 1 a b) * (-I * un k) ^ (QQ (el 1 b) 0 - QQ (el 1 a) 0) * ↑(fld (eu 1 a b + 1) ‖k‖) * (z a * (starRingEnd ℂ) (z b))
      rw [zpow_sub₀ (by simp)]; push_cast; ring] with n hn ψ ⟨h1, h2, _, h3⟩
  --> n : ℕ
  --> hn : ∀ (x : Cf (n ^ 2)), Function.Injective x → ∀ (Y : ℕ → Cf (n ^ 2)), (∑ i, ∑ j, if i = j then 0 else vs (x i - x j)) / √π - ↑n ^ 2 * E0 - ∑ a ∈ range (bn 1), ∑ b ∈ range (bn 1), QM (KK a b) tiny x (Y a) (Y b) ↑(Numerics.em 1 a) ↑(Numerics.em 1 b) ≤ Ek vc (↑n) x
  --> ψ : (Fin (n ^ 2) → Space) → ℝ;  h1 : ContDiff ℝ (↑⊤) ψ;  h2 : HasCompactSupport ψ
  --> left✝ : ∀ (i j : Fin (n ^ 2)), i ≠ j → (↑i < n ^ 2 / 2 ↔ ↑j < n ^ 2 / 2) → ∀ (x : Fin (n ^ 2) → Space), ψ (x ∘ ⇑(Equiv.swap i j)) = -ψ x
  --> h3 : ∫ (x : Fin (n ^ 2) → Space), ψ x ^ 2 = 1  ⊢ ↑n ^ 2 * low ≤ energy (coulomb n) ψ
  obtain ⟨m, hm⟩ := Nat.exists_eq_add_of_le' n2
  --> m : ℕ;  hm : nB = m + 2
  choose! F D d e using fun b (h : b ∈ range m) => grp4 (N := n ^ 2) b (by rw [mem_range] at h; /-> b : ℕ;  h : b < m  ⊢ b + 2 < nB -/ omega)
  --> F D : ℕ → Fin (n ^ 2) → Cf (n ^ 2) → ℂ;  d : ∀ b ∈ range m, ∀ (i : Fin (n ^ 2)), HD i (F b i) (D b i)
  --> e : ∀ b ∈ range m, ∀ (x s : Cf (n ^ 2)), Function.Injective x → (if bt (b + 2) < 2 then 0 else ∑ p ∈ range (bn (b + 2)), ∑ q ∈ range (bn (b + 2)), tot x s (b + 2) p q) = ∑ i, (D b i x + (starRingEnd ℂ) (s i) / 16 * F b i x).re
  rw [int_IO] at h3
  --> h3 : ∫ (x : Cf (n ^ 2)), ψ ((IO (n ^ 2)) x) ^ 2 = 1
  rw [energy_eq, ← mul_one (_ * low), ← h3]
  --> ⊢ ↑n ^ 2 * low * ∫ (x : Cf (n ^ 2)), ψ ((IO (n ^ 2)) x) ^ 2 ≤ En (↑n) (ψ ∘ ⇑(IO (n ^ 2)))
  refine quantum (h1.comp (IO _).contDiff) (h2.comp_homeomorph (IO _).toHomeomorph) _ _ (fun i => HD.sum _ fun b h => d b h i) _ _ fun x hx s => ?_
  --> x : Cf (n ^ 2);  hx : Function.Injective x;  s : Cf (n ^ 2)
  --> ⊢ ↑n ^ 2 * low ≤ Ek vc (↑n) x + ∑ i, ‖s i‖ ^ 2 / 512 + ∑ i, (∑ k ∈ range m, D k i x + (starRingEnd ℂ) (s i) / 16 * ∑ k ∈ range m, F k i x).re
  have T := total x s
  --> T : 0 ≤ ∑ b ∈ range nB, if bt b < 2 then 0 else ∑ p ∈ range (bn b), ∑ q ∈ range (bn b), tot x s b p q
  rw [hm, sum_range_succ', sum_range_succ', sum_congr rfl fun b h => e b h x s hx, sum_comm] at T
  --> T : 0 ≤ (∑ y, ∑ x_1 ∈ range m, (D x_1 y x + (starRingEnd ℂ) (s y) / 16 * F x_1 y x).re + if bt (0 + 1) < 2 then 0 else ∑ p ∈ range (bn (0 + 1)), ∑ q ∈ range (bn (0 + 1)), tot x s (0 + 1) p q) + if bt 0 < 2 then 0 else ∑ p ∈ range (bn 0), ∑ q ∈ range (bn 0), tot x s 0 p q
  simp only [zero_add, t0, t1, n0, Nat.reduceLT, if_false, sum_range_one] at T
  --> T : 0 ≤ … + ∑ x_1 ∈ range (bn 1), ∑ x_2 ∈ range (bn 1), tot x s 1 x_1 x_2 + tot x s 0 0 0
  rw [sum_congr rfl fun a ha => sum_congr rfl fun b hb => grp3 x s hx (mem_range.1 ha) (mem_range.1 hb)] at T
  --> T : 0 ≤ … + ∑ a ∈ range (bn 1), ∑ b ∈ range (bn 1), -QM (KK a b) tiny x (Yf x s a) (Yf x s b) ↑(Numerics.em 1 a) ↑(Numerics.em 1 b) + tot x s 0 0 0
  simp only [sum_neg_distrib] at T
  --> T : 0 ≤ … + -∑ x_1 ∈ range (bn 1), ∑ x_2 ∈ range (bn 1), QM (KK x_1 x_2) tiny x (Yf x s x_1) (Yf x s x_2) ↑(Numerics.em 1 x_1) ↑(Numerics.em 1 x_2) + tot x s 0 0 0
  have : tot x s 0 0 0 ≤ ∑ i, ∑ j, ((if i = j then 0 else vs (x i - x j)) / √π + if i = j then ‖s i‖ ^ 2 / 512 - (low + E0) else 0) := by
    unfold tot; gcongr 2 with i _ j
    --> i : Fin (n ^ 2);  a✝¹ : i ∈ univ;  j : Fin (n ^ 2);  a✝ : j ∈ univ
    --> ⊢ G x s i j 0 0 0 / ww ‖x i - x j‖ ≤ … + …
    split_ifs with h
    --> h : i = j  ⊢ G x s i j 0 0 0 / ww ‖x i - x j‖ ≤ 0 / √π + (‖s i‖ ^ 2 / 512 - (low + E0))
    · simp [h, G, GS, ns, t0, TV, tc, tn, sel, val_self, sum_range_succ, ev_pr, mrk, E0, show rho = ρ from rfl, Complex.sq_norm, Complex.normSq_apply]; /-> ⊢ 512⁻¹ * ((s j).re * (s j).re + (s j).im * (s j).im) + (-low - (512⁻¹ + ρ * π * (512 + 1024⁻¹) + 1e-14) / √π) ≤ ((s j).re * (s j).re + (s j).im * (s j).im) / 512 - (low + (512⁻¹ + ρ * π * (512 + 1024⁻¹) + 1e-14) / √π) -/ linarith
    --> h : ¬i = j  ⊢ G x s i j 0 0 0 / ww ‖x i - x j‖ ≤ vs (x i - x j) / √π + 0
    · rw [add_zero, le_div_iff₀ (by positivity)]
      --> ⊢ G x s i j 0 0 0 / ww ‖x i - x j‖ * √π ≤ vs (x i - x j)
      simpa [G, GS, ns, t0, TV, tc, tn, sel, val_ne x s i j h, sum_range_succ, FR, FN_eq _ lf7.1] using minor (sub_ne_zero.2 (hx.ne h))
  simp only [sum_add_distrib, sum_ite_eq, mem_univ, if_true, sum_sub_distrib, sum_const, card_univ, Fintype.card_fin, nsmul_eq_mul, Nat.cast_pow, ← sum_div _ _ √π] at this
  --> this : tot x s 0 0 0 ≤ (∑ i, ∑ i_1, if i = i_1 then 0 else vs (x i - x i_1)) / √π + (∑ x, ‖s x‖ ^ 2 / 512 - (↑n ^ 2 * low + ↑n ^ 2 * E0))
  simp only [mul_sum, ← sum_add_distrib (s := range m), Complex.re_sum]
  --> ⊢ ↑n ^ 2 * low ≤ Ek vc (↑n) x + ∑ i, ‖s i‖ ^ 2 / 512 + ∑ x_1, ∑ i ∈ range m, (D i x_1 x + (starRingEnd ℂ) (s x_1) / 16 * F i x_1 x).re
  linarith [hn x hx (Yf x s)]
end W
end
noncomputable section
namespace W
open MeasureTheory Finset Filter Topology ComplexConjugate
open scoped Real
set_option maxRecDepth 10000
set_option maxHeartbeats 1000000
open Numerics
open Complex (I)
section
open Polynomial
def He : ℕ → ℝ[X]
  | 0 => 1
  | n + 1 => X * He n - C (n : ℝ) * He (n - 1)
lemma He0 : He 0 = 1 := by rw [He]
lemma HeS (n) : He (n + 1) = X * He n - C (n : ℝ) * He (n - 1) := by rw [He]
lemma HeD (n) : derivative (He n) = C (n : ℝ) * He (n - 1) := by
  induction n using He.induct with
  --> ⊢ derivative (He 0) = C ↑0 * He (0 - 1)
  | case1 => simp [He0]
  | case2 n a b =>
    --> a : derivative (He n) = C ↑n * He (n - 1);  b : derivative (He (n - 1)) = C ↑(n - 1) * He (n - 1 - 1)
    --> ⊢ derivative (He n.succ) = C ↑n.succ * He (n.succ - 1)
    rw [HeS]; simp only [derivative_sub, derivative_mul, a, b]
    --> ⊢ derivative X * He n + X * (C ↑n * He (n - 1)) - (derivative (C ↑n) * He (n - 1) + C ↑n * (C ↑(n - 1) * He (n - 1 - 1))) = C ↑n.succ * He (n.succ - 1)
    cases n <;> simp [HeS]; /-> a : derivative (He (n✝ + 1)) = C ↑(n✝ + 1) * He (n✝ + 1 - 1);  b : derivative (He (n✝ + 1 - 1)) = C ↑(n✝ + 1 - 1) * He (n✝ + 1 - 1 - 1)  ⊢ X * He n✝ - ↑n✝ * He (n✝ - 1) + X * ((↑n✝ + 1) * He n✝) - (↑n✝ + 1) * (↑n✝ * He (n✝ - 1)) = (↑n✝ + 1 + 1) * (X * He n✝ - ↑n✝ * He (n✝ - 1)) -/ ring
lemma He_co (n j) : (He n).coeff j = hco n j := by
  induction n using He.induct generalizing j with
  --> ⊢ (He 0).coeff j = hco 0 j
  | case1 => rw [hco]; /-> ⊢ (He 0).coeff j = if 0 = 0 then if j = 0 then 1 else 0 else (if j = 0 then 0 else hco (0 - 1) (j - 1)) - ↑(0 - 1) * hco (0 - 1 - 1) j -/ simp [He0, coeff_one]
  --> a : ∀ (j : ℕ), (He n).coeff j = hco n j;  b : ∀ (j : ℕ), (He (n - 1)).coeff j = hco (n - 1) j
  --> ⊢ (He n.succ).coeff j = hco n.succ j
  | case2 n a b => rw [hco, HeS]; /-> ⊢ (X * He n - C ↑n * He (n - 1)).coeff j = if n.succ = 0 then if j = 0 then 1 else 0 else (if j = 0 then 0 else hco (n.succ - 1) (j - 1)) - ↑(n.succ - 1) * hco (n.succ - 1 - 1) j -/ cases j <;> simp [a, b]
lemma He_deg (n) : (He n).natDegree ≤ n := by
  induction n using He.induct with
  --> ⊢ (He 0).natDegree ≤ 0
  | case1 => simp [He0]
  --> a : (He n).natDegree ≤ n;  b : (He (n - 1)).natDegree ≤ n - 1  ⊢ (He n.succ).natDegree ≤ n.succ
  | case2 n a b => grw [HeS, natDegree_sub_le, natDegree_C_mul_le, natDegree_mul_le, a, b]; simp; /-> ⊢ 1 + n ≤ n + 1 ∧ n ≤ n + 1 + 1 -/ omega
def he (m : ℕ) (y : ℝ) : ℝ := ∑ j ∈ range (m + 1), hco m j * y ^ j
lemma he_eq (m y) : he m y = (He m).eval y := by
  simp only [eval_eq_sum_range' (Nat.lt_succ_of_le (He_deg m)), He_co, he]
def g1 (x : ℝ) : ℝ := Real.exp (-x ^ 2 / 2) / √(2 * π)
def ge (κ : ℂ) (x : ℝ) : ℂ := g1 x * Complex.exp (κ * x)
lemma g1_eq (x) : ProbabilityTheory.gaussianPDFReal 0 1 x = g1 x := by simp [ProbabilityTheory.gaussianPDFReal, g1]; ring
open ProbabilityTheory in
lemma J_intg (κ) (p : ℝ[X]) : Integrable fun x => (p.eval x : ℝ) * ge κ x := by
  induction p using Polynomial.induction_on' with
  --> q : ℝ[X];  a : Integrable (fun x => ↑(eval x p) * ge κ x) ℙ
  --> b : Integrable (fun x => ↑(eval x q) * ge κ x) ℙ
  --> ⊢ Integrable (fun x => ↑(eval x (p + q)) * ge κ x) ℙ
  | add p q a b => simpa [add_mul] using a.fun_add b
  | monomial n a =>
    --> n : ℕ;  a : ℝ  ⊢ Integrable (fun x => ↑(eval x ((monomial n) a)) * ge κ x) ℙ
    have := integrable_pow_mul_cexp_of_re_mem_interior_integrableExpSet (X := id) (μ := gaussianReal 0 1) (z := κ) (by simp) n
    --> this : Integrable (fun ω => ↑(id ω) ^ n * Complex.exp (κ * ↑(id ω))) (gaussianReal 0 1)
    rw [gaussianReal_of_var_ne_zero _ one_ne_zero, integrable_withDensity_iff_integrable_smul' (by fun_prop) (by simp [gaussianPDF])] at this
    --> this : Integrable (fun x => (gaussianPDF 0 1 x).toReal • (↑(id x) ^ n * Complex.exp (κ * ↑(id x)))) ℙ
    exact (this.const_mul a).congr (ae_of_all _ fun x => by simp [g1_eq, ge]; /-> x : ℝ  ⊢ ↑a * (↑(g1 x) * (↑x ^ n * Complex.exp (κ * ↑x))) = ↑a * ↑x ^ n * (↑(g1 x) * Complex.exp (κ * ↑x)) -/ ring)
def J (κ : ℂ) : ℝ[X] →ₗ[ℝ] ℂ where
  toFun p := ∫ x, (p.eval x : ℝ) * ge κ x
  map_add' p q := by simpa [add_mul] using integral_add (J_intg κ p) (J_intg κ q)
  map_smul' c p := by simp [mul_assoc, integral_const_mul]
lemma J_def (κ p) : J κ p = ∫ x, (p.eval x : ℝ) * ge κ x := rfl
lemma J_C (κ) (c : ℝ) (p) : J κ (C c * p) = c * J κ p := by rw [C_mul', map_smul]; /-> ⊢ c • (J κ) p = ↑c * (J κ) p -/ simp
open ProbabilityTheory in
lemma J1 (κ) : J κ 1 = Complex.exp (κ ^ 2 / 2) := by
  simpa [complexMGF, integral_gaussianReal_eq_integral_smul, g1_eq, J_def, ge] using complexMGF_id_gaussianReal (μ := 0) (v := 1) κ
lemma JX (κ p) : J κ (X * p) = J κ (derivative p) + κ * J κ p := by
  have := integral_eq_zero_of_hasDerivAt_of_integrable (fun x => ?_) ((J_intg κ (derivative p - X * p)).fun_add ((J_intg κ p).const_mul κ)) (J_intg κ p)
  --> this : ∫ (x : ℝ), ↑(eval x (derivative p - X * p)) * ge κ x + κ * (↑(eval x p) * ge κ x) = 0
  · rw [integral_add (J_intg _ _) ((J_intg κ p).const_mul κ), integral_const_mul, ← J_def, ← J_def, map_sub] at this
    --> this : (J κ) (derivative p) - (J κ) (X * p) + κ * (J κ) p = 0
    linear_combination -this
  --> x : ℝ
  --> ⊢ HasDerivAt (fun x => ↑(eval x p) * ge κ x) (↑(eval x (derivative p - X * p)) * ge κ x + κ * (↑(eval x p) * ge κ x)) x
  refine ((p.hasDerivAt x).ofReal_comp.fun_mul ((((hasDerivAt_pow 2 x).fun_neg.div_const 2).exp.div_const √(2 * π)).ofReal_comp.fun_mul ((hasDerivAt_id' x).ofReal_comp.const_mul κ).cexp)).congr_deriv ?_
  --> ⊢ ↑(eval x (derivative p)) * (↑(rexp (-x ^ 2 / 2) / √(2 * π)) * Complex.exp (κ * ↑x)) + ↑(eval x p) * (↑(rexp (-x ^ 2 / 2) * (-(↑2 * x ^ (2 - 1)) / 2) / √(2 * π)) * Complex.exp (κ * ↑x) + ↑(rexp (-x ^ 2 / 2) / √(2 * π)) * (Complex.exp (κ * ↑x) * (κ * ↑1))) = … + κ * (↑(eval x p) * ge κ x)
  simp only [ge, g1, eval_sub, eval_mul, eval_X]; push_cast; ring
lemma JHe (κ a b) : J κ (He (a + 1) * He b) = b * J κ (He a * He (b - 1)) + κ * J κ (He a * He b) := by
  simp only [HeS, sub_mul, mul_assoc, map_sub, JX, derivative_mul, HeD, map_add, mul_left_comm (He a) (C _), J_C]; push_cast; /-> ⊢ ↑a * (J κ) (He (a - 1) * He b) + ↑b * (J κ) (He a * He (b - 1)) + κ * (J κ) (He a * He b) - ↑a * (J κ) (He (a - 1) * He b) = … -/ ring
def AB (κ : ℂ) (a g : ℕ) : ℂ := a.choose g * κ ^ (a - g)
lemma JHH (κ a b B) (h : a < B) : J κ (He a * He b) = Complex.exp (κ ^ 2 / 2) * ∑ g ∈ range B, g.factorial * (AB κ a g * AB κ b g) := by
  induction a generalizing b B with
  | zero =>
    --> h : 0 < B
    --> ⊢ (J κ) (He 0 * He b) = Complex.exp (κ ^ 2 / 2) * ∑ g ∈ range B, ↑g.factorial * (AB κ 0 g * AB κ b g)
    obtain _ | B := B; /-> h : 0 < 0  ⊢ (J κ) (He 0 * He b) = Complex.exp (κ ^ 2 / 2) * ∑ g ∈ range 0, ↑g.factorial * (AB κ 0 g * AB κ b g) -/ omega
    --> h : 0 < B + 1
    --> ⊢ (J κ) (He 0 * He b) = Complex.exp (κ ^ 2 / 2) * ∑ g ∈ range (B + 1), ↑g.factorial * (AB κ 0 g * AB κ b g)
    simp [sum_range_succ', AB]
    --> ⊢ (J κ) (He 0 * He b) = Complex.exp (κ ^ 2 / 2) * κ ^ b
    rw [mul_comm]
    --> ⊢ (J κ) (He b * He 0) = Complex.exp (κ ^ 2 / 2) * κ ^ b
    induction b with
    --> ⊢ (J κ) (He 0 * He 0) = Complex.exp (κ ^ 2 / 2) * κ ^ 0
    | zero => simp [He0, J1]
    --> ih : (J κ) (He b * He 0) = Complex.exp (κ ^ 2 / 2) * κ ^ b
    --> ⊢ (J κ) (He (b + 1) * He 0) = Complex.exp (κ ^ 2 / 2) * κ ^ (b + 1)
    | succ b ih => simp [JHe, ih]; /-> ⊢ κ * (Complex.exp (κ ^ 2 / 2) * κ ^ b) = Complex.exp (κ ^ 2 / 2) * κ ^ (b + 1) -/ ring
  | succ a ih =>
    --> ih : ∀ (b B : ℕ), a < B → (J κ) (He a * He b) = Complex.exp (κ ^ 2 / 2) * ∑ g ∈ range B, ↑g.factorial * (AB κ a g * AB κ b g)
    --> h : a + 1 < B
    --> ⊢ (J κ) (He (a + 1) * He b) = Complex.exp (κ ^ 2 / 2) * ∑ g ∈ range B, ↑g.factorial * (AB κ (a + 1) g * AB κ b g)
    obtain _ | B := B; /-> h : a + 1 < 0  ⊢ (J κ) (He (a + 1) * He b) = Complex.exp (κ ^ 2 / 2) * ∑ g ∈ range 0, … -/ omega
    --> h : a + 1 < B + 1  ⊢ (J κ) (He (a + 1) * He b) = Complex.exp (κ ^ 2 / 2) * ∑ g ∈ range (B + 1), …
    have e1 (g) : AB κ (a + 1) (g + 1) = AB κ a g + κ * AB κ a (g + 1) := by
      simp only [AB, Nat.choose_succ_succ, Nat.add_sub_add_right]
      --> ⊢ ↑(a.choose g + a.choose g.succ) * κ ^ (a - g) = ↑(a.choose g) * κ ^ (a - g) + κ * (↑(a.choose (g + 1)) * κ ^ (a - (g + 1)))
      by_cases e : a < g + 1
      --> e : a < g + 1
      · simp [Nat.choose_eq_zero_of_lt e]
      --> e : ¬a < g + 1
      · rw [show a - g = a - (g + 1) + 1 by omega]; push_cast; /-> ⊢ (↑(a.choose g) + ↑(a.choose g.succ)) * κ ^ (a - (g + 1) + 1) = ↑(a.choose g) * κ ^ (a - (g + 1) + 1) + … -/ ring
    have e2 (g : ℕ) : (g + 1) * AB κ b (g + 1) = b * AB κ (b - 1) g := by
      obtain _ | b := b; /-> ⊢ (↑g + 1) * AB κ 0 (g + 1) = ↑0 * AB κ (0 - 1) g -/ simp [AB]
      --> ⊢ (↑g + 1) * AB κ (b + 1) (g + 1) = ↑(b + 1) * AB κ (b + 1 - 1) g
      simp only [AB, Nat.add_sub_add_right, Nat.add_sub_cancel, ← mul_assoc]; congr 1; norm_cast
      --> ⊢ (g + 1) * (b + 1).choose (g + 1) = (b + 1) * b.choose g
      rw [Nat.add_one_mul_choose_eq, mul_comm]
    rw [JHe, ih _ B (by omega), ih _ (B + 1) (by omega), sum_range_succ', sum_range_succ']
    --> ⊢ ↑b * (Complex.exp (κ ^ 2 / 2) * ∑ g ∈ range B, ↑g.factorial * (AB κ a g * AB κ (b - 1) g)) + κ * (Complex.exp (κ ^ 2 / 2) * (∑ k ∈ range B, ↑(k + 1).factorial * (AB κ a (k + 1) * AB κ b (k + 1)) + ↑(Nat.factorial 0) * (AB κ a 0 * AB κ b 0))) = Complex.exp (κ ^ 2 / 2) * (∑ k ∈ range B, ↑(k + 1).factorial * (AB κ (a + 1) (k + 1) * AB κ b (k + 1)) + ↑(Nat.factorial 0) * (AB κ (a + 1) 0 * AB κ b 0))
    simp only [mul_add, mul_sum, ← add_assoc, ← sum_add_distrib]
    congr 1
    --> ⊢ ∑ x ∈ range B, (↑b * (Complex.exp (κ ^ 2 / 2) * (↑x.factorial * (AB κ a x * AB κ (b - 1) x))) + κ * (Complex.exp (κ ^ 2 / 2) * (↑(x + 1).factorial * (AB κ a (x + 1) * AB κ b (x + 1))))) = ∑ i ∈ range B, Complex.exp (κ ^ 2 / 2) * (↑(i + 1).factorial * (AB κ (a + 1) (i + 1) * AB κ b (i + 1)))
    · refine sum_congr rfl fun g _ => ?_
      --> g : ℕ;  x✝ : g ∈ range B
      --> ⊢ ↑b * (Complex.exp (κ ^ 2 / 2) * (↑g.factorial * (AB κ a g * AB κ (b - 1) g))) + κ * (Complex.exp (κ ^ 2 / 2) * (↑(g + 1).factorial * (AB κ a (g + 1) * AB κ b (g + 1)))) = Complex.exp (κ ^ 2 / 2) * (↑(g + 1).factorial * (AB κ (a + 1) (g + 1) * AB κ b (g + 1)))
      rw [e1, Nat.factorial_succ]; push_cast; /-> ⊢ … + κ * (Complex.exp (κ ^ 2 / 2) * ((↑g + 1) * ↑g.factorial * (AB κ a (g + 1) * AB κ b (g + 1)))) = Complex.exp (κ ^ 2 / 2) * ((↑g + 1) * ↑g.factorial * ((AB κ a g + κ * AB κ a (g + 1)) * AB κ b (g + 1))) -/ linear_combination -(Complex.exp (κ ^ 2 / 2) * g.factorial * AB κ a g) * e2 g
    --> ⊢ κ * (Complex.exp (κ ^ 2 / 2) * (↑(Nat.factorial 0) * (AB κ a 0 * AB κ b 0))) = Complex.exp (κ ^ 2 / 2) * (↑(Nat.factorial 0) * (AB κ (a + 1) 0 * AB κ b 0))
    · simp [AB]; /-> ⊢ κ * (Complex.exp (κ ^ 2 / 2) * (κ ^ a * κ ^ b)) = Complex.exp (κ ^ 2 / 2) * (κ ^ (a + 1) * κ ^ b) -/ ring
lemma J0 (a b) : J 0 (He a * He b) = (if a = b then a.factorial else 0 : ℝ) := by
  have e (a g) : AB 0 a g = if g = a then 1 else 0 := by
    rcases lt_trichotomy a g with h | h | h
    --> h : a < g
    · simp [AB, Nat.choose_eq_zero_of_lt h, h.ne']
    --> h : a = g
    · simp [AB, h]
    --> h : g < a
    · simp [AB, h.ne]; /-> ⊢ a.choose g = 0 ∨ ¬a - g = 0 -/ omega
  rw [JHH 0 a b (a + b + 1) (by omega)]
  --> ⊢ Complex.exp (0 ^ 2 / 2) * ∑ g ∈ range (a + b + 1), ↑g.factorial * (AB 0 a g * AB 0 b g) = …
  by_cases h : a = b
  --> h : a = b
  · simp [e, h]
  --> h : ¬a = b
  · simp [e, h, Ne.symm h]
lemma JXm (y : ℝ) (m) : I ^ m * J (-I * y) (X ^ m) = (he m y * Real.exp (-y ^ 2 / 2) : ℝ) := by
  rw [he_eq]
  --> ⊢ I ^ m * (J (-I * ↑y)) (X ^ m) = ↑(eval y (He m) * rexp (-y ^ 2 / 2))
  induction m using He.induct with
  --> ⊢ I ^ 0 * (J (-I * ↑y)) (X ^ 0) = ↑(eval y (He 0) * rexp (-y ^ 2 / 2))
  | case1 => simp [He0, J1, mul_pow]
  | case2 n a b =>
    --> n : ℕ;  a : I ^ n * (J (-I * ↑y)) (X ^ n) = ↑(eval y (He n) * rexp (-y ^ 2 / 2))
    --> b : I ^ (n - 1) * (J (-I * ↑y)) (X ^ (n - 1)) = ↑(eval y (He (n - 1)) * rexp (-y ^ 2 / 2))
    --> ⊢ I ^ n.succ * (J (-I * ↑y)) (X ^ n.succ) = ↑(eval y (He n.succ) * rexp (-y ^ 2 / 2))
    rw [pow_succ' X, JX, derivative_X_pow, J_C, HeS]
    --> ⊢ I ^ n.succ * (↑↑n * (J (-I * ↑y)) (X ^ (n - 1)) + -I * ↑y * (J (-I * ↑y)) (X ^ n)) = ↑(eval y (X * He n - C ↑n * He (n - 1)) * rexp (-y ^ 2 / 2))
    have : n * I ^ (n + 1) = -n * I ^ (n - 1) := by cases n <;> simp [pow_succ, mul_assoc]; /-> a : I ^ (n✝ + 1) * (J (-I * ↑y)) (X ^ (n✝ + 1)) = ↑(eval y (He (n✝ + 1)) * rexp (-y ^ 2 / 2));  b : I ^ (n✝ + 1 - 1) * (J (-I * ↑y)) (X ^ (n✝ + 1 - 1)) = ↑(eval y (He (n✝ + 1 - 1)) * rexp (-y ^ 2 / 2))  ⊢ -((↑n✝ + 1) * I ^ n✝) = (-1 + -↑n✝) * I ^ n✝ -/ ring
    simp only [eval_sub, eval_mul, eval_X, eval_C, Nat.succ_eq_add_one]; push_cast at a b ⊢
    --> a : I ^ n * (J (-I * ↑y)) (X ^ n) = ↑(eval y (He n)) * Complex.exp (-↑y ^ 2 / 2)
    --> b : I ^ (n - 1) * (J (-I * ↑y)) (X ^ (n - 1)) = ↑(eval y (He (n - 1))) * Complex.exp (-↑y ^ 2 / 2)
    --> ⊢ I ^ (n + 1) * (↑n * (J (-I * ↑y)) (X ^ (n - 1)) + -I * ↑y * (J (-I * ↑y)) (X ^ n)) = (↑y * ↑(eval y (He n)) - ↑n * ↑(eval y (He (n - 1)))) * Complex.exp (-↑y ^ 2 / 2)
    linear_combination y * a - n * b + J (-I * y) (X ^ (n - 1)) * this - y * I ^ n * J (-I * y) (X ^ n) * Complex.I_sq
lemma he_int (y : ℝ) (m) : ∫ k : ℝ, (I * k) ^ m * ge (-I * y) k = (he m y * Real.exp (-y ^ 2 / 2) : ℝ) := by
  rw [← JXm, J_def, ← integral_const_mul]; /-> ⊢ ∫ (k : ℝ), (I * ↑k) ^ m * ge (-I * ↑y) k = ∫ (a : ℝ), I ^ m * (↑(eval a (X ^ m)) * ge (-I * ↑y) a) -/ simp [mul_pow, mul_assoc]
lemma he_intg (κ m) : Integrable fun k : ℝ => (I * k) ^ (m : ℕ) * ge κ k := by
  simpa [mul_pow, mul_assoc] using (J_intg κ (X ^ m)).const_mul (I ^ m)
lemma g1_pos (x) : 0 < g1 x := by unfold g1; positivity
lemma he_bd (y m) : |he m y * Real.exp (-y ^ 2 / 2)| ≤ √|hco (2 * m) 0| := by
  have e (m : ℕ) (k : ℝ) : ‖(I * k) ^ m * ge (-I * y) k‖ = |k| ^ m * g1 k := by simp [ge, Complex.norm_exp, (g1_pos k).le]
  have i (m) := (he_intg (-I * y) m).norm
  --> i : ∀ (m : ℕ), Integrable (fun a => ‖(I * ↑a) ^ m * ge (-I * ↑y) a‖) volume
  simp only [e] at i
  --> i : ∀ (m : ℕ), Integrable (fun a => |a| ^ m * g1 a) volume
  have v (m) : ∫ k, |k| ^ (2 * m) * g1 k ≤ |hco (2 * m) 0| := by
    have := congrArg norm (JXm 0 (2 * m))
    --> this : ‖I ^ (2 * m) * (J (-I * ↑0)) (X ^ (2 * m))‖ = ‖↑(he (2 * m) 0 * rexp (-0 ^ 2 / 2))‖
    simp [J_def, ge, he_eq, ← coeff_zero_eq_eval_zero, He_co] at this
    --> this : ‖∫ (x : ℝ), ↑x ^ (2 * m) * ↑(g1 x)‖ = |hco (2 * m) 0|
    simp only [← Complex.ofReal_pow, ← Complex.ofReal_mul, integral_complex_ofReal, Complex.norm_real] at this
    --> this : ‖∫ (x : ℝ), x ^ (2 * m) * g1 x‖ = |hco (2 * m) 0|
    simp only [← this, pow_mul, sq_abs]; /-> ⊢ ∫ (k : ℝ), (k ^ 2) ^ m * g1 k ≤ ‖∫ (x : ℝ), (x ^ 2) ^ m * g1 x‖ -/ exact le_abs_self _
  grw [← Real.norm_eq_abs, ← Complex.norm_real, ← he_int, norm_integral_le_integral_norm]
  --> ⊢ ∫ (a : ℝ), ‖(I * ↑a) ^ m * ge (-I * ↑y) a‖ ≤ √|hco (2 * m) 0|
  simp only [e]; apply Real.le_sqrt_of_sq_le
  --> ⊢ (∫ (a : ℝ), |a| ^ m * g1 a) ^ 2 ≤ |hco (2 * m) 0|
  generalize hB : ∫ k, |k| ^ m * g1 k = B
  --> B : ℝ;  hB : ∫ (k : ℝ), |k| ^ m * g1 k = B  ⊢ B ^ 2 ≤ |hco (2 * m) 0|
  have := integral_mono ((i m).const_mul (2 * B)) ((i (2 * m)).fun_add ((i (2 * 0)).const_mul (B ^ 2))) fun k => by
    --> k : ℝ  ⊢ 2 * B * (|k| ^ m * g1 k) ≤ |k| ^ (2 * m) * g1 k + B ^ 2 * (|k| ^ (2 * 0) * g1 k)
    have := mul_nonneg (sq_nonneg (|k| ^ m - B)) (g1_pos k).le
    --> this : 0 ≤ (|k| ^ m - B) ^ 2 * g1 k
    linear_combination this
  --> this : ∫ (x : ℝ), 2 * B * (|x| ^ m * g1 x) ≤ ∫ (x : ℝ), |x| ^ (2 * m) * g1 x + B ^ 2 * (|x| ^ (2 * 0) * g1 x)
  grw [integral_add (i _) ((i _).const_mul _), integral_const_mul, integral_const_mul, v, v, hB] at this
  --> this : 2 * B * B ≤ |hco (2 * m) 0| + B ^ 2 * |hco (2 * 0) 0|
  rw [show hco (2 * 0) 0 = 1 by simp [← He_co, He0], abs_one] at this; /-> this : 2 * B * B ≤ |hco (2 * m) 0| + B ^ 2 * 1 -/ linarith
def h1 (a : ℕ) (x : ℝ) : ℝ := (He a).eval x * (Real.exp (-x ^ 2 / 4) / √√(2 * π))
lemma h1_mul (a b x) : h1 a x * h1 b x = (He a * He b).eval x * g1 x := by
  rw [h1, h1, mul_mul_mul_comm, div_mul_div_comm, ← Real.exp_add, Real.mul_self_sqrt (by positivity), eval_mul, g1]; congr 3; /-> ⊢ -x ^ 2 / 4 + -x ^ 2 / 4 = -x ^ 2 / 2 -/ ring
lemma h1_D (a x) : HasDerivAt (h1 a) ((a * h1 (a - 1) x - h1 (a + 1) x) / 2) x :=
  (((He a).hasDerivAt x).fun_mul (((hasDerivAt_pow 2 x).fun_neg.div_const 4).exp.div_const _)).congr_deriv (by simp [HeD, h1, HeS]; /-> ⊢ ↑a * eval x (He (a - 1)) * (rexp (-x ^ 2 / 4) / (√√2 * √√π)) + eval x (He a) * (rexp (-x ^ 2 / 4) * (-(2 * x) / 4) / (√√2 * √√π)) = (↑a * (eval x (He (a - 1)) * (rexp (-x ^ 2 / 4) / (√√2 * √√π))) - (x * eval x (He a) - ↑a * eval x (He (a - 1))) * (rexp (-x ^ 2 / 4) / (√√2 * √√π))) / 2 -/ ring)
@[fun_prop] lemma h1_sm (a n) : ContDiff ℝ n (h1 a) := ((He a).contDiff_aeval n).mul (by fun_prop)
end
abbrev V := Fin 32 → ℝ
def Hf (a : ℕ → ℕ) (x : V) : ℝ := ∏ l : Fin 32, h1 (a l) (x l)
def lin (κ : ℕ → ℂ) (x : V) : ℂ := ∑ l : Fin 32, κ l * x l
lemma Hf_int (a b κ) : Integrable (fun x => (Hf a x * Hf b x : ℝ) * Complex.exp (lin κ x)) ∧
    ∫ x, (Hf a x * Hf b x : ℝ) * Complex.exp (lin κ x) = ∏ l : Fin 32, J (κ l) (He (a l) * He (b l)) := by
  simp only [Hf, lin, Complex.exp_sum, ← prod_mul_distrib, Complex.ofReal_prod, h1_mul]
  --> ⊢ Integrable (fun x => ∏ x_1, ↑(Polynomial.eval (x x_1) (He (a ↑x_1) * He (b ↑x_1)) * g1 (x x_1)) * Complex.exp (κ ↑x_1 * ↑(x x_1))) volume ∧ ∫ (x : V), ∏ x_1, ↑(Polynomial.eval (x x_1) (He (a ↑x_1) * He (b ↑x_1)) * g1 (x x_1)) * Complex.exp (κ ↑x_1 * ↑(x x_1)) = …
  simp only [Complex.ofReal_mul, mul_assoc]
  --> ⊢ Integrable (fun x => ∏ x_1, ↑(Polynomial.eval (x x_1) (He (a ↑x_1) * He (b ↑x_1))) * (↑(g1 (x x_1)) * Complex.exp (κ ↑x_1 * ↑(x x_1)))) volume ∧ ∫ (x : V), ∏ x_1, ↑(Polynomial.eval (x x_1) (He (a ↑x_1) * He (b ↑x_1))) * (↑(g1 (x x_1)) * Complex.exp (κ ↑x_1 * ↑(x x_1))) = …
  exact ⟨.fintype_prod fun l : Fin 32 => J_intg (κ l) (He (a l) * He (b l)), integral_fintype_prod_volume_eq_prod fun (l : Fin 32) x => ((He (a l) * He (b l)).eval x : ℝ) * ge (κ l) x⟩
lemma Hf_intg (a b) : Integrable fun x => Hf a x * Hf b x := by simpa [lin] using (Hf_int a b 0).1.re
lemma Hf_orth (a b : ℕ → ℕ) : ∫ x, Hf a x * Hf b x = if ∀ l : ℕ, l < 32 → a l = b l then ∏ l ∈ range 32, ((a l).factorial : ℝ) else 0 := by
  have := (Hf_int a b 0).2
  --> this : ∫ (x : V), ↑(Hf a x * Hf b x) * Complex.exp (lin 0 x) = ∏ l, (J (0 ↑l)) (He (a ↑l) * He (b ↑l))
  simp only [lin, Pi.zero_apply, zero_mul, sum_const_zero, Complex.exp_zero, mul_one, integral_complex_ofReal, J0, ← Complex.ofReal_prod, Complex.ofReal_inj] at this
  --> this : ∫ (x : V), Hf a x * Hf b x = ∏ i, if a ↑i = b ↑i then ↑(a ↑i).factorial else 0
  rw [this, prod_ite_zero, prod_range]; /-> ⊢ (if ∀ i ∈ univ, a ↑i = b ↑i then ∏ i, ↑(a ↑i).factorial else 0) = if ∀ l < 32, a l = b l then ∏ i, ↑(a ↑i).factorial else 0 -/ simp only [mem_univ, forall_const, Fin.forall_iff]
lemma isum2 {X ι κ E : Type} [MeasurableSpace X] {μ : Measure X} [RCLike E] (s : Finset ι) (t : Finset κ) (c : ι → κ → E) {f : ι → κ → X → E}
    (h : ∀ i j, Integrable (f i j) μ) {g : X → E} (e : ∀ x, g x = ∑ i ∈ s, ∑ j ∈ t, c i j * f i j x) :
    Integrable g μ ∧ ∫ x, g x ∂μ = ∑ i ∈ s, ∑ j ∈ t, c i j * ∫ x, f i j x ∂μ := by
  have a (i) := integrable_finset_sum t fun j _ => (h i j).const_mul (c i j)
  --> a : ∀ (i : ι), Integrable (fun a => ∑ i_1 ∈ t, c i i_1 * f i i_1 a) μ
  rw [funext e, integral_finset_sum _ fun i _ => a i]
  --> ⊢ Integrable (fun x => ∑ i ∈ s, ∑ j ∈ t, c i j * f i j x) μ ∧ ∑ i ∈ s, ∫ (a : X), ∑ i_1 ∈ t, c i i_1 * f i i_1 a ∂μ = …
  exact ⟨integrable_finset_sum _ fun i _ => a i, by simp only [integral_finset_sum t fun j _ => (h _ j).const_mul (c _ j), integral_const_mul]⟩
def φ (x : V) : ℝ := ∑ i ∈ range nK, cc i * Hf (hx i) x
def φ' (l : ℕ) (x : V) : ℝ := ∑ p ∈ range nK ×ˢ range 2, hk p.1 l p.2 * Hf (hy p.1 l p.2) x
@[fun_prop] lemma φ_sm (n) : ContDiff ℝ n φ := by unfold φ Hf; /-> ⊢ ContDiff ℝ n fun x => ∑ i ∈ range nK, cc i * ∏ l, h1 (hx i ↑l) (x l) -/ fun_prop
@[fun_prop] lemma φ_cont : Continuous φ := (φ_sm 0).continuous
lemma φ_D (l : Fin 32) (x) : HasLineDerivAt ℝ φ (φ' l x) x (Pi.single l 1) := by
  rw [φ', sum_product]; refine HasDerivAt.fun_sum fun i _ => ?_
  --> i : ℕ;  x✝ : i ∈ range nK
  --> ⊢ HasDerivAt (fun t => cc i * Hf (hx i) (x + t • Pi.single l 1)) (∑ y ∈ range 2, hk (i, y).1 ↑l (i, y).2 * Hf (hy (i, y).1 ↑l (i, y).2) x) 0
  have e (a x) : Hf a x = h1 (a l) (x l) * ∏ k ∈ univ.erase l, h1 (a k) (x k) := (mul_prod_erase _ (fun k : Fin 32 => h1 (a k) (x k)) (mem_univ l)).symm
  have e1 (t : ℝ) : ∏ k ∈ univ.erase l, h1 (hx i k) ((x + t • Pi.single l 1 : V) k) = ∏ k ∈ univ.erase l, h1 (hx i k) (x k) := prod_congr rfl fun k h => by simp [ne_of_mem_erase h]
  have e2 (s) : ∏ k ∈ univ.erase l, h1 (hy i l s k) (x k) = ∏ k ∈ univ.erase l, h1 (hx i k) (x k) := prod_congr rfl fun k h => by simp [hy, Fin.val_inj, ne_of_mem_erase h]
  simp only [e, e1, e2]
  --> ⊢ HasDerivAt (fun t => cc i * (h1 (hx i ↑l) ((x + t • Pi.single l 1) l) * ∏ k ∈ univ.erase l, h1 (hx i ↑k) (x k))) (∑ x_1 ∈ range 2, hk i (↑l) x_1 * (h1 (hy i (↑l) x_1 ↑l) (x l) * ∏ k ∈ univ.erase l, h1 (hx i ↑k) (x k))) 0
  simp only [Pi.add_apply, Pi.smul_apply, Pi.single_eq_same, smul_eq_mul, mul_one]
  --> ⊢ HasDerivAt (fun t => cc i * (h1 (hx i ↑l) (x l + t) * …)) … 0
  exact ((((h1_D _ _).comp_const_add _ _).mul_const _).const_mul _).congr_deriv (by simp [sum_range_succ, hy, hk]; /-> ⊢ cc i * ((↑(hx i ↑l) * h1 (hx i ↑l - 1) (x l) - h1 (hx i ↑l + 1) (x l)) / 2 * …) = cc i * ↑(hx i ↑l) / 2 * (h1 (hx i ↑l - 1) (x l) * …) + -cc i / 2 * (h1 (hx i ↑l + 1) (x l) * ∏ k ∈ univ.erase l, h1 (hx i ↑k) (x k)) -/ ring)
lemma Hf_bil {ι κ : Type} (s : Finset ι) (t : Finset κ) (c : ι → ℝ) (d : κ → ℝ) (a : ι → ℕ → ℕ) (b : κ → ℕ → ℕ) :
    Integrable (fun x => (∑ i ∈ s, c i * Hf (a i) x) * ∑ j ∈ t, d j * Hf (b j) x) ∧
    ∫ x, (∑ i ∈ s, c i * Hf (a i) x) * ∑ j ∈ t, d j * Hf (b j) x = ∑ i ∈ s, ∑ j ∈ t, c i * d j * ∫ x, Hf (a i) x * Hf (b j) x :=
  isum2 s t _ (fun _ _ => Hf_intg _ _) fun x => by simp only [sum_mul_sum, mul_mul_mul_comm (c _) (Hf _ _)]
lemma φφ' (l : Fin 32) : ∫ x, φ x * φ' l x = 0 := by
  have := integral_bilinear_hasLineDerivAt_right_eq_neg_left_of_integrable (μ := volume) (B := ContinuousLinearMap.mul ℝ ℝ) (f := φ) (g := φ) (f' := φ' l) (g' := φ' l)
    (Hf_bil ..).1 (Hf_bil ..).1 (Hf_bil ..).1 (fun x _ => φ_D l x) fun x _ => φ_D l x
  --> this : ∫ (x : V), ((ContinuousLinearMap.mul ℝ ℝ) (φ x)) (φ' (↑l) x) = -∫ (x : V), ((ContinuousLinearMap.mul ℝ ℝ) (φ' (↑l) x)) (φ x)
  simp only [ContinuousLinearMap.mul_apply', mul_comm (φ' _ _)] at this; /-> this : ∫ (x : V), φ x * φ' (↑l) x = -∫ (x : V), φ x * φ' (↑l) x -/ linarith
lemma list_sum {ι E : Type} [AddCommMonoid E] (s : Finset ι) (f : ι → ℕ) (n : ℕ) (p : ℕ → Prop) [DecidablePred p] (F : ℕ → E) (h1 : ∀ k ∈ s, f k < n)
    (h2 : ∀ j < n, (∑ k ∈ s, if f k = j then 1 else 0) = if p j then 1 else 0) (h3 : ∀ j, ¬ p j → F j = 0) : ∑ j ∈ range n, F j = ∑ k ∈ s, F (f k) := by
  rw [← sum_fiberwise_of_maps_to' fun k h => mem_range.2 (h1 k h)]
  --> ⊢ ∑ j ∈ range n, F j = ∑ j ∈ range n, ∑ i ∈ s with f i = j, F j
  refine sum_congr rfl fun j hj => ?_
  --> j : ℕ;  hj : j ∈ range n  ⊢ F j = ∑ i ∈ s with f i = j, F j
  rw [sum_const, card_filter, h2 j (mem_range.1 hj)]; /-> ⊢ F j = (if p j then 1 else 0) • F j -/ split_ifs with h <;> simp [h3, h]
def zn (c : ℕ → ℕ → ℝ) (n : ℕ) (x y : ℂ) : ℂ := ∑ m ∈ range (n + 1), c n m * (x ^ m * y ^ (n - m))
def pe (D : ℕ) (c : ℕ → ℕ → ℝ) (x y : ℂ) : ℂ := ∑ n ∈ range (D + 1), zn c n x y
def cv (D : ℕ) (f g : ℕ → ℕ → ℝ) (n m : ℕ) : ℝ := ∑ i ∈ range (cl D D n), ∑ j ∈ range (cl (n - D + i) (n - (n - D + i)) m),
  f (n - D + i) (m - (n - (n - D + i)) + j) * g (n - (n - D + i)) (m - (m - (n - (n - D + i)) + j))
lemma cauchy (A B : ℕ) (f g : ℕ → ℂ) : (∑ i ∈ range (A + 1), f i) * ∑ j ∈ range (B + 1), g j =
    ∑ n ∈ range (A + B + 1), ∑ i ∈ range (cl A B n), f (n - B + i) * g (n - (n - B + i)) := by
  rw [sum_mul_sum, sum_sigma', sum_sigma']; symm
  --> ⊢ ∑ x ∈ (range (A + B + 1)).sigma fun n => range (cl A B n), f (x.fst - B + x.snd) * g (x.fst - (x.fst - B + x.snd)) = ∑ x ∈ (range (A + 1)).sigma fun i => range (B + 1), f x.fst * g x.snd
  refine sum_nbij' (fun p => ⟨p.1 - B + p.2, p.1 - (p.1 - B + p.2)⟩) (fun p => ⟨p.1 + p.2, p.1 - (p.1 + p.2 - B)⟩) ?_ ?_ ?_ ?_ fun _ _ => rfl <;>
    rintro ⟨a, b⟩ <;> simp only [mem_sigma, mem_range, cl, Sigma.mk.injEq, heq_eq_eq] <;> omega
lemma pe_cv (D f g x y) : pe (D + D) (cv D f g) x y = pe D f x y * pe D g x y := by
  unfold pe; rw [cauchy]; refine sum_congr rfl fun n _ => ?_
  --> n : ℕ;  x✝ : n ∈ range (D + D + 1)
  --> ⊢ zn (cv D f g) n x y = ∑ i ∈ range (cl D D n), zn f (n - D + i) x y * zn g (n - (n - D + i)) x y
  rw [zn]; simp only [cv, Complex.ofReal_sum, sum_mul]; rw [sum_comm]
  --> ⊢ ∑ y_1 ∈ range (cl D D n), ∑ x_1 ∈ range (n + 1), ∑ i ∈ range (cl (n - D + y_1) (n - (n - D + y_1)) x_1), ↑(f (n - D + y_1) (x_1 - (n - (n - D + y_1)) + i) * g (n - (n - D + y_1)) (x_1 - (x_1 - (n - (n - D + y_1)) + i))) * (x ^ x_1 * y ^ (n - x_1)) = …
  refine sum_congr rfl fun i hi => ?_
  --> i : ℕ;  hi : i ∈ range (cl D D n)
  --> ⊢ ∑ x_1 ∈ range (n + 1), ∑ i_1 ∈ range (cl (n - D + i) (n - (n - D + i)) x_1), ↑(f (n - D + i) (x_1 - (n - (n - D + i)) + i_1) * g (n - (n - D + i)) (x_1 - (x_1 - (n - (n - D + i)) + i_1))) * (x ^ x_1 * y ^ (n - x_1)) = …
  have : n - D + i ≤ n := by simp only [mem_range, cl] at hi; /-> hi : i < min n D + 1 - (n - D) -/ omega
  generalize n - D + i = a at *
  --> a : ℕ;  this : a ≤ n
  --> ⊢ ∑ x_1 ∈ range (n + 1), ∑ i ∈ range (cl a (n - a) x_1), ↑(f a (x_1 - (n - a) + i) * g (n - a) (x_1 - (x_1 - (n - a) + i))) * (x ^ x_1 * y ^ (n - x_1)) = zn f a x y * zn g (n - a) x y
  rw [zn, zn, cauchy, Nat.add_sub_cancel' this]; refine sum_congr rfl fun m hm => sum_congr rfl fun j hj => ?_
  --> m : ℕ;  hm : m ∈ range (n + 1);  j : ℕ;  hj : j ∈ range (cl a (n - a) m)
  --> ⊢ ↑(f a (m - (n - a) + j) * g (n - a) (m - (m - (n - a) + j))) * (x ^ m * y ^ (n - m)) = ↑(f a (m - (n - a) + j)) * (x ^ (m - (n - a) + j) * y ^ (a - (m - (n - a) + j))) * (↑(g (n - a) (m - (m - (n - a) + j))) * (x ^ (m - (m - (n - a) + j)) * y ^ (n - a - (m - (m - (n - a) + j)))))
  simp only [mem_range, cl] at hj hm
  --> hj : j < min m a + 1 - (m - (n - a));  hm : m < n + 1
  generalize e : m - (n - a) + j = b
  --> b : ℕ;  e : m - (n - a) + j = b
  --> ⊢ ↑(f a b * g (n - a) (m - b)) * (x ^ m * y ^ (n - m)) = ↑(f a b) * (x ^ b * y ^ (a - b)) * (↑(g (n - a) (m - b)) * (x ^ (m - b) * y ^ (n - a - (m - b))))
  rw [show x ^ m = x ^ (b + (m - b)) by congr 1; omega, show n - m = (a - b) + (n - a - (m - b)) by omega, Complex.ofReal_mul]; /-> ⊢ ↑(f a b) * ↑(g (n - a) (m - b)) * (x ^ (b + (m - b)) * y ^ (a - b + (n - a - (m - b)))) = … -/ ring
def mo (w : ℕ → ℕ → ℝ) : ℕ → ℕ → ℕ → ℝ
  | 0, _, _ => 1
  | k + 1, i, m => if hdeg i = 0 then 1 else (if m < hdeg i then w (hvar i) 1 * mo w k (hpar i) m else 0) + if m = 0 then 0 else w (hvar i) 0 * mo w k (hpar i) (m - 1)
def Sf (w : ℕ → ℕ → ℝ) (g n m : ℕ) : ℝ := ∑ k ∈ range (sinv 1 (si g n m)), cw (sinv 0 (si g n m) + k) * mo w 5 (sdf (sinv 0 (si g n m) + k)) (sinv 2 (si g n m))
def Z0 (w : ℕ → ℕ → ℝ) (n m : ℕ) : ℝ := if m ≤ n then ∑ g ∈ range (gmax n), hfac g * cv (sd g) (Sf w g) (Sf w g) n m else 0
def dbl (D : ℕ) (Z : ℕ → ℕ → ℕ → ℝ) (s : ℕ) := cv D (Z (2 * s)) (Z (2 * s + 1))
def Z3 (d a b : ℕ) (n m : ℕ) := if d = 0 then dbl 40 (dbl 20 (dbl 10 fun s => Z0 (W1 0 a b s))) 0 n m else dbl 40 (dbl 20 (dbl 10 fun s => Z0 (W1 d a b s))) 0 n m
lemma Z3_def (d a b) : Z3 d a b = dbl 40 (dbl 20 (dbl 10 fun s => Z0 (W1 d a b s))) 0 := by
  ext n m; rw [Z3]; /-> n m : ℕ  ⊢ (if d = 0 then dbl 40 (dbl 20 (dbl 10 fun s => Z0 (W1 0 a b s))) 0 n m else dbl 40 … 0 n m) = dbl 40 (dbl 20 (dbl 10 fun s => Z0 (W1 d a b s))) 0 n m -/ exact ite_eq_right_iff.2 fun h => by rw [h]
def SS (κ : ℕ → ℂ) (g : ℕ) : ℂ := ∑ i ∈ range nK, cc i * ∏ l ∈ range 32, AB (κ l) (hx i l) (hx g l)
def CF (κ : ℕ → ℂ) : ℂ := ∫ x, (φ x * φ x : ℝ) * Complex.exp (lin κ x)
variable [HNU]
lemma hx_inj {i j} (hi : i ∈ range nK) (hj : j ∈ range nK) (h : ∀ l < 32, hx i l = hx j l) : i = j :=
  (uf0.2 i (mem_range.1 hi) j (mem_range.1 hj)).resolve_right (not_not.2 (sum_eq_zero fun l hl => by simp [h l (mem_range.1 hl)]))
lemma φφ : ∫ x, φ x * φ x = 1 := by
  refine (Hf_bil ..).2.trans (Eq.trans ?_ (div_self uf0.1.ne'))
  --> ⊢ ∑ i ∈ range nK, ∑ j ∈ range nK, cc i * cc j * ∫ (x : V), Hf (hx i) x * Hf (hx j) x = nrm2 / nrm2
  nth_rw 1 [nrm2]; rw [sum_div]; refine sum_congr rfl fun i hi => ?_
  --> i : ℕ;  hi : i ∈ range nK
  --> ⊢ ∑ j ∈ range nK, cc i * cc j * ∫ (x : V), Hf (hx i) x * Hf (hx j) x = raw i ^ 2 * hfac i / nrm2
  rw [sum_eq_single_of_mem i hi fun j hj e => by rw [Hf_orth, if_neg (mt (hx_inj hi hj) e.symm), mul_zero], Hf_orth, if_pos (by simp), cc, div_mul_div_comm, Real.mul_self_sqrt uf0.1.le, hfac]; /-> ⊢ raw i * raw i / nrm2 * ∏ l ∈ range 32, ↑(hx i l).factorial = (raw i ^ 2 * ∏ l ∈ range 32, ↑(hx i l).factorial) / nrm2 -/ ring
lemma φ'φ' (l m : Fin 32) : ∫ x, φ' l x * φ' m x = GG l m := by
  refine (Hf_bil ..).2.trans ?_
  --> ⊢ ∑ i ∈ range nK ×ˢ range 2, ∑ j ∈ range nK ×ˢ range 2, hk i.1 (↑l) i.2 * hk j.1 (↑m) j.2 * ∫ (x : V), Hf (hy i.1 (↑l) i.2) x * Hf (hy j.1 (↑m) j.2) x = GG ↑l ↑m
  simp only [sum_product, GG, Hf_orth]; refine sum_congr rfl fun i hi => sum_congr rfl fun s _ => ?_
  --> i : ℕ;  hi : i ∈ range nK;  s : ℕ;  x✝ : s ∈ range 2
  --> ⊢ (∑ x ∈ range nK, ∑ x_1 ∈ range 2, hk i (↑l) s * hk x (↑m) x_1 * if ∀ l_1 < 32, hy i (↑l) s l_1 = hy x (↑m) x_1 l_1 then ∏ x ∈ range 32, ↑(hy i (↑l) s x).factorial else 0) = ∑ n ∈ range (nnb i), ∑ t ∈ range 2, gram1 i (↑l) s (nbr i n) (↑m) t
  obtain ⟨a, b⟩ := uf6 i (mem_range.1 hi)
  --> a : ∀ k < nnb i, nbr i k < nK
  --> b : ∀ j < nK, (∑ k ∈ range (nnb i), if nbr i k = j then 1 else 0) = if hdist i j ≤ 2 then 1 else 0
  rw [list_sum _ _ _ _ _ (fun k h => a k (mem_range.1 h)) b]
  --> ⊢ (∑ k ∈ range (nnb i), ∑ x ∈ range 2, hk i (↑l) s * hk (nbr i k) (↑m) x * if ∀ l_1 < 32, hy i (↑l) s l_1 = hy (nbr i k) (↑m) x l_1 then … else 0) = …
  · refine sum_congr rfl fun n _ => sum_congr rfl fun t _ => ?_
    --> n : ℕ;  x✝¹ : n ∈ range (nnb i);  t : ℕ;  x✝ : t ∈ range 2
    --> ⊢ (hk i (↑l) s * hk (nbr i n) (↑m) t * if ∀ l_1 < 32, hy i (↑l) s l_1 = hy (nbr i n) (↑m) t l_1 then … else 0) = gram1 i (↑l) s (nbr i n) (↑m) t
    rw [gram1, mul_ite, mul_zero]; refine if_congr ?_ rfl rfl
    --> ⊢ (∀ l_1 < 32, …) ↔ hy i (↑l) s ↑l = hy (nbr i n) (↑m) t ↑l ∧ (∑ k ∈ range 32, if hy i (↑l) s k = hy (nbr i n) (↑m) t k then 0 else 1) = 0
    simp only [sum_eq_zero_iff, mem_range, Ne.ite_eq_left_iff zero_ne_one]
    --> ⊢ … ↔ … ∧ ∀ l_1 < 32, hy i (↑l) s l_1 = hy (nbr i n) (↑m) t l_1
    exact ⟨fun h => ⟨h _ l.2, h⟩, And.right⟩
  --> ⊢ ∀ (j : ℕ), ¬hdist i j ≤ 2 → (∑ x ∈ range 2, hk i (↑l) s * hk j (↑m) x * if ∀ l_1 < 32, hy i (↑l) s l_1 = hy j (↑m) x l_1 then … else 0) = 0
  · refine fun j hj => sum_eq_zero fun t _ => mul_eq_zero_of_right _ (if_neg fun h => hj ?_)
    --> j : ℕ;  hj : ¬hdist i j ≤ 2;  t : ℕ;  x✝ : t ∈ range 2
    --> h : ∀ l_1 < 32, hy i (↑l) s l_1 = hy j (↑m) t l_1  ⊢ hdist i j ≤ 2
    refine (sum_le_sum (g := fun k : ℕ => (if k = l then 1 else 0) + if k = m then 1 else 0) fun k hk => ?_).trans (by rw [sum_add_distrib]; simp only [sum_ite_eq']; /-> ⊢ ((if ↑l ∈ range 32 then 1 else 0) + if ↑m ∈ range 32 then 1 else 0) ≤ 2 -/ simp)
    --> k : ℕ;  hk : k ∈ range 32
    --> ⊢ hx i k - hx j k + (hx j k - hx i k) ≤ (if k = ↑l then 1 else 0) + if k = ↑m then 1 else 0
    have := h k (mem_range.1 hk); unfold hy at this; /-> this : (if k = ↑l then if s = 0 then hx i k - 1 else hx i k + 1 else hx i k) = if k = ↑m then if t = 0 then hx j k - 1 else hx j k + 1 else hx j k -/ split_ifs at this ⊢ <;> omega
lemma down (g : Fin 32 → ℕ) (i) (hi : i < nK) (h : ∀ l, g l ≤ hx i l) : ∃ j ∈ range nK, (fun l : Fin 32 => hx j l) = g := by
  induction e : hdeg i using Nat.strong_induction_on generalizing i with | _ n ih
  --> n : ℕ
  --> ih : ∀ m < n, ∀ i < nK, (∀ (l : Fin 32), g l ≤ hx i ↑l) → hdeg i = m → ∃ j ∈ range nK, (fun l => hx j ↑l) = g
  --> e : hdeg i = n
  by_cases k : ∀ l : Fin 32, hx i l = g l
  --> k : ∀ (l : Fin 32), hx i ↑l = g l
  · exact ⟨i, mem_range.2 hi, funext k⟩
  --> k : ¬∀ (l : Fin 32), hx i ↑l = g l
  obtain ⟨l, hl⟩ := not_forall.1 k
  --> l : Fin 32;  hl : ¬hx i ↑l = g l
  obtain ⟨a, b⟩ := uf1 i hi l l.2
  --> a : hdn i ↑l < nK;  b : ∀ k < 32, hx (hdn i ↑l) k = hx i k - if k = ↑l then 1 else 0
  have := h l
  --> this : g l ≤ hx i ↑l
  refine ih _ ?_ _ a (fun k => ?_) rfl
  --> ⊢ hdeg (hdn i ↑l) < n
  · rw [← e]; /-> ⊢ hdeg (hdn i ↑l) < hdeg i -/ exact sum_lt_sum (fun k hk => by rw [b k (mem_range.1 hk)]; omega) ⟨l, by simp, by rw [b l l.2, if_pos rfl]; /-> ⊢ hx i ↑l - 1 < hx i ↑l -/ omega⟩
  --> k : Fin 32  ⊢ g k ≤ hx (hdn i ↑l) ↑k
  · rw [b k k.2]; split_ifs with e
    --> e : ↑k = ↑l  ⊢ g k ≤ hx i ↑k - 1
    · rw [Fin.ext e]; /-> ⊢ g l ≤ hx i ↑l - 1 -/ omega
    --> e : ¬↑k = ↑l  ⊢ g k ≤ hx i ↑k - 0
    · exact h k
lemma CF_eq (κ) : Integrable (fun x => (φ x * φ x : ℝ) * Complex.exp (lin κ x)) ∧
    CF κ = Complex.exp (∑ l ∈ range 32, κ l ^ 2 / 2) * ∑ g ∈ range nK, hfac g * (SS κ g * SS κ g) := by
  refine (isum2 (range nK) (range nK) (fun i j => (cc i * cc j : ℂ)) (fun i j => (Hf_int (hx i) (hx j) κ).1) fun x => ?_).imp_right fun h => h.trans ?_
  --> x : V
  --> ⊢ … = ∑ i ∈ range nK, ∑ j ∈ range nK, ↑(cc i) * ↑(cc j) * (↑(Hf (hx i) x * Hf (hx j) x) * Complex.exp (lin κ x))
  · rw [φ, sum_mul_sum]; push_cast; simp only [sum_mul]; congr! 2; /-> x✝¹ : ℕ;  a✝¹ : x✝¹ ∈ range nK;  x✝ : ℕ;  a✝ : x✝ ∈ range nK  ⊢ ↑(cc x✝¹) * ↑(Hf (hx x✝¹) x) * (↑(cc x✝) * ↑(Hf (hx x✝) x)) * Complex.exp (lin κ x) = ↑(cc x✝¹) * ↑(cc x✝) * (↑(Hf (hx x✝¹) x) * ↑(Hf (hx x✝) x) * Complex.exp (lin κ x)) -/ ring
  --> h : ∫ (x : V), ↑(φ x * φ x) * Complex.exp (lin κ x) = ∑ i ∈ range nK, ∑ j ∈ range nK, ↑(cc i) * ↑(cc j) * ∫ (x : V), ↑(Hf (hx i) x * Hf (hx j) x) * Complex.exp (lin κ x)
  --> ⊢ ∑ i ∈ range nK, ∑ j ∈ range nK, ↑(cc i) * ↑(cc j) * ∫ (x : V), ↑(Hf (hx i) x * Hf (hx j) x) * Complex.exp (lin κ x) = …
  simp only [SS, sum_mul_sum]; simp only [mul_sum]; symm
  --> ⊢ ∑ x ∈ range nK, ∑ x_1 ∈ range nK, ∑ i ∈ range nK, … * (↑(hfac x) * ((↑(cc x_1) * ∏ l ∈ range 32, AB (κ l) (hx x_1 l) (hx x l)) * (↑(cc i) * ∏ l ∈ range 32, AB (κ l) (hx i l) (hx x l)))) = ∑ i ∈ range nK, ∑ j ∈ range nK, ↑(cc i) * ↑(cc j) * ∫ (x : V), ↑(Hf (hx i) x * Hf (hx j) x) * Complex.exp (lin κ x)
  rw [sum_comm]; refine sum_congr rfl fun i hi => ?_
  --> i : ℕ;  hi : i ∈ range nK
  --> ⊢ ∑ x ∈ range nK, ∑ i_1 ∈ range nK, … * (↑(hfac x) * (… * (↑(cc i_1) * ∏ l ∈ range 32, AB (κ l) (hx i_1 l) (hx x l)))) = …
  rw [sum_comm]; refine sum_congr rfl fun j hj => ?_
  --> j : ℕ;  hj : j ∈ range nK
  --> ⊢ ∑ x ∈ range nK, … * (↑(hfac x) * (… * (↑(cc j) * ∏ l ∈ range 32, AB (κ l) (hx j l) (hx x l)))) = …
  rw [mem_range] at hi
  --> hi : i < nK
  have b (l : Fin 32) : hx i l < 6 := Nat.lt_succ_of_le ((single_le_sum (f := hx i) (by simp) (mem_range.2 l.2)).trans (uf2 i hi).1)
  simp only [(Hf_int _ _ _).2, JHH _ _ _ _ (b _)]
  --> ⊢ … = ↑(cc i) * ↑(cc j) * ∏ x, Complex.exp (κ ↑x ^ 2 / 2) * ∑ g ∈ range 6, ↑g.factorial * (AB (κ ↑x) (hx i ↑x) g * AB (κ ↑x) (hx j ↑x) g)
  rw [prod_mul_distrib, prod_univ_sum, ← Complex.exp_sum, mul_sum, mul_sum]
  --> ⊢ … = ∑ i_1 ∈ Fintype.piFinset fun x => range 6, ↑(cc i) * ↑(cc j) * (Complex.exp (∑ x, κ ↑x ^ 2 / 2) * ∏ i_2, ↑(i_1 i_2).factorial * (AB (κ ↑i_2) (hx i ↑i_2) (i_1 i_2) * AB (κ ↑i_2) (hx j ↑i_2) (i_1 i_2)))
  refine sum_of_injOn (fun g l => hx g l) (fun a ha b hb e => hx_inj ha hb fun l hl => congrFun e ⟨l, hl⟩) (fun g hg => ?_) (fun g _ hg => ?_) fun g _ => ?_
  --> g : ℕ;  hg : g ∈ ↑(range nK)  ⊢ (fun g l => hx g ↑l) g ∈ ↑(Fintype.piFinset fun x => range 6)
  · rw [mem_coe, Fintype.mem_piFinset]; /-> ⊢ ∀ (a : Fin 32), (fun g l => hx g ↑l) g a ∈ range 6 -/ exact fun l => mem_range_succ_iff.2 ((single_le_sum (f := hx g) (by simp) (mem_range.2 l.2)).trans (uf2 g (mem_range.1 hg)).1)
  --> g : Fin 32 → ℕ;  x✝ : g ∈ Fintype.piFinset fun x => range 6
  --> hg : g ∉ (fun g l => hx g ↑l) '' ↑(range nK)
  --> ⊢ ↑(cc i) * ↑(cc j) * (Complex.exp (∑ x, κ ↑x ^ 2 / 2) * ∏ i_1, ↑(g i_1).factorial * (AB (κ ↑i_1) (hx i ↑i_1) (g i_1) * AB (κ ↑i_1) (hx j ↑i_1) (g i_1))) = 0
  · obtain ⟨l, hl⟩ := not_forall.1 (mt (down g i hi) hg)
    --> l : Fin 32;  hl : ¬g l ≤ hx i ↑l
    rw [prod_eq_zero (mem_univ l) (by simp [AB, Nat.choose_eq_zero_of_lt (not_le.1 hl)])]; /-> ⊢ ↑(cc i) * ↑(cc j) * (Complex.exp (∑ x, κ ↑x ^ 2 / 2) * 0) = 0 -/ simp
  --> g : ℕ;  x✝ : g ∈ range nK
  --> ⊢ … * (↑(hfac g) * ((↑(cc i) * ∏ l ∈ range 32, AB (κ l) (hx i l) (hx g l)) * (↑(cc j) * ∏ l ∈ range 32, AB (κ l) (hx j l) (hx g l)))) = ↑(cc i) * ↑(cc j) * (Complex.exp (∑ x, κ ↑x ^ 2 / 2) * ∏ i_1, ↑((fun l => hx g ↑l) i_1).factorial * (AB (κ ↑i_1) (hx i ↑i_1) ((fun l => hx g ↑l) i_1) * AB (κ ↑i_1) (hx j ↑i_1) ((fun l => hx g ↑l) i_1)))
  · simp only [hfac, prod_range, sum_range, prod_mul_distrib]; push_cast; /-> ⊢ Complex.exp (∑ i, κ ↑i ^ 2 / 2) * ((∏ x, ↑(hx g ↑x).factorial) * ((↑(cc i) * ∏ i_1, AB (κ ↑i_1) (hx i ↑i_1) (hx g ↑i_1)) * (↑(cc j) * ∏ i, AB (κ ↑i) (hx j ↑i) (hx g ↑i)))) = ↑(cc i) * ↑(cc j) * (Complex.exp (∑ i, κ ↑i ^ 2 / 2) * ((∏ x, ↑(hx g ↑x).factorial) * ((∏ i_1, AB (κ ↑i_1) (hx i ↑i_1) (hx g ↑i_1)) * ∏ i, AB (κ ↑i) (hx j ↑i) (hx g ↑i)))) -/ ring
section
variable (w : ℕ → ℕ → ℝ) (x y : ℂ)
lemma mo_eq (k i) (hi : i < nK) (h : hdeg i ≤ k) : ∑ m ∈ range (hdeg i + 1), mo w k i m * (x ^ m * y ^ (hdeg i - m)) = ∏ l ∈ range 32, (x * w l 0 + y * w l 1) ^ hx i l := by
  have z (i) (e : hdeg i = 0) : ∏ l ∈ range 32, (x * w l 0 + y * w l 1) ^ hx i l = 1 := prod_eq_one fun l hl => by rw [sum_eq_zero_iff.1 e l hl, pow_zero]
  induction k generalizing i with
  --> h : hdeg i ≤ 0  ⊢ ∑ m ∈ range (hdeg i + 1), ↑(mo w 0 i m) * (x ^ m * y ^ (hdeg i - m)) = …
  | zero => simp [mo, z, Nat.le_zero.1 h]
  | succ k ih =>
    --> ih : ∀ i < nK, hdeg i ≤ k → ∑ m ∈ range (hdeg i + 1), ↑(mo w k i m) * (x ^ m * y ^ (hdeg i - m)) = ∏ l ∈ range 32, (x * ↑(w l 0) + y * ↑(w l 1)) ^ hx i l
    --> h : hdeg i ≤ k + 1  ⊢ ∑ m ∈ range (hdeg i + 1), ↑(mo w (k + 1) i m) * (x ^ m * y ^ (hdeg i - m)) = …
    rcases (uf2 i hi).2.2 with e | ⟨a, b, c, d⟩
    --> e : hdeg i = 0
    · simp [mo, z, e]
    --> a : hpar i < nK;  b : hvar i < 32;  c : hdeg i = hdeg (hpar i) + 1
    --> d : ∀ k < 32, hx i k = hx (hpar i) k + if k = hvar i then 1 else 0
    rw [prod_congr rfl fun l hl => by rw [d l (mem_range.1 hl), pow_add], prod_mul_distrib, prod_congr rfl fun _ _ => pow_boole _ _, prod_ite_eq', if_pos (mem_range.2 b), ← ih _ a (by omega)]
    --> ⊢ … = (∑ m ∈ range (hdeg (hpar i) + 1), ↑(mo w k (hpar i) m) * (x ^ m * y ^ (hdeg (hpar i) - m))) * (x * ↑(w (hvar i) 0) + y * ↑(w (hvar i) 1))
    simp only [mo, c, Nat.succ_ne_zero, if_false, Complex.ofReal_add, add_mul, sum_add_distrib]
    --> ⊢ ∑ x_1 ∈ range (hdeg (hpar i) + 1 + 1), ↑(if x_1 < hdeg (hpar i) + 1 then w (hvar i) 1 * mo w k (hpar i) x_1 else 0) * (x ^ x_1 * y ^ (hdeg (hpar i) + 1 - x_1)) + ∑ x_1 ∈ range (hdeg (hpar i) + 1 + 1), ↑(if x_1 = 0 then 0 else w (hvar i) 0 * mo w k (hpar i) (x_1 - 1)) * (x ^ x_1 * y ^ (hdeg (hpar i) + 1 - x_1)) = …
    rw [sum_range_succ _ (_ + 1), sum_range_succ' _ (_ + 1), sum_mul]
    simp only [lt_irrefl, if_true, if_false, Complex.ofReal_zero, zero_mul, add_zero, ← sum_add_distrib]
    --> ⊢ ∑ x_1 ∈ range (hdeg (hpar i) + 1), (… + ↑(if x_1 + 1 = 0 then 0 else w (hvar i) 0 * mo w k (hpar i) (x_1 + 1 - 1)) * (x ^ (x_1 + 1) * y ^ (hdeg (hpar i) + 1 - (x_1 + 1)))) = ∑ i_1 ∈ range (hdeg (hpar i) + 1), ↑(mo w k (hpar i) i_1) * (x ^ i_1 * y ^ (hdeg (hpar i) - i_1)) * …
    refine sum_congr rfl fun m hm => ?_
    --> m : ℕ;  hm : m ∈ range (hdeg (hpar i) + 1)
    --> ⊢ ↑(if m < hdeg (hpar i) + 1 then w (hvar i) 1 * mo w k (hpar i) m else 0) * (x ^ m * y ^ (hdeg (hpar i) + 1 - m)) + ↑(if m + 1 = 0 then 0 else w (hvar i) 0 * mo w k (hpar i) (m + 1 - 1)) * (x ^ (m + 1) * y ^ (hdeg (hpar i) + 1 - (m + 1))) = ↑(mo w k (hpar i) m) * (x ^ m * y ^ (hdeg (hpar i) - m)) * …
    rw [if_pos (mem_range.1 hm), Nat.sub_add_comm (mem_range_succ_iff.1 hm)]; simp; /-> ⊢ ↑(w (hvar i) 1) * ↑(mo w k (hpar i) m) * (x ^ m * y ^ (hdeg (hpar i) - m + 1)) + ↑(w (hvar i) 0) * ↑(mo w k (hpar i) m) * (x ^ (m + 1) * y ^ (hdeg (hpar i) - m)) = … -/ ring
lemma Sf_eq {g} (hg : g < nK) : SS (fun l => x * w l 0 + y * w l 1) g = pe (sd g) (Sf w g) x y := by
  rw [SS, list_sum ((range (sd g + 1)).sigma fun n => range (sl g n)) (fun p => Numerics.sup (sp g p.1 + p.2)) nK (fun i => ∑ l ∈ range 32, (hx g l - hx i l) = 0), sum_sigma]
  --> ⊢ ∑ a ∈ range (sd g + 1), ∑ s ∈ range (sl g a), ↑(cc (Numerics.sup (sp g ⟨a, s⟩.fst + ⟨a, s⟩.snd))) * ∏ l ∈ range 32, AB (x * ↑(w l 0) + y * ↑(w l 1)) (hx (Numerics.sup (sp g ⟨a, s⟩.fst + ⟨a, s⟩.snd)) l) (hx g l) = pe (sd g) (Sf w g) x y
  · refine sum_congr rfl fun n hn => ?_
    --> n : ℕ;  hn : n ∈ range (sd g + 1)
    --> ⊢ ∑ s ∈ range (sl g n), ↑(cc (Numerics.sup (sp g ⟨n, s⟩.fst + ⟨n, s⟩.snd))) * ∏ l ∈ range 32, AB (x * ↑(w l 0) + y * ↑(w l 1)) (hx (Numerics.sup (sp g ⟨n, s⟩.fst + ⟨n, s⟩.snd)) l) (hx g l) = zn (Sf w g) n x y
    rw [mem_range] at hn
    --> hn : n < sd g + 1
    symm; rw [zn, sum_congr rfl fun m hm => by obtain ⟨a, b, c⟩ := uf5 g hg n hn m (mem_range.1 hm); rw [Sf, a, b, c, Complex.ofReal_sum, sum_mul], sum_comm]
    --> ⊢ ∑ y_1 ∈ range (sl g n), ∑ x_1 ∈ range (n + 1), ↑(cw (sp g n + y_1) * mo w 5 (sdf (sp g n + y_1)) x_1) * (x ^ x_1 * y ^ (n - x_1)) = …
    refine sum_congr rfl fun k hk => ?_
    --> k : ℕ;  hk : k ∈ range (sl g n)
    --> ⊢ ∑ x_1 ∈ range (n + 1), ↑(cw (sp g n + k) * mo w 5 (sdf (sp g n + k)) x_1) * (x ^ x_1 * y ^ (n - x_1)) = ↑(cc (Numerics.sup (sp g ⟨n, k⟩.fst + ⟨n, k⟩.snd))) * ∏ l ∈ range 32, AB (x * ↑(w l 0) + y * ↑(w l 1)) (hx (Numerics.sup (sp g ⟨n, k⟩.fst + ⟨n, k⟩.snd)) l) (hx g l)
    obtain ⟨a, -, c, d, e⟩ := uf4 g hg n hn k (mem_range.1 hk)
    --> a : sgm (sp g n + k) = g;  c : sdf (sp g n + k) < nK;  d : hdeg (sdf (sp g n + k)) = n
    --> e : ∀ l < 32, hx (sdf (sp g n + k)) l = hx (Numerics.sup (sp g n + k)) l - hx g l
    have := mo_eq w x y 5 _ c (uf2 _ c).1
    --> this : ∑ m ∈ range (hdeg (sdf (sp g n + k)) + 1), ↑(mo w 5 (sdf (sp g n + k)) m) * (x ^ m * y ^ (hdeg (sdf (sp g n + k)) - m)) = ∏ l ∈ range 32, (x * ↑(w l 0) + y * ↑(w l 1)) ^ hx (sdf (sp g n + k)) l
    rw [d, prod_congr rfl fun l hl => by rw [e l (mem_range.1 hl)]] at this
    --> this : ∑ m ∈ range (n + 1), ↑(mo w 5 (sdf (sp g n + k)) m) * (x ^ m * y ^ (n - m)) = ∏ l ∈ range 32, (x * ↑(w l 0) + y * ↑(w l 1)) ^ (hx (Numerics.sup (sp g n + k)) l - hx g l)
    simp only [Complex.ofReal_mul, mul_assoc, ← mul_sum, this, cw, a, AB, prod_mul_distrib]; push_cast; /-> ⊢ ↑(cc (Numerics.sup (sp g n + k))) * ((∏ x ∈ range 32, ↑((hx (Numerics.sup (sp g n + k)) x).choose (hx g x))) * ∏ l ∈ range 32, (x * ↑(w l 0) + y * ↑(w l 1)) ^ (hx (Numerics.sup (sp g n + k)) l - hx g l)) = ↑(cc (Numerics.sup (sp g n + k))) * ((∏ x ∈ range 32, ↑((hx (Numerics.sup (sp g n + k)) x).choose (hx g x))) * ∏ l ∈ range 32, (x * ↑(w l 0) + y * ↑(w l 1)) ^ (hx (Numerics.sup (sp g n + k)) l - hx g l)) -/ rfl
  --> ⊢ ∀ k ∈ (range (sd g + 1)).sigma fun n => range (sl g n), Numerics.sup (sp g k.fst + k.snd) < nK
  · intro p hp; simp only [mem_sigma, mem_range] at hp; /-> p : (_ : ℕ) × ℕ;  hp : p.fst < sd g + 1 ∧ p.snd < sl g p.fst  ⊢ Numerics.sup (sp g p.fst + p.snd) < nK -/ exact (uf4 g hg _ hp.1 _ hp.2).2.1
  --> ⊢ ∀ j < nK, (∑ k ∈ (range (sd g + 1)).sigma fun n => range (sl g n), if Numerics.sup (sp g k.fst + k.snd) = j then 1 else 0) = if ∑ l ∈ range 32, (hx g l - hx j l) = 0 then 1 else 0
  · intro j hj; rw [sum_sigma]; /-> j : ℕ;  hj : j < nK  ⊢ (∑ a ∈ range (sd g + 1), ∑ s ∈ range (sl g a), if Numerics.sup (sp g ⟨a, s⟩.fst + ⟨a, s⟩.snd) = j then 1 else 0) = … -/ exact uf3 g hg j hj
  --> ⊢ ∀ (j : ℕ), ¬∑ l ∈ range 32, (hx g l - hx j l) = 0 → ↑(cc j) * ∏ l ∈ range 32, AB (x * ↑(w l 0) + y * ↑(w l 1)) (hx j l) (hx g l) = 0
  · intro j hj; obtain ⟨l, a, b⟩ := exists_ne_zero_of_sum_ne_zero hj
    --> j : ℕ;  hj : ¬∑ l ∈ range 32, (hx g l - hx j l) = 0;  l : ℕ;  a : l ∈ range 32
    --> b : hx g l - hx j l ≠ 0
    rw [prod_eq_zero a (by rw [AB, Nat.choose_eq_zero_of_lt (by omega)]; simp), mul_zero]
lemma Z0_eq : CF (fun l => x * w l 0 + y * w l 1) = Complex.exp (∑ l ∈ range 32, (x * w l 0 + y * w l 1) ^ 2 / 2) * pe 10 (Z0 w) x y := by
  rw [(CF_eq _).2]; congr 1
  --> ⊢ ∑ g ∈ range nK, ↑(hfac g) * (SS (fun l => x * ↑(w l 0) + y * ↑(w l 1)) g * SS (fun l => x * ↑(w l 0) + y * ↑(w l 1)) g) = pe 10 (Z0 w) x y
  have z (D f n) (h : 2 * D < n) (m) : cv D f f n m = 0 := by rw [cv, show cl D D n = 0 by unfold cl; omega]; /-> ⊢ ∑ i ∈ range 0, ∑ j ∈ range (cl (n - D + i) (n - (n - D + i)) m), f (n - D + i) (m - (n - (n - D + i)) + j) * f (n - (n - D + i)) (m - (m - (n - (n - D + i)) + j)) = 0 -/ rfl
  trans ∑ g ∈ range nK, hfac g * pe 10 (cv (sd g) (Sf w g) (Sf w g)) x y
  --> ⊢ … = ∑ g ∈ range nK, ↑(hfac g) * pe 10 (cv (sd g) (Sf w g) (Sf w g)) x y
  · refine sum_congr rfl fun g hg => ?_
    --> g : ℕ;  hg : g ∈ range nK
    --> ⊢ ↑(hfac g) * (SS (fun l => x * ↑(w l 0) + y * ↑(w l 1)) g * SS (fun l => x * ↑(w l 0) + y * ↑(w l 1)) g) = ↑(hfac g) * pe 10 (cv (sd g) (Sf w g) (Sf w g)) x y
    rw [mem_range] at hg
    --> hg : g < nK
    rw [Sf_eq w x y hg, ← pe_cv]; congr 1
    --> ⊢ pe (sd g + sd g) (cv (sd g) (Sf w g) (Sf w g)) x y = pe 10 (cv (sd g) (Sf w g) (Sf w g)) x y
    have := (uf2 g hg).2.1
    --> this : sd g ≤ 5
    exact sum_subset (range_subset_range.2 (by omega)) fun n _ h => by rw [mem_range] at h; /-> n : ℕ;  x✝ : n ∈ range (10 + 1);  h : ¬n < sd g + sd g + 1  ⊢ zn (cv (sd g) (Sf w g) (Sf w g)) n x y = 0 -/ simp [zn, z (sd g) _ n (by omega)]
  --> ⊢ ∑ g ∈ range nK, ↑(hfac g) * pe 10 (cv (sd g) (Sf w g) (Sf w g)) x y = pe 10 (Z0 w) x y
  simp only [pe, zn, mul_sum]; rw [sum_comm]; refine sum_congr rfl fun n hn => ?_
  --> n : ℕ;  hn : n ∈ range (10 + 1)
  --> ⊢ ∑ x_1 ∈ range nK, ∑ i ∈ range (n + 1), ↑(hfac x_1) * (↑(cv (sd x_1) (Sf w x_1) (Sf w x_1) n i) * (x ^ i * y ^ (n - i))) = ∑ m ∈ range (n + 1), ↑(Z0 w n m) * (x ^ m * y ^ (n - m))
  rw [sum_comm]; refine sum_congr rfl fun m hm => ?_
  --> m : ℕ;  hm : m ∈ range (n + 1)
  --> ⊢ ∑ x_1 ∈ range nK, ↑(hfac x_1) * (↑(cv (sd x_1) (Sf w x_1) (Sf w x_1) n m) * (x ^ m * y ^ (n - m))) = ↑(Z0 w n m) * (x ^ m * y ^ (n - m))
  obtain ⟨a, b⟩ := uf8 n (mem_range.1 hn)
  --> a : gmax n ≤ nK;  b : ∀ g < nK, g < gmax n ∨ 2 * sd g < n
  rw [Z0, if_pos (mem_range_succ_iff.1 hm), sum_subset (range_subset_range.2 a) fun g h k => by rw [mem_range] at h k; /-> g : ℕ;  h : g < nK;  k : ¬g < gmax n  ⊢ hfac g * cv (sd g) (Sf w g) (Sf w g) n m = 0 -/ rw [z _ _ _ ((b g h).resolve_left k), mul_zero]]
  --> ⊢ … = ↑(∑ x ∈ range nK, hfac x * cv (sd x) (Sf w x) (Sf w x) n m) * (x ^ m * y ^ (n - m))
  push_cast; /-> ⊢ … = (∑ x ∈ range nK, ↑(hfac x) * ↑(cv (sd x) (Sf w x) (Sf w x) n m)) * (x ^ m * y ^ (n - m)) -/ simp only [sum_mul, mul_assoc]
lemma Z3_eq (d a b) : ∏ s ∈ range 8, CF (fun l => x * W1 d a b s l 0 + y * W1 d a b s l 1) =
    Complex.exp ((va d a b 0 * x ^ 2 + va d a b 1 * y ^ 2) / 2) * pe 80 (Z3 d a b) x y := by
  simp only [Z0_eq, prod_mul_distrib, ← Complex.exp_sum]; refine congrArg₂ _ (congrArg _ ?_) ?_
  --> ⊢ ∑ x_1 ∈ range 8, ∑ l ∈ range 32, (x * ↑(W1 d a b x_1 l 0) + y * ↑(W1 d a b x_1 l 1)) ^ 2 / 2 = … / 2
  · have k (x y) : Real.cos (2 * ang x y) * y - Real.sin (2 * ang x y) / 2 * x = 0 := by
      unfold ang; split_ifs with h k
      --> h : y = 0  ⊢ Real.cos (2 * 0) * y - Real.sin (2 * 0) / 2 * x = 0
      · simp [h]
      --> h : ¬y = 0;  k : x = 0  ⊢ Real.cos (2 * (π / 4)) * y - Real.sin (2 * (π / 4)) / 2 * x = 0
      · simp [k, show 2 * (π / 4) = π / 2 by ring]
      --> h : ¬y = 0;  k : ¬x = 0
      --> ⊢ Real.cos (2 * (Real.arctan (2 * y / x) / 2)) * y - Real.sin (2 * (Real.arctan (2 * y / x) / 2)) / 2 * x = 0
      · rw [mul_div_cancel₀ _ two_ne_zero, Real.cos_arctan, Real.sin_arctan]; field_simp; /-> ⊢ y * (1 - 1) = √((x ^ 2 + 2 ^ 2 * y ^ 2) / x ^ 2) * 0 -/ ring
    have : ∑ s ∈ range 8, ∑ l ∈ range 32, W1 d a b s l 0 * W1 d a b s l 1 = 0 := by
      refine Eq.trans ?_ (k (cov d a b 0 0 - cov d a b 1 1) (cov d a b 0 1))
      --> ⊢ … = Real.cos (2 * ang (cov d a b 0 0 - cov d a b 1 1) (cov d a b 0 1)) * cov d a b 0 1 - Real.sin (2 * ang (cov d a b 0 0 - cov d a b 1 1) (cov d a b 0 1)) / 2 * (cov d a b 0 0 - cov d a b 1 1)
      rw [← th]; simp only [cov, ← sum_sub_distrib, mul_sum]; congr! 2
      --> a✝¹ : x✝¹ ∈ range 8;  a✝ : x✝ ∈ range 32
      --> ⊢ W1 d a b x✝¹ x✝ 0 * W1 d a b x✝¹ x✝ 1 = Real.cos (2 * th d a b) * (W0 d a b x✝¹ x✝ 0 * W0 d a b x✝¹ x✝ 1) - Real.sin (2 * th d a b) / 2 * (W0 d a b x✝¹ x✝ 0 * W0 d a b x✝¹ x✝ 0 - W0 d a b x✝¹ x✝ 1 * W0 d a b x✝¹ x✝ 1)
      simp [W1, rot, Real.sin_two_mul, Real.cos_two_mul']; /-> ⊢ (Real.cos (th d a b) * W0 d a b x✝¹ x✝ 0 + Real.sin (th d a b) * W0 d a b x✝¹ x✝ 1) * (Real.cos (th d a b) * W0 d a b x✝¹ x✝ 1 - Real.sin (th d a b) * W0 d a b x✝¹ x✝ 0) = (Real.cos (th d a b) ^ 2 - Real.sin (th d a b) ^ 2) * … - 2 * Real.sin (th d a b) * Real.cos (th d a b) / 2 * … -/ ring
    rw [← add_zero (_ / 2), ← mul_zero (x * y), ← Complex.ofReal_zero, ← this]
    --> ⊢ … = … + x * y * ↑(∑ s ∈ range 8, ∑ l ∈ range 32, W1 d a b s l 0 * W1 d a b s l 1)
    unfold va; push_cast; simp only [sum_mul, mul_sum, ← sum_add_distrib, sum_div]; congr! 2; /-> a✝¹ : x✝¹ ∈ range 8;  a✝ : x✝ ∈ range 32  ⊢ (x * ↑(W1 d a b x✝¹ x✝ 0) + y * ↑(W1 d a b x✝¹ x✝ 1)) ^ 2 / 2 = (↑(W1 d a b x✝¹ x✝ 0) ^ 2 * x ^ 2 + ↑(W1 d a b x✝¹ x✝ 1) ^ 2 * y ^ 2) / 2 + x * y * (↑(W1 d a b x✝¹ x✝ 0) * ↑(W1 d a b x✝¹ x✝ 1)) -/ ring
  --> ⊢ ∏ x_1 ∈ range 8, pe 10 (Z0 (W1 d a b x_1)) x y = pe 80 (Z3 d a b) x y
  · simp only [Z3_def, dbl, pe_cv 40, pe_cv 20, pe_cv 10, prod_range_succ, prod_range_zero]; norm_num; ring
end
end W
end
noncomputable section
namespace W
open MeasureTheory Finset Filter Topology ComplexConjugate
open scoped Real
set_option maxRecDepth 10000
set_option maxHeartbeats 1000000
open Numerics
open Complex (I)
variable {X : Type} [MeasurableSpace X] {μ : Measure X}
def Ex (μ : Measure X) (f : X → ℝ) (c : ℝ) : Prop := Integrable f μ ∧ ∫ x, f x ∂μ = c
section
variable {f g : X → ℝ} {a b : ℝ}
lemma Ex.add (h : Ex μ f a) (k : Ex μ g b) : Ex μ (fun x => f x + g x) (a + b) := ⟨h.1.add k.1, by rw [integral_add h.1 k.1, h.2, k.2]⟩
lemma Ex.sub (h : Ex μ f a) (k : Ex μ g b) : Ex μ (fun x => f x - g x) (a - b) := ⟨h.1.sub k.1, by rw [integral_sub h.1 k.1, h.2, k.2]⟩
lemma Ex.mul (h : Ex μ f a) (c : ℝ) : Ex μ (fun x => c * f x) (c * a) := ⟨h.1.const_mul c, by rw [integral_const_mul, h.2]⟩
lemma Ex.div (h : Ex μ f a) (c : ℝ) : Ex μ (fun x => f x / c) (a / c) := ⟨h.1.div_const c, by rw [integral_div, h.2]⟩
lemma Ex.const [IsProbabilityMeasure μ] (c : ℝ) : Ex μ (fun _ => c) c := by simp [Ex]
lemma Ex.sum {ι : Type} (s : Finset ι) {f : ι → X → ℝ} {a : ι → ℝ} (h : ∀ i ∈ s, Ex μ (f i) (a i)) : Ex μ (fun x => ∑ i ∈ s, f i x) (∑ i ∈ s, a i) := …  -- left out, as it's much like another proof
lemma Ex.congr (h : Ex μ f a) (e : ∀ x, f x = g x) (k : a = b) : Ex μ g b := funext e ▸ k ▸ h
lemma Ex.of (h : Integrable f μ) : Ex μ f (∫ x, f x ∂μ) := ⟨h, rfl⟩
lemma Ex.le_ae (h : Ex μ f a) (k : Ex μ g b) (e : ∀ᵐ x ∂μ, f x ≤ g x) : a ≤ b := h.2 ▸ k.2 ▸ integral_mono_ae h.1 k.1 e
lemma Ex.le (h : Ex μ f a) (k : Ex μ g b) (e : ∀ x, f x ≤ g x) : a ≤ b := h.le_ae k (ae_of_all _ e)
end
def GA (t v z : ℝ) (m : ℕ) : ℝ := pre t v z * (he m (z / sig t v) / sig t v ^ m)
lemma GA_bd {t v : ℝ} (ht : 0 < t) (hv : 0 < v) (z m) : |GA t v z m| ≤ hb v m / √(2 * t) := by
  have s0 : 0 < sig t v := by unfold sig; /-> ⊢ 0 < √(v + 1 / (2 * t)) -/ positivity
  have s1 : √v ≤ sig t v := Real.sqrt_le_sqrt (le_add_of_nonneg_right (by positivity))
  rw [show GA t v z m = he m (z / sig t v) * Real.exp (-(z / sig t v) ^ 2 / 2) / (sig t v ^ (m + 1) * √(2 * t)) by unfold GA pre; ring, abs_div, hb, div_div,
    abs_of_pos (a := _ * √_) (by positivity)]
  --> ⊢ |he m (z / sig t v) * rexp (-(z / sig t v) ^ 2 / 2)| / (sig t v ^ (m + 1) * √(2 * t)) ≤ √|hco (2 * m) 0| / (√v ^ (m + 1) * √(2 * t))
  gcongr; /-> ⊢ |he m (z / sig t v) * rexp (-(z / sig t v) ^ 2 / 2)| ≤ √|hco (2 * m) 0| -/ exact he_bd _ _
variable [IsProbabilityMeasure μ]
lemma gauss_tr {ι : Type} (s : Finset ι) (c : ι → ℂ) (m : ι → ℕ) {g : X → ℂ} (hg : Integrable g μ) {f : X → ℝ} (hf : Measurable f) {t v : ℝ} (ht : 0 < t) (hv : 0 ≤ v) (z : ℝ)
    (h : ∀ k : ℝ, ∫ x, g x * Complex.exp (I * k * f x) ∂μ = Complex.exp (v * (I * k) ^ 2 / 2) * ∑ i ∈ s, c i * (I * k) ^ m i) :
    ∫ x, g x * Real.exp (-t * (f x - z) ^ 2) ∂μ = ∑ i ∈ s, c i * GA t v z (m i) := by
  have b0 : 0 < √(2 * t) := by positivity
  have s0 : 0 < sig t v := by unfold sig; positivity
  have b2 : t = √(2 * t) ^ 2 / 2 := by rw [Real.sq_sqrt (by positivity)]; /-> ⊢ t = 2 * t / 2 -/ ring
  have s2 : v = sig t v ^ 2 - 1 / (2 * t) := by rw [sig, Real.sq_sqrt (by positivity)]; /-> ⊢ v = v + 1 / (2 * t) - 1 / (2 * t) -/ ring
  unfold GA pre
  --> ⊢ … = ∑ i ∈ s, c i * ↑(rexp (-(z / sig t v) ^ 2 / 2) / (√(2 * t) * sig t v) * (he (m i) (z / sig t v) / sig t v ^ m i))
  generalize √(2 * t) = b at *; generalize sig t v = σ at *
  --> b : ℝ;  b0 : 0 < b;  b2 : t = b ^ 2 / 2;  σ : ℝ;  s0 : 0 < σ;  s2 : v = σ ^ 2 - 1 / (2 * t)
  --> ⊢ … = ∑ i ∈ s, c i * ↑(rexp (-(z / σ) ^ 2 / 2) / (b * σ) * (he (m i) (z / σ) / σ ^ m i))
  subst b2 s2
  --> ht : 0 < b ^ 2 / 2;  hv : 0 ≤ σ ^ 2 - 1 / (2 * (b ^ 2 / 2))
  --> h : ∀ (k : ℝ), … = Complex.exp (↑(σ ^ 2 - 1 / (2 * (b ^ 2 / 2))) * (I * ↑k) ^ 2 / 2) * ∑ i ∈ s, c i * (I * ↑k) ^ m i
  --> ⊢ ∫ (x : X), g x * ↑(rexp (-(b ^ 2 / 2) * (f x - z) ^ 2)) ∂μ = …
  have b1 : (b : ℂ) ≠ 0 := by exact_mod_cast b0.ne'
  have s1 : (σ : ℂ) ≠ 0 := by exact_mod_cast s0.ne'
  calc _ = ∫ x, (∫ k : ℝ, g x * ge (-I * b * z) k * Complex.exp (I * (b * k : ℝ) * f x)) ∂μ := by
        congr 1; ext x; simp only [mul_assoc (g x), integral_const_mul]; congr 1
        --> x : X
        --> ⊢ ↑(rexp (-(b ^ 2 / 2) * (f x - z) ^ 2)) = ∫ (a : ℝ), ge (-I * ↑b * ↑z) a * Complex.exp (I * ↑(b * a) * ↑(f x))
        refine Eq.trans ?_ ((J1 (I * b * (f x - z))).symm.trans ?_)
        --> ⊢ ↑(rexp (-(b ^ 2 / 2) * (f x - z) ^ 2)) = Complex.exp ((I * ↑b * (↑(f x) - ↑z)) ^ 2 / 2)
        · simp [mul_pow]; /-> ⊢ Complex.exp (-(↑b ^ 2 / 2 * (↑(f x) - ↑z) ^ 2)) = Complex.exp (-(↑b ^ 2 * (↑(f x) - ↑z) ^ 2) / 2) -/ ring_nf
        --> ⊢ (J (I * ↑b * (↑(f x) - ↑z))) 1 = ∫ (a : ℝ), ge (-I * ↑b * ↑z) a * Complex.exp (I * ↑(b * a) * ↑(f x))
        · rw [J_def]; congr 1; ext k; simp [ge, mul_assoc, ← Complex.exp_add]; left; /-> k : ℝ  ⊢ Complex.exp (I * (↑b * ((↑(f x) - ↑z) * ↑k))) = Complex.exp (-(I * (↑b * (↑z * ↑k))) + I * (↑b * (↑k * ↑(f x)))) -/ ring_nf
    _ = ∫ k : ℝ, ∫ x, g x * ge (-I * b * z) k * Complex.exp (I * (b * k : ℝ) * f x) ∂μ :=
        integral_integral_swap ((hg.mul_prod (g := ge (-I * b * z)) (by simpa using he_intg (-I * b * z) 0)).mul_bdd (c := 1) (Measurable.aestronglyMeasurable (by fun_prop)) (by simp [Complex.norm_exp]))
    _ = ∫ k : ℝ, (fun k : ℝ => ∑ i ∈ s, c i / σ ^ m i * ((I * k) ^ m i * ge (-I * (z / σ : ℝ)) k)) (b * σ * k) := by
        congr 1; ext k; simp only [mul_right_comm (g _), integral_mul_const]
        --> k : ℝ
        --> ⊢ (∫ (a : X), g a * Complex.exp (I * ↑(b * k) * ↑(f a)) ∂μ) * ge (-I * ↑b * ↑z) k = ∑ i ∈ s, c i / ↑σ ^ m i * ((I * ↑(b * σ * k)) ^ m i * ge (-I * ↑(z / σ)) (b * σ * k))
        simp only [mul_right_comm (g _) (ge _ _), integral_mul_const, h, mul_sum, sum_mul]
        --> ⊢ ∑ i ∈ s, Complex.exp (↑(σ ^ 2 - 1 / (2 * (b ^ 2 / 2))) * (I * ↑(b * k)) ^ 2 / 2) * (c i * (I * ↑(b * k)) ^ m i) * ge (-I * ↑b * ↑z) k = …
        refine sum_congr rfl fun i _ => ?_
        --> i : ι;  x✝ : i ∈ s
        --> ⊢ Complex.exp (↑(σ ^ 2 - 1 / (2 * (b ^ 2 / 2))) * (I * ↑(b * k)) ^ 2 / 2) * (c i * (I * ↑(b * k)) ^ m i) * ge (-I * ↑b * ↑z) k = c i / ↑σ ^ m i * ((I * ↑(b * σ * k)) ^ m i * ge (-I * ↑(z / σ)) (b * σ * k))
        have : ge (-I * (z / σ : ℝ)) (b * σ * k) = Complex.exp ((σ ^ 2 - 1 / (2 * (b ^ 2 / 2)) : ℝ) * (I * (b * k : ℝ)) ^ 2 / 2) * ge (-I * b * z) k := by
          unfold ge g1; push_cast; simp only [div_mul_eq_mul_div, ← mul_div_assoc, ← Complex.exp_add, mul_pow, Complex.I_sq]; congr 2; field_simp; /-> ⊢ ↑b * ↑k * (-(↑b * ↑σ ^ 2 * ↑k) + -(2 * I * ↑z)) = ↑k * (-(↑k * (↑b ^ 2 * ↑σ ^ 2 - 1)) + (-↑k + -(↑b * 2 * I * ↑z))) -/ ring
        rw [this]; generalize Complex.exp _ = E; generalize ge _ _ = F; push_cast; simp only [mul_pow]; /-> E F : ℂ  ⊢ E * (c i * (I ^ m i * (↑b ^ m i * ↑k ^ m i))) * F = c i / ↑σ ^ m i * (I ^ m i * (↑b ^ m i * ↑σ ^ m i * ↑k ^ m i) * (E * F)) -/ field_simp
    _ = _ := by
        rw [Measure.integral_comp_mul_left (fun k : ℝ => ∑ i ∈ s, c i / σ ^ m i * ((I * k) ^ m i * ge (-I * (z / σ : ℝ)) k)), integral_finset_sum _ fun _ _ => (he_intg _ _).const_mul _, abs_of_pos (by positivity), smul_sum]
        --> ⊢ ∑ x ∈ s, (b * σ)⁻¹ • ∫ (a : ℝ), c x / ↑σ ^ m x * ((I * ↑a) ^ m x * ge (-I * ↑(z / σ)) a) = …
        simp only [integral_const_mul, he_int, Complex.real_smul]; congr! 1; push_cast; /-> x✝ : ι;  a✝ : x✝ ∈ s  ⊢ (↑b * ↑σ)⁻¹ * (c x✝ / ↑σ ^ m x✝ * (↑(he (m x✝) (z / σ)) * Complex.exp (-(↑z / ↑σ) ^ 2 / 2))) = c x✝ * (Complex.exp (-(↑z / ↑σ) ^ 2 / 2) / (↑b * ↑σ) * (↑(he (m x✝) (z / σ)) / ↑σ ^ m x✝)) -/ ring
def dot (x y : ℝ) (z : ℂ) : ℝ := x * z.re + y * z.im
def ro (d a b c : ℕ) (z : ℂ) : ℝ := rot (th d a b) c z.re z.im
@[fun_prop] lemma dot_meas (x y) : Measurable (dot x y) := by unfold dot; /-> ⊢ Measurable fun z => x * z.re + y * z.im -/ fun_prop
@[fun_prop] lemma ro_meas (d a b c) : Measurable (ro d a b c) := by unfold ro rot; /-> ⊢ Measurable fun z => if c = 0 then Real.cos (th d a b) * z.re + Real.sin (th d a b) * z.im else Real.cos (th d a b) * z.im - Real.sin (th d a b) * z.re -/ split_ifs <;> fun_prop
def Law (μ : Measure X) (w : X → ℂ) (d a b : ℕ) : Prop := Measurable w ∧ ∀ x y : ℂ, Integrable (fun ξ => Complex.exp (x * ro d a b 0 (w ξ) + y * ro d a b 1 (w ξ))) μ ∧
  ∫ ξ, Complex.exp (x * ro d a b 0 (w ξ) + y * ro d a b 1 (w ξ)) ∂μ = Complex.exp ((va d a b 0 * x ^ 2 + va d a b 1 * y ^ 2) / 2) * pe 80 (Z3 d a b) x y
section
variable (d a b : ℕ) (x y : ℝ)
def zr (n : ℕ) : ℝ := ∑ m ∈ range (n + 1), Z3 d a b n m * (rot (th d a b) 0 x y ^ m * rot (th d a b) 1 x y ^ (n - m))
def vv : ℝ := va d a b 0 * rot (th d a b) 0 x y ^ 2 + va d a b 1 * rot (th d a b) 1 x y ^ 2
def mg : ℝ := Real.exp (vv d a b x y / 2) * ∑ n ∈ range 81, zr d a b x y n
def mom (n : ℕ) : ℝ := momf n (vv d a b x y) (zr d a b x y 0) (zr d a b x y 1) (zr d a b x y 2) (zr d a b x y 3) (zr d a b x y 4)
def ga2 (t : ℝ) : ℝ := pre t (va d a b 0) x * pre t (va d a b 1) y * ∑ n ∈ range 81, ∑ m ∈ range (n + 1), Z3 d a b n m *
  (he m (x / sig t (va d a b 0)) / sig t (va d a b 0) ^ m * (he (n - m) (y / sig t (va d a b 1)) / sig t (va d a b 1) ^ (n - m)))
def ga1 (z : ℝ) : ℝ := pre 25 (vv d a b x y) z * ∑ m ∈ range 81, zr d a b x y m * (he m (z / sig 25 (vv d a b x y)) / sig 25 (vv d a b x y) ^ m)
def crude : ℝ := ∑ n ∈ range 81, ∑ m ∈ range (n + 1), |Z3 d a b n m| * (hb (va d a b 0) m * hb (va d a b 1) (n - m))
def coul : ℝ := ∑ j ∈ range nH, hw j * ga2 d a b (rot (th d a b) 0 (-x) (-y)) (rot (th d a b) 1 (-x) (-y)) (hs j) + hw nH + 0.000000006 * crude d a b
def eta (w : ℝ) : ℝ := 1.19 * (dlt d * w ^ 2 + 8 * w * Real.exp (-w / 4) * ∑ k ∈ range 8, mg d a b (dx k / 4) (dy k / 4))
def near : ℝ := (coul d a b x y - 1 / √(x ^ 2 + y ^ 2) + (mom d a b x y 1 + eta d a b (X0 ((d * 16 + a) * 16 + b)) / 2) / √(x ^ 2 + y ^ 2) ^ 3) / (1 - dlt d)
def prob (w : ℝ) : ℝ := (∑ j ∈ range 4100, ga1 d a b x y (w + (j - 50) / 100)) / combn + Real.exp (-(w + 40) / 2) * mg d a b (x / 2) (y / 2)
lemma query_eq (q) : query d a b q = if q < 5 then prob d a b (dx (q % 4)) (dy (q % 4)) (wall q - 2) else
    if 99 < q then near d a b (RX (((q - 100) % 5 : ℕ) - 2) (((q - 100) / 5 : ℕ) - 2) a b) (RY (((q - 100) / 5 : ℕ) - 2) a b) else if q = 6 then eta d a b 87 else
    if q = 7 then 2 * (mom d a b 1 0 4 + mom d a b 0 1 4) / 3 + (mom d a b 1 1 4 + mom d a b 1 (-1) 4) / 6 else
    if q = 8 then mom d a b 1 0 2 else if q = 9 then (mom d a b 1 1 2 - mom d a b 1 (-1) 2) / 4 else if q = 10 then mom d a b 0 1 2 else
    if q = 11 then mom d a b 1 0 3 else if q = 12 then (mom d a b 1 1 3 - mom d a b 1 (-1) 3 - 2 * mom d a b 0 1 3) / 6 else
    if q = 13 then (mom d a b 1 1 3 + mom d a b 1 (-1) 3 - 2 * mom d a b 1 0 3) / 6 else mom d a b 0 1 3 := rfl
end
lemma va_nn (d a b c) : 0 ≤ va d a b c := by unfold va; /-> ⊢ 0 ≤ ∑ s ∈ range 8, ∑ l ∈ range 32, W1 d a b s l c ^ 2 -/ positivity
lemma rot_dot (t x y u v) : rot t 0 x y * rot t 0 u v + rot t 1 x y * rot t 1 u v = x * u + y * v := by
  simp [rot]; /-> ⊢ (Real.cos t * x + Real.sin t * y) * (Real.cos t * u + Real.sin t * v) + (Real.cos t * y - Real.sin t * x) * (Real.cos t * v - Real.sin t * u) = x * u + y * v -/ linear_combination (x * u + y * v) * Real.sin_sq_add_cos_sq t
variable {w : X → ℂ} {d a b : ℕ} (L : Law μ w d a b)
include L
lemma Law.dir (x y) (k : ℂ) : Integrable (fun ξ => Complex.exp (k * dot x y (w ξ))) μ ∧
    ∫ ξ, Complex.exp (k * dot x y (w ξ)) ∂μ = Complex.exp (vv d a b x y * k ^ 2 / 2) * ∑ n ∈ range 81, zr d a b x y n * k ^ n := by
  have := L.2 (k * rot (th d a b) 0 x y) (k * rot (th d a b) 1 x y)
  simp only [mul_assoc k, ← mul_add, ← Complex.ofReal_mul, ← Complex.ofReal_add, ro, rot_dot] at this
  --> this : Integrable (fun ξ => Complex.exp (k * ↑(x * (w ξ).re + y * (w ξ).im))) μ ∧ ∫ (ξ : X), Complex.exp (k * ↑(x * (w ξ).re + y * (w ξ).im)) ∂μ = Complex.exp ((↑(va d a b 0) * (k * ↑(rot (th d a b) 0 x y)) ^ 2 + ↑(va d a b 1) * (k * ↑(rot (th d a b) 1 x y)) ^ 2) / 2) * pe 80 (Z3 d a b) (k * ↑(rot (th d a b) 0 x y)) (k * ↑(rot (th d a b) 1 x y))
  refine ⟨this.1, this.2.trans (congrArg₂ _ (congrArg _ (by simp [vv]; ring)) (sum_congr rfl fun n _ => ?_))⟩
  --> n : ℕ;  x✝ : n ∈ range 81
  --> ⊢ zn (Z3 d a b) n (k * ↑(rot (th d a b) 0 x y)) (k * ↑(rot (th d a b) 1 x y)) = ↑(zr d a b x y n) * k ^ n
  unfold zn zr; push_cast; rw [sum_mul]; refine sum_congr rfl fun m hm => ?_
  --> m : ℕ;  hm : m ∈ range (n + 1)
  --> ⊢ ↑(Z3 d a b n m) * ((k * ↑(rot (th d a b) 0 x y)) ^ m * (k * ↑(rot (th d a b) 1 x y)) ^ (n - m)) = ↑(Z3 d a b n m) * (↑(rot (th d a b) 0 x y) ^ m * ↑(rot (th d a b) 1 x y) ^ (n - m)) * k ^ n
  rw [← pow_mul_pow_sub k (mem_range_succ_iff.1 hm)]; /-> ⊢ … = … * (k ^ m * k ^ (n - m)) -/ ring
lemma Law.exp (x y k) : Ex μ (fun ξ => Real.exp (k * dot x y (w ξ))) (Real.exp (vv d a b x y * k ^ 2 / 2) * ∑ n ∈ range 81, zr d a b x y n * k ^ n) := by
  have := L.dir x y k
  --> this : Integrable (fun ξ => Complex.exp (↑k * ↑(dot x y (w ξ)))) μ ∧ ∫ (ξ : X), Complex.exp (↑k * ↑(dot x y (w ξ))) ∂μ = Complex.exp (↑(vv d a b x y) * ↑k ^ 2 / 2) * ∑ n ∈ range 81, ↑(zr d a b x y n) * ↑k ^ n
  simp only [← Complex.ofReal_mul, ← Complex.ofReal_exp, integral_complex_ofReal] at this
  --> this : Integrable (fun ξ => ↑(rexp (k * dot x y (w ξ)))) μ ∧ ↑(∫ (x_1 : X), rexp (k * dot x y (w x_1)) ∂μ) = …
  exact ⟨this.1.re, by exact_mod_cast this.2⟩
lemma Law.mg (x y) : Ex μ (fun ξ => Real.exp (dot x y (w ξ))) (mg d a b x y) := by simpa [W.mg] using L.exp x y 1
open ProbabilityTheory in
lemma Law.mom (x y n) (hn : 1 ≤ n ∧ n ≤ 4 := by decide) : Ex μ (fun ξ => dot x y (w ξ) ^ n) (mom d a b x y n) := by
  have i : 0 ∈ interior (integrableExpSet (fun ξ => dot x y (w ξ)) μ) := by
    rw [show integrableExpSet _ μ = Set.univ from Set.eq_univ_of_forall fun k => (L.exp x y k).1]; /-> ⊢ 0 ∈ interior Set.univ -/ simp
  refine ⟨integrable_pow_of_mem_interior_integrableExpSet i n, (iteratedDeriv_mgf_zero i n).symm.trans ?_⟩
  --> ⊢ iteratedDeriv n (mgf (fun ξ => dot x y (w ξ)) μ) 0 = W.mom d a b x y n
  rw [show mgf _ μ = _ from funext fun k => (L.exp x y k).2, W.mom]
  --> ⊢ iteratedDeriv n (fun k => rexp (vv d a b x y * k ^ 2 / 2) * ∑ n ∈ range 81, zr d a b x y n * k ^ n) 0 = momf n (vv d a b x y) (zr d a b x y 0) (zr d a b x y 1) (zr d a b x y 2) (zr d a b x y 3) (zr d a b x y 4)
  generalize vv d a b x y = v; generalize zr d a b x y = z
  --> v : ℝ;  z : ℕ → ℝ
  --> ⊢ iteratedDeriv n (fun k => rexp (v * k ^ 2 / 2) * ∑ n ∈ range 81, z n * k ^ n) 0 = momf n v (z 0) (z 1) (z 2) (z 3) (z 4)
  obtain ⟨p, h1, h2⟩ : ∃ p : Polynomial ℝ, (∀ k, ∑ n ∈ range 81, z n * k ^ n = p.eval k) ∧ ∀ n < 81, z n = p.coeff n :=
    ⟨∑ n ∈ range 81, .monomial n (z n), by simp [Polynomial.eval_finset_sum], by simp +contextual [Polynomial.coeff_monomial]⟩
  have k (n) : iteratedDeriv n (fun k => Real.exp (v * k ^ 2 / 2) * p.eval k) = fun k => Real.exp (v * k ^ 2 / 2) * ((fun p : Polynomial ℝ => p.derivative + v • (.X * p))^[n] p).eval k := by
    induction n with
    --> hn : 1 ≤ n ∧ n ≤ 4
    --> ⊢ (iteratedDeriv 0 …) = fun k => rexp (v * k ^ 2 / 2) * Polynomial.eval k (…^[0] p)
    | zero => simp
    | succ n ih =>
      --> ih : (iteratedDeriv n fun k => rexp (v * k ^ 2 / 2) * Polynomial.eval k p) = fun k => rexp (v * k ^ 2 / 2) * Polynomial.eval k ((fun p => Polynomial.derivative p + v • (Polynomial.X * p))^[n] p)
      --> ⊢ (iteratedDeriv (n + 1) …) = fun k => rexp (v * k ^ 2 / 2) * Polynomial.eval k (…^[n + 1] p)
      rw [iteratedDeriv_succ, ih, Function.iterate_succ_apply']; ext k
      --> k : ℝ
      --> ⊢ deriv (fun k => rexp (v * k ^ 2 / 2) * Polynomial.eval k (…^[n] p)) k = rexp (v * k ^ 2 / 2) * Polynomial.eval k (Polynomial.derivative ((fun p => Polynomial.derivative p + v • (Polynomial.X * p))^[n] p) + v • (Polynomial.X * (fun p => Polynomial.derivative p + v • (Polynomial.X * p))^[n] p))
      exact (((((hasDerivAt_pow 2 k).const_mul v).div_const 2).exp.fun_mul (Polynomial.hasDerivAt _ k)).congr_deriv (by simp; ring)).deriv
  simp only [h1, k, ← Polynomial.coeff_zero_eq_eval_zero]
  --> ⊢ rexp (v * 0 ^ 2 / 2) * ((fun p => Polynomial.derivative p + v • (Polynomial.X * p))^[n] p).coeff 0 = …
  obtain ⟨_, _⟩ := hn
  --> left✝ : 1 ≤ n;  right✝ : n ≤ 4
  interval_cases n <;> simp only [Function.iterate_succ_apply', Function.iterate_zero, id, Polynomial.coeff_add, Polynomial.coeff_derivative, Polynomial.coeff_smul, Polynomial.coeff_X_mul, Polynomial.coeff_X_mul_zero] <;>
    simp [momf, h2] <;> ring
lemma Law.ga1 (x y z) : Ex μ (fun ξ => Real.exp (-25 * (dot x y (w ξ) - z) ^ 2)) (ga1 d a b x y z) := by
  have := L.1
  --> this : Measurable w
  refine ⟨.of_bound (Measurable.aestronglyMeasurable (by fun_prop)) 1 (by simp [sq_nonneg]), Complex.ofReal_injective ?_⟩
  --> ⊢ ↑(∫ (x_1 : X), (fun ξ => rexp (-25 * (dot x y (w ξ) - z) ^ 2)) x_1 ∂μ) = ↑(W.ga1 d a b x y z)
  have := gauss_tr (μ := μ) (range 81) (fun n => zr d a b x y n) id (integrable_const 1) (f := fun ξ => dot x y (w ξ)) (by fun_prop) (t := 25) (v := vv d a b x y) (by simp)
    (by unfold vv va; positivity) z fun k => by simpa using (L.dir x y (I * k)).2
  --> this : ∫ (x_1 : X), 1 * ↑(rexp (-25 * (dot x y (w x_1) - z) ^ 2)) ∂μ = ∑ i ∈ range 81, ↑(zr d a b x y i) * ↑(GA 25 (vv d a b x y) z (id i))
  simp only [one_mul, integral_complex_ofReal] at this
  --> this : ↑(∫ (x_1 : X), rexp (-25 * (dot x y (w x_1) - z) ^ 2) ∂μ) = …
  rw [this, W.ga1, mul_sum]; norm_cast; congr! 1; simp only [GA, id]; /-> a✝ : x✝ ∈ range 81  ⊢ zr d a b x y x✝ * (pre 25 (vv d a b x y) z * (he x✝ (z / sig 25 (vv d a b x y)) / sig 25 (vv d a b x y) ^ x✝)) = pre 25 (vv d a b x y) z * (zr d a b x y x✝ * (he x✝ (z / sig 25 (vv d a b x y)) / sig 25 (vv d a b x y) ^ x✝)) -/ ring
omit L in
lemma ga2_eq (x y t) : ga2 d a b x y t = ∑ n ∈ range 81, ∑ m ∈ range (n + 1), Z3 d a b n m * (GA t (va d a b 0) x m * GA t (va d a b 1) y (n - m)) := by
  simp only [ga2, mul_sum, GA]; congr! 2; ring
lemma Law.ga2 {t} (ht : 0 < t) (R) : Ex μ (fun ξ => gs t (R + w ξ)) (ga2 d a b (ro d a b 0 (-R)) (ro d a b 1 (-R)) t) := by
  have := L.1
  --> this : Measurable w
  refine ⟨.of_bound (Measurable.aestronglyMeasurable (by fun_prop)) 1 (by simp [gs_le ht.le]), Complex.ofReal_injective ?_⟩
  --> ⊢ ↑(∫ (x : X), (fun ξ => gs t (R + w ξ)) x ∂μ) = ↑(W.ga2 d a b (ro d a b 0 (-R)) (ro d a b 1 (-R)) t)
  let s := (range 81).sigma fun n => range (n + 1)
  have A (k : ℝ) := gauss_tr (μ := μ) s (fun p => Complex.exp (va d a b 1 * (I * k) ^ 2 / 2) * Z3 d a b p.1 p.2 * (I * k) ^ (p.1 - p.2)) (·.2) (L.2 0 (I * k)).1
    (f := fun ξ => ro d a b 0 (w ξ)) (by fun_prop) ht (va_nn d a b 0) (ro d a b 0 (-R)) fun l => by
      --> k l : ℝ
      --> ⊢ ∫ (x : X), Complex.exp (0 * ↑(ro d a b 0 (w x)) + I * ↑k * ↑(ro d a b 1 (w x))) * Complex.exp (I * ↑l * ↑(ro d a b 0 (w x))) ∂μ = Complex.exp (↑(va d a b 0) * (I * ↑l) ^ 2 / 2) * ∑ i ∈ s, Complex.exp (↑(va d a b 1) * (I * ↑k) ^ 2 / 2) * ↑(Z3 d a b i.fst i.snd) * (I * ↑k) ^ (i.fst - i.snd) * (I * ↑l) ^ i.snd
      simp only [zero_mul, zero_add, ← Complex.exp_add, add_comm (I * k * _), (L.2 _ _).2]
      --> ⊢ Complex.exp ((↑(va d a b 0) * (I * ↑l) ^ 2 + ↑(va d a b 1) * (I * ↑k) ^ 2) / 2) * pe 80 (Z3 d a b) (I * ↑l) (I * ↑k) = …
      simp only [s, sum_sigma, pe, zn, mul_sum, add_div, Complex.exp_add]; congr! 2; /-> a✝¹ : x✝¹ ∈ range 81;  a✝ : x✝ ∈ range (x✝¹ + 1)  ⊢ … * … * (↑(Z3 d a b x✝¹ x✝) * ((I * ↑l) ^ x✝ * (I * ↑k) ^ (x✝¹ - x✝))) = Complex.exp (↑(va d a b 0) * (I * ↑l) ^ 2 / 2) * (Complex.exp (↑(va d a b 1) * (I * ↑k) ^ 2 / 2) * ↑(Z3 d a b x✝¹ x✝) * (I * ↑k) ^ (x✝¹ - x✝) * (I * ↑l) ^ x✝) -/ ring
  --> A : ∀ (k : ℝ), ∫ (x : X), Complex.exp (0 * ↑(ro d a b 0 (w x)) + I * ↑k * ↑(ro d a b 1 (w x))) * ↑(rexp (-t * (ro d a b 0 (w x) - ro d a b 0 (-R)) ^ 2)) ∂μ = ∑ i ∈ s, Complex.exp (↑(va d a b 1) * (I * ↑k) ^ 2 / 2) * ↑(Z3 d a b i.fst i.snd) * (I * ↑k) ^ (i.fst - i.snd) * ↑(GA t (va d a b 0) (ro d a b 0 (-R)) i.snd)
  have B := gauss_tr (μ := μ) s (fun p => Z3 d a b p.1 p.2 * GA t (va d a b 0) (ro d a b 0 (-R)) p.2) (fun p => p.1 - p.2)
    (g := fun ξ => Real.exp (-t * (ro d a b 0 (w ξ) - ro d a b 0 (-R)) ^ 2)) (Integrable.ofReal (.of_bound (Measurable.aestronglyMeasurable (by fun_prop)) 1 (ae_of_all _ fun ξ => by change ‖Real.exp _‖ ≤ 1; /-> ξ : X  ⊢ ‖rexp (-t * (ro d a b 0 (w ξ) - ro d a b 0 (-R)) ^ 2)‖ ≤ 1 -/ simp [sq_nonneg, ht])))
    (f := fun ξ => ro d a b 1 (w ξ)) (by fun_prop) ht (va_nn d a b 1) (ro d a b 1 (-R)) fun k => by
      --> k : ℝ
      --> ⊢ ∫ (x : X), ↑(rexp (-t * (ro d a b 0 (w x) - ro d a b 0 (-R)) ^ 2)) * Complex.exp (I * ↑k * ↑(ro d a b 1 (w x))) ∂μ = Complex.exp (↑(va d a b 1) * (I * ↑k) ^ 2 / 2) * ∑ i ∈ s, ↑(Z3 d a b i.fst i.snd) * ↑(GA t (va d a b 0) (ro d a b 0 (-R)) i.snd) * (I * ↑k) ^ (i.fst - i.snd)
      refine Eq.trans ?_ ((A k).trans ?_)
      --> ⊢ … = ∫ (x : X), Complex.exp (0 * ↑(ro d a b 0 (w x)) + I * ↑k * ↑(ro d a b 1 (w x))) * ↑(rexp (-t * (ro d a b 0 (w x) - ro d a b 0 (-R)) ^ 2)) ∂μ
      · congr 1; ext ξ; /-> ξ : X  ⊢ ↑(rexp (-t * (ro d a b 0 (w ξ) - ro d a b 0 (-R)) ^ 2)) * Complex.exp (I * ↑k * ↑(ro d a b 1 (w ξ))) = Complex.exp (0 * ↑(ro d a b 0 (w ξ)) + I * ↑k * ↑(ro d a b 1 (w ξ))) * ↑(rexp (-t * (ro d a b 0 (w ξ) - ro d a b 0 (-R)) ^ 2)) -/ rw [zero_mul, zero_add, mul_comm]
      --> ⊢ ∑ i ∈ s, … * ↑(Z3 d a b i.fst i.snd) * (I * ↑k) ^ (i.fst - i.snd) * … = Complex.exp (↑(va d a b 1) * (I * ↑k) ^ 2 / 2) * ∑ i ∈ s, ↑(Z3 d a b i.fst i.snd) * ↑(GA t (va d a b 0) (ro d a b 0 (-R)) i.snd) * (I * ↑k) ^ (i.fst - i.snd)
      · rw [mul_sum]; /-> ⊢ … = ∑ i ∈ s, … * (… * (I * ↑k) ^ (i.fst - i.snd)) -/ exact sum_congr rfl fun _ _ => by ring
  --> B : ∫ (x : X), ↑(rexp (-t * (ro d a b 0 (w x) - ro d a b 0 (-R)) ^ 2)) * ↑(rexp (-t * (ro d a b 1 (w x) - ro d a b 1 (-R)) ^ 2)) ∂μ = ∑ i ∈ s, ↑(Z3 d a b i.fst i.snd) * ↑(GA t (va d a b 0) (ro d a b 0 (-R)) i.snd) * ↑(GA t (va d a b 1) (ro d a b 1 (-R)) (i.fst - i.snd))
  rw [← integral_complex_ofReal]
  --> ⊢ ∫ (x : X), ↑(gs t (R + w x)) ∂μ = ↑(W.ga2 d a b (ro d a b 0 (-R)) (ro d a b 1 (-R)) t)
  refine Eq.trans ?_ (B.trans ?_)
  --> ⊢ ∫ (x : X), ↑(gs t (R + w x)) ∂μ = ∫ (x : X), ↑(rexp (-t * (ro d a b 0 (w x) - ro d a b 0 (-R)) ^ 2)) * ↑(rexp (-t * (ro d a b 1 (w x) - ro d a b 1 (-R)) ^ 2)) ∂μ
  · congr 1; ext ξ; rw [← Complex.ofReal_mul, ← Real.exp_add, gs, Complex.sq_norm, Complex.normSq_apply, ← rot_dot (th d a b)]
    --> ξ : X
    --> ⊢ ↑(rexp (-t * (rot (th d a b) 0 (R + w ξ).re (R + w ξ).im * rot (th d a b) 0 (R + w ξ).re (R + w ξ).im + rot (th d a b) 1 (R + w ξ).re (R + w ξ).im * rot (th d a b) 1 (R + w ξ).re (R + w ξ).im))) = ↑(rexp (-t * (ro d a b 0 (w ξ) - ro d a b 0 (-R)) ^ 2 + -t * (ro d a b 1 (w ξ) - ro d a b 1 (-R)) ^ 2))
    congr 2; simp [ro, rot]; ring
  --> ⊢ ∑ i ∈ s, ↑(Z3 d a b i.fst i.snd) * ↑(GA t (va d a b 0) (ro d a b 0 (-R)) i.snd) * ↑(GA t (va d a b 1) (ro d a b 1 (-R)) (i.fst - i.snd)) = …
  · rw [ga2_eq, sum_sigma]; push_cast; /-> ⊢ ∑ x ∈ range 81, ∑ x_1 ∈ range (x + 1), ↑(Z3 d a b x x_1) * ↑(GA t (va d a b 0) (ro d a b 0 (-R)) x_1) * ↑(GA t (va d a b 1) (ro d a b 1 (-R)) (x - x_1)) = ∑ x ∈ range 81, ∑ x_1 ∈ range (x + 1), ↑(Z3 d a b x x_1) * (↑(GA t (va d a b 0) (ro d a b 0 (-R)) x_1) * ↑(GA t (va d a b 1) (ro d a b 1 (-R)) (x - x_1))) -/ simp only [mul_assoc]
lemma Law.prob (x y z) : ∃ g : X → ℝ, Ex μ g (prob d a b x y z) ∧ ∀ ξ, 0 ≤ g ξ ∧ (z ≤ dot x y (w ξ) → 1 ≤ g ξ) := by
  have c0 : 0 < combn := by unfold combn; /-> ⊢ 0 < ∑ i ∈ range 100, rexp (-25 * ((|↑i - 50| + 1) / 100) ^ 2) -/ positivity
  refine ⟨_, ((Ex.sum _ fun j _ => L.ga1 x y _).div _).add ((L.mg _ _).mul _), fun ξ => ⟨by positivity, fun h => ?_⟩⟩
  --> ξ : X;  h : z ≤ dot x y (w ξ)
  --> ⊢ 1 ≤ (∑ i ∈ range 4100, rexp (-25 * (dot x y (w ξ) - (z + (↑i - 50) / 100)) ^ 2)) / combn + rexp (-(z + 40) / 2) * rexp (dot (x / 2) (y / 2) (w ξ))
  rw [show dot (x / 2) (y / 2) (w ξ) = dot x y (w ξ) / 2 by unfold dot; ring, ← Real.exp_add]
  --> ⊢ 1 ≤ … + rexp (-(z + 40) / 2 + dot x y (w ξ) / 2)
  generalize dot x y (w ξ) = u at *
  --> u : ℝ;  h : z ≤ u
  --> ⊢ 1 ≤ (∑ i ∈ range 4100, rexp (-25 * (u - (z + (↑i - 50) / 100)) ^ 2)) / combn + rexp (-(z + 40) / 2 + u / 2)
  by_cases k : z + 40 ≤ u
  --> k : z + 40 ≤ u
  · exact le_add_of_nonneg_of_le (by positivity) (Real.one_le_exp (by linarith))
  --> k : ¬z + 40 ≤ u
  refine le_add_of_le_of_nonneg ((one_le_div c0).2 ?_) (by positivity)
  --> ⊢ combn ≤ ∑ i ∈ range 4100, rexp (-25 * (u - (z + (↑i - 50) / 100)) ^ 2)
  have f1 := Nat.floor_le (show 0 ≤ 100 * (u - z) by linarith)
  --> f1 : ↑⌊100 * (u - z)⌋₊ ≤ 100 * (u - z)
  have f2 := Nat.lt_floor_add_one (100 * (u - z))
  --> f2 : 100 * (u - z) < ↑⌊100 * (u - z)⌋₊ + 1
  generalize ⌊100 * (u - z)⌋₊ = n at *
  --> n : ℕ;  f1 : ↑n ≤ 100 * (u - z);  f2 : 100 * (u - z) < ↑n + 1
  have : n ≤ 4000 := by exact_mod_cast (by linarith : (n : ℝ) ≤ 4000)
  refine le_trans ?_ (sum_le_sum_of_subset_of_nonneg (range_subset_range.2 (show n + 100 ≤ 4100 by omega)) fun _ _ _ => by positivity)
  --> ⊢ combn ≤ ∑ i ∈ range (n + 100), rexp (-25 * (u - (z + (↑i - 50) / 100)) ^ 2)
  rw [sum_range_add]; refine le_add_of_nonneg_of_le (by positivity) (sum_le_sum fun i _ => Real.exp_le_exp.2 (mul_le_mul_of_nonpos_left (sq_le_sq' ?_ ?_) (by simp))) <;>
    push_cast <;> linarith [abs_le.1 (le_refl |(i : ℝ) - 50|)]
variable [HNU]
omit L in
lemma major (K : ℕ) (z : ℂ) : 1 / max ‖z‖ (1e-9 / 2 ^ K) ≤ ∑ j ∈ range nH, hw j * gs (hs j) z + hw nH + ∑ k ∈ range K, 6e9 * 2 ^ k * gs ((1e9 * 2 ^ k) ^ 2) z := by
  obtain ⟨h1, -, h2, h3⟩ := uf11
  --> h1 : ∀ j < nH, 0 < hs j ∧ 0 ≤ hw j;  h2 : 1 / grid 7500000 ≤ hw nH
  --> h3 : ∀ k < 7500000, 1 / grid k ≤ maj (grid (k + 1))
  have g0 (k) : 0 < grid k := by unfold grid; /-> ⊢ 0 < if k < 23000 then 1e-9 * rexp (↑k / 1000) else 1e-9 * rexp (23 + ↑(k - 23000) / 1000000) -/ positivity
  change _ ≤ maj ‖z‖ + _
  --> ⊢ 1 / max ‖z‖ (1e-9 / 2 ^ K) ≤ maj ‖z‖ + ∑ k ∈ range K, 6e9 * 2 ^ k * gs ((1e9 * 2 ^ k) ^ 2) z
  induction K with
  | zero =>
    --> ⊢ 1 / max ‖z‖ (1e-9 / 2 ^ 0) ≤ maj ‖z‖ + ∑ k ∈ range 0, 6e9 * 2 ^ k * gs ((1e9 * 2 ^ k) ^ 2) z
    rw [sum_range_zero, add_zero]
    --> ⊢ 1 / max ‖z‖ (1e-9 / 2 ^ 0) ≤ maj ‖z‖
    have m {r} (h : ‖z‖ ≤ r) : maj r ≤ maj ‖z‖ := by
      unfold maj; gcongr 2 with j hj
      --> j : ℕ;  hj : j ∈ range nH  ⊢ hw j * rexp (-hs j * r ^ 2) ≤ hw j * rexp (-hs j * ‖z‖ ^ 2)
      obtain ⟨_, _⟩ := h1 j (mem_range.1 hj)
      --> left✝ : 0 < hs j;  right✝ : 0 ≤ hw j
      simp only [neg_mul]; /-> ⊢ hw j * rexp (-(hs j * r ^ 2)) ≤ hw j * rexp (-(hs j * ‖z‖ ^ 2)) -/ gcongr
    have a := le_max_left ‖z‖ (1e-9 / 2 ^ 0)
    --> a : ‖z‖ ≤ max ‖z‖ (1e-9 / 2 ^ 0)
    have b := le_max_right ‖z‖ (1e-9 / 2 ^ 0)
    --> b : 1e-9 / 2 ^ 0 ≤ max ‖z‖ (1e-9 / 2 ^ 0)
    generalize max ‖z‖ (1e-9 / 2 ^ 0) = r at *
    --> r : ℝ;  a : ‖z‖ ≤ r;  b : 1e-9 / 2 ^ 0 ≤ r  ⊢ 1 / r ≤ maj ‖z‖
    by_contra e
    --> e : ¬1 / r ≤ maj ‖z‖  ⊢ False
    have this (k) (hk : k ≤ 7500000) : grid k ≤ r := by
      induction k with
      --> hk : 0 ≤ 7500000  ⊢ grid 0 ≤ r
      | zero => refine le_trans ?_ b; /-> ⊢ grid 0 ≤ 1e-9 / 2 ^ 0 -/ norm_num [grid]
      --> ih : k ≤ 7500000 → grid k ≤ r;  hk : k + 1 ≤ 7500000  ⊢ grid (k + 1) ≤ r
      | succ k ih => by_contra! h; /-> h : r < grid (k + 1)  ⊢ False -/ exact e ((one_div_le_one_div_of_le (g0 k) (ih (by omega))).trans ((h3 k hk).trans (m (a.trans h.le))))
    exact e ((one_div_le_one_div_of_le (g0 _) (this _ le_rfl)).trans (le_add_of_nonneg_of_le (sum_nonneg fun j hj => mul_nonneg (h1 j (mem_range.1 hj)).2 (by positivity)) h2))
  | succ K ih =>
    --> ih : 1 / max ‖z‖ (1e-9 / 2 ^ K) ≤ maj ‖z‖ + ∑ k ∈ range K, 6e9 * 2 ^ k * gs ((1e9 * 2 ^ k) ^ 2) z
    --> ⊢ 1 / max ‖z‖ (1e-9 / 2 ^ (K + 1)) ≤ maj ‖z‖ + ∑ k ∈ range (K + 1), 6e9 * 2 ^ k * gs ((1e9 * 2 ^ k) ^ 2) z
    rw [sum_range_succ, ← add_assoc]
    --> ⊢ 1 / max ‖z‖ (1e-9 / 2 ^ (K + 1)) ≤ maj ‖z‖ + ∑ x ∈ range K, 6e9 * 2 ^ x * gs ((1e9 * 2 ^ x) ^ 2) z + 6e9 * 2 ^ K * gs ((1e9 * 2 ^ K) ^ 2) z
    rcases le_total (1e-9 / 2 ^ K) ‖z‖ with h | h
    --> h : 1e-9 / 2 ^ K ≤ ‖z‖
    · refine le_add_of_le_of_nonneg (le_trans (one_div_le_one_div_of_le (by positivity) ?_) ih) (by unfold gs; /-> ⊢ 0 ≤ 6e9 * 2 ^ K * rexp (-(1e9 * 2 ^ K) ^ 2 * ‖z‖ ^ 2) -/ positivity)
      --> ⊢ max ‖z‖ (1e-9 / 2 ^ K) ≤ max ‖z‖ (1e-9 / 2 ^ (K + 1))
      rw [max_eq_left h]; /-> ⊢ ‖z‖ ≤ max ‖z‖ (1e-9 / 2 ^ (K + 1)) -/ exact le_max_left _ _
    --> h : ‖z‖ ≤ 1e-9 / 2 ^ K
    · refine le_add_of_nonneg_of_le (le_trans (by positivity) ih) ?_
      --> ⊢ 1 / max ‖z‖ (1e-9 / 2 ^ (K + 1)) ≤ 6e9 * 2 ^ K * gs ((1e9 * 2 ^ K) ^ 2) z
      have : 1 / 3 ≤ gs ((1e9 * 2 ^ K) ^ 2) z := by
        refine le_trans (by linarith [Real.exp_neg_one_gt_d9]) (Real.exp_le_exp.2 (show -1 ≤ _ from ?_))
        --> ⊢ -1 ≤ -(1e9 * 2 ^ K) ^ 2 * ‖z‖ ^ 2
        grw [neg_mul, h]; field_simp; /-> ⊢ -1 ≤ -(1e9 ^ 2 * 1e-9 ^ 2) -/ norm_num
      grw [← this, ← le_max_right]; rw [pow_succ]; field_simp; /-> ⊢ 2 * 3 ≤ 1e-9 * 6e9 -/ norm_num
lemma Law.coul (v0 : 0 < va d a b 0 ∧ 0 < va d a b 1) (R) : (∀ᵐ ξ ∂μ, R + w ξ ≠ 0) ∧ ∃ c ≤ coul d a b R.re R.im, Ex μ (fun ξ => vc (R + w ξ)) c := by
  have := L.1
  --> this : Measurable w
  have c0 : 0 ≤ crude d a b := by unfold crude hb; /-> ⊢ 0 ≤ ∑ n ∈ range 81, ∑ m ∈ range (n + 1), |Z3 d a b n m| * (√|hco (2 * m) 0| / √(va d a b 0) ^ (m + 1) * (√|hco (2 * (n - m)) 0| / √(va d a b 1) ^ (n - m + 1))) -/ positivity
  have cr (x y t) (ht : 0 < t) : W.ga2 d a b x y t ≤ crude d a b / (2 * t) := by
    simp only [ga2_eq, crude, sum_div]; gcongr 2 with n _ m
    --> n : ℕ;  a✝¹ : n ∈ range 81;  m : ℕ;  a✝ : m ∈ range (n + 1)
    --> ⊢ Z3 d a b n m * (GA t (va d a b 0) x m * GA t (va d a b 1) y (n - m)) ≤ |Z3 d a b n m| * (hb (va d a b 0) m * hb (va d a b 1) (n - m)) / (2 * t)
    have : 0 ≤ hb (va d a b 0) m := by unfold hb; /-> ⊢ 0 ≤ √|hco (2 * m) 0| / √(va d a b 0) ^ (m + 1) -/ positivity
    grw [le_abs_self (Z3 _ _ _ _ _ * _), abs_mul, abs_mul, GA_bd ht v0.1, GA_bd ht v0.2, div_mul_div_comm, Real.mul_self_sqrt (by positivity), ← mul_div_assoc]
  have e (K) : ∑ k ∈ range K, 6e9 * 2 ^ k * W.ga2 d a b (ro d a b 0 (-R)) (ro d a b 1 (-R)) ((1e9 * 2 ^ k) ^ 2) ≤ 0.000000006 * crude d a b := by
    calc _ ≤ ∑ k ∈ range K, (1 / 2) ^ k * (3e-9 * crude d a b) := sum_le_sum fun k _ => by
            --> k : ℕ;  x✝ : k ∈ range K  ⊢ … ≤ (1 / 2) ^ k * (3e-9 * crude d a b)
            grw [cr _ _ _ (by positivity), one_div_pow]; apply le_of_eq; field_simp; /-> ⊢ 6e9 * crude d a b = crude d a b * 2 * 1e9 ^ 2 * 3e-9 -/ ring
      _ ≤ _ := by grw [← sum_mul, sum_geometric_two_le]; /-> ⊢ 2 * (3e-9 * crude d a b) ≤ 6e-9 * crude d a b -/ linarith
  have k (K : ℕ) : 0 ≤ W.coul d a b R.re R.im ∧ ∫⁻ ξ, (ENNReal.ofReal (max ‖R + w ξ‖ (1e-9 / 2 ^ K)))⁻¹ ∂μ ≤ .ofReal (W.coul d a b R.re R.im) := by
    have E := ((Ex.sum (range nH) fun j hj => (L.ga2 (uf11.1 j (mem_range.1 hj)).1 R).mul (hw j)).add (.const (hw nH))).add
      (Ex.sum (range K) fun k _ => (L.ga2 (t := (1e9 * 2 ^ k) ^ 2) (by positivity) R).mul (6e9 * 2 ^ k))
    --> E : Ex μ (fun x => ∑ i ∈ range nH, hw i * gs (hs i) (R + w x) + hw nH + ∑ i ∈ range K, 6e9 * 2 ^ i * gs ((1e9 * 2 ^ i) ^ 2) (R + w x)) (∑ i ∈ range nH, hw i * W.ga2 d a b (ro d a b 0 (-R)) (ro d a b 1 (-R)) (hs i) + hw nH + ∑ i ∈ range K, 6e9 * 2 ^ i * W.ga2 d a b (ro d a b 0 (-R)) (ro d a b 1 (-R)) ((1e9 * 2 ^ i) ^ 2))
    have n (ξ) := le_trans (a := (0 : ℝ)) (by positivity) (major K (R + w ξ))
    --> n : ∀ (ξ : X), 0 ≤ ∑ j ∈ range nH, hw j * gs (hs j) (R + w ξ) + hw nH + ∑ k ∈ range K, 6e9 * 2 ^ k * gs ((1e9 * 2 ^ k) ^ 2) (R + w ξ)
    have l := E.2.trans_le (add_le_add le_rfl (e K))
    --> l : ∫ (x : X), (fun x => ∑ i ∈ range nH, hw i * gs (hs i) (R + w x) + hw nH + ∑ i ∈ range K, 6e9 * 2 ^ i * gs ((1e9 * 2 ^ i) ^ 2) (R + w x)) x ∂μ ≤ ∑ i ∈ range nH, hw i * W.ga2 d a b (ro d a b 0 (-R)) (ro d a b 1 (-R)) (hs i) + hw nH + 6e-9 * crude d a b
    refine ⟨(integral_nonneg n).trans l, le_trans ?_ (ENNReal.ofReal_le_ofReal l)⟩
    --> ⊢ … ≤ ENNReal.ofReal (∫ (x : X), (fun x => ∑ i ∈ range nH, hw i * gs (hs i) (R + w x) + hw nH + ∑ i ∈ range K, 6e9 * 2 ^ i * gs ((1e9 * 2 ^ i) ^ 2) (R + w x)) x ∂μ)
    rw [ofReal_integral_eq_lintegral_ofReal E.1 (ae_of_all _ n)]
    --> ⊢ … ≤ ∫⁻ (x : X), ENNReal.ofReal (… + …) ∂μ
    refine lintegral_mono fun ξ => le_trans ?_ (ENNReal.ofReal_le_ofReal (major K _))
    --> ξ : X
    --> ⊢ (ENNReal.ofReal (max ‖R + w ξ‖ (1e-9 / 2 ^ K)))⁻¹ ≤ ENNReal.ofReal (1 / max ‖R + w ξ‖ (1e-9 / 2 ^ K))
    rw [one_div, ENNReal.ofReal_inv_of_pos (by positivity)]
  have l : ∫⁻ ξ, (ENNReal.ofReal ‖R + w ξ‖)⁻¹ ∂μ ≤ .ofReal (W.coul d a b R.re R.im) := by
    refine le_of_tendsto' (lintegral_tendsto_of_tendsto_of_monotone (fun _ => by fun_prop) (ae_of_all _ fun ξ p q h => ?_) (ae_of_all _ fun ξ => ?_)) fun K => (k K).2
    --> ξ : X;  p q : ℕ;  h : p ≤ q
    --> ⊢ (fun n => (ENNReal.ofReal (max ‖R + w ξ‖ (1e-9 / 2 ^ n)))⁻¹) p ≤ (fun n => (ENNReal.ofReal (max ‖R + w ξ‖ (1e-9 / 2 ^ n)))⁻¹) q
    · beta_reduce; gcongr; /-> ⊢ 1 ≤ 2 -/ norm_num
    --> ξ : X
    --> ⊢ Tendsto (fun n => (ENNReal.ofReal (max ‖R + w ξ‖ (1e-9 / 2 ^ n)))⁻¹) atTop (𝓝 (ENNReal.ofReal ‖R + w ξ‖)⁻¹)
    · refine (ENNReal.tendsto_ofReal ?_).inv
      --> ⊢ Tendsto (fun n => max ‖R + w ξ‖ (1e-9 / 2 ^ n)) atTop (𝓝 ‖R + w ξ‖)
      simpa using (tendsto_const_nhds (x := ‖R + w ξ‖)).max ((tendsto_const_nhds (x := (1e-9 : ℝ))).div_atTop (tendsto_pow_atTop_atTop_of_one_lt one_lt_two))
  have z : ∀ᵐ ξ ∂μ, R + w ξ ≠ 0 := by simpa using ae_lt_top (by fun_prop) (l.trans_lt ENNReal.ofReal_lt_top).ne
  rw [lintegral_congr_ae (g := fun ξ => .ofReal (vc (R + w ξ))) (z.mono fun ξ h => by beta_reduce; rw [vc, one_div, ENNReal.ofReal_inv_of_pos (by positivity)])] at l
  --> l : ∫⁻ (a : X), ENNReal.ofReal (vc (R + w a)) ∂μ ≤ ENNReal.ofReal (W.coul d a b R.re R.im)
  have n := ae_of_all μ fun ξ => vc_nn (R + w ξ)
  --> n : ∀ᵐ (a : X) ∂μ, 0 ≤ vc (R + w a)
  have i : Integrable (fun ξ => vc (R + w ξ)) μ := ⟨Measurable.aestronglyMeasurable (by fun_prop), (hasFiniteIntegral_iff_ofReal n).2 (l.trans_lt ENNReal.ofReal_lt_top)⟩
  rw [← ofReal_integral_eq_lintegral_ofReal i n, ENNReal.ofReal_le_ofReal_iff (k 0).1] at l
  --> l : ∫ (x : X), vc (R + w x) ∂μ ≤ W.coul d a b R.re R.im
  exact ⟨z, _, l, i, rfl⟩
omit L
def Le (μ : Measure X) (f : X → ℝ) (c : ℝ) : Prop := Integrable f μ ∧ ∫ x, f x ∂μ ≤ c
def Dom (μ ν : Measure X) (w : X → ℂ) (δ : ℝ) : Prop := δ < 1 ∧ ∀ (g : ℂ → ℝ) c, Ex μ (fun ξ => g (w ξ)) c → (∀ᵐ ξ ∂μ, 0 ≤ g (w ξ)) → Le ν (fun ξ => g (w ξ)) (c / (1 - δ))
lemma nsq (z : ℂ) : ‖z‖ ^ 2 = z.re ^ 2 + z.im ^ 2 := by rw [Complex.sq_norm, Complex.normSq_apply]; ring
lemma octa {A : ℝ} (hA : 8 ≤ A) (z : ℂ) : ‖z‖ ^ 2 ≤ 1.19 * (A ^ 2 + 8 * A * Real.exp (-A / 4) * ∑ k ∈ range 8, Real.exp (dot (dx k / 4) (dy k / 4) z)) := by
  obtain ⟨k, h1, h2⟩ := exists_max_image (range 8) (fun k => dot (dx k) (dy k) z) (by simp)
  --> k : ℕ;  h1 : k ∈ range 8;  h2 : ∀ x' ∈ range 8, dot (dx x') (dy x') z ≤ dot (dx k) (dy k) z
  grw [← single_le_sum (fun _ _ => Real.exp_nonneg _) h1]
  --> ⊢ ‖z‖ ^ 2 ≤ 1.19 * (A ^ 2 + 8 * A * rexp (-A / 4) * rexp (dot (dx k / 4) (dy k / 4) z))
  rw [mul_assoc, ← Real.exp_add, show -A / 4 + dot (dx k / 4) (dy k / 4) z = (dot (dx k) (dy k) z - A) / 4 by unfold dot; /-> ⊢ -A / 4 + (dx k / 4 * z.re + dy k / 4 * z.im) = (dx k * z.re + dy k * z.im - A) / 4 -/ ring]
  --> ⊢ ‖z‖ ^ 2 ≤ 1.19 * (A ^ 2 + 8 * A * rexp ((dot (dx k) (dy k) z - A) / 4))
  generalize dot (dx k) (dy k) z = M at *
  --> M : ℝ;  h2 : ∀ x' ∈ range 8, dot (dx x') (dy x') z ≤ M
  --> ⊢ ‖z‖ ^ 2 ≤ 1.19 * (A ^ 2 + 8 * A * rexp ((M - A) / 4))
  simp only [mem_range, Nat.forall_lt_succ_right] at h2; norm_num [dx, dy, dot] at h2
  --> h2 : ((((((z.re ≤ M ∧ -z.re ≤ M) ∧ z.im ≤ M) ∧ -z.im ≤ M) ∧ 7 / 10 * z.re + 7 / 10 * z.im ≤ M) ∧ 7 / 10 * z.re ≤ M + 7 / 10 * z.im) ∧ 7 / 10 * z.im ≤ 7 / 10 * z.re + M) ∧ -(7 / 10 * z.re) ≤ M + 7 / 10 * z.im
  obtain ⟨⟨⟨⟨⟨⟨⟨_, _⟩, _⟩, _⟩, _⟩, _⟩, _⟩, _⟩ := h2
  --> right✝⁶ : -(7 / 10 * z.re) ≤ M + 7 / 10 * z.im;  right✝⁵ : 7 / 10 * z.im ≤ 7 / 10 * z.re + M
  --> right✝⁴ : 7 / 10 * z.re ≤ M + 7 / 10 * z.im;  right✝³ : 7 / 10 * z.re + 7 / 10 * z.im ≤ M
  --> right✝² : -z.im ≤ M;  right✝¹ : z.im ≤ M;  left✝ : z.re ≤ M;  right✝ : -z.re ≤ M
  obtain ⟨p, q, r⟩ : |z.re| ≤ M ∧ |z.im| ≤ M ∧ |z.re| + |z.im| ≤ 10 / 7 * M := by
    rcases abs_choice z.re with h | h <;> rcases abs_choice z.im with k | k <;> refine ⟨?_, ?_, ?_⟩ <;> linarith
  have o (x y : ℝ) (a : 0 ≤ x) (b : 0 ≤ y) (c : x ≤ M) (d : y ≤ M) (e : x + y ≤ 10 / 7 * M) : x ^ 2 + y ^ 2 ≤ 1.19 * M ^ 2 := by
    clear * - a b c d e
    rcases le_total (x + y) M with h | h
    --> h : x + y ≤ M
    · nlinarith
    --> h : M ≤ x + y
    · nlinarith [mul_nonneg (sub_nonneg.2 c) (sub_nonneg.2 d)]
  grw [nsq, ← sq_abs, ← sq_abs z.im, o _ _ (abs_nonneg _) (abs_nonneg _) p q r]
  --> ⊢ 1.19 * M ^ 2 ≤ 1.19 * (A ^ 2 + 8 * A * rexp ((M - A) / 4))
  have M0 := (abs_nonneg _).trans p
  --> M0 : 0 ≤ M
  clear * - hA M0; gcongr
  --> ⊢ M ^ 2 ≤ A ^ 2 + 8 * A * rexp ((M - A) / 4)
  rcases le_total M A with h | h
  --> h : M ≤ A
  · exact le_add_of_le_of_nonneg (by gcongr) (by positivity)
  --> h : A ≤ M
  · grw [← Real.quadratic_le_exp_of_nonneg (by linarith)]; /-> ⊢ M ^ 2 ≤ A ^ 2 + 8 * A * (1 + (M - A) / 4 + ((M - A) / 4) ^ 2 / 2) -/ nlinarith [mul_le_mul_of_nonneg_right hA (sq_nonneg (M - A)), sq_nonneg (M - A)]
variable {ν : Measure X} [IsProbabilityMeasure ν]
lemma Law.est (L : Law μ w d a b) (D : Dom μ ν w (dlt d)) {A k c : ℝ} (hA : 8 ≤ A) (k0 : 0 ≤ k) (g : ℂ → ℝ) (E : Ex μ (fun ξ => g (w ξ)) c)
    (h : ∀ᵐ ξ ∂μ, 0 ≤ g (w ξ) + k * ‖w ξ‖ ^ 2) : Le ν (fun ξ => g (w ξ)) ((c + k * eta d a b A) / (1 - dlt d)) := by
  let B (z) := k * (1.19 * (A ^ 2 + 8 * A * Real.exp (-A / 4) * ∑ k ∈ range 8, Real.exp (dot (dx k / 4) (dy k / 4) z)))
  have b : Ex μ (fun ξ => B (w ξ)) _ := (((Ex.const _).add ((Ex.sum _ fun k _ => L.mg _ _).mul _)).mul _).mul _
  --> L : Law μ w d a b✝
  --> b : Ex μ (fun ξ => B (w ξ)) (k * (1.19 * (A ^ 2 + 8 * A * rexp (-A / 4) * ∑ i ∈ range 8, W.mg d a b✝ (dx i / 4) (dy i / 4))))
  --> ⊢ Le ν (fun ξ => g (w ξ)) ((c + k * eta d a b✝ A) / (1 - dlt d))
  have i := (D.2 B _ b (ae_of_all _ fun _ => by positivity)).1
  --> i : Integrable (fun ξ => B (w ξ)) ν
  obtain ⟨j, l⟩ := D.2 (fun z => g z + B z) _ (E.add b) (h.mono fun ξ h => by grw [octa hA] at h; /-> ξ : X;  h : 0 ≤ g (w ξ) + k * (1.19 * (A ^ 2 + 8 * A * rexp (-A / 4) * ∑ k ∈ range 8, rexp (dot (dx k / 4) (dy k / 4) (w ξ))))  ⊢ 0 ≤ g (w ξ) + B (w ξ) -/ exact h)
  --> j : Integrable (fun ξ => g (w ξ) + B (w ξ)) ν
  --> l : ∫ (x : X), (fun ξ => g (w ξ) + B (w ξ)) x ∂ν ≤ (c + k * (1.19 * (A ^ 2 + 8 * A * rexp (-A / 4) * ∑ i ∈ range 8, W.mg d a b✝ (dx i / 4) (dy i / 4)))) / (1 - dlt d)
  have j := (integrable_add_iff_integrable_left' i).1 j
  --> j : Integrable (fun x => g (w x)) ν
  have := (Ex.const (k * (1.19 * (A ^ 2 + 0)))).le (.of i) fun ξ => by simp only [B]; gcongr; /-> ξ : X  ⊢ 0 ≤ 8 * A * rexp (-A / 4) * ∑ k ∈ range 8, rexp (dot (dx k / 4) (dy k / 4) (w ξ)) -/ positivity
  --> this : k * (1.19 * (A ^ 2 + 0)) ≤ ∫ (x : X), B (w x) ∂ν
  grw [integral_add j i, ← this] at l
  --> l : ∫ (a : X), g (w a) ∂ν + k * (1.19 * (A ^ 2 + 0)) ≤ …
  refine ⟨j, ?_⟩
  --> ⊢ ∫ (x : X), (fun ξ => g (w ξ)) x ∂ν ≤ (c + k * eta d a b✝ A) / (1 - dlt d)
  rw [le_div_iff₀ (sub_pos.2 D.1)] at l ⊢; unfold eta; /-> l : (∫ (a : X), g (w a) ∂ν + k * (1.19 * (A ^ 2 + 0))) * (1 - dlt d) ≤ c + …  ⊢ (∫ (x : X), (fun ξ => g (w ξ)) x ∂ν) * (1 - dlt d) ≤ c + k * (1.19 * (dlt d * A ^ 2 + 8 * A * rexp (-A / 4) * ∑ k ∈ range 8, W.mg d a b✝ (dx k / 4) (dy k / 4))) -/ linarith
def rem (R w : ℂ) : ℝ := vc (R + w) - vc R + dot R.re R.im w / ‖R‖ ^ 3
lemma nadd (R w : ℂ) : ‖R + w‖ ^ 2 = ‖R‖ ^ 2 + 2 * dot R.re R.im w + ‖w‖ ^ 2 := by simp [nsq, dot]; /-> ⊢ (R.re + w.re) ^ 2 + (R.im + w.im) ^ 2 = R.re ^ 2 + R.im ^ 2 + 2 * (R.re * w.re + R.im * w.im) + (w.re ^ 2 + w.im ^ 2) -/ ring
lemma Law.near (L : Law μ w d a b) (D : Dom μ ν w (dlt d)) (hd : d < 14) (ha : a < 16) (hb : b < 16) (ne : ¬(d = 12 ∧ a = b)) {R} (hR : R ≠ 0) :
    Le ν (fun ξ => rem R (w ξ)) (near d a b R.re R.im) := by
  obtain ⟨z, c, l, E⟩ := L.coul ((uf9 d hd a ha b (by omega)).resolve_left ne) R
  --> z : ∀ᵐ (ξ : X) ∂μ, R + w ξ ≠ 0;  c : ℝ;  l : c ≤ W.coul d a b R.re R.im
  --> E : Ex μ (fun ξ => vc (R + w ξ)) c
  have m := L.mom R.re R.im 1
  --> m : Ex μ (fun ξ => dot R.re R.im (w ξ) ^ 1) (W.mom d a b R.re R.im 1)
  simp only [pow_one] at m
  --> m : Ex μ (fun ξ => dot R.re R.im (w ξ)) (W.mom d a b R.re R.im 1)
  refine (L.est D (uf11.2.1 ((d * 16 + a) * 16 + b) (by omega)) (k := 1 / (2 * ‖R‖ ^ 3)) (by positivity) (rem R) ((E.sub (.const _)).add (m.div _)) (z.mono fun ξ h => ?_)).imp_right fun h => h.trans ?_
  --> ξ : X;  h : R + w ξ ≠ 0  ⊢ 0 ≤ rem R (w ξ) + 1 / (2 * ‖R‖ ^ 3) * ‖w ξ‖ ^ 2
  · have e := nadd R (w ξ)
    --> e : ‖R + w ξ‖ ^ 2 = ‖R‖ ^ 2 + 2 * dot R.re R.im (w ξ) + ‖w ξ‖ ^ 2
    have := norm_pos_iff.2 h; have := norm_pos_iff.2 hR
    --> this✝ : 0 < ‖R + w ξ‖;  this : 0 < ‖R‖
    refine le_of_le_of_eq (b := (‖R + w ξ‖ - ‖R‖) ^ 2 * (‖R + w ξ‖ + 2 * ‖R‖) / (2 * ‖R + w ξ‖ * ‖R‖ ^ 3)) (by positivity) ?_
    --> ⊢ (‖R + w ξ‖ - ‖R‖) ^ 2 * (‖R + w ξ‖ + 2 * ‖R‖) / (2 * ‖R + w ξ‖ * ‖R‖ ^ 3) = …
    unfold rem vc; field_simp; /-> ⊢ (‖R + w ξ‖ - ‖R‖) ^ 2 * (‖R + w ξ‖ + ‖R‖ * 2) = 2 * (‖R‖ ^ 2 * (‖R‖ - ‖R + w ξ‖) + ‖R + w ξ‖ * dot R.re R.im (w ξ)) + ‖R + w ξ‖ * ‖w ξ‖ ^ 2 -/ linear_combination ‖R + w ξ‖ * e
  --> h : ∫ (x : X), (fun ξ => rem R (w ξ)) x ∂ν ≤ (c - vc R + W.mom d a b R.re R.im 1 / ‖R‖ ^ 3 + 1 / (2 * ‖R‖ ^ 3) * eta d a b (X0 ((d * 16 + a) * 16 + b))) / (1 - dlt d)
  --> ⊢ (c - vc R + W.mom d a b R.re R.im 1 / ‖R‖ ^ 3 + 1 / (2 * ‖R‖ ^ 3) * eta d a b (X0 ((d * 16 + a) * 16 + b))) / (1 - dlt d) ≤ W.near d a b R.re R.im
  · refine div_le_div_of_nonneg_right ?_ (sub_pos.2 D.1).le
    --> ⊢ … + … ≤ W.coul d a b R.re R.im - 1 / √(R.re ^ 2 + R.im ^ 2) + (W.mom d a b R.re R.im 1 + eta d a b (X0 ((d * 16 + a) * 16 + b)) / 2) / √(R.re ^ 2 + R.im ^ 2) ^ 3
    rw [← nsq, Real.sqrt_sq (norm_nonneg _), vc]; /-> ⊢ c - 1 / ‖R‖ + W.mom d a b R.re R.im 1 / ‖R‖ ^ 3 + … ≤ W.coul d a b R.re R.im - 1 / ‖R‖ + … / ‖R‖ ^ 3 -/ linear_combination l
def PP (α β : ℝ) : ℝ := (3 * α ^ 2 - β) / 2 - (5 * α ^ 3 - 3 * α * β) / 2 + 1.6 * β ^ 2
lemma rem_le {R w : ℂ} (hR : 0 < ‖R‖) (h : ‖w‖ ≤ 0.36 * ‖R‖) : rem R w ≤ PP (dot R.re R.im w / ‖R‖ ^ 2) (‖w‖ ^ 2 / ‖R‖ ^ 2) / ‖R‖ := by
  obtain ⟨e, h1⟩ : ∃ e, ‖R + w‖ = ‖R‖ * (1 - e) := ⟨1 - ‖R + w‖ / ‖R‖, by field_simp; /-> ⊢ ‖R + w‖ = ‖R‖ - (‖R‖ - ‖R + w‖) -/ ring⟩
  obtain ⟨k, h2⟩ : ∃ k, ‖w‖ ^ 2 = ‖R‖ ^ 2 * (e ^ 2 + 2 * k) := ⟨(‖w‖ ^ 2 / ‖R‖ ^ 2 - e ^ 2) / 2, by field_simp; /-> ⊢ ‖w‖ ^ 2 = ‖R‖ ^ 2 * e ^ 2 + (‖w‖ ^ 2 - ‖R‖ ^ 2 * e ^ 2) -/ ring⟩
  have a : |‖R‖ * e| ≤ ‖w‖ := by simpa [h1, mul_sub] using abs_norm_sub_norm_le (R + w) R
  have k0 : 0 ≤ k := by have := pow_le_pow_left₀ (abs_nonneg _) a 2; rw [sq_abs] at this; /-> this : (‖R‖ * e) ^ 2 ≤ ‖w‖ ^ 2 -/ nlinarith only [this, h2, pow_pos hR 2]
  have e1 : 0 ≤ 0.36 - e := by nlinarith only [(abs_le.1 a).2, h, hR]
  have e2 : 0 ≤ 0.36 + e := by nlinarith only [(abs_le.1 a).1, h, hR]
  have e3 : 0 < 1 - e := by linarith
  rw [rem, vc, vc, show dot R.re R.im w = ‖R‖ ^ 2 * (-e - k) by have := nadd R w; rw [h1] at this; linarith, h1, h2, ← sub_nonneg]
  --> ⊢ 0 ≤ PP (‖R‖ ^ 2 * (-e - k) / ‖R‖ ^ 2) (‖R‖ ^ 2 * (e ^ 2 + 2 * k) / ‖R‖ ^ 2) / ‖R‖ - (1 / (‖R‖ * (1 - e)) - 1 / ‖R‖ + ‖R‖ ^ 2 * (-e - k) / ‖R‖ ^ 3)
  refine le_of_le_of_eq (b := (e ^ 4 * (0.024 + 1.6 * (0.36 - e)) / (1 - e) + 12.4 * e ^ 2 * k + (2.2 + 7.5 * (0.36 + e)) * k ^ 2 + 2.5 * k ^ 3) / ‖R‖) (by positivity) ?_
  --> ⊢ (e ^ 4 * (24e-3 + 1.6 * (0.36 - e)) / (1 - e) + 12.4 * e ^ 2 * k + (2.2 + 7.5 * (0.36 + e)) * k ^ 2 + 2.5 * k ^ 3) / ‖R‖ = …
  unfold PP; field_simp; /-> ⊢ (e ^ 2 * (e ^ 2 * (24e-3 + 1.6 * (0.36 - e)) + (1 - e) * 12.4 * k) + (1 - e) * k ^ 2 * (2.2 + 7.5 * (0.36 + e)) + (1 - e) * k ^ 3 * 2.5) * 2 = (1 - e) * (3 * (-e - k) ^ 2 - (e ^ 2 + k * 2) - (-e - k) * ((-e - k) ^ 2 * 5 - 3 * (e ^ 2 + k * 2)) + 1.6 * 2 * (e ^ 2 + k * 2) ^ 2) - 2 * (1 - (1 - e) + (1 - e) * (-e - k)) -/ ring
lemma Law.far (L : Law μ w 0 a b) (D : Dom μ ν w (dlt 0)) (hw : ∀ᵐ ξ ∂ν, ‖w ξ‖ ≤ 208) {R} (hR : 580 ≤ ‖R‖) :
    Le ν (fun ξ => rem R (w ξ)) (far2 a b R.re R.im / (1 - dl2)) := by
  have R0 : 0 < ‖R‖ := by linarith
  have E : Ex μ (fun ξ => PP (dot R.re R.im (w ξ) / ‖R‖ ^ 2) (‖w ξ‖ ^ 2 / ‖R‖ ^ 2) / ‖R‖) (far2 a b R.re R.im - 1 / (2 * ‖R‖ ^ 3) * eta 0 a b 87) := by
    rw [far2, ← sq, ← sq, ← nsq, Numerics.far, Real.sqrt_sq R0.le]
    --> ⊢ Ex μ … (((3 * (R.re * (R.re * FM a b 2 + 2 * R.im * FM a b 3 + FM a b 5 + FM a b 7) + R.im * (R.im * FM a b 4 + FM a b 6 + FM a b 8)) + 3.2 * FM a b 1 - 5 * (R.re * R.re * (R.re * FM a b 5 + 3 * R.im * FM a b 6) + R.im * R.im * (3 * R.re * FM a b 7 + R.im * FM a b 8)) / ‖R‖ ^ 2) / ‖R‖ ^ 2 - FM a b 2 - FM a b 4 + FM a b 0) / (2 * ‖R‖ ^ 2 * ‖R‖) - 1 / (2 * ‖R‖ ^ 3) * eta 0 a b 87)
    simp only [FM, query_eq, Nat.reduceAdd, Nat.reduceLT, Nat.reduceEqDiff, if_true, if_false]
    apply Ex.congr (k := rfl)
    · repeat' with_reducible first | exact L.mom _ _ _ (by omega) | exact Ex.const (eta 0 a b 87) | eapply Ex.add | eapply Ex.sub | eapply Ex.div | eapply Ex.mul
    · intro ξ; simp only [PP, dot, nsq (w ξ)]; field_simp; /-> ξ : X  ⊢ (long) -/ ring
  obtain ⟨i, l⟩ := L.est D (A := 87) (by norm_num) (k := 1 / (2 * ‖R‖ ^ 3)) (by positivity) (fun z => PP (dot R.re R.im z / ‖R‖ ^ 2) (‖z‖ ^ 2 / ‖R‖ ^ 2) / ‖R‖) E (ae_of_all _ fun ξ => by
    --> ξ : X
    --> ⊢ 0 ≤ PP (dot R.re R.im (w ξ) / ‖R‖ ^ 2) (‖w ξ‖ ^ 2 / ‖R‖ ^ 2) / ‖R‖ + 1 / (2 * ‖R‖ ^ 3) * ‖w ξ‖ ^ 2
    generalize w ξ = z
    --> z : ℂ  ⊢ 0 ≤ PP (dot R.re R.im z / ‖R‖ ^ 2) (‖z‖ ^ 2 / ‖R‖ ^ 2) / ‖R‖ + 1 / (2 * ‖R‖ ^ 3) * ‖z‖ ^ 2
    have k (α β : ℝ) (h : 0 ≤ β - α ^ 2) : 0 ≤ PP α β + β / 2 := by
      have b : 0 ≤ β := by linarith [sq_nonneg α]
      unfold PP
      --> ⊢ 0 ≤ (3 * α ^ 2 - β) / 2 - (5 * α ^ 3 - 3 * α * β) / 2 + 1.6 * β ^ 2 + β / 2
      nlinarith [sq_nonneg (α - (2.5 * α ^ 2 - 1.5 * β) / 3), mul_nonneg h (sq_nonneg α), mul_nonneg b (sq_nonneg α), sq_nonneg β]
    refine (div_nonneg (k (dot R.re R.im z / ‖R‖ ^ 2) (‖z‖ ^ 2 / ‖R‖ ^ 2) ?_) R0.le).trans_eq (by ring)
    --> ⊢ 0 ≤ ‖z‖ ^ 2 / ‖R‖ ^ 2 - (dot R.re R.im z / ‖R‖ ^ 2) ^ 2
    field_simp; simp only [nsq, dot]; /-> ⊢ 0 * ‖R‖ ^ 4 ≤ (z.re ^ 2 + z.im ^ 2) * (R.re ^ 2 + R.im ^ 2) - (R.re * z.re + R.im * z.im) ^ 2 -/ linarith [sq_nonneg (R.re * z.im - R.im * z.re)])
  --> i : Integrable (fun ξ => PP (dot R.re R.im (w ξ) / ‖R‖ ^ 2) (‖w ξ‖ ^ 2 / ‖R‖ ^ 2) / ‖R‖) ν
  --> l : ∫ (x : X), (fun ξ => PP (dot R.re R.im (w ξ) / ‖R‖ ^ 2) (‖w ξ‖ ^ 2 / ‖R‖ ^ 2) / ‖R‖) x ∂ν ≤ (far2 a b R.re R.im - 1 / (2 * ‖R‖ ^ 3) * eta 0 a b 87 + 1 / (2 * ‖R‖ ^ 3) * eta 0 a b 87) / (1 - dlt 0)
  have := L.1
  --> this : Measurable w
  obtain ⟨C, hC⟩ := (isCompact_closedBall (0 : ℂ) 208).exists_bound_of_continuousOn (f := rem R)
    (((continuousOn_const.div (by fun_prop) fun z h e => by rw [mem_closedBall_zero_iff] at h; linarith [norm_le_add_norm_add R z]).sub continuousOn_const).add (by unfold dot; /-> ⊢ ContinuousOn (fun w => (R.re * w.re + R.im * w.im) / ‖R‖ ^ 3) (Metric.closedBall 0 208) -/ fun_prop))
  --> C : ℝ;  hC : ∀ x ∈ Metric.closedBall 0 208, ‖rem R x‖ ≤ C
  have j : Integrable (fun ξ => rem R (w ξ)) ν := .of_bound (Measurable.aestronglyMeasurable (by unfold rem; fun_prop)) C (hw.mono fun ξ h => hC _ (by simpa))
  exact ⟨j, (integral_mono_ae j i (hw.mono fun ξ h => rem_le R0 (by linarith))).trans (l.trans (by simp [dlt]))⟩
lemma far_le {a b} (ha : a < 16) (hb : b < 16) {R : ℂ} (hR : 26000 ≤ ‖R‖) : far2 a b R.re R.im ≤ KT / ‖R‖ ^ 3 := by
  have R0 : 0 < ‖R‖ := by linarith
  grw [← uf12.2.2 a ha b hb]
  --> ⊢ far2 a b R.re R.im ≤ fark a b / ‖R‖ ^ 3
  rw [far2, ← sq, ← sq, ← nsq, Numerics.far, Real.sqrt_sq R0.le, ← Complex.norm_mul_cos_arg, ← Complex.norm_mul_sin_arg, fark]
  have c := Real.abs_cos_le_one R.arg; have s := Real.abs_sin_le_one R.arg; have e := Real.sin_sq_add_cos_sq R.arg
  --> c : |Real.cos R.arg| ≤ 1;  s : |Real.sin R.arg| ≤ 1;  e : Real.sin R.arg ^ 2 + Real.cos R.arg ^ 2 = 1
  --> ⊢ (long)
  have t := Real.abs_sin_le_one (2 * R.arg); rw [Real.sin_two_mul] at t
  --> t : |2 * Real.sin R.arg * Real.cos R.arg| ≤ 1  ⊢ (long)
  generalize Real.cos R.arg = x at *; generalize Real.sin R.arg = y at *; generalize ‖R‖ = r at *; generalize FM a b = F
  --> x : ℝ;  c : |x| ≤ 1;  y : ℝ;  s : |y| ≤ 1;  e : y ^ 2 + x ^ 2 = 1;  t : |2 * y * x| ≤ 1;  r : ℝ
  --> hR : 26000 ≤ r;  R0 : 0 < r;  F : ℕ → ℝ  ⊢ (long)
  have k {u : ℝ} (h : |u| ≤ 1) (f : ℝ) := abs_le.1 (show |u * f / r| ≤ |f| / 26000 by grw [abs_div, abs_mul, abs_of_pos R0, h, ← hR, one_mul])
  --> k : ∀ {u : ℝ}, |u| ≤ 1 → ∀ (f : ℝ), -(|f| / 26000) ≤ u * f / r ∧ u * f / r ≤ |f| / 26000  ⊢ (long)
  have m {u v : ℝ} (h : |u| ≤ 1) (k : |v| ≤ 1) : |u * v| ≤ 1 := by grw [abs_mul, h, k, one_mul]
  have a1 := mul_le_mul_of_nonneg_left (le_max_left (2 * F 2 - F 4) (2 * F 4 - F 2)) (sq_nonneg x)
  --> a1 : x ^ 2 * (2 * F 2 - F 4) ≤ x ^ 2 * max (2 * F 2 - F 4) (2 * F 4 - F 2)  ⊢ (long)
  have a2 := mul_le_mul_of_nonneg_left (le_max_right (2 * F 2 - F 4) (2 * F 4 - F 2)) (sq_nonneg y)
  --> a2 : y ^ 2 * (2 * F 4 - F 2) ≤ y ^ 2 * max (2 * F 2 - F 4) (2 * F 4 - F 2)  ⊢ (long)
  have a3 : 2 * y * x * F 3 ≤ |F 3| := (le_abs_self _).trans (by grw [abs_mul, t, one_mul])
  have a4 : F 1 / r ^ 2 ≤ |F 1| / 26000 ^ 2 := by gcongr; /-> ⊢ F 1 ≤ |F 1| -/ exact le_abs_self _
  have a5 := congrArg (· * (max (2 * F 2 - F 4) (2 * F 4 - F 2) + F 2 + F 4)) e
  --> a5 : (y ^ 2 + x ^ 2) * (max (2 * F 2 - F 4) (2 * F 4 - F 2) + F 2 + F 4) = 1 * (max (2 * F 2 - F 4) (2 * F 4 - F 2) + F 2 + F 4)
  --> ⊢ (long)
  refine le_of_eq_of_le (b := (3 * (x ^ 2 * F 2 + 2 * x * y * F 3 + y ^ 2 * F 4 + x * F 5 / r + x * F 7 / r + y * F 6 / r + y * F 8 / r) + 3.2 * (F 1 / r ^ 2)
    - 5 * (x * x * x * F 5 / r + 3 * (x * x * y * F 6 / r) + 3 * (x * y * y * F 7 / r) + y * y * y * F 8 / r) - F 2 - F 4 + F 0) / 2 / r ^ 3) (by field_simp; ring) ?_
  --> ⊢ (3 * (x ^ 2 * F 2 + 2 * x * y * F 3 + y ^ 2 * F 4 + x * F 5 / r + x * F 7 / r + y * F 6 / r + y * F 8 / r) + 3.2 * (F 1 / r ^ 2) - 5 * (x * x * x * F 5 / r + 3 * (x * x * y * F 6 / r) + 3 * (x * y * y * F 7 / r) + y * y * y * F 8 / r) - F 2 - F 4 + F 0) / 2 / r ^ 3 ≤ (max (2 * F 2 - F 4) (2 * F 4 - F 2) + 3 * |F 3| + F 0 + 18 * (|F 5| + |F 6| + |F 7| + |F 8|) / 26000 + 3.2 * |F 1| / ↑(26000 ^ 2)) / 2 / r ^ 3
  gcongr ?_ / _ / _; push_cast
  --> ⊢ … + F 0 ≤ … + 3.2 * |F 1| / 676000000
  linarith [k c (F 5), k c (F 7), k s (F 6), k s (F 8), k (m (m c c) c) (F 5), k (m (m c c) s) (F 6), k (m (m c s) s) (F 7), k (m (m s s) s) (F 8)]
end W
end
noncomputable section
namespace W
open MeasureTheory Finset Filter Topology ComplexConjugate
open scoped Real
set_option maxRecDepth 10000
set_option maxHeartbeats 400000
open Numerics
lemma exists_cut : ∃ f : ℝ → ℝ, ContDiff ℝ (⊤ : ℕ∞) f ∧ ∀ x, |f x| ≤ 1 ∧ |deriv f x| ≤ 1 ∧ |deriv (deriv f) x| ≤ 1.1 ∧ (0 ≤ x → f x = 0) ∧ (x ≤ -2 → f x = 1) := by
  let B : ContDiffBump (-1 / 2 : ℝ) := ⟨0.49, 1 / 2, by norm_num, by norm_num⟩
  have P {f : ℝ → ℝ} (h : ContDiff ℝ (⊤ : ℕ∞) f) : ∃ F, ContDiff ℝ (⊤ : ℕ∞) F ∧ (∀ x, HasDerivAt F (f x) x) ∧ F 0 = 0 ∧ ∀ a b, F b - F a = ∫ x in a..b, f x := by
    have d (x) := (h.continuous.integral_hasStrictDerivAt 0 x).hasDerivAt
    --> d : ∀ (x : ℝ), HasDerivAt (fun u => ∫ (x : ℝ) in 0..u, f x) (f x) x
    exact ⟨_, contDiff_infty_iff_deriv.2 ⟨fun x => (d x).differentiableAt, by rwa [deriv_eq d]⟩, d, by simp,
      fun a b => (intervalIntegral.integral_eq_sub_of_hasDerivAt (fun x _ => d x) (h.continuous.intervalIntegrable _ _)).symm⟩
  obtain ⟨S, s1, s2, s3, s4⟩ := P (B.contDiff_normed (μ := volume))
  --> S : ℝ → ℝ;  s1 : ContDiff ℝ (↑⊤) S;  s2 : ∀ (x : ℝ), HasDerivAt S (B.normed volume x) x;  s3 : S 0 = 0
  --> s4 : ∀ (a b : ℝ), S b - S a = ∫ (x : ℝ) in a..b, B.normed volume x
  obtain ⟨F, f1, f2, -, f4⟩ := P s1
  --> F : ℝ → ℝ;  f1 : ContDiff ℝ (↑⊤) F;  f2 : ∀ (x : ℝ), HasDerivAt F (S x) x
  --> f4 : ∀ (a b : ℝ), F b - F a = ∫ (x : ℝ) in a..b, S x
  have su : Function.support (B.normed volume) = Set.Ioo (-1) 0 := by rw [B.support_normed_eq, Real.ball_eq_Ioo]; /-> ⊢ Set.Ioo (-1 / 2 - B.rOut) (-1 / 2 + B.rOut) = Set.Ioo (-1) 0 -/ norm_num [B]
  have a (x) (h : 0 ≤ x) : S x = 0 := by
    have := s4 0 x
    --> this : S x - S 0 = ∫ (x : ℝ) in 0..x, B.normed volume x
    rw [intervalIntegral.integral_of_le h, setIntegral_eq_zero_of_forall_eq_zero fun t ht => Function.notMem_support.1 (su ▸ fun h => h.2.not_gt ht.1)] at this; /-> this : S x - S 0 = 0 -/ linarith
  have b (x) (h : x ≤ -1) : S x = -1 := by
    have := s4 x 0
    --> this : S 0 - S x = ∫ (x : ℝ) in x..0, B.normed volume x
    rw [intervalIntegral.integral_eq_integral_of_support_subset (su ▸ fun t ht => ⟨h.trans_lt ht.1, ht.2.le⟩), B.integral_normed] at this; /-> this : S 0 - S x = 1 -/ linarith
  have m : Monotone S := monotone_of_hasDerivAt_nonneg s2 B.nonneg_normed
  have c (x) : -1 ≤ S x ∧ S x ≤ 0 := ⟨(b _ (min_le_right x _)).ge.trans (m (min_le_left _ _)), (m (le_max_left x 0)).trans (a _ (le_max_right _ _)).le⟩
  refine ⟨fun x => F x - F (x + 1), by fun_prop, fun x => ?_⟩
  --> x : ℝ
  --> ⊢ |(fun x => F x - F (x + 1)) x| ≤ 1 ∧ |deriv (fun x => F x - F (x + 1)) x| ≤ 1 ∧ |deriv (deriv fun x => F x - F (x + 1)) x| ≤ 1.1 ∧ (0 ≤ x → (fun x => F x - F (x + 1)) x = 0) ∧ (x ≤ -2 → (fun x => F x - F (x + 1)) x = 1)
  rw [deriv_eq fun x => (f2 x).fun_sub ((f2 _).comp_add_const x 1), deriv_eq fun x => (s2 x).fun_sub ((s2 _).comp_add_const x 1)]
  --> ⊢ |(fun x => F x - F (x + 1)) x| ≤ 1 ∧ |(fun x => S x - S (x + 1)) x| ≤ 1 ∧ |(fun x => B.normed volume x - B.normed volume (x + 1)) x| ≤ 1.1 ∧ …
  simp only [f4]
  --> ⊢ |∫ (x : ℝ) in x + 1..x, S x| ≤ 1 ∧ |S x - S (x + 1)| ≤ 1 ∧ |…| ≤ 1.1 ∧ (0 ≤ x → ∫ (x : ℝ) in x + 1..x, S x = 0) ∧ (x ≤ -2 → ∫ (x : ℝ) in x + 1..x, S x = 1)
  refine ⟨(intervalIntegral.norm_integral_le_of_norm_le_const (f := S) (C := 1) fun t _ => abs_le.2 ⟨(c t).1, by linarith [c t]⟩).trans (by simp), abs_le.2 ?_, ?_, fun h => ?_, fun h => ?_⟩
  --> ⊢ -1 ≤ S x - S (x + 1) ∧ S x - S (x + 1) ≤ 1
  · constructor <;> linarith [c x, c (x + 1)]
  --> ⊢ |B.normed volume x - B.normed volume (x + 1)| ≤ 1.1
  · have k (x) : B.normed volume x ≤ 1.1 := (div_le_div₀ zero_le_one (B.le_one (x := x)) (by rw [Real.volume_real_closedBall B.rIn_pos.le]; norm_num [B]) (B.measure_closedBall_le_integral volume)).trans (by rw [Real.volume_real_closedBall B.rIn_pos.le]; /-> ⊢ 1 / (2 * B.rIn) ≤ 1.1 -/ norm_num [B])
    exact abs_sub_le_of_nonneg_of_le (B.nonneg_normed _) (k _) (B.nonneg_normed _) (k _)
  --> h : 0 ≤ x  ⊢ ∫ (x : ℝ) in x + 1..x, S x = 0
  · rw [intervalIntegral.integral_congr (g := fun _ => 0) fun t ht => a t (by simp at ht; linarith)]; /-> ⊢ ∫ (x : ℝ) in x + 1..x, 0 = 0 -/ simp
  --> h : x ≤ -2  ⊢ ∫ (x : ℝ) in x + 1..x, S x = 1
  · rw [intervalIntegral.integral_congr (g := fun _ => -1) fun t ht => b t (by simp at ht; linarith)]; /-> ⊢ ∫ (x : ℝ) in x + 1..x, -1 = 1 -/ simp
def θ : ℝ → ℝ := exists_cut.choose
@[fun_prop] lemma θ_sm : ContDiff ℝ (⊤ : ℕ∞) θ := exists_cut.choose_spec.1
@[fun_prop] lemma θ_cont : Continuous θ := θ_sm.continuous
lemma θ_sp (x) : |θ x| ≤ 1 ∧ |deriv θ x| ≤ 1 ∧ |deriv (deriv θ) x| ≤ 1.1 ∧ (0 ≤ x → θ x = 0) ∧ (x ≤ -2 → θ x = 1) := exists_cut.choose_spec.2 x
lemma θ_bad {x g : ℝ} (h0 : 0 ≤ g) (h : -2 ≤ x → 1 ≤ g) : 1 - θ x ^ 2 ≤ g ∧ deriv θ x ^ 2 ≤ g ∧ -(θ x * deriv (deriv θ) x) ≤ 1.1 * g := by
  obtain ⟨a, b, c, -⟩ := θ_sp x
  --> a : |θ x| ≤ 1;  b : |deriv θ x| ≤ 1;  c : |deriv (deriv θ) x| ≤ 1.1
  rcases le_or_gt (-2) x with k | k
  --> k : -2 ≤ x
  · refine ⟨by linarith [h k, sq_nonneg (θ x)], ((sq_le_one_iff_abs_le_one _).2 b).trans (h k), ?_⟩
    --> ⊢ -(θ x * deriv (deriv θ) x) ≤ 1.1 * g
    grw [neg_le_abs, abs_mul, a, c]; /-> ⊢ 1 * 1.1 ≤ 1.1 * g -/ linarith [h k]
  --> k : x < -2
  · have : θ =ᶠ[𝓝 x] fun _ => 1 := (eventually_le_nhds k).mono fun y => (θ_sp y).2.2.2.2
    --> this : θ =ᶠ[𝓝 x] fun x => 1
    rw [this.eq_of_nhds, this.deriv_eq, this.deriv.deriv_eq]; /-> ⊢ 1 - 1 ^ 2 ≤ g ∧ deriv (fun x => 1) x ^ 2 ≤ g ∧ -(1 * deriv (deriv fun x => 1) x) ≤ 1.1 * g -/ norm_num [h0]
section
variable {E : Type} [NormedAddCommGroup E] [NormedSpace ℝ E] {f g : E → ℝ} (v : E)
def Dv (f : E → ℝ) (x : E) : ℝ := fderiv ℝ f x v
abbrev Sm (f : E → ℝ) : Prop := ContDiff ℝ (⊤ : ℕ∞) f
lemma Dv_sm (h : Sm f) : Sm (Dv v f) := (contDiff_infty_iff_fderiv.1 h).2.clm_apply contDiff_const
lemma Dv_mul (h : Sm f) (k : Sm g) : Dv v (fun x => f x * g x) = fun x => f x * Dv v g x + g x * Dv v f x := …  -- left out, as it's much like another proof
lemma Dv_add (h : Sm f) (k : Sm g) : Dv v (fun x => f x + g x) = fun x => Dv v f x + Dv v g x := by
  ext x; /-> x : E  ⊢ Dv v (fun x => f x + g x) x = Dv v f x + Dv v g x -/ simp [Dv, fderiv_fun_add (h.differentiable (by simp) x) (k.differentiable (by simp) x)]
lemma Dv_comp {f : ℝ → ℝ} (h : Sm f) (l : E →L[ℝ] ℝ) (b c : ℝ) : Dv v (fun x => c * f (l x - b)) = fun x => c * l v * deriv f (l x - b) := by
  ext x
  --> x : E  ⊢ Dv v (fun x => c * f (l x - b)) x = c * l v * deriv f (l x - b)
  have := (((h.differentiable (by simp) _).hasDerivAt.comp_hasFDerivAt x (l.hasFDerivAt.sub_const b)).const_mul c).fderiv
  --> this : fderiv ℝ (fun y => c * (f ∘ fun x => l x - b) y) x = c • deriv f (l x - b) • l
  simp only [Function.comp] at this; simp [Dv, this]; /-> this : fderiv ℝ (fun y => c * f (l y - b)) x = c • deriv f (l x - b) • l  ⊢ c * (deriv f (l x - b) * l v) = c * l v * deriv f (l x - b) -/ ring
lemma cut_bd {ι : Type} [DecidableEq ι] (s : Finset ι) (l : ι → E →L[ℝ] ℝ) (b G A : ι → ℝ) (x : E) (hG : ∀ e, 0 ≤ G e ∧ (-2 ≤ l e x - b e → 1 ≤ G e))
    (hA : ∀ e, |l e v| ≤ 1 ∧ |l e v| ≤ A e) :
    let χ x := ∏ e ∈ s, θ (l e x - b e)
    let Y := ∑ e ∈ s, A e * (G e * ∏ e ∈ s.erase e, θ (l e x - b e) ^ 2)
    Dv v χ x ^ 2 ≤ (∑ e ∈ s, A e) * Y ∧ -(χ x * Dv v (Dv v χ) x) ≤ (1.1 + ∑ e ∈ s, A e) * Y := by
  have A0 (e) := (abs_nonneg _).trans (hA e).2
  --> A0 : ∀ (e : ι), 0 ≤ A e
  dsimp only
  --> ⊢ Dv v (fun x => ∏ e ∈ s, θ ((l e) x - b e)) x ^ 2 ≤ (∑ e ∈ s, A e) * … ∧ -((∏ e ∈ s, θ ((l e) x - b e)) * Dv v (Dv v fun x => ∏ e ∈ s, θ ((l e) x - b e)) x) ≤ (1.1 + ∑ e ∈ s, A e) * ∑ e ∈ s, A e * (G e * ∏ e ∈ s.erase e, θ ((l e) x - b e) ^ 2)
  induction s using Finset.induction with
  --> ⊢ Dv v (fun x => ∏ e ∈ ∅, θ ((l e) x - b e)) x ^ 2 ≤ (∑ e ∈ ∅, A e) * ∑ e ∈ ∅, A e * (G e * ∏ e ∈ ∅.erase e, θ ((l e) x - b e) ^ 2) ∧ -((∏ e ∈ ∅, θ ((l e) x - b e)) * Dv v (Dv v fun x => ∏ e ∈ ∅, θ ((l e) x - b e)) x) ≤ (1.1 + ∑ e ∈ ∅, A e) * ∑ e ∈ ∅, A e * (G e * ∏ e ∈ ∅.erase e, θ ((l e) x - b e) ^ 2)
  | empty => unfold Dv; /-> ⊢ (fderiv ℝ … x) v ^ 2 ≤ … ∧ -((∏ e ∈ ∅, θ ((l e) x - b e)) * (fderiv ℝ (fun x => (fderiv ℝ (fun x => ∏ e ∈ ∅, θ ((l e) x - b e)) x) v) x) v) ≤ … -/ simp
  | insert e s he ih =>
    --> e : ι;  he : e ∉ s
    --> ih : Dv v (fun x => ∏ e ∈ s, θ ((l e) x - b e)) x ^ 2 ≤ (∑ e ∈ s, A e) * ∑ e ∈ s, A e * (G e * ∏ e ∈ s.erase e, θ ((l e) x - b e) ^ 2) ∧ -((∏ e ∈ s, θ ((l e) x - b e)) * Dv v (Dv v fun x => ∏ e ∈ s, θ ((l e) x - b e)) x) ≤ (1.1 + ∑ e ∈ s, A e) * ∑ e ∈ s, A e * (G e * ∏ e ∈ s.erase e, θ ((l e) x - b e) ^ 2)
    --> ⊢ Dv v (fun x => ∏ e ∈ insert e s, θ ((l e) x - b e)) x ^ 2 ≤ (∑ e ∈ insert e s, A e) * ∑ e_1 ∈ insert e s, A e_1 * (G e_1 * ∏ e ∈ (insert e s).erase e_1, θ ((l e) x - b e) ^ 2) ∧ -((∏ e ∈ insert e s, θ ((l e) x - b e)) * Dv v (Dv v fun x => ∏ e ∈ insert e s, θ ((l e) x - b e)) x) ≤ (1.1 + ∑ e ∈ insert e s, A e) * ∑ e_1 ∈ insert e s, A e_1 * (G e_1 * ∏ e ∈ (insert e s).erase e_1, θ ((l e) x - b e) ^ 2)
    have s1 : Sm fun x => ∏ e ∈ s, θ (l e x - b e) := by unfold Sm; /-> ⊢ ContDiff ℝ ↑⊤ fun x => ∏ e ∈ s, θ ((l e) x - b e) -/ fun_prop
    have s2 : Sm fun x => θ (l e x - b e) := by unfold Sm; /-> ⊢ ContDiff ℝ ↑⊤ fun x => θ ((l e) x - b e) -/ fun_prop
    have d := Dv_comp v θ_sm (l e) (b e) 1
    --> d : (Dv v fun x => 1 * θ ((l e) x - b e)) = fun x => 1 * (l e) v * deriv θ ((l e) x - b e)
    have y : ∑ i ∈ s, A i * (G i * ∏ e ∈ (insert e s).erase i, θ (l e x - b e) ^ 2) = θ (l e x - b e) ^ 2 * ∑ e ∈ s, A e * (G e * ∏ e ∈ s.erase e, θ (l e x - b e) ^ 2) := by
      rw [mul_sum]; refine sum_congr rfl fun i hi => ?_
      --> i : ι;  hi : i ∈ s
      --> ⊢ … = θ ((l e) x - b e) ^ 2 * (A i * (G i * ∏ e ∈ s.erase i, θ ((l e) x - b e) ^ 2))
      rw [erase_insert_of_ne (ne_of_mem_of_not_mem hi he).symm, prod_insert (by simp [he])]; /-> ⊢ A i * (G i * (θ ((l e) x - b e) ^ 2 * ∏ x_1 ∈ s.erase i, θ ((l x_1) x - b x_1) ^ 2)) = … -/ ring
    simp only [one_mul, prod_insert he, sum_insert he, erase_insert he, y] at d ⊢
    --> d : (Dv v fun x => θ ((l e) x - b e)) = fun x => (l e) v * deriv θ ((l e) x - b e)  ⊢ (long)
    rw [Dv_mul v s2 s1, Dv_add v (s2.mul (Dv_sm v s1)) (s1.mul (Dv_sm v s2)), Dv_mul v s2 (Dv_sm v s1), Dv_mul v s1 (Dv_sm v s2), d, Dv_comp v (contDiff_infty_iff_deriv.1 θ_sm).2]
    beta_reduce
    obtain ⟨i1, i2⟩ := ih
    --> i1 : Dv v (fun x => ∏ e ∈ s, θ ((l e) x - b e)) x ^ 2 ≤ (∑ e ∈ s, A e) * ∑ e ∈ s, A e * (G e * ∏ e ∈ s.erase e, θ ((l e) x - b e) ^ 2)
    --> i2 : -((∏ e ∈ s, θ ((l e) x - b e)) * Dv v (Dv v fun x => ∏ e ∈ s, θ ((l e) x - b e)) x) ≤ (1.1 + ∑ e ∈ s, A e) * ∑ e ∈ s, A e * (G e * ∏ e ∈ s.erase e, θ ((l e) x - b e) ^ 2)
    --> ⊢ (long)
    obtain ⟨-, t1, t2⟩ := θ_bad (hG e).1 (hG e).2
    --> t1 : deriv θ ((l e) x - b e) ^ 2 ≤ G e
    --> t2 : -(θ ((l e) x - b e) * deriv (deriv θ) ((l e) x - b e)) ≤ 1.1 * G e  ⊢ (long)
    have Y0 : 0 ≤ ∑ e ∈ s, A e * (G e * ∏ e ∈ s.erase e, θ (l e x - b e) ^ 2) := sum_nonneg fun e _ => mul_nonneg (A0 e) (mul_nonneg (hG e).1 (by positivity))
    have B0 : 0 ≤ ∑ e ∈ s, A e := sum_nonneg fun e _ => A0 e
    have a : l e v ^ 2 ≤ A e := by nlinarith only [(hA e).1, (hA e).2, sq_abs (l e v), abs_nonneg (l e v)]
    have g0 := (hG e).1; have a0 := A0 e
    --> g0 : 0 ≤ G e;  a0 : 0 ≤ A e  ⊢ (long)
    clear y d s1 s2
    rw [prod_pow s]
    generalize ∑ e ∈ s, A e * (G e * ∏ e ∈ s.erase e, θ (l e x - b e) ^ 2) = Y at *; generalize ∑ e ∈ s, A e = B at *
    --> Y : ℝ;  Y0 : 0 ≤ Y;  B : ℝ;  B0 : 0 ≤ B
    --> i1 : Dv v (fun x => ∏ e ∈ s, θ ((l e) x - b e)) x ^ 2 ≤ B * Y
    --> i2 : -((∏ e ∈ s, θ ((l e) x - b e)) * Dv v (Dv v fun x => ∏ e ∈ s, θ ((l e) x - b e)) x) ≤ (1.1 + B) * Y
    --> ⊢ (long)
    generalize Dv v (Dv v _) x = c2 at *; generalize Dv v (fun x => ∏ e ∈ s, θ (l e x - b e)) x = c1 at *; generalize ∏ e ∈ s, θ (l e x - b e) = c at *; generalize l e x - b e = u at *
    --> c2 c1 : ℝ;  i1 : c1 ^ 2 ≤ B * Y;  c : ℝ;  i2 : -(c * c2) ≤ (1.1 + B) * Y;  u : ℝ
    --> t1 : deriv θ u ^ 2 ≤ G e;  t2 : -(θ u * deriv (deriv θ) u) ≤ 1.1 * G e
    --> ⊢ (θ u * c1 + c * ((l e) v * deriv θ u)) ^ 2 ≤ (A e + B) * (A e * (G e * c ^ 2) + θ u ^ 2 * Y) ∧ -(θ u * c * (θ u * c2 + c1 * ((l e) v * deriv θ u) + (c * ((l e) v * (l e) v * deriv (deriv θ) u) + (l e) v * deriv θ u * c1))) ≤ (1.1 + (A e + B)) * (A e * (G e * c ^ 2) + θ u ^ 2 * Y)
    have k1 : (l e v * deriv θ u) ^ 2 ≤ A e ^ 2 * G e := by grw [mul_pow, t1, ← sq_abs, (hA e).2]
    have k2 : l e v ^ 2 * -(θ u * deriv (deriv θ) u) ≤ A e * (1.1 * G e) := by grw [t2, a]
    obtain ⟨k3, k4⟩ := abs_le_of_sq_le_sq' (a := 2 * θ u * c * c1 * (l e v * deriv θ u)) (b := B * A e * G e * c ^ 2 + A e * θ u ^ 2 * Y)
      (by rw [mul_pow _ (l e v * _), mul_pow _ c1]; grw [k1, i1]; linarith [sq_nonneg (B * A e * G e * c ^ 2 - A e * θ u ^ 2 * Y)]) (by positivity)
    --> k3 : -(B * A e * G e * c ^ 2 + A e * θ u ^ 2 * Y) ≤ 2 * θ u * c * c1 * ((l e) v * deriv θ u)
    --> k4 : 2 * θ u * c * c1 * ((l e) v * deriv θ u) ≤ B * A e * G e * c ^ 2 + A e * θ u ^ 2 * Y
    have k5 := k1
    --> k5 : ((l e) v * deriv θ u) ^ 2 ≤ A e ^ 2 * G e
    have k6 : 0 ≤ A e ^ 2 * G e * c ^ 2 := by positivity
    constructor
    --> ⊢ (θ u * c1 + c * ((l e) v * deriv θ u)) ^ 2 ≤ (A e + B) * (A e * (G e * c ^ 2) + θ u ^ 2 * Y)
    · linear_combination θ u ^ 2 * i1 + c ^ 2 * k5 + k4
    --> ⊢ -(θ u * c * (θ u * c2 + c1 * ((l e) v * deriv θ u) + (c * ((l e) v * (l e) v * deriv (deriv θ) u) + (l e) v * deriv θ u * c1))) ≤ (1.1 + (A e + B)) * (A e * (G e * c ^ 2) + θ u ^ 2 * Y)
    · linear_combination θ u ^ 2 * i2 + c ^ 2 * k2 + k3 + k6
lemma ims [FiniteDimensional ℝ E] [MeasurableSpace E] [BorelSpace E] (μ : Measure E) [μ.IsAddHaarMeasure] (h : Sm f) (k : Sm g) (c : HasCompactSupport f) :
    Ex μ (fun x => f x ^ 2 * Dv v g x ^ 2 + -(f x * Dv v (Dv v f) x) * g x ^ 2) (∫ x, Dv v (fun x => f x * g x) x ^ 2 ∂μ) := by
  have s := (Dv_sm v h).mul (k.mul k)
  --> s : ContDiff ℝ ↑⊤ fun x => Dv v f x * (g x * g x)
  have i := (Dv_sm v (h.mul s)).continuous.integrable_of_hasCompactSupport (μ := μ) (c.mul_right.fderiv_apply ℝ v)
  --> i : Integrable (Dv v fun x => f x * (Dv v f x * (g x * g x))) μ
  have j := ((Dv_sm v (h.mul k)).pow 2).continuous.integrable_of_hasCompactSupport (μ := μ) ((c.mul_right.fderiv_apply ℝ v).comp_left (g := (· ^ 2)) (by simp))
  --> j : Integrable (fun x => Dv v (fun x => f x * g x) x ^ 2) μ
  have z := integral_mul_fderiv_eq_neg_fderiv_mul_of_integrable (μ := μ) (f := fun _ => (1 : ℝ)) (v := v) (g := fun x => f x * (Dv v f x * (g x * g x))) (by simp) (i.const_mul 1)
    (((h.mul s).continuous.integrable_of_hasCompactSupport c.mul_right).const_mul 1) (by simp) fun x _ => (h.mul s).differentiable (by simp) x
  --> z : ∫ (x : E), 1 * (fderiv ℝ (fun x => f x * (Dv v f x * (g x * g x))) x) v ∂μ = -∫ (x : E), (fderiv ℝ (fun x => 1) x) v * (f x * (Dv v f x * (g x * g x))) ∂μ
  simp only [one_mul] at z
  --> z : ∫ (x : E), … ∂μ = …
  refine ((Ex.of j).sub ⟨i, z⟩).congr (fun x => ?_) (by simp)
  --> x : E  ⊢ Dv v (fun x => f x * g x) x ^ 2 - Dv v (fun x => f x * (Dv v f x * (g x * g x))) x = …
  rw [Dv_mul v h s, Dv_mul v h k, Dv_mul v (Dv_sm v h) (k.mul k), Dv_mul v k k]; /-> ⊢ (fun x => f x * Dv v g x + g x * Dv v f x) x ^ 2 - (fun x => f x * (fun x => Dv v f x * (fun x => g x * Dv v g x + g x * Dv v g x) x + g x * g x * Dv v (Dv v f) x) x + Dv v f x * (g x * g x) * Dv v f x) x = … -/ ring
end

section
variable {T : Type} [Fintype T] [DecidableEq T] {S S' : Finset T} {F G f g : (T → V) → ℝ} {c : ℝ}
def Wd (ξ : T → V) : ℝ := ∏ B, φ (ξ B) * φ (ξ B)
lemma Wd_nn (ξ : T → V) : 0 ≤ Wd ξ := prod_nonneg fun _ _ => mul_self_nonneg _
@[fun_prop] lemma Wd_cont : Continuous (Wd (T := T)) := by unfold Wd; /-> ⊢ Continuous fun ξ => ∏ B, φ (ξ B) * φ (ξ B) -/ fun_prop
def mix (S : Finset T) (ξ η : T → V) (B : T) : V := if B ∈ S then ξ B else η B
def Loc (S : Finset T) (F : (T → V) → ℝ) : Prop := ∀ ξ η, F (mix S ξ η) * Wd (mix S η ξ) = F ξ * Wd η
def Dep {Y : Type} (S : Finset T) (f : (T → V) → Y) : Prop := ∀ ξ η, (∀ B ∈ S, ξ B = η B) → f ξ = f η
lemma loc_prod (q : T → V → ℝ) (h : ∀ B ∉ S, ∀ x, q B x = φ x * φ x) : Loc S fun ξ => ∏ B, q B (ξ B) := by
  intro ξ η; simp only [Wd, ← prod_mul_distrib]; congr! 1 with B
  --> ξ η : T → V;  B : T;  a✝ : B ∈ univ
  --> ⊢ q B (mix S ξ η B) * (φ (mix S η ξ B) * φ (mix S η ξ B)) = q B (ξ B) * (φ (η B) * φ (η B))
  by_cases e : B ∈ S <;> simp [mix, e, h, mul_comm]
lemma Dep.loc (h : Dep S f) : Loc S fun ξ => Wd ξ * f ξ := fun ξ η => by
  --> ⊢ (fun ξ => Wd ξ * f ξ) (mix S ξ η) * Wd (mix S η ξ) = (fun ξ => Wd ξ * f ξ) ξ * Wd η
  have : Loc S Wd := loc_prod (fun _ x => φ x * φ x) (by simp)
  beta_reduce; rw [h _ ξ (by simp +contextual [mix])]; /-> ⊢ Wd (mix S ξ η) * f ξ * Wd (mix S η ξ) = Wd ξ * f ξ * Wd η -/ linear_combination f ξ * this ξ η
lemma ex_prod {q : T → V → ℝ} {c : T → ℝ} (h : ∀ B, Ex volume (q B) (c B)) : Ex volume (fun ξ : T → V => ∏ B, q B (ξ B)) (∏ B, c B) :=
  ⟨.fintype_prod fun B => (h B).1, by simp only [integral_fintype_prod_volume_eq_prod, (h _).2]⟩
lemma ex_dens {X : Type} [MeasurableSpace X] {μ : Measure X} {p f : X → ℝ} (hm : Measurable p) (h : ∀ x, 0 ≤ p x) :
    Ex (μ.withDensity fun x => .ofReal (p x)) f c ↔ Ex μ (fun x => p x * f x) c := by
  rw [Ex, integrable_withDensity_iff_integrable_smul' (by fun_prop) (by simp), integral_withDensity_eq_integral_toReal_smul (by fun_prop) (by simp)]; /-> ⊢ Integrable (fun x => (ENNReal.ofReal (p x)).toReal • f x) μ ∧ ∫ (x : X), (ENNReal.ofReal (p x)).toReal • f x ∂μ = c ↔ Ex μ (fun x => p x * f x) c -/ simp [h, Ex]
lemma prob_of {X : Type} [MeasurableSpace X] {μ : Measure X} (h : Ex μ (fun _ => 1) 1) : IsProbabilityMeasure μ :=
  isProbabilityMeasure_iff_real.2 (by simpa using h.2)
def μ0 : Measure (T → V) := volume.withDensity fun ξ => .ofReal (Wd ξ)
lemma ex_μ : Ex μ0 f c ↔ Ex volume (fun ξ => Wd ξ * f ξ) c := ex_dens Wd_cont.measurable Wd_nn
variable [HNU]
lemma ex_φ : Ex volume (fun x => φ x * φ x) 1 := ⟨(Hf_bil ..).1, φφ⟩
lemma ex_Wd : Ex volume (Wd (T := T)) 1 := (ex_prod fun _ => ex_φ).congr (fun _ => rfl) (by simp)
instance : IsProbabilityMeasure (μ0 (T := T)) := prob_of (ex_μ.2 (by simpa using ex_Wd))
lemma Loc.ind (h : Loc S F) (k : ∀ ξ η, G (mix S ξ η) = G η) : ∫ ξ, F ξ * G ξ = (∫ ξ, F ξ) * ∫ ξ, Wd ξ * G ξ := by
  have a := volume_measurePreserving_arrowProdEquivProdArrow V V T
  --> a : MeasurePreserving (⇑(MeasurableEquiv.arrowProdEquivProdArrow V V T)) volume volume
  let s (B : T) : V × V ≃ᵐ V × V := if B ∈ S then .refl _ else .prodComm
  have b : MeasurePreserving (MeasurableEquiv.piCongrRight s) := volume_preserving_pi (f := fun B => s B) fun B => by
    --> B : T  ⊢ MeasurePreserving (⇑(s B)) volume volume
    simp only [s]; split_ifs; /-> h✝ : B ∈ S  ⊢ MeasurePreserving (⇑(MeasurableEquiv.refl (V × V))) volume volume -/ exacts [.id _, Measure.measurePreserving_swap]
  rw [← mul_one (∫ ξ, F ξ * G ξ), ← (ex_Wd (T := T)).2, ← integral_prod_mul, ← integral_prod_mul, ← Measure.volume_eq_prod, ← a.integral_comp', ← a.integral_comp', ← b.integral_comp']
  congr 1; ext p
  --> p : T → V × V  ⊢ (long)
  have : MeasurableEquiv.arrowProdEquivProdArrow V V T (MeasurableEquiv.piCongrRight s p) = (mix S (fun B => (p B).1) (fun B => (p B).2), mix S (fun B => (p B).2) fun B => (p B).1) := by
    change (fun B => (s B (p B)).1, fun B => (s B (p B)).2) = _
    --> ⊢ (fun B => ((s B) (p B)).1, fun B => ((s B) (p B)).2) = …
    congr 1 <;> ext1 B <;> simp only [s, mix] <;> split_ifs <;> rfl
  rw [this, k, mul_right_comm, h, mul_assoc]; /-> ⊢ (F fun B => (p B).1) * ((Wd fun B => (p B).2) * G fun B => (p B).2) = F ((MeasurableEquiv.arrowProdEquivProdArrow V V T) p).1 * (Wd ((MeasurableEquiv.arrowProdEquivProdArrow V V T) p).2 * G ((MeasurableEquiv.arrowProdEquivProdArrow V V T) p).2) -/ rfl
end

abbrev Tor (m : ℕ) := ZMod m × ZMod m
abbrev U (m : ℕ) := Tor m → V
abbrev Ev (m : ℕ) := Tor m × Fin 16 × Fin 5
variable {m : ℕ} [NeZero m]
def off (o : ℕ) : Tor m := ((o % 2 : ℕ), (o / 2 : ℕ))
def bx (C : Tor m) (w h : ℕ) : Finset (Tor m) := (range w ×ˢ range h).image fun p => C + ((p.1 : ZMod m), (p.2 : ZMod m))
lemma mem_bx (C : Tor m) {w h i j : ℕ} (a : i < w) (b : j < h) : C + ((i : ZMod m), (j : ZMod m)) ∈ bx C w h := mem_image.2 ⟨(i, j), by simp [a, b], rfl⟩
lemma off_bx (C : Tor m) {o} (h : o ∈ range 4) : C + off o ∈ bx C 2 2 := mem_bx C (by omega) (by rw [mem_range] at h; /-> h : o < 4  ⊢ o / 2 < 2 -/ omega)
def Lin : U m →ₗ[ℝ] U m where
  toFun ξ C p := ∑ o ∈ range 4, ∑ l : Fin 32, MM o p l * ξ (C + off o) l
  map_add' _ _ := by ext; /-> x✝¹ : Tor m;  x✝ : Fin 32  ⊢ ∑ o ∈ range 4, ∑ l, MM o ↑x✝ ↑l * (x✝³ + x✝²) (x✝¹ + off o) l = ((fun C p => ∑ o ∈ range 4, ∑ l, MM o ↑p ↑l * x✝³ (C + off o) l) + fun C p => ∑ o ∈ range 4, ∑ l, MM o ↑p ↑l * x✝² (C + off o) l) x✝¹ x✝ -/ simp [mul_add, sum_add_distrib]
  map_smul' _ _ := by ext; /-> x✝¹ : Tor m;  x✝ : Fin 32  ⊢ ∑ o ∈ range 4, ∑ l, MM o ↑x✝ ↑l * (x✝³ • x✝²) (x✝¹ + off o) l = ((RingHom.id ℝ) x✝³ • fun C p => ∑ o ∈ range 4, ∑ l, MM o ↑p ↑l * x✝² (C + off o) l) x✝¹ x✝ -/ simp [mul_sum, mul_left_comm]
def uc (u : U m) (C : Tor m) (a : ℕ) : ℂ := if h : a < 16 then ⟨u C ⟨2 * a, by omega⟩, u C ⟨2 * a + 1, by omega⟩⟩ else 0
lemma uc_add (u v : U m) (C a) : uc (u + v) C a = uc u C a + uc v C a := by unfold uc; /-> ⊢ (if h : a < 16 then { re := (u + v) C ⟨2 * a, ⋯⟩, im := (u + v) C ⟨2 * a + 1, ⋯⟩ } else 0) = (if h : a < 16 then { re := u C ⟨2 * a, ⋯⟩, im := u C ⟨2 * a + 1, ⋯⟩ } else 0) + if h : a < 16 then { re := v C ⟨2 * a, ⋯⟩, im := v C ⟨2 * a + 1, ⋯⟩ } else 0 -/ split_ifs <;> simp [Complex.ext_iff]
lemma uc_smul (c : ℝ) (u : U m) (C a) : uc (c • u) C a = c • uc u C a := by unfold uc; /-> ⊢ (if h : a < 16 then { re := (c • u) C ⟨2 * a, ⋯⟩, im := (c • u) C ⟨2 * a + 1, ⋯⟩ } else 0) = c • if h : a < 16 then { re := u C ⟨2 * a, ⋯⟩, im := u C ⟨2 * a + 1, ⋯⟩ } else 0 -/ split_ifs <;> simp [Complex.ext_iff]
lemma uc_Lin (ξ : U m) (C a) : uc (Lin ξ) C a = ⟨∑ o ∈ range 4, ∑ l : Fin 32, M2 o a 0 l * ξ (C + off o) l, ∑ o ∈ range 4, ∑ l : Fin 32, M2 o a 1 l * ξ (C + off o) l⟩ := by
  by_cases h : a < 16 <;> simp [uc, M2, h, Lin, Complex.ext_iff]
def wv (C D : Tor m) (a b : ℕ) (ξ : U m) : ℂ := uc (Lin ξ) C a - uc (Lin ξ) D b
lemma wv_dep (C D : Tor m) (a b) : Dep (bx C 2 2 ∪ bx D 2 2) (wv C D a b) := fun ξ η h => by
  --> ⊢ wv C D a b ξ = wv C D a b η
  simp +contextual only [wv, uc_Lin, h, mem_union, off_bx, true_or, or_true]
def nc (e : Ev m) : Tor m := e.1 + ((crs e.2.1 e.2.2 : ZMod m), 0)
def lf (e : Ev m) : U m →L[ℝ] ℝ := LinearMap.toContinuousLinearMap
  { toFun u := dot (dx (e.2.2 % 4)) (dy (e.2.2 % 4)) (uc u e.1 e.2.1 - uc u (nc e) (nxt e.2.1 e.2.2))
    map_add' _ _ := by simp [uc_add, dot]; ring
    map_smul' _ _ := by simp [uc_smul, dot]; ring }
lemma lf_eq (e : Ev m) (u) : lf e u = dot (dx (e.2.2 % 4)) (dy (e.2.2 % 4)) (uc u e.1 e.2.1 - uc u (nc e) (nxt e.2.1 e.2.2)) := rfl
def supp (e : Ev m) := bx e.1 (2 + crs e.2.1 e.2.2) 2
lemma supp_dep (e : Ev m) (a b) : Dep (supp e) (wv e.1 (nc e) a b) := fun ξ η h => wv_dep _ _ _ _ _ _ fun B hB => h B (by
  --> ⊢ B ∈ supp e
  simp only [mem_union, bx, mem_image, mem_product, mem_range] at hB
  --> hB : (∃ a, (a.1 < 2 ∧ a.2 < 2) ∧ e.1 + (↑a.1, ↑a.2) = B) ∨ ∃ a, (a.1 < 2 ∧ a.2 < 2) ∧ nc e + (↑a.1, ↑a.2) = B
  rcases hB with ⟨p, k, rfl⟩ | ⟨p, k, rfl⟩
  --> p : ℕ × ℕ;  k : p.1 < 2 ∧ p.2 < 2  ⊢ e.1 + (↑p.1, ↑p.2) ∈ supp e
  · exact mem_bx _ (by omega) k.2
  --> p : ℕ × ℕ;  k : p.1 < 2 ∧ p.2 < 2  ⊢ nc e + (↑p.1, ↑p.2) ∈ supp e
  · convert mem_bx e.1 (Nat.add_lt_add_right k.1 (crs e.2.1 e.2.2)) k.2 using 1; rfl; ext <;> simp [nc]; /-> ⊢ e.1.1 + ↑(crs ↑e.2.1 ↑e.2.2) + ↑p.1 = e.1.1 + (↑p.1 + ↑(crs ↑e.2.1 ↑e.2.2)) -/ ring)
def qq (s : Finset (Ev m)) (ξ : U m) : ℝ := ∏ e ∈ s, θ (lf e (Lin ξ) - wall e.2.2) ^ 2
lemma qq_nn (s) (ξ : U m) : 0 ≤ qq s ξ := by unfold qq; /-> ⊢ 0 ≤ ∏ e ∈ s, θ ((lf e) (Lin ξ) - wall ↑e.2.2) ^ 2 -/ positivity
@[fun_prop] lemma Lin_cont : Continuous (Lin (m := m)) := LinearMap.continuous_of_finiteDimensional _
@[fun_prop] lemma qq_cont (s : Finset (Ev m)) : Continuous (qq s) := by unfold qq; /-> ⊢ Continuous fun ξ => ∏ e ∈ s, θ ((lf e) (Lin ξ) - wall ↑e.2.2) ^ 2 -/ fun_prop
lemma qq_intg {F : U m → ℝ} (h : Integrable F) (s) : Integrable fun ξ => F ξ * qq s ξ :=
  h.mul_bdd (c := 1) (qq_cont s).aestronglyMeasurable (ae_of_all _ fun ξ => (abs_of_nonneg (qq_nn s ξ)).trans_le
    (prod_le_one (fun _ _ => sq_nonneg _) fun _ _ => (sq_le_one_iff_abs_le_one _).2 (θ_sp _).1))
def ZZ (s : Finset (Ev m)) : ℝ := ∫ ξ, Wd ξ * qq s ξ
lemma ZZ_nn (s : Finset (Ev m)) : 0 ≤ ZZ s := integral_nonneg fun _ => mul_nonneg (Wd_nn _) (qq_nn _ _)
def xe (e : Ev m) : ℝ := xw e.2.1 e.2.2
def nb (S : Finset (Tor m)) : Finset (Ev m) := {e | ∃ B ∈ S, B ∈ supp e}
variable [HNU]
lemma xe_bd (e : Ev m) : 0 ≤ xe e ∧ xe e ≤ dl2 := uf7.2.2.2.2.2.2 _ e.2.1.2 _ e.2.2.2
lemma xe_mono {s t : Finset (Ev m)} (h : s ⊆ t) : ∑ e ∈ s, xe e ≤ ∑ e ∈ t, xe e := sum_le_sum_of_subset_of_nonneg h fun e _ _ => (xe_bd e).1
lemma nb_bx (C : Tor m) (w h) : ∑ e ∈ nb (bx C w h), xe e ≤ dbox w h := by
  refine (xe_mono (t := (univ.sigma fun p : Fin 16 × Fin 5 => range (w + 1 + crs p.1 p.2) ×ˢ range (h + 1)).image
    fun p => (C + ((p.2.1 : ZMod m) - 1 - crs p.1.1 p.1.2, (p.2.2 : ZMod m) - 1), p.1)) fun e he => ?_).trans ((sum_image_le_of_nonneg fun e _ => (xe_bd e).1).trans_eq ?_)
  --> e : Ev m;  he : e ∈ nb (bx C w h)
  --> ⊢ e ∈ image (fun p => (C + (↑p.snd.1 - 1 - ↑(crs ↑p.fst.1 ↑p.fst.2), ↑p.snd.2 - 1), p.fst)) (univ.sigma fun p => range (w + 1 + crs ↑p.1 ↑p.2) ×ˢ range (h + 1))
  · obtain ⟨B, a, b⟩ := (mem_filter.1 he).2
    --> B : Tor m;  a : B ∈ bx C w h;  b : B ∈ supp e
    obtain ⟨p, a', rfl⟩ := mem_image.1 a
    --> p : ℕ × ℕ;  a' : p ∈ range w ×ˢ range h;  a : C + (↑p.1, ↑p.2) ∈ bx C w h
    --> b : C + (↑p.1, ↑p.2) ∈ supp e
    obtain ⟨q, b', c⟩ := mem_image.1 b
    --> q : ℕ × ℕ;  b' : q ∈ range (2 + crs ↑e.2.1 ↑e.2.2) ×ˢ range 2
    --> c : e.1 + (↑q.1, ↑q.2) = C + (↑p.1, ↑p.2)
    simp only [mem_product, mem_range] at a' b'
    --> a' : p.1 < w ∧ p.2 < h;  b' : q.1 < 2 + crs ↑e.2.1 ↑e.2.2 ∧ q.2 < 2
    refine mem_image.2 ⟨⟨e.2, (p.1 + 1 + crs e.2.1.1 e.2.2.1 - q.1 : ℕ), p.2 + 1 - q.2⟩, by simp only [mem_sigma, mem_univ, true_and, mem_product, mem_range]; omega, Prod.ext ?_ rfl⟩
    --> ⊢ (C + (↑⟨e.2, (p.1 + 1 + crs ↑e.2.1 ↑e.2.2 - q.1, p.2 + 1 - q.2)⟩.snd.1 - 1 - ↑(crs ↑⟨e.2, (p.1 + 1 + crs ↑e.2.1 ↑e.2.2 - q.1, p.2 + 1 - q.2)⟩.fst.1 ↑⟨e.2, (p.1 + 1 + crs ↑e.2.1 ↑e.2.2 - q.1, p.2 + 1 - q.2)⟩.fst.2), ↑⟨e.2, (p.1 + 1 + crs ↑e.2.1 ↑e.2.2 - q.1, p.2 + 1 - q.2)⟩.snd.2 - 1), ⟨e.2, (p.1 + 1 + crs ↑e.2.1 ↑e.2.2 - q.1, p.2 + 1 - q.2)⟩.fst).1 = e.1
    dsimp only; rw [eq_sub_of_add_eq c, Nat.cast_sub (by omega), Nat.cast_sub (by omega)]; /-> ⊢ C + (↑(p.1 + 1 + crs ↑e.2.1 ↑e.2.2) - ↑q.1 - 1 - ↑(crs ↑e.2.1 ↑e.2.2), ↑(p.2 + 1) - ↑q.2 - 1) = C + (↑p.1, ↑p.2) - (↑q.1, ↑q.2) -/ ext <;> simp <;> ring
  --> ⊢ ∑ u ∈ univ.sigma fun p => range (w + 1 + crs ↑p.1 ↑p.2) ×ˢ range (h + 1), xe (C + (↑u.snd.1 - 1 - ↑(crs ↑u.fst.1 ↑u.fst.2), ↑u.snd.2 - 1), u.fst) = dbox w h
  · simp only [sum_sigma, xe, sum_const, card_product, card_range, dbox, sum_range, Fintype.sum_prod_type, nsmul_eq_mul]
lemma Loc.qq {S F c} (h : Loc S F) (E : Ex volume F c) (n : 0 ≤ᵐ[volume] F) (s : Finset (Ev m)) : ∫ ξ, F ξ * qq s ξ ≤ c * ZZ (s \ nb S) := by
  rw [← E.2, ZZ, ← h.ind]
  --> ⊢ ∫ (ξ : Tor m → V), F ξ * W.qq s ξ ≤ ∫ (ξ : Tor m → V), F ξ * W.qq (s \ nb S) ξ
  · refine integral_mono_ae (qq_intg E.1 _) (qq_intg E.1 _) (n.mono fun ξ h => mul_le_mul_of_nonneg_left ?_ h)
    --> ξ : Tor m → V;  h : 0 ξ ≤ F ξ  ⊢ W.qq s ξ ≤ W.qq (s \ nb S) ξ
    exact prod_le_prod_of_subset_of_le_one sdiff_subset (fun _ _ => sq_nonneg _) fun _ _ _ => (sq_le_one_iff_abs_le_one _).2 (θ_sp _).1
  --> ⊢ ∀ (ξ η : Tor m → V), W.qq (s \ nb S) (mix S ξ η) = W.qq (s \ nb S) η
  · refine fun ξ η => prod_congr rfl fun e he => ?_
    --> ξ η : Tor m → V;  e : Ev m;  he : e ∈ s \ nb S
    --> ⊢ θ ((lf e) (Lin (mix S ξ η)) - wall ↑e.2.2) ^ 2 = θ ((lf e) (Lin η) - wall ↑e.2.2) ^ 2
    rw [lf_eq, lf_eq, ← wv, ← wv, supp_dep e _ _ (mix S ξ η) η fun B hB => if_neg fun k => (mem_sdiff.1 he).2 (mem_filter.2 ⟨mem_univ _, B, k, hB⟩)]
def Ty (C D : Tor m) (d : ℕ) : Prop := ∀ o < 4, ∀ p < 4, (D + off p = C + off o ↔ ov d o p = 1)
lemma zm_inj {a b : ℤ} (h : -(m : ℤ) < b - a ∧ b - a < m) : (a : ZMod m) = b ↔ a = b :=
  ⟨fun e => (sub_eq_zero.1 (Int.eq_zero_of_abs_lt_dvd ((ZMod.intCast_eq_intCast_iff_dvd_sub ..).1 e) (abs_lt.2 h))).symm, congrArg _⟩
lemma off_eq (C : Tor m) {x y : ℤ} (h : x.natAbs + 1 < m ∧ y.natAbs + 1 < m) {o p} (ho : o < 4) (hp : p < 4) :
    C + ((x : ZMod m), (y : ZMod m)) + off p = C + off o ↔ x + (p % 2 : ℕ) = (o % 2 : ℕ) ∧ y + (p / 2 : ℕ) = (o / 2 : ℕ) := by
  rw [← zm_inj (m := m) (by omega), ← zm_inj (m := m) (by omega)]
  --> ⊢ C + (↑x, ↑y) + off p = C + off o ↔ ↑(x + ↑(p % 2)) = ↑↑(o % 2) ∧ ↑(y + ↑(p / 2)) = ↑↑(o / 2)
  simp only [add_assoc, add_right_inj, off, Prod.mk_add_mk, Prod.mk.injEq, Int.cast_add, Int.cast_natCast]
variable [M4 : Fact (4 ≤ m)]
lemma ty_near (C : Tor m) {x y : ℤ} {d : ℕ} (h : d < 25 ∧ x + 2 = d % 5 ∧ y + 2 = d / 5) : Ty C (C + ((x : ZMod m), (y : ZMod m))) d := fun o ho p hp => by
  --> ⊢ C + (↑x, ↑y) + off p = C + off o ↔ ov d o p = 1
  have := M4.out
  --> this : 4 ≤ m
  rw [off_eq C (by omega) ho hp, ov, Ne.ite_eq_left_iff one_ne_zero]; /-> ⊢ x + ↑(p % 2) = ↑(o % 2) ∧ y + ↑(p / 2) = ↑(o / 2) ↔ o % 2 + 2 = d % 5 + p % 2 ∧ o / 2 + 2 = d / 5 + p / 2 -/ omega
lemma off_inj (C : Tor m) {o p} (ho : o ∈ range 4) (hp : p ∈ range 4) : C + off p = C + off o ↔ p = o := by
  have := M4.out; rw [mem_range] at ho hp
  --> ho : o < 4;  hp : p < 4;  this : 4 ≤ m
  have := off_eq C (x := 0) (y := 0) (by omega) ho hp
  --> this : C + (↑0, ↑0) + off p = C + off o ↔ 0 + ↑(p % 2) = ↑(o % 2) ∧ 0 + ↑(p / 2) = ↑(o / 2)
  rw [Int.cast_zero, Prod.mk_zero_zero, add_zero] at this; rw [this]; /-> this : C + off p = C + off o ↔ 0 + ↑(p % 2) = ↑(o % 2) ∧ 0 + ↑(p / 2) = ↑(o / 2)  ⊢ 0 + ↑(p % 2) = ↑(o % 2) ∧ 0 + ↑(p / 2) = ↑(o / 2) ↔ p = o -/ omega
lemma law {C D : Tor m} {d} (h : Ty C D d) (a b) : Law μ0 (wv C D a b) d a b := by
  refine ⟨by unfold wv; simp only [uc_Lin, Complex.mk_eq_add_mul_I]; fun_prop, fun x y => ?_⟩
  --> x y : ℂ
  --> ⊢ Integrable (fun ξ => Complex.exp (x * ↑(ro d a b 0 (wv C D a b ξ)) + y * ↑(ro d a b 1 (wv C D a b ξ)))) μ0 ∧ ∫ (ξ : Tor m → V), Complex.exp (x * ↑(ro d a b 0 (wv C D a b ξ)) + y * ↑(ro d a b 1 (wv C D a b ξ))) ∂μ0 = Complex.exp ((↑(va d a b 0) * x ^ 2 + ↑(va d a b 1) * y ^ 2) / 2) * pe 80 (Z3 d a b) x y
  let ω (c o l : ℕ) : ℂ := x * rot (th d a b) 0 (M2 o c 0 l) (M2 o c 1 l) + y * rot (th d a b) 1 (M2 o c 0 l) (M2 o c 1 l)
  let k (C : Tor m) (a B l) : ℂ := ∑ o ∈ range 4, if C + off o = B then ω a o l else 0
  have e1 (C a' ξ) : x * ro d a b 0 (uc (Lin ξ) C a') + y * ro d a b 1 (uc (Lin ξ) C a') = ∑ B, lin (k C a' B) (ξ B) := by
    simp only [lin, k, sum_mul, ite_mul, zero_mul, sum_comm (s := univ) (t := range 4), sum_ite_irrel, sum_const_zero, sum_ite_eq, mem_univ, if_true, ro, rot, uc_Lin, one_ne_zero, if_false, ω]
    simp only [mul_sum, ← sum_add_distrib, ← sum_sub_distrib, Complex.ofReal_sum]
    refine sum_congr rfl fun _ _ => sum_congr rfl fun _ _ => by push_cast; /-> x✝² : x✝³ ∈ range 4;  x✝¹ : Fin 32;  x✝ : x✝¹ ∈ univ  ⊢ (long) -/ ring
  have e2 (ξ) : (ENNReal.ofReal (Wd ξ)).toReal • Complex.exp (x * ro d a b 0 (wv C D a b ξ) + y * ro d a b 1 (wv C D a b ξ)) = ∏ B, (fun B z => (φ z * φ z : ℝ) * Complex.exp (lin (k C a B - k D b B) z)) B (ξ B) := by
    rw [ENNReal.toReal_ofReal (Wd_nn ξ), prod_mul_distrib, ← Complex.exp_sum, ← Complex.ofReal_prod, Complex.real_smul]; congr 2
    --> ⊢ x * ↑(ro d a b 0 (wv C D a b ξ)) + y * ↑(ro d a b 1 (wv C D a b ξ)) = ∑ x, lin (k C a x - k D b x) (ξ x)
    refine Eq.trans ?_ ((congrArg₂ (· - ·) (e1 C a ξ) (e1 D b ξ)).trans ?_)
    --> ⊢ … = x * ↑(ro d a b 0 (uc (Lin ξ) C a)) + y * ↑(ro d a b 1 (uc (Lin ξ) C a)) - (x * ↑(ro d a b 0 (uc (Lin ξ) D b)) + y * ↑(ro d a b 1 (uc (Lin ξ) D b)))
    · simp [wv, ro, rot]; ring
    --> ⊢ ∑ B, lin (k C a B) (ξ B) - ∑ B, lin (k D b B) (ξ B) = ∑ x, lin (k C a x - k D b x) (ξ x)
    · simp [lin, sub_mul]
  have me := (Wd_cont (T := Tor m)).measurable.ennreal_ofReal
  --> me : Measurable fun x => ENNReal.ofReal (Wd x)
  rw [μ0, integrable_withDensity_iff_integrable_smul' me (by simp), integral_withDensity_eq_integral_toReal_smul me (by simp), funext e2]
  --> ⊢ Integrable (fun x => ∏ B, (fun B z => ↑(φ z * φ z) * Complex.exp (lin (k C a B - k D b B) z)) B (x B)) volume ∧ ∫ (x : Tor m → V), ∏ B, (fun B z => ↑(φ z * φ z) * Complex.exp (lin (k C a B - k D b B) z)) B (x B) ∂volume = …
  refine ⟨.fintype_prod fun B => (CF_eq _).1, (integral_fintype_prod_volume_eq_prod fun B z => (φ z * φ z : ℝ) * Complex.exp (lin (k C a B - k D b B) z)).trans ?_⟩
  --> ⊢ ∏ i, ∫ (x : V), ↑(φ x * φ x) * Complex.exp (lin (k C a i - k D b i) x) = …
  change ∏ B, CF (k C a B - k D b B) = _
  --> ⊢ ∏ B, CF (k C a B - k D b B) = …
  have c0 : CF 0 = 1 := by simp only [CF, lin, Pi.zero_apply, zero_mul, sum_const_zero, Complex.exp_zero, mul_one, integral_complex_ofReal, φφ]; /-> ⊢ ↑1 = 1 -/ rfl
  have k1 (C a o) (ho : o ∈ range 4) : k C a (C + off o) = ω a o := by
    ext l; simp only [k]; /-> l : ℕ  ⊢ (∑ o_1 ∈ range 4, if C + off o_1 = C + off o then ω a o_1 l else 0) = ω a o l -/ rw [sum_congr rfl fun p hp => if_congr (off_inj C ho hp) rfl rfl, sum_ite_eq', if_pos ho]
  have k2 (C a B) (h : B ∉ (range 4).image (C + off ·)) : k C a B = 0 := funext fun l => sum_eq_zero fun o ho => if_neg fun e => h (mem_image.2 ⟨o, ho, e⟩)
  rw [← Z3_eq, prod_range_add _ 4 4, ← prod_subset (subset_univ ((range 4).image (C + off ·) ∪ (range 4).image (D + off ·))) fun B _ h => by
    --> B : Tor m;  x✝ : B ∈ univ
    --> h : B ∉ image (fun x => C + off x) (range 4) ∪ image (fun x => D + off x) (range 4)
    --> ⊢ CF (k C a B - k D b B) = 1
    rw [mem_union, not_or] at h; /-> h : B ∉ image (fun x => C + off x) (range 4) ∧ B ∉ image (fun x => D + off x) (range 4) -/ rw [k2 _ _ _ h.1, k2 _ _ _ h.2, sub_self, c0]]
  --> ⊢ ∏ x ∈ image (fun x => C + off x) (range 4) ∪ image (fun x => D + off x) (range 4), CF (k C a x - k D b x) = (∏ x_1 ∈ range 4, CF fun l => x * ↑(W1 d a b x_1 l 0) + y * ↑(W1 d a b x_1 l 1)) * ∏ x_1 ∈ range 4, CF fun l => x * ↑(W1 d a b (4 + x_1) l 0) + y * ↑(W1 d a b (4 + x_1) l 1)
  rw [← union_sdiff_self_eq_union, prod_union disjoint_sdiff, sdiff_eq_filter, prod_filter, prod_image fun _ h _ k => (off_inj C k h).1, prod_image fun _ h _ k => (off_inj D k h).1]
  --> ⊢ ((∏ x ∈ range 4, CF (k C a (C + off x) - k D b (C + off x))) * ∏ x ∈ range 4, if D + off x ∉ … then CF (k C a (D + off x) - k D b (D + off x)) else 1) = …
  refine congrArg₂ _ (prod_congr rfl fun o ho => ?_) (prod_congr rfl fun p hp => ?_)
  --> o : ℕ;  ho : o ∈ range 4
  --> ⊢ CF (k C a (C + off o) - k D b (C + off o)) = CF fun l => x * ↑(W1 d a b o l 0) + y * ↑(W1 d a b o l 1)
  · rw [k1 _ _ _ ho]; congr 1; ext l; rw [mem_range] at ho
    --> ho : o < 4;  l : ℕ  ⊢ (ω a o - k D b (C + off o)) l = x * ↑(W1 d a b o l 0) + y * ↑(W1 d a b o l 1)
    simp only [Pi.sub_apply, k]
    --> ⊢ (ω a o l - ∑ o_1 ∈ range 4, if D + off o_1 = C + off o then ω b o_1 l else 0) = …
    rw [sum_congr rfl fun p hp => if_congr (h o ho p (mem_range.1 hp)) rfl rfl]
    --> ⊢ (ω a o l - ∑ p ∈ range 4, if ov d o p = 1 then ω b p l else 0) = x * ↑(W1 d a b o l 0) + y * ↑(W1 d a b o l 1)
    simp only [W1, W0, ho, if_true, ← sum_filter, ω, rot, one_ne_zero, if_false]; push_cast
    simp only [sum_add_distrib, sum_sub_distrib, ← mul_sum]; ring
  --> p : ℕ;  hp : p ∈ range 4
  --> ⊢ (if D + off p ∉ … then CF (k C a (D + off p) - k D b (D + off p)) else 1) = CF fun l => x * ↑(W1 d a b (4 + p) l 0) + y * ↑(W1 d a b (4 + p) l 1)
  · have : ∑ o ∈ range 4, ov d o p = 0 ↔ D + off p ∉ (range 4).image (C + off ·) := by
      simp only [sum_eq_zero_iff, mem_image, not_exists, not_and, mem_range]
      --> ⊢ (∀ i < 4, ov d i p = 0) ↔ ∀ x < 4, ¬C + off x = D + off p
      exact forall₂_congr fun o ho => by rw [eq_comm (a := C + _), h o ho p (mem_range.1 hp), ov]; /-> o : ℕ;  ho : o < 4  ⊢ (if o % 2 + 2 = d % 5 + p % 2 ∧ o / 2 + 2 = d / 5 + p / 2 then 1 else 0) = 0 ↔ ¬(if o % 2 + 2 = d % 5 + p % 2 ∧ o / 2 + 2 = d / 5 + p / 2 then 1 else 0) = 1 -/ split_ifs <;> simp
    simp only [W1, W0, show ¬4 + p < 4 by omega, if_false, Nat.add_sub_cancel_left, this]
    --> ⊢ … = CF fun l => x * ↑(rot (th d a b) 0 (if D + off p ∉ image (fun x => C + off x) (range 4) then -M2 p b 0 l else 0) (if D + off p ∉ image (fun x => C + off x) (range 4) then -M2 p b 1 l else 0)) + y * ↑(rot (th d a b) 1 (if D + off p ∉ image (fun x => C + off x) (range 4) then -M2 p b 0 l else 0) (if D + off p ∉ image (fun x => C + off x) (range 4) then -M2 p b 1 l else 0))
    split_ifs with e
    --> e : D + off p ∈ image (fun x => C + off x) (range 4)
    --> ⊢ 1 = CF fun l => x * ↑(rot (th d a b) 0 0 0) + y * ↑(rot (th d a b) 1 0 0)
    · simp [rot]; /-> ⊢ 1 = CF fun l => 0 -/ exact c0.symm
    --> e : D + off p ∉ image (fun x => C + off x) (range 4)
    --> ⊢ … = CF fun l => x * ↑(rot (th d a b) 0 (-M2 p b 0 l) (-M2 p b 1 l)) + y * ↑(rot (th d a b) 1 (-M2 p b 0 l) (-M2 p b 1 l))
    · rw [k1 _ _ _ hp, k2 _ _ _ e]; congr 1; ext l; simp [ω, rot]; /-> l : ℕ  ⊢ -(y * (Complex.cos ↑(th d a b) * ↑(M2 p b 1 l) - Complex.sin ↑(th d a b) * ↑(M2 p b 0 l))) + -(x * (Complex.cos ↑(th d a b) * ↑(M2 p b 0 l) + Complex.sin ↑(th d a b) * ↑(M2 p b 1 l))) = x * (-(Complex.cos ↑(th d a b) * ↑(M2 p b 0 l)) + -(Complex.sin ↑(th d a b) * ↑(M2 p b 1 l))) + y * (-(Complex.cos ↑(th d a b) * ↑(M2 p b 1 l)) + Complex.sin ↑(th d a b) * ↑(M2 p b 0 l)) -/ ring
def bd (e : Ev m) (ξ : U m) : ℝ := if -2 ≤ lf e (Lin ξ) - wall e.2.2 then 1 else 0
lemma bd_sp (e : Ev m) (ξ) : 0 ≤ bd e ξ ∧ (-2 ≤ lf e (Lin ξ) - wall e.2.2 → 1 ≤ bd e ξ) := ⟨by unfold bd; positivity, fun h => (if_pos h).ge⟩
lemma bd_le (e : Ev m) (s) : Le volume (fun ξ => Wd ξ * bd e ξ * qq s ξ) (xe e * ((1 - dbox 3 2) * ZZ (s \ nb (supp e)))) := by
  have t : Ty e.1 (nc e) (12 + crs e.2.1 e.2.2) := by
    simpa [nc] using ty_near e.1 (x := crs e.2.1 e.2.2) (y := 0) (d := 12 + crs e.2.1 e.2.2) (by unfold crs; /-> ⊢ (12 + if ↑e.2.2 = 4 ∧ ↑e.2.1 % 4 = 3 then 1 else 0) < 25 ∧ ↑(if ↑e.2.2 = 4 ∧ ↑e.2.1 % 4 = 3 then 1 else 0) + 2 = ↑(12 + if ↑e.2.2 = 4 ∧ ↑e.2.1 % 4 = 3 then 1 else 0) % 5 ∧ 0 + 2 = ↑(12 + if ↑e.2.2 = 4 ∧ ↑e.2.1 % 4 = 3 then 1 else 0) / 5 -/ split_ifs <;> simp)
  obtain ⟨g, E, h⟩ := (law t e.2.1 (nxt e.2.1 e.2.2)).prob (dx (e.2.2 % 4)) (dy (e.2.2 % 4)) (wall e.2.2 - 2)
  --> g : (Tor m → V) → ℝ
  --> E : Ex μ0 g (prob (12 + crs ↑e.2.1 ↑e.2.2) (↑e.2.1) (nxt ↑e.2.1 ↑e.2.2) (dx (↑e.2.2 % 4)) (dy (↑e.2.2 % 4)) (wall ↑e.2.2 - 2))
  --> h : ∀ (ξ : Tor m → V), 0 ≤ g ξ ∧ (wall ↑e.2.2 - 2 ≤ dot (dx (↑e.2.2 % 4)) (dy (↑e.2.2 % 4)) (wv e.1 (nc e) (↑e.2.1) (nxt ↑e.2.1 ↑e.2.2) ξ) → 1 ≤ g ξ)
  have i : Integrable (bd e) μ0 := .of_bound (Measurable.ite (measurableSet_le measurable_const (Continuous.measurable (by fun_prop))) measurable_const measurable_const).aestronglyMeasurable 1
    (ae_of_all _ fun _ => by unfold bd; /-> x✝ : U m  ⊢ ‖if -2 ≤ (lf e) (Lin x✝) - wall ↑e.2.2 then 1 else 0‖ ≤ 1 -/ split_ifs <;> simp)
  have p := uf10 _ e.2.1.2 _ e.2.2.2
  --> p : PB ↑e.2.1 ↑e.2.2 ≤ xw ↑e.2.1 ↑e.2.2 * (1 - dbox 3 2)
  rw [PB, query_eq, if_pos e.2.2.2] at p
  --> p : prob (12 + crs ↑e.2.1 ↑e.2.2) (↑e.2.1) (nxt ↑e.2.1 ↑e.2.2) (dx (↑e.2.2 % 4)) (dy (↑e.2.2 % 4)) (wall ↑e.2.2 - 2) ≤ xw ↑e.2.1 ↑e.2.2 * (1 - dbox 3 2)
  have l := ((Ex.of i).le E fun ξ => by unfold bd; split_ifs with k; exacts [(h ξ).2 (by rw [wv, ← lf_eq]; linarith), (h ξ).1]).trans p
  --> l : ∫ (x : U m), bd e x ∂μ0 ≤ xw ↑e.2.1 ↑e.2.2 * (1 - dbox 3 2)
  have F := ex_μ.1 (.of i)
  --> F : Ex volume (fun ξ => Wd ξ * bd e ξ) (∫ (x : Tor m → V), bd e x ∂μ0)
  have D : Dep (supp e) (bd e) := fun ξ η h => by rw [bd, bd, lf_eq, lf_eq, ← wv, ← wv, supp_dep e _ _ ξ η h]
  refine ⟨qq_intg F.1 s, (D.loc.qq F (ae_of_all _ fun ξ => mul_nonneg (Wd_nn ξ) (bd_sp e ξ).1) s).trans ?_⟩
  --> ⊢ (∫ (x : Tor m → V), bd e x ∂μ0) * ZZ (s \ nb (supp e)) ≤ xe e * ((1 - dbox 3 2) * ZZ (s \ nb (supp e)))
  rw [← mul_assoc]; /-> ⊢ (∫ (x : Tor m → V), bd e x ∂μ0) * ZZ (s \ nb (supp e)) ≤ xe e * (1 - dbox 3 2) * ZZ (s \ nb (supp e)) -/ exact mul_le_mul_of_nonneg_right l (ZZ_nn _)
lemma nb_supp (e : Ev m) : ∑ e ∈ nb (supp e), xe e ≤ dbox 3 2 := by
  refine (nb_bx ..).trans ?_
  --> ⊢ dbox (2 + crs ↑e.2.1 ↑e.2.2) 2 ≤ dbox 3 2
  unfold dbox; gcongr with a ha k hk
  --> a : ℕ;  ha : a ∈ range 16;  k : ℕ;  hk : k ∈ range 5  ⊢ 0 ≤ xw a k
  · exact (uf7.2.2.2.2.2.2 a (mem_range.1 ha) k (mem_range.1 hk)).1
  --> a : ℕ;  ha : a ∈ range 16;  k : ℕ;  hk : k ∈ range 5  ⊢ 2 + crs ↑e.2.1 ↑e.2.2 ≤ 3
  · unfold crs; /-> ⊢ (2 + if ↑e.2.2 = 4 ∧ ↑e.2.1 % 4 = 3 then 1 else 0) ≤ 3 -/ split_ifs <;> simp
lemma lll (s : Finset (Ev m)) : 0 < ZZ s ∧ ∀ A δ, ∑ e ∈ A, xe e ≤ δ → (1 - δ) * ZZ (s \ A) ≤ ZZ s := by
  induction s using Finset.strongInduction with | _ s ih
  --> ih : ∀ t ⊂ s, 0 < ZZ t ∧ ∀ (A : Finset (Ev m)) (δ : ℝ), ∑ e ∈ A, xe e ≤ δ → (1 - δ) * ZZ (t \ A) ≤ ZZ t
  have k (e) (he : e ∈ s) : (1 - xe e) * ZZ (s.erase e) ≤ ZZ s := by
    obtain ⟨i, l⟩ := bd_le e (s.erase e)
    --> i : Integrable (fun ξ => Wd ξ * bd e ξ * qq (s.erase e) ξ) volume
    --> l : ∫ (x : Tor m → V), (fun ξ => Wd ξ * bd e ξ * qq (s.erase e) ξ) x ≤ xe e * ((1 - dbox 3 2) * ZZ (s.erase e \ nb (supp e)))
    have := (xe_bd e).1
    --> this : 0 ≤ xe e
    grw [(ih _ (erase_ssubset he)).2 _ _ (nb_supp e)] at l
    --> l : ∫ (x : Tor m → V), (fun ξ => Wd ξ * bd e ξ * qq (s.erase e) ξ) x ≤ xe e * ZZ (s.erase e)
    have := ((Ex.of (qq_intg ex_Wd.1 (s.erase e))).sub (.of (qq_intg ex_Wd.1 s))).le (.of i) fun ξ => by
      --> ξ : U m  ⊢ Wd ξ * qq (s.erase e) ξ - Wd ξ * qq s ξ ≤ Wd ξ * bd e ξ * qq (s.erase e) ξ
      have := mul_le_mul_of_nonneg_left (θ_bad (bd_sp e ξ).1 (bd_sp e ξ).2).1 (mul_nonneg (Wd_nn ξ) (qq_nn (s.erase e) ξ))
      --> this : Wd ξ * qq (s.erase e) ξ * (1 - θ ((lf e) (Lin ξ) - wall ↑e.2.2) ^ 2) ≤ Wd ξ * qq (s.erase e) ξ * bd e ξ
      unfold qq at this ⊢; rw [← mul_prod_erase _ _ he]; /-> this : (Wd ξ * ∏ e ∈ s.erase e, …) * (1 - θ ((lf e) (Lin ξ) - wall ↑e.2.2) ^ 2) ≤ (Wd ξ * ∏ e ∈ s.erase e, θ ((lf e) (Lin ξ) - wall ↑e.2.2) ^ 2) * bd e ξ  ⊢ Wd ξ * ∏ e ∈ s.erase e, θ ((lf e) (Lin ξ) - wall ↑e.2.2) ^ 2 - Wd ξ * (θ ((lf e) (Lin ξ) - wall ↑e.2.2) ^ 2 * ∏ x ∈ s.erase e, θ ((lf x) (Lin ξ) - wall ↑x.2.2) ^ 2) ≤ Wd ξ * bd e ξ * ∏ e ∈ s.erase e, θ ((lf e) (Lin ξ) - wall ↑e.2.2) ^ 2 -/ linarith
    --> this : (∫ (x : U m), Wd x * qq (s.erase e) x) - ∫ (x : U m), Wd x * qq s x ≤ ∫ (x : U m), Wd x * bd e x * qq (s.erase e) x
    unfold ZZ at l ⊢; /-> l : … ≤ xe e * ∫ (ξ : Tor m → V), Wd ξ * qq (s.erase e) ξ  ⊢ (1 - xe e) * ∫ (ξ : Tor m → V), Wd ξ * qq (s.erase e) ξ ≤ ∫ (ξ : Tor m → V), Wd ξ * qq s ξ -/ linarith
  have x1 (e : Ev m) : 0 < 1 - xe e := by linarith [xe_bd e, uf7.2.2.2.1]
  constructor
  --> ⊢ 0 < ZZ s
  · rcases s.eq_empty_or_nonempty with rfl | ⟨e, he⟩
    --> ih : ∀ t ⊂ ∅, 0 < ZZ t ∧ ∀ (A : Finset (Ev m)) (δ : ℝ), ∑ e ∈ A, xe e ≤ δ → (1 - δ) * ZZ (t \ A) ≤ ZZ t
    --> k : ∀ e ∈ ∅, (1 - xe e) * ZZ (∅.erase e) ≤ ZZ ∅  ⊢ 0 < ZZ ∅
    · simp [ZZ, qq, ex_Wd.2]
    --> e : Ev m;  he : e ∈ s
    · exact (mul_pos (x1 e) (ih _ (erase_ssubset he)).1).trans_le (k e he)
  --> ⊢ ∀ (A : Finset (Ev m)) (δ : ℝ), ∑ e ∈ A, xe e ≤ δ → (1 - δ) * ZZ (s \ A) ≤ ZZ s
  intro A δ h
  --> A : Finset (Ev m);  δ : ℝ;  h : ∑ e ∈ A, xe e ≤ δ
  by_cases d : Disjoint s A
  --> d : Disjoint s A
  · rw [d.sdiff_eq_left]; /-> ⊢ (1 - δ) * ZZ s ≤ ZZ s -/ exact mul_le_of_le_one_left (ZZ_nn _) (sub_le_self _ ((xe_mono (empty_subset A)).trans h))
  --> d : ¬Disjoint s A
  obtain ⟨e, h1, h2⟩ := not_disjoint_iff.1 d
  --> e : Ev m;  h1 : e ∈ s;  h2 : e ∈ A
  have := (ih _ (erase_ssubset h1)).2 (A.erase e) _ le_rfl
  --> this : (1 - ∑ e ∈ A.erase e, xe e) * ZZ (s.erase e \ A.erase e) ≤ ZZ (s.erase e)
  rw [show s.erase e \ A.erase e = s \ A by ext f; by_cases k : f = e <;> simp [k, h2]] at this
  --> this : (1 - ∑ e ∈ A.erase e, xe e) * ZZ (s \ A) ≤ ZZ (s.erase e)
  refine le_trans ?_ ((mul_le_mul_of_nonneg_left this (x1 e).le).trans (k e h1))
  --> ⊢ (1 - δ) * ZZ (s \ A) ≤ (1 - xe e) * ((1 - ∑ e ∈ A.erase e, xe e) * ZZ (s \ A))
  rw [← mul_assoc]; refine mul_le_mul_of_nonneg_right ?_ (ZZ_nn _)
  --> ⊢ 1 - δ ≤ (1 - xe e) * (1 - ∑ e ∈ A.erase e, xe e)
  linarith [add_sum_erase A xe h2, mul_nonneg (xe_bd e).1 (xe_mono (empty_subset (A.erase e)))]
def Zt (m : ℕ) [NeZero m] : ℝ := ZZ (univ : Finset (Ev m))
lemma Zt_pos : 0 < Zt m := (lll _).1
lemma Loc.le {S : Finset (Tor m)} {F c δ} (h : Loc S F) (E : Ex volume F c) (n : 0 ≤ᵐ[volume] F) (hδ : ∑ e ∈ nb S, xe e ≤ δ) (d1 : δ < 1) :
    Le volume (fun ξ => F ξ * W.qq univ ξ) (c / (1 - δ) * Zt m) := by
  refine ⟨qq_intg E.1 _, (h.qq E n _).trans ?_⟩
  --> ⊢ c * ZZ (univ \ nb S) ≤ c / (1 - δ) * Zt m
  rw [div_mul_eq_mul_div, mul_div_assoc]
  --> ⊢ c * ZZ (univ \ nb S) ≤ c * (Zt m / (1 - δ))
  exact mul_le_mul_of_nonneg_left ((le_div_iff₀' (sub_pos.2 d1)).2 ((lll _).2 _ _ hδ)) (E.2 ▸ integral_nonneg_of_ae n)
def ν0 : Measure (U m) := volume.withDensity fun ξ => .ofReal (Wd ξ * qq univ ξ / Zt m)
lemma ex_ν {f : U m → ℝ} {c} : Ex ν0 f c ↔ Ex volume (fun ξ => Wd ξ * qq univ ξ / Zt m * f ξ) c :=
  ex_dens (Continuous.measurable (by fun_prop)) fun _ => div_nonneg (mul_nonneg (Wd_nn _) (qq_nn _ _)) Zt_pos.le
instance : IsProbabilityMeasure (ν0 (m := m)) := prob_of (ex_ν.2 (((Ex.of (qq_intg ex_Wd.1 univ)).div (Zt m)).congr (by simp) (div_self Zt_pos.ne')))
lemma dom (C D : Tor m) (a b d) (h : d = 12 → D = C) : Dom μ0 ν0 (wv C D a b) (dlt d) := by
  have d1 : dlt d < 1 := by unfold dlt; /-> ⊢ (if d = 12 then dbox 2 2 else dl2) < 1 -/ split_ifs <;> simp only [uf7]
  refine ⟨d1, fun g c E n => ?_⟩
  --> g : ℂ → ℝ;  c : ℝ;  E : Ex μ0 (fun ξ => g (wv C D a b ξ)) c
  --> n : ∀ᵐ (ξ : Tor m → V) ∂μ0, 0 ≤ g (wv C D a b ξ)
  --> ⊢ Le ν0 (fun ξ => g (wv C D a b ξ)) (c / (1 - dlt d))
  have P : Dep _ fun ξ => g (wv C D a b ξ) := fun ξ η h => congrArg g (wv_dep C D a b ξ η h)
  --> P : Dep (bx C 2 2 ∪ bx D 2 2) fun ξ => g (wv C D a b ξ)
  obtain ⟨i, l⟩ := P.loc.le (ex_μ.1 E) (((ae_withDensity_iff Wd_cont.measurable.ennreal_ofReal).1 n).mono fun ξ h => by
    --> ξ : Tor m → V;  h : ENNReal.ofReal (Wd ξ) ≠ 0 → 0 ≤ g (wv C D a b ξ)
    --> ⊢ 0 ξ ≤ (fun ξ => Wd ξ * g (wv C D a b ξ)) ξ
    rcases (Wd_nn ξ).eq_or_lt with e | e
    --> e : 0 = Wd ξ
    · simp [← e]
    --> e : 0 < Wd ξ
    · exact mul_nonneg e.le (h (by simpa))) (by
    --> ⊢ ∑ e ∈ nb (bx C 2 2 ∪ bx D 2 2), xe e ≤ dlt d
    unfold dlt; split_ifs with e
    --> e : d = 12  ⊢ ∑ e ∈ nb (bx C 2 2 ∪ bx D 2 2), xe e ≤ dbox 2 2
    · rw [h e, union_self]; /-> ⊢ ∑ e ∈ nb (bx C 2 2), xe e ≤ dbox 2 2 -/ apply nb_bx
    --> e : ¬d = 12  ⊢ ∑ e ∈ nb (bx C 2 2 ∪ bx D 2 2), xe e ≤ dl2
    have := sum_union_inter (s₁ := nb (bx C 2 2)) (s₂ := nb (bx D 2 2)) (f := xe)
    --> this : ∑ x ∈ nb (bx C 2 2) ∪ nb (bx D 2 2), xe x + ∑ x ∈ nb (bx C 2 2) ∩ nb (bx D 2 2), xe x = ∑ x ∈ nb (bx C 2 2), xe x + ∑ x ∈ nb (bx D 2 2), xe x
    rw [show nb (bx C 2 2 ∪ bx D 2 2) = nb (bx C 2 2) ∪ nb (bx D 2 2) by simp only [nb, mem_union, or_and_right, exists_or, filter_or], dl2]
    --> ⊢ ∑ e ∈ nb (bx C 2 2) ∪ nb (bx D 2 2), xe e ≤ 2 * dbox 2 2
    linarith [nb_bx C 2 2, nb_bx D 2 2, sum_nonneg (s := nb (bx C 2 2) ∩ nb (bx D 2 2)) fun e _ => (xe_bd e).1]) d1
  --> i : Integrable (fun ξ => Wd ξ * g (wv C D a b ξ) * qq univ ξ) volume
  --> l : ∫ (x : Tor m → V), (fun ξ => Wd ξ * g (wv C D a b ξ) * qq univ ξ) x ≤ c / (1 - dlt d) * Zt m
  have := (ex_ν (f := fun ξ => g (wv C D a b ξ))).2 (((Ex.of i).div (Zt m)).congr (fun _ => by ring) rfl)
  --> this : Ex ν0 (fun ξ => g (wv C D a b ξ)) ((∫ (x : Tor m → V), Wd x * g (wv C D a b x) * qq univ x) / Zt m)
  exact ⟨this.1, this.2.trans_le ((div_le_iff₀ Zt_pos).2 l)⟩
def Ok (u : U m) : Prop := ∀ e, lf e u ≤ wall e.2.2
def χ (u : U m) : ℝ := ∏ e, θ (lf e u - wall e.2.2)
lemma χ_ok {u : U m} (h : χ u ≠ 0) : Ok u := fun e => le_of_not_ge fun k => h (prod_eq_zero (mem_univ e) ((θ_sp _).2.2.2.1 (sub_nonneg.2 k)))
lemma qq_univ (ξ : U m) : qq univ ξ = χ (Lin ξ) ^ 2 := prod_pow ..
lemma ae_ok : ∀ᵐ ξ : U m ∂ν0, Ok (Lin ξ) :=
  (ae_withDensity_iff (Continuous.measurable (by fun_prop)).ennreal_ofReal).2 (ae_of_all _ fun ξ h => χ_ok fun e => by simp [qq_univ, e] at h)
lemma Ok.bd {u : U m} (h : Ok u) (C) (a : Fin 16) : |(uc u C a).re| ≤ 80 ∧ |(uc u C a).im| ≤ 65.97 := by
  have := And.intro (And.intro (h (C, a, 1)) (h (C, a, 0))) (And.intro (h (C, a, 3)) (h (C, a, 2)))
  --> this : ((lf (C, a, 1)) u ≤ wall ↑(C, a, 1).2.2 ∧ (lf (C, a, 0)) u ≤ wall ↑(C, a, 0).2.2) ∧ (lf (C, a, 3)) u ≤ wall ↑(C, a, 3).2.2 ∧ (lf (C, a, 2)) u ≤ wall ↑(C, a, 2).2.2
  have z (C) : uc u C 16 = 0 := rfl
  simpa [lf_eq, dot, dx, dy, wall, nxt, z, abs_le, neg_le] using this
lemma ok_compact : IsCompact {u : U m | Ok u} := by
  refine (isCompact_closedBall 0 80).of_isClosed_subset ?_ fun u h => ?_
  --> ⊢ IsClosed {u | Ok u}
  · simp only [Ok, Set.setOf_forall]; /-> ⊢ IsClosed (⋂ i, {x | (lf i) x ≤ wall ↑i.2.2}) -/ exact isClosed_iInter fun e => isClosed_le (lf e).continuous continuous_const
  --> u : U m;  h : u ∈ {u | Ok u}  ⊢ u ∈ Metric.closedBall 0 80
  simp only [mem_closedBall_zero_iff, pi_norm_le_iff_of_nonneg (show (0 : ℝ) ≤ 80 by simp)]
  --> ⊢ ∀ (i : Tor m) (i_1 : Fin 32), ‖u i i_1‖ ≤ 80
  intro C p
  --> C : Tor m;  p : Fin 32  ⊢ ‖u C p‖ ≤ 80
  obtain ⟨a, b⟩ := Ok.bd h C ⟨p / 2, by omega⟩
  --> a : |(uc u C ↑⟨↑p / 2, ⋯⟩).re| ≤ 80;  b : |(uc u C ↑⟨↑p / 2, ⋯⟩).im| ≤ 65.97
  simp only [uc, show p.1 / 2 < 16 by omega, dif_pos] at a b
  --> a : |u C ⟨2 * (↑p / 2), ⋯⟩| ≤ 80;  b : |u C ⟨2 * (↑p / 2) + 1, ⋯⟩| ≤ 65.97
  obtain e | e : 2 * (p.1 / 2) = p ∨ 2 * (p.1 / 2) + 1 = p := by omega
  · simpa [e] using a
  · simp only [e] at b; /-> b : |u C ⟨↑p, ⋯⟩| ≤ 65.97 -/ exact b.trans (by norm_num)

def n2 (g : U m) : ℝ := ∑ C, ∑ p, g C p ^ 2
def LT (g : U m) : U m := fun B l => ∑ o ∈ range 4, ∑ q : Fin 32, MM o q l * g (B - off o) q
def sh (C : Tor m) (i : ℕ × ℕ) : Tor m := C + ((1 - nJ : ZMod m), (1 - nJ : ZMod m)) + ((i.1 : ZMod m), (i.2 : ZMod m))
def JJ := range (2 * nJ) ×ˢ range (2 * nJ)
def Ap (s : U m) : U m := fun C p => ∑ i ∈ JJ, ∑ l : Fin 32, AA i.1 i.2 p l * s (sh C i) l
lemma approx (g : U m) : (1 - epsA) ^ 2 * n2 g ≤ n2 (Ap (LT g)) := by
  let K := range (2 * nJ + 1) ×ˢ range (2 * nJ + 1)
  let t (k : ℕ × ℕ) : Tor m := (k.1 - nJ, k.2 - nJ)
  have e (C p) : Ap (LT g) C p - g C p = ∑ k ∈ K, ∑ q : Fin 32, RR k.1 k.2 p q * g (C + t k) q := by
    simp only [RR, sub_mul, sum_sub_distrib]; congr 1
    --> ⊢ Ap (LT g) C p = ∑ x ∈ K, ∑ x_1, (∑ i ∈ range (2 * nJ), ∑ j ∈ range (2 * nJ), ∑ o ∈ range 4, if i + 1 - o % 2 = x.1 ∧ j + 1 - o / 2 = x.2 then ∑ l ∈ range 32, AA i j (↑p) l * MM o (↑x_1) l else 0) * g (C + t x) x_1
    · simp only [← sum_product' (range (2 * nJ)) (range (2 * nJ)), sum_mul (range 4), sum_mul (_ ×ˢ _), ite_mul, zero_mul]
      --> ⊢ Ap (LT g) C p = ∑ x ∈ K, ∑ x_1, ∑ x_2 ∈ range (2 * nJ) ×ˢ range (2 * nJ), ∑ x_3 ∈ range 4, if x_2.1 + 1 - x_3 % 2 = x.1 ∧ x_2.2 + 1 - x_3 / 2 = x.2 then (∑ l ∈ range 32, AA x_2.1 x_2.2 (↑p) l * MM x_3 (↑x_1) l) * g (C + t x) x_1 else 0
      rw [← JJ]; simp only [sum_comm (s := univ) (t := JJ), sum_comm (s := univ) (t := range 4), sum_comm (s := K) (t := JJ), sum_comm (s := K) (t := range 4), Ap, LT, mul_sum]
      --> ⊢ ∑ x ∈ JJ, ∑ y ∈ range 4, ∑ x_1, ∑ i, AA x.1 x.2 ↑p ↑x_1 * (MM y ↑i ↑x_1 * g (sh C x - off y) i) = ∑ x ∈ JJ, ∑ y ∈ range 4, ∑ x_1 ∈ K, ∑ x_2, if x.1 + 1 - y % 2 = x_1.1 ∧ x.2 + 1 - y / 2 = x_1.2 then (∑ l ∈ range 32, AA x.1 x.2 (↑p) l * MM y (↑x_2) l) * g (C + t x_1) x_2 else 0
      refine sum_congr rfl fun i hi => sum_congr rfl fun o ho => ?_
      --> i : ℕ × ℕ;  hi : i ∈ JJ;  o : ℕ;  ho : o ∈ range 4
      --> ⊢ ∑ x, ∑ i_1, AA i.1 i.2 ↑p ↑x * (MM o ↑i_1 ↑x * g (sh C i - off o) i_1) = ∑ x ∈ K, ∑ x_1, if i.1 + 1 - o % 2 = x.1 ∧ i.2 + 1 - o / 2 = x.2 then (∑ l ∈ range 32, AA i.1 i.2 (↑p) l * MM o (↑x_1) l) * g (C + t x) x_1 else 0
      simp only [JJ, mem_product, mem_range] at hi ho
      --> hi : i.1 < 2 * nJ ∧ i.2 < 2 * nJ;  ho : o < 4
      rw [sum_eq_single_of_mem (s := K) (i.1 + 1 - o % 2, i.2 + 1 - o / 2) (by simp [K]; omega) fun k _ h => sum_eq_zero fun _ _ => if_neg fun e => h (Prod.ext e.1 e.2).symm, sum_comm]
      --> ⊢ ∑ y, ∑ x, AA i.1 i.2 ↑p ↑x * (MM o ↑y ↑x * g (sh C i - off o) y) = ∑ x, if i.1 + 1 - o % 2 = (i.1 + 1 - o % 2, i.2 + 1 - o / 2).1 ∧ i.2 + 1 - o / 2 = (i.1 + 1 - o % 2, i.2 + 1 - o / 2).2 then (∑ l ∈ range 32, AA i.1 i.2 (↑p) l * MM o (↑x) l) * g (C + t (i.1 + 1 - o % 2, i.2 + 1 - o / 2)) x else 0
      have : C + t (i.1 + 1 - o % 2, i.2 + 1 - o / 2) = sh C i - off o := by
        simp only [t]; rw [Nat.cast_sub (by omega), Nat.cast_sub (by omega)]; /-> ⊢ C + (↑(i.1 + 1) - ↑(o % 2) - ↑nJ, ↑(i.2 + 1) - ↑(o / 2) - ↑nJ) = sh C i - off o -/ ext <;> simp [sh, off] <;> ring
      simp only [this, and_self, if_true, sum_mul, mul_assoc, sum_range]
    --> ⊢ g C p = ∑ x ∈ K, ∑ x_1, ↑(if x.1 = nJ ∧ x.2 = nJ ∧ ↑p = ↑x_1 then 1 else 0) * g (C + t x) x_1
    · rw [sum_eq_single_of_mem (s := K) (nJ, nJ) (by simp [K]; omega) fun k _ h => sum_eq_zero fun _ _ => by rw [if_neg fun e => h (Prod.ext e.1 e.2.1), Nat.cast_zero, zero_mul]]
      --> ⊢ g C p = ∑ x, ↑(if (nJ, nJ).1 = nJ ∧ (nJ, nJ).2 = nJ ∧ ↑p = ↑x then 1 else 0) * g (C + t (nJ, nJ)) x
      simp [t, Fin.val_inj, Prod.mk_zero_zero]
  have ep : ∑ k ∈ K, RN k.1 k.2 = epsA := sum_product ..
  have r0 (x y) : 0 ≤ RN x y := Real.sqrt_nonneg _
  have b : n2 (Ap (LT g) - g) ≤ epsA * (epsA * n2 g) := by
    refine (sum_le_sum fun C _ => sum_le_sum fun p _ => (congrArg (· ^ 2) (e C p)).trans_le (sum_sq_le_sum_mul_sum_of_sq_le_mul K (f := fun k => RN k.1 k.2)
      (g := fun k => (∑ q : Fin 32, RR k.1 k.2 p q ^ 2) / RN k.1 k.2 * ∑ q, g (C + t k) q ^ 2) (fun _ _ => r0 _ _) (fun _ _ => by unfold RN; positivity) fun k _ => ?_)).trans_eq ?_
    --> C : Tor m;  x✝² : C ∈ univ;  p : Fin 32;  x✝¹ : p ∈ univ;  k : ℕ × ℕ;  x✝ : k ∈ K
    --> ⊢ (∑ q, RR k.1 k.2 ↑p ↑q * g (C + t k) q) ^ 2 ≤ RN k.1 k.2 * ((∑ q, RR k.1 k.2 ↑p ↑q ^ 2) / RN k.1 k.2 * ∑ q, g (C + t k) q ^ 2)
    · grw [sum_mul_sq_le_sq_mul_sq, ← mul_assoc, mul_div_cancel_of_imp' fun h => ?_]
      --> h : RN k.1 k.2 = 0  ⊢ ∑ q, RR k.1 k.2 ↑p ↑q ^ 2 = 0
      rw [RN, Real.sqrt_eq_zero (by positivity), sum_eq_zero_iff_of_nonneg fun _ _ => by positivity] at h
      --> h : ∀ i ∈ range 32, ∑ q ∈ range 32, RR k.1 k.2 i q ^ 2 = 0
      simpa only [sum_range] using h p (by simp)
    --> ⊢ ∑ i, ∑ i_1, (∑ i ∈ K, RN i.1 i.2) * ∑ i_2 ∈ K, (∑ q, RR i_2.1 i_2.2 ↑i_1 ↑q ^ 2) / RN i_2.1 i_2.2 * ∑ q, g (i + t i_2) q ^ 2 = epsA * (epsA * n2 g)
    · simp only [ep, ← mul_sum, sum_comm (s := univ) (t := K), ← sum_mul, ← sum_div]; congr 1
      --> ⊢ ∑ x ∈ K, (∑ i, ∑ q, RR x.1 x.2 ↑i ↑q ^ 2) / RN x.1 x.2 * ∑ i, ∑ q, g (i + t x) q ^ 2 = epsA * n2 g
      rw [← ep, sum_mul]; refine sum_congr rfl fun k _ => congrArg₂ _ ?_ (Equiv.sum_comp (Equiv.addRight (t k)) fun C => ∑ q, g C q ^ 2)
      --> k : ℕ × ℕ;  x✝ : k ∈ K  ⊢ (∑ i, ∑ q, RR k.1 k.2 ↑i ↑q ^ 2) / RN k.1 k.2 = RN k.1 k.2
      simp only [RN, sum_range, Real.div_sqrt]
  have c : epsA * (1 - epsA) * n2 g ≤ epsA * n2 (Ap (LT g)) + (1 - epsA) * n2 (Ap (LT g) - g) := by
    simp only [n2, mul_sum, ← sum_add_distrib, Pi.sub_apply]; gcongr 2 with C _ p
    --> C : Tor m;  a✝¹ : C ∈ univ;  p : Fin 32;  a✝ : p ∈ univ
    --> ⊢ epsA * (1 - epsA) * g C p ^ 2 ≤ epsA * Ap (LT g) C p ^ 2 + (1 - epsA) * (Ap (LT g) C p - g C p) ^ 2
    linarith [sq_nonneg (Ap (LT g) C p - (1 - epsA) * g C p)]
  have := sub_pos.2 uf7.2.1
  --> this : 0 < 1 - epsA
  grw [b] at c
  --> c : epsA * (1 - epsA) * n2 g ≤ epsA * n2 (Ap (LT g)) + (1 - epsA) * (epsA * (epsA * n2 g))
  exact le_of_mul_le_mul_left (by linarith) uf7.1
def bs (C : Tor m) (p : Fin 32) : U m := Pi.single C (Pi.single p 1)
lemma bs_eq (C D : Tor m) (p q) : bs C p D q = if D = C then (if q = p then 1 else 0) else 0 := by
  by_cases h : D = C <;> simp [bs, h, Pi.single_apply]
lemma bs_sum (f : U m →ₗ[ℝ] ℝ) (u) : f u = ∑ C, ∑ p, u C p * f (bs C p) := by
  simp only [← smul_eq_mul, ← map_smul, ← map_sum]; congr 1; ext; /-> x✝¹ : Tor m;  x✝ : Fin 32  ⊢ u x✝¹ x✝ = (∑ x, ∑ x_1, u x x_1 • bs x x_1) x✝¹ x✝ -/ simp [bs_eq]
lemma LT_eq (f : U m →ₗ[ℝ] ℝ) : LT (fun C p => f (bs C p)) = fun B l => f (Lin (bs B l)) := by
  ext B l; rw [bs_sum f]; simp only [Lin, LinearMap.coe_mk, AddHom.coe_mk, sum_mul, sum_comm (s := univ) (t := range 4)]
  --> B : Tor m;  l : Fin 32
  --> ⊢ LT (fun C p => f (bs C p)) B l = ∑ y ∈ range 4, ∑ x, ∑ x_1, ∑ i, MM y ↑x_1 ↑i * bs B l (x + off y) i * f (bs x x_1)
  simp [LT, bs_eq, ← eq_sub_iff_add_eq]
lemma Lin_surj : Function.Surjective (Lin (m := m)) := by
  rw [← LinearMap.dualMap_injective_iff, injective_iff_map_eq_zero]; intro f h
  --> f : Module.Dual ℝ (U m);  h : Lin.dualMap f = 0  ⊢ f = 0
  have := approx fun C p => f (bs C p)
  --> this : ((1 - epsA) ^ 2 * n2 fun C p => f (bs C p)) ≤ n2 (Ap (LT fun C p => f (bs C p)))
  have z (u) : f (Lin u) = 0 := LinearMap.congr_fun h u
  rw [LT_eq, show n2 (Ap _) = 0 by simp [z, Ap, n2]] at this
  --> this : ((1 - epsA) ^ 2 * n2 fun C p => f (bs C p)) ≤ 0
  have := (nonpos_of_mul_nonpos_right this (pow_pos (sub_pos.2 uf7.2.1) 2)).antisymm (by unfold n2; /-> ⊢ 0 ≤ ∑ C, ∑ p, (fun C p => f (bs C p)) C p ^ 2 -/ positivity)
  --> this : (n2 fun C p => f (bs C p)) = 0
  rw [n2, ← Fintype.sum_prod_type', sum_eq_zero_iff_of_nonneg fun _ _ => sq_nonneg _] at this
  --> this : ∀ i ∈ univ, f (bs i.1 i.2) ^ 2 = 0
  refine LinearMap.ext fun u => (bs_sum f u).trans (sum_eq_zero fun C _ => sum_eq_zero fun p _ => ?_)
  --> u : U m;  C : Tor m;  x✝¹ : C ∈ univ;  p : Fin 32;  x✝ : p ∈ univ  ⊢ u C p * f (bs C p) = 0
  rw [sq_eq_zero_iff.1 (this (C, p) (mem_univ _)), mul_zero]
def LQ : U m ≃L[ℝ] U m := (LinearEquiv.ofBijective Lin ⟨LinearMap.injective_iff_surjective.2 Lin_surj, Lin_surj⟩).toContinuousLinearEquiv
def Φ (ξ : U m) : ℝ := ∏ B, φ (ξ B)
lemma Φ_sq (ξ : U m) : Φ ξ ^ 2 = Wd ξ := by rw [Φ, Wd, sq, prod_mul_distrib]
lemma Φ_sm : Sm (Φ (m := m)) := by unfold Sm Φ; /-> ⊢ ContDiff ℝ ↑⊤ fun ξ => ∏ B, φ (ξ B) -/ fun_prop
def sc' (ξ : U m) : U m := fun C l => ∏ B, (if B = C then φ' l else φ) (ξ B)
lemma Φ_D (ξ : U m) (C l) : fderiv ℝ Φ ξ (bs C l) = sc' ξ C l := by
  refine ((Φ_sm.differentiable (by simp) ξ).hasFDerivAt.hasLineDerivAt _).unique ?_
  --> ⊢ HasLineDerivAt ℝ Φ (sc' ξ C l) ξ (bs C l)
  unfold HasLineDerivAt Φ sc'; simp only [← mul_prod_erase _ _ (mem_univ C)]
  --> ⊢ HasDerivAt (fun t => φ ((ξ + t • bs C l) C) * ∏ B ∈ univ.erase C, φ ((ξ + t • bs C l) B)) ((if True then φ' ↑l else φ) (ξ C) * ∏ B ∈ univ.erase C, (if B = C then φ' ↑l else φ) (ξ B)) 0
  refine ((HasDerivAt.mul_const (φ_D l (ξ C)) (∏ B ∈ univ.erase C, φ (ξ B))).congr_deriv ?_).congr_of_eventuallyEq (.of_forall fun t => ?_) <;>
    exact congrArg₂ _ (by simp [bs]) (prod_congr rfl fun B h => by simp [bs, ne_of_mem_erase h])
lemma sc_ex (C D : Tor m) (l k) : Ex volume (fun ξ => sc' ξ C l * sc' ξ D k) (if C = D then GG l k else 0) := by
  simp only [sc', ← prod_mul_distrib]
  --> ⊢ Ex volume (fun ξ => ∏ x, (if x = C then φ' ↑l else φ) (ξ x) * (if x = D then φ' ↑k else φ) (ξ x)) (if C = D then GG ↑l ↑k else 0)
  refine (ex_prod (q := fun B x => (if B = C then φ' l else φ) x * (if B = D then φ' k else φ) x) fun B => .of (by split_ifs <;> exact (Hf_bil ..).1)).congr (fun _ => rfl) ?_
  --> ⊢ ∏ B, ∫ (x : V), (if B = C then φ' ↑l else φ) x * (if B = D then φ' ↑k else φ) x = if C = D then GG ↑l ↑k else 0
  split_ifs with h
  --> h : C = D
  --> ⊢ ∏ B, ∫ (x : V), (if B = C then φ' ↑l else φ) x * (if B = D then φ' ↑k else φ) x = GG ↑l ↑k
  · subst h; rw [Fintype.prod_eq_single C fun B h => by simp [h, φφ]]; /-> ⊢ ∫ (x : V), (if C = C then φ' ↑l else φ) x * (if C = C then φ' ↑k else φ) x = GG ↑l ↑k -/ simp [φ'φ']
  --> h : ¬C = D  ⊢ ∏ B, ∫ (x : V), (if B = C then φ' ↑l else φ) x * (if B = D then φ' ↑k else φ) x = 0
  · exact prod_eq_zero (mem_univ D) (by simp [Ne.symm h, φφ'])
lemma Ap_le (hm : 2 * nJ ≤ m) (C : Tor m) (p) : Le volume (fun ξ => Ap (sc' ξ) C p ^ 2 * qq univ ξ) (kinp p / (1 - dbox (2 * nJ) (2 * nJ)) * Zt m) := by
  have e (ξ : U m) : Ap (sc' ξ) C p ^ 2 = ∑ i ∈ JJ, ∑ j ∈ JJ, ∑ l : Fin 32, ∑ k : Fin 32, AA i.1 i.2 p l * AA j.1 j.2 p k * (sc' ξ (sh C i) l * sc' ξ (sh C j) k) := by
    simp only [Ap, sq, sum_mul_sum, mul_mul_mul_comm (AA ..) (sc' _ _ _)]
  refine Loc.le (fun ξ η => ?_) ((Ex.sum _ fun i _ => .sum _ fun j _ => .sum _ fun l _ => .sum _ fun k _ => (sc_ex _ _ _ _).mul _).congr (fun ξ => (e ξ).symm) ?_)
    (ae_of_all _ fun _ => sq_nonneg _) (nb_bx (C + ((1 - nJ : ZMod m), (1 - nJ : ZMod m))) _ _) uf7.2.2.1
  --> ξ η : Tor m → V
  --> ⊢ Ap (sc' (mix (bx (C + (1 - ↑nJ, 1 - ↑nJ)) (2 * nJ) (2 * nJ)) ξ η)) C p ^ 2 * Wd (mix (bx (C + (1 - ↑nJ, 1 - ↑nJ)) (2 * nJ) (2 * nJ)) η ξ) = Ap (sc' ξ) C p ^ 2 * Wd η
  · simp only [e, sum_mul, mul_assoc (AA .. * _)]
    --> ⊢ ∑ x ∈ JJ, ∑ x_1 ∈ JJ, ∑ x_2, ∑ x_3, AA x.1 x.2 ↑p ↑x_2 * AA x_1.1 x_1.2 ↑p ↑x_3 * (sc' … (sh C x) x_2 * sc' (mix … ξ η) (sh C x_1) x_3 * Wd (mix (bx (C + (1 - ↑nJ, 1 - ↑nJ)) (2 * nJ) (2 * nJ)) η ξ)) = ∑ x ∈ JJ, ∑ x_1 ∈ JJ, ∑ x_2, ∑ x_3, AA x.1 x.2 ↑p ↑x_2 * AA x_1.1 x_1.2 ↑p ↑x_3 * (sc' ξ (sh C x) x_2 * sc' ξ (sh C x_1) x_3 * Wd η)
    refine sum_congr rfl fun i hi => sum_congr rfl fun j hj => sum_congr rfl fun l _ => sum_congr rfl fun k _ => congrArg _ ?_
    --> i : ℕ × ℕ;  hi : i ∈ JJ;  j : ℕ × ℕ;  hj : j ∈ JJ;  l : Fin 32;  x✝¹ : l ∈ univ;  k : Fin 32
    --> x✝ : k ∈ univ  ⊢ sc' … (sh C i) l * sc' … (sh C j) k * … = sc' ξ (sh C i) l * sc' ξ (sh C j) k * Wd η
    simp only [sc', ← prod_mul_distrib, JJ, mem_product, mem_range] at hi hj ⊢
    --> hi : i.1 < 2 * nJ ∧ i.2 < 2 * nJ;  hj : j.1 < 2 * nJ ∧ j.2 < 2 * nJ
    --> ⊢ (∏ x, (if x = sh C i then φ' ↑l else φ) (mix … ξ η x) * (if x = sh C j then φ' ↑k else φ) (mix … ξ η x)) * … = (∏ x, (if x = sh C i then φ' ↑l else φ) (ξ x) * (if x = sh C j then φ' ↑k else φ) (ξ x)) * Wd η
    refine loc_prod (fun B x => (if B = sh C i then φ' l else φ) x * (if B = sh C j then φ' k else φ) x) (fun B h x => ?_) ξ η
    --> B : Tor m;  h : B ∉ bx (C + (1 - ↑nJ, 1 - ↑nJ)) (2 * nJ) (2 * nJ);  x : V
    --> ⊢ (if B = sh C i then φ' ↑l else φ) x * (if B = sh C j then φ' ↑k else φ) x = φ x * φ x
    rw [if_neg (by rintro rfl; exact h (mem_bx _ hi.1 hi.2)), if_neg (by rintro rfl; /-> h : sh C j ∉ bx (C + (1 - ↑nJ, 1 - ↑nJ)) (2 * nJ) (2 * nJ)  ⊢ False -/ exact h (mem_bx _ hj.1 hj.2))]
  --> ⊢ (∑ i ∈ JJ, ∑ i_1 ∈ JJ, ∑ i_2, ∑ i_3, AA i.1 i.2 ↑p ↑i_2 * AA i_1.1 i_1.2 ↑p ↑i_3 * if sh C i = sh C i_1 then GG ↑i_2 ↑i_3 else 0) = kinp ↑p
  · rw [kinp, ← sum_product' (range (2 * nJ))]; refine sum_congr rfl fun i hi => ?_
    --> i : ℕ × ℕ;  hi : i ∈ range (2 * nJ) ×ˢ range (2 * nJ)
    --> ⊢ (∑ i_1 ∈ JJ, …) = ∑ l ∈ range 32, ∑ m ∈ range 32, AA i.1 i.2 (↑p) l * AA i.1 i.2 (↑p) m * GG l m
    rw [sum_eq_single_of_mem (s := JJ) i hi]; /-> ⊢ (∑ i_1, ∑ i_2, AA i.1 i.2 ↑p ↑i_1 * AA i.1 i.2 ↑p ↑i_2 * if sh C i = sh C i then GG ↑i_1 ↑i_2 else 0) = … -/ simp [sum_range]
    --> ⊢ ∀ b ∈ JJ, b ≠ i → (∑ i_1, ∑ i_2, AA i.1 i.2 ↑p ↑i_1 * AA b.1 b.2 ↑p ↑i_2 * if sh C i = sh C b then GG ↑i_1 ↑i_2 else 0) = 0
    intro j hj ne
    --> j : ℕ × ℕ;  hj : j ∈ JJ;  ne : j ≠ i
    --> ⊢ (∑ i_1, ∑ i_2, AA i.1 i.2 ↑p ↑i_1 * AA j.1 j.2 ↑p ↑i_2 * if sh C i = sh C j then GG ↑i_1 ↑i_2 else 0) = 0
    have : sh C i ≠ sh C j := by
      simp only [JJ, mem_product, mem_range] at hi hj
      --> hi : i.1 < 2 * nJ ∧ i.2 < 2 * nJ;  hj : j.1 < 2 * nJ ∧ j.2 < 2 * nJ
      simp only [sh, Ne, add_right_inj, Prod.mk.injEq, ZMod.natCast_eq_natCast_iff']
      --> ⊢ ¬(i.1 % m = j.1 % m ∧ i.2 % m = j.2 % m)
      iterate 4 rw [Nat.mod_eq_of_lt (by omega)]
      --> ⊢ ¬(i.1 = j.1 ∧ i.2 = j.2)
      exact fun h => ne (Prod.ext h.1 h.2).symm
    simp [this]
section
variable {X : Type} [MeasurableSpace X] {μ : Measure X} {f g : X → ℝ} {a b : ℝ}
lemma Le.add (h : Le μ f a) (k : Le μ g b) : Le μ (fun x => f x + g x) (a + b) := ⟨h.1.add k.1, by grw [integral_add h.1 k.1, h.2, k.2]⟩
lemma Le.mul (h : Le μ f a) {c : ℝ} (k : 0 ≤ c) : Le μ (fun x => c * f x) (c * a) := ⟨h.1.const_mul c, by grw [integral_const_mul, h.2]⟩
lemma Le.sum {ι : Type} [Fintype ι] {f : ι → X → ℝ} {a : ι → ℝ} (h : ∀ i, Le μ (f i) (a i)) : Le μ (fun x => ∑ i, f i x) (∑ i, a i) :=
  ⟨integrable_finset_sum _ fun i _ => (h i).1, (integral_finset_sum _ fun i _ => (h i).1).trans_le (sum_le_sum fun i _ => (h i).2)⟩
lemma Le.mono (h : Le μ f a) (k : a ≤ b) : Le μ f b := ⟨h.1, h.2.trans k⟩
end
lemma bd_le' (e : Ev m) : Le volume (fun ξ => Wd ξ * bd e ξ * qq (univ.erase e) ξ) (xe e * (Zt m / (1 - dl2))) := by
  refine (bd_le e _).mono (mul_le_mul_of_nonneg_left (((lll _).2 _ _ (nb_supp e)).trans ?_) (xe_bd e).1)
  --> ⊢ ZZ (univ.erase e) ≤ Zt m / (1 - dl2)
  rw [le_div_iff₀' (sub_pos.2 uf7.2.2.2.1), erase_eq]; /-> ⊢ (1 - dl2) * ZZ (univ \ {e}) ≤ Zt m -/ exact (lll _).2 {e} dl2 (by simpa using (xe_bd e).2)
def ind (a k p : ℕ) : ℕ := if 2 * a + k % 4 / 2 = p then 1 else 0
def AE (C : Tor m) (p : Fin 32) (e : Ev m) : ℝ := (if e.1 = C then (ind e.2.1 e.2.2 p : ℝ) else 0) + if nc e = C then (ind (nxt e.2.1 e.2.2) e.2.2 p : ℝ) else 0
lemma AE_bd (C : Tor m) (p e) : |lf e (bs C p)| ≤ 1 ∧ |lf e (bs C p)| ≤ AE C p e := by
  have k (k : Fin 5) (D a) : dot (dx (k % 4)) (dy (k % 4)) (uc (bs C p) D a) = (-1) ^ k.1 * if D = C then (ind a k p : ℝ) else 0 := by
    by_cases h : a < 16
    --> h : a < 16
    · fin_cases k <;> simp [dot, dx, dy, uc, h, bs_eq, ind, Fin.ext_iff, neg_ite, pow_succ]
    --> h : ¬a < 16
    · simp [dot, uc, h, ind]; /-> ⊢ D = C → 2 * a + ↑k % 4 / 2 = ↑p → 0 = (-1) ^ ↑k -/ omega
  have s (x y a b) : dot x y (a - b) = dot x y a - dot x y b := by simp [dot]; /-> ⊢ x * (a.re - b.re) + y * (a.im - b.im) = x * a.re + y * a.im - (x * b.re + y * b.im) -/ ring
  rw [lf_eq, s, k, k, ← mul_sub, abs_mul, abs_neg_one_pow, AE, ind, ind]; split_ifs <;> norm_num
lemma AE_sum (C : Tor m) (p) : ∑ e, AE C p e ≤ 4 := by
  rw [Fintype.sum_prod_type_right]; simp only [AE, nc, ← eq_sub_iff_add_eq, sum_add_distrib, sum_ite_eq', mem_univ, if_true]
  --> ⊢ ∑ x, ↑(ind ↑x.1 ↑x.2 ↑p) + ∑ x, ↑(ind (nxt ↑x.1 ↑x.2) ↑x.2 ↑p) ≤ 4
  have : ∀ p : Fin 32, ∑ q : Fin 16 × Fin 5, ind q.1 q.2 p + ∑ q : Fin 16 × Fin 5, ind (nxt q.1 q.2) q.2 p ≤ 4 := by decide +kernel
  simpa only [Nat.cast_add, Nat.cast_sum, Nat.cast_ofNat] using (Nat.cast_le (α := ℝ)).2 (this p)
lemma AE_sum' (e : Ev m) : ∑ C, ∑ p, AE C p e = (if e.2.2.1 = 4 then 2 else 1 : ℕ) := by
  rw [sum_comm]; simp only [AE, sum_add_distrib, sum_ite_eq, mem_univ, if_true]
  --> ⊢ ∑ x, ↑(ind ↑e.2.1 ↑e.2.2 ↑x) + ∑ x, ↑(ind (nxt ↑e.2.1 ↑e.2.2) ↑e.2.2 ↑x) = ↑(if ↑e.2.2 = 4 then 2 else 1)
  have : ∀ q : Fin 16 × Fin 5, ∑ p : Fin 32, ind q.1 q.2 p + ∑ p : Fin 32, ind (nxt q.1 q.2) q.2 p = if q.2.1 = 4 then 2 else 1 := by decide +kernel
  rw [← this, Nat.cast_add, Nat.cast_sum, Nat.cast_sum]
def Ψ (ξ : U m) : ℝ := χ (Lin ξ) * Φ ξ
lemma χ_sm : Sm fun ξ : U m => χ (Lin ξ) := (show Sm (χ (m := m)) by unfold Sm χ; fun_prop).comp (Lin (m := m)).toContinuousLinearMap.contDiff
lemma χ_cs : HasCompactSupport fun ξ : U m => χ (Lin ξ) := (HasCompactSupport.of_support_subset_isCompact ok_compact fun _ => χ_ok).comp_homeomorph LQ.toHomeomorph
lemma Ψ_sq (ξ : U m) : Ψ ξ ^ 2 = Wd ξ * qq univ ξ := by rw [Ψ, mul_pow, Φ_sq, qq_univ, mul_comm]
instance : (volume : Measure (U m)).IsAddHaarMeasure := Measure.pi.isAddHaarMeasure _
lemma kin_le (hm : 2 * nJ ≤ m) : ∑ C : Tor m, ∑ p, ∫ ξ, Dv (LQ.symm (bs C p)) Ψ ξ ^ 2 ≤ m ^ 2 * kin * Zt m := by
  have A0 (C : Tor m) (p e) := (abs_nonneg _).trans (AE_bd C p e).2
  --> A0 : ∀ (C : Tor m) (p : Fin 32) (e : Ev m), 0 ≤ AE C p e
  obtain ⟨i, l⟩ := ((Le.sum fun C => .sum (Ap_le hm C)).mul (inv_nonneg.2 (sq_nonneg (1 - epsA)))).add
    ((Le.sum fun C => .sum fun p => .sum fun e => (bd_le' e).mul (A0 C p e)).mul (c := 5.1) (by norm_num))
  --> i : Integrable (fun x => ((1 - epsA) ^ 2)⁻¹ * ∑ i, ∑ i_1, Ap (sc' x) i i_1 ^ 2 * qq univ x + 5.1 * ∑ i, ∑ i_1, ∑ i_2, AE i i_1 i_2 * (Wd x * bd i_2 x * qq (univ.erase i_2) x)) volume
  --> l : ∫ (x : U m), (fun x => ((1 - epsA) ^ 2)⁻¹ * ∑ i, ∑ i_1, Ap (sc' x) i i_1 ^ 2 * qq univ x + 5.1 * ∑ i, ∑ i_1, ∑ i_2, AE i i_1 i_2 * (Wd x * bd i_2 x * qq (univ.erase i_2) x)) x ≤ ((1 - epsA) ^ 2)⁻¹ * ∑ i, ∑ i, kinp ↑i / (1 - dbox (2 * nJ) (2 * nJ)) * Zt m + 5.1 * ∑ i, ∑ i_1, ∑ i_2, AE i i_1 i_2 * (xe i_2 * (Zt m / (1 - dl2)))
  refine ((Ex.sum univ fun C _ => .sum univ fun p _ => ims (LQ.symm (bs C p)) volume χ_sm Φ_sm χ_cs).le (.of i) fun ξ => ?_).trans (l.trans_eq ?_)
  --> ξ : U m
  --> ⊢ ∑ i, ∑ i_1, (χ (Lin ξ) ^ 2 * Dv (LQ.symm (bs i i_1)) Φ ξ ^ 2 + -(χ (Lin ξ) * Dv (LQ.symm (bs i i_1)) (Dv (LQ.symm (bs i i_1)) fun ξ => χ (Lin ξ)) ξ) * Φ ξ ^ 2) ≤ ((1 - epsA) ^ 2)⁻¹ * ∑ i, ∑ i_1, Ap (sc' ξ) i i_1 ^ 2 * qq univ ξ + 5.1 * ∑ i, ∑ i_1, ∑ i_2, AE i i_1 i_2 * (Wd ξ * bd i_2 ξ * qq (univ.erase i_2) ξ)
  · simp only [sum_add_distrib]; apply add_le_add
    --> ⊢ ∑ x, ∑ x_1, χ (Lin ξ) ^ 2 * Dv (LQ.symm (bs x x_1)) Φ ξ ^ 2 ≤ …
    · have := approx fun C p => ((fderiv ℝ Φ ξ).toLinearMap ∘ₗ LQ.symm.toLinearMap) (bs C p)
      --> this : ((1 - epsA) ^ 2 * n2 fun C p => (↑(fderiv ℝ Φ ξ) ∘ₗ ↑↑LQ.symm) (bs C p)) ≤ n2 (Ap (LT fun C p => (↑(fderiv ℝ Φ ξ) ∘ₗ ↑↑LQ.symm) (bs C p)))
      rw [LT_eq] at this
      --> this : … ≤ n2 (Ap fun B l => (↑(fderiv ℝ Φ ξ) ∘ₗ ↑↑LQ.symm) (Lin (bs B l)))
      change _ * ∑ C, ∑ p, Dv (LQ.symm (bs C p)) Φ ξ ^ 2 ≤ n2 (Ap fun B l => fderiv ℝ Φ ξ (LQ.symm (LQ (bs B l)))) at this
      --> this : (1 - epsA) ^ 2 * ∑ C, ∑ p, Dv (LQ.symm (bs C p)) Φ ξ ^ 2 ≤ n2 (Ap fun B l => (fderiv ℝ Φ ξ) (LQ.symm (LQ (bs B l))))
      simp only [LQ.symm_apply_apply, Φ_D, n2] at this
      --> this : (1 - epsA) ^ 2 * ∑ C, ∑ p, Dv (LQ.symm (bs C p)) Φ ξ ^ 2 ≤ ∑ x, ∑ x_1, Ap (fun B l => sc' ξ B l) x x_1 ^ 2
      simp only [← mul_sum, ← sum_mul, qq_univ]
      --> ⊢ χ (Lin ξ) ^ 2 * ∑ i, ∑ i_1, Dv (LQ.symm (bs i i_1)) Φ ξ ^ 2 ≤ ((1 - epsA) ^ 2)⁻¹ * ((∑ i, ∑ i_1, Ap (sc' ξ) i i_1 ^ 2) * χ (Lin ξ) ^ 2)
      rw [le_inv_mul_iff₀ (pow_pos (sub_pos.2 uf7.2.1) 2)]; /-> ⊢ (1 - epsA) ^ 2 * (χ (Lin ξ) ^ 2 * …) ≤ (∑ i, ∑ i_1, Ap (sc' ξ) i i_1 ^ 2) * χ (Lin ξ) ^ 2 -/ linear_combination χ (Lin ξ) ^ 2 * this
    --> ⊢ ∑ x, ∑ x_1, -(χ (Lin ξ) * Dv (LQ.symm (bs x x_1)) (Dv (LQ.symm (bs x x_1)) fun ξ => χ (Lin ξ)) ξ) * Φ ξ ^ 2 ≤ …
    · rw [mul_sum]; refine sum_le_sum fun C _ => ?_
      --> C : Tor m;  x✝ : C ∈ univ
      --> ⊢ ∑ x, -(χ (Lin ξ) * Dv (LQ.symm (bs C x)) (Dv (LQ.symm (bs C x)) fun ξ => χ (Lin ξ)) ξ) * Φ ξ ^ 2 ≤ 5.1 * ∑ i, ∑ i_1, AE C i i_1 * (Wd ξ * bd i_1 ξ * qq (univ.erase i_1) ξ)
      rw [mul_sum]; refine sum_le_sum fun p _ => ?_
      --> p : Fin 32;  x✝ : p ∈ univ
      --> ⊢ -(χ (Lin ξ) * Dv (LQ.symm (bs C p)) (Dv (LQ.symm (bs C p)) fun ξ => χ (Lin ξ)) ξ) * Φ ξ ^ 2 ≤ 5.1 * ∑ i, AE C p i * (Wd ξ * bd i ξ * qq (univ.erase i) ξ)
      have := (cut_bd (LQ.symm (bs C p)) univ (fun e => lf e ∘L LQ.toContinuousLinearMap) (fun e => wall e.2.2) (bd · ξ) (AE C p) ξ (bd_sp · ξ) fun e => by simpa using AE_bd C p e).2
      --> this : -((fun x => ∏ e, θ ((lf e ∘SL ↑LQ) x - wall ↑e.2.2)) ξ * Dv (LQ.symm (bs C p)) (Dv (LQ.symm (bs C p)) fun x => ∏ e, θ ((lf e ∘SL ↑LQ) x - wall ↑e.2.2)) ξ) ≤ (1.1 + ∑ e, AE C p e) * ∑ e, AE C p e * (bd e ξ * ∏ e ∈ univ.erase e, θ ((lf e ∘SL ↑LQ) ξ - wall ↑e.2.2) ^ 2)
      refine (mul_le_mul_of_nonneg_right (this.trans (mul_le_mul_of_nonneg_right (c := 5.1) (by linarith [AE_sum C p])
        (sum_nonneg fun e _ => mul_nonneg (A0 ..) (mul_nonneg (bd_sp e ξ).1 (by positivity))))) (sq_nonneg _)).trans_eq ?_
      --> ⊢ (5.1 * ∑ e, AE C p e * (bd e ξ * ∏ e ∈ univ.erase e, θ ((lf e ∘SL ↑LQ) ξ - wall ↑e.2.2) ^ 2)) * Φ ξ ^ 2 = …
      rw [mul_assoc, sum_mul, Φ_sq]; refine congrArg _ (sum_congr rfl fun e _ => ?_)
      --> e : Ev m;  x✝ : e ∈ univ  ⊢ … * Wd ξ = AE C p e * (Wd ξ * bd e ξ * qq (univ.erase e) ξ)
      change _ * (_ * qq (univ.erase e) ξ) * _ = _; /-> ⊢ AE C p e * (bd e ξ * qq (univ.erase e) ξ) * Wd ξ = AE C p e * (Wd ξ * bd e ξ * qq (univ.erase e) ξ) -/ ring
  --> ⊢ ((1 - epsA) ^ 2)⁻¹ * ∑ i, ∑ i, kinp ↑i / (1 - dbox (2 * nJ) (2 * nJ)) * Zt m + 5.1 * ∑ i, ∑ i_1, ∑ i_2, AE i i_1 i_2 * (xe i_2 * (Zt m / (1 - dl2))) = ↑m ^ 2 * kin * Zt m
  · simp only [sum_comm (s := (univ : Finset (Fin 32))) (t := (univ : Finset (Ev m))), sum_comm (s := (univ : Finset (Tor m))) (t := (univ : Finset (Ev m))), ← sum_mul, AE_sum']
    --> ⊢ ((1 - epsA) ^ 2)⁻¹ * ((∑ i, ∑ i, …) * Zt m) + 5.1 * ∑ x, ↑(if ↑x.2.2 = 4 then 2 else 1) * (xe x * (Zt m / (1 - dl2))) = ↑m ^ 2 * kin * Zt m
    rw [Fintype.sum_prod_type (α₁ := Tor m)]
    --> ⊢ … + 5.1 * ∑ x, ∑ y, ↑(if ↑(x, y).2.2 = 4 then 2 else 1) * (xe (x, y) * (Zt m / (1 - dl2))) = ↑m ^ 2 * kin * Zt m
    dsimp +instances only [xe]
    --> ⊢ … + 5.1 * ∑ x, ∑ y, ↑(if ↑y.2 = 4 then 2 else 1) * (xw ↑y.1 ↑y.2 * (Zt m / (1 - dl2))) = ↑m ^ 2 * kin * Zt m
    simp only [xe, sum_const, card_univ, Fintype.card_prod, ZMod.card, nsmul_eq_mul, Nat.cast_mul, kin, sum_range, ← mul_assoc, ← sum_mul, ← sum_div, Fintype.sum_prod_type (α₁ := Fin 16)]; /-> ⊢ ((1 - epsA) ^ 2)⁻¹ * ↑m * ↑m * ((∑ i, kinp ↑i) / (1 - dbox (2 * nJ) (2 * nJ))) * Zt m + (5.1 * ↑m * ↑m * ∑ i, ∑ i_1, ↑(if ↑i_1 = 4 then 2 else 1) * xw ↑i ↑i_1) * (Zt m / (1 - dl2)) = ↑m ^ 2 * ((∑ i, kinp ↑i) / (1 - dbox (2 * nJ) (2 * nJ)) / (1 - epsA) ^ 2 + (5.1 * ∑ i, ∑ i_1, ↑(if ↑i_1 = 4 then 2 else 1) * xw ↑i ↑i_1) / (1 - dl2)) * Zt m -/ ring
end W
end
noncomputable section
namespace W
open MeasureTheory Finset Filter Topology ComplexConjugate
open scoped Real
set_option maxRecDepth 10000
set_option maxHeartbeats 400000
open Numerics
variable [HNU]
abbrev Z2 := ℤ × ℤ
def nm (d : Z2) : ℕ := max d.1.natAbs d.2.natAbs
def BX (L : ℕ) : Finset Z2 := Icc (-L : ℤ) L ×ˢ Icc (-L : ℤ) L
def SQ (n : ℕ) : Finset Z2 := Ico (0 : ℤ) n ×ˢ Ico (0 : ℤ) n
lemma mem_BX {L d} : d ∈ BX L ↔ nm d ≤ L := by simp only [BX, nm, mem_product, mem_Icc]; /-> ⊢ (-↑L ≤ d.1 ∧ d.1 ≤ ↑L) ∧ -↑L ≤ d.2 ∧ d.2 ≤ ↑L ↔ max d.1.natAbs d.2.natAbs ≤ L -/ omega
lemma mem_SQ {n} {d : Z2} : d ∈ SQ n ↔ (0 ≤ d.1 ∧ d.1 < n) ∧ 0 ≤ d.2 ∧ d.2 < n := by simp only [SQ, mem_product, mem_Ico]
lemma card_BX (L) : #(BX L) = (2 * L + 1) ^ 2 := by rw [BX, card_product, Int.card_Icc, ← sq]; congr 1; /-> ⊢ (↑L + 1 - -↑L).toNat = 2 * L + 1 -/ omega
lemma card_SQ (n) : #(SQ n) = n ^ 2 := by simp [SQ, sq]
lemma BX_mono : Monotone BX := fun _ _ h _ k => mem_BX.2 ((mem_BX.1 k).trans h)
lemma BX_top : Tendsto BX atTop atTop := BX_mono.tendsto_atTop_finset fun _ => ⟨_, mem_BX.2 le_rfl⟩
lemma sum_BX (L) (f : Z2 → ℝ) : ∑ d ∈ BX L, f d = ∑ x ∈ range (2 * L + 1), ∑ y ∈ range (2 * L + 1), f (x - L, y - L) := by
  rw [BX, sum_product, Int.Icc_eq_finset_map, show (L + 1 - -L : ℤ).toNat = 2 * L + 1 by omega]; /-> ⊢ ∑ x ∈ Finset.map (Nat.castEmbedding.trans (addLeftEmbedding (-↑L))) (range (2 * L + 1)), ∑ y ∈ Finset.map (Nat.castEmbedding.trans (addLeftEmbedding (-↑L))) (range (2 * L + 1)), f (x, y) = … -/ simp [neg_add_eq_sub]
lemma tail3 {L : ℕ} (h0 : 0 < L) {K : ℝ} (k0 : 0 ≤ K) {f : Z2 → ℝ} (h : ∀ d, L < nm d → |f d| ≤ K / nm d ^ 3) :
    Summable f ∧ ∑' d, f d ≤ ∑ d ∈ BX L, f d + 8 * K / L := by
  have k {f : Z2 → ℝ} (h : ∀ d, L < nm d → f d ≤ K / nm d ^ 3) (M) (hM : L ≤ M) : ∑ d ∈ BX M, f d ≤ ∑ d ∈ BX L, f d + 8 * K / L := by
    refine (le_add_of_nonneg_right (show 0 ≤ 8 * K / M by positivity)).trans ?_
    --> ⊢ ∑ d ∈ BX M, f d + 8 * K / ↑M ≤ ∑ d ∈ BX L, f d + 8 * K / ↑L
    induction M, hM using Nat.le_induction with
    --> ⊢ ∑ d ∈ BX L, f d + 8 * K / ↑L ≤ ∑ d ∈ BX L, f d + 8 * K / ↑L
    | base => rfl
    | succ M hM ih =>
      --> ih : ∑ d ∈ BX M, f d + 8 * K / ↑M ≤ ∑ d ∈ BX L, f d + 8 * K / ↑L
      --> ⊢ ∑ d ∈ BX (M + 1), f d + 8 * K / ↑(M + 1) ≤ ∑ d ∈ BX L, f d + 8 * K / ↑L
      have s := BX_mono (M.le_add_right 1)
      --> s : BX M ⊆ BX (M + 1)
      have := h0.trans_le hM
      --> this : 0 < M
      grw [← ih, ← sum_sdiff s, sum_le_card_nsmul (BX (M + 1) \ BX M) f (K / (M + 1 : ℕ) ^ 3) fun d (hd : d ∈ BX (M + 1) \ BX M) => by
        --> d : Z2;  hd : d ∈ BX (M + 1) \ BX M  ⊢ f d ≤ K / ↑(M + 1) ^ 3
        simp only [Finset.mem_sdiff, mem_BX] at hd; rw [show M + 1 = nm d by omega]; /-> hd : nm d ≤ M + 1 ∧ ¬nm d ≤ M  ⊢ f d ≤ K / ↑(nm d) ^ 3 -/ exact h d (by omega)]
      --> ⊢ #(BX (M + 1) \ BX M) • (K / ↑(M + 1) ^ 3) + ∑ x ∈ BX M, f x + 8 * K / ↑(M + 1) ≤ ∑ d ∈ BX M, f d + 8 * K / ↑M
      rw [card_sdiff_of_subset s, nsmul_eq_mul, Nat.cast_sub (card_le_card s), card_BX, card_BX, ← sub_nonneg]
      --> ⊢ 0 ≤ ∑ d ∈ BX M, f d + 8 * K / ↑M - ((↑((2 * (M + 1) + 1) ^ 2) - ↑((2 * M + 1) ^ 2)) * (K / ↑(M + 1) ^ 3) + ∑ x ∈ BX M, f x + 8 * K / ↑(M + 1))
      refine le_of_le_of_eq (b := 8 * K / (M * (M + 1) ^ 2)) (by positivity) ?_
      --> ⊢ 8 * K / (↑M * (↑M + 1) ^ 2) = …
      push_cast; field_simp; /-> ⊢ 8 * K * (↑M + 1) = (↑M + 1) ^ 3 * (↑M * ∑ d ∈ BX M, f d + 8 * K) - ↑M * (K * (((↑M + 1) * 2 + 1) ^ 2 - (↑M * 2 + 1) ^ 2) + (↑M + 1) ^ 3 * ∑ d ∈ BX M, f d + 8 * K * (↑M + 1) ^ 2) -/ ring
  have s : Summable f := .of_abs (summable_of_sum_le (fun _ => abs_nonneg _) fun s => by
    --> s : Finset Z2  ⊢ ∑ x ∈ s, |f x| ≤ ?m.441
    obtain ⟨M, a, b⟩ := ((BX_top.eventually_ge_atTop s).and (eventually_ge_atTop L)).exists
    --> M : ℕ;  a : s ⊆ BX M;  b : L ≤ M
    exact (sum_le_sum_of_subset_of_nonneg a fun _ _ _ => abs_nonneg _).trans (k h M b))
  exact ⟨s, le_of_tendsto (s.hasSum.comp BX_top) ((eventually_ge_atTop L).mono (k fun d e => (le_abs_self _).trans (h d e)))⟩
lemma folner {M : Z2 → ℝ} (hM : Summable M) {ε : ℝ} (hε : 0 < ε) : ∀ᶠ n : ℕ in atTop, ∃ B : Z2 → ℝ, ∑ i ∈ SQ n, B i ≤ n ^ 2 * ε ∧
    ∀ i (F : Z2 → ℝ) e, HasSum F e → (∀ d, |F d| ≤ M d) → |∑ j ∈ SQ n, F (i - j) - e| ≤ B i := by
  have k (d : Z2) : Tendsto (fun n : ℕ => (#{i ∈ SQ n | i - d ∉ SQ n} : ℝ) / n ^ 2) atTop (𝓝 0) := by
    refine squeeze_zero (fun _ => by positivity) (fun n => ?_) (tendsto_const_div_atTop_nhds_zero_nat (4 * nm d : ℝ))
    --> n : ℕ  ⊢ ↑(#({i ∈ SQ n | i - d ∉ SQ n})) / ↑n ^ 2 ≤ 4 * ↑(nm d) / ↑n
    let E := Ico (0 : ℤ) (nm d) ∪ Ico (n - nm d : ℤ) n
    have e : #E ≤ 2 * nm d := (card_union_le ..).trans (by simp; /-> ⊢ nm d + nm d ≤ 2 * nm d -/ omega)
    have : #{i ∈ SQ n | i - d ∉ SQ n} ≤ 4 * nm d * n := by
      grw [card_le_card (t := E ×ˢ Ico (0 : ℤ) n ∪ Ico (0 : ℤ) n ×ˢ E) fun i => by simp only [mem_filter, mem_SQ, E, mem_union, mem_product, mem_Ico, nm, Prod.fst_sub, Prod.snd_sub]; /-> i : ℤ × ℤ  ⊢ ((0 ≤ i.1 ∧ i.1 < ↑n) ∧ 0 ≤ i.2 ∧ i.2 < ↑n) ∧ ¬((0 ≤ i.1 - d.1 ∧ i.1 - d.1 < ↑n) ∧ 0 ≤ i.2 - d.2 ∧ i.2 - d.2 < ↑n) → (0 ≤ i.1 ∧ i.1 < ↑(max d.1.natAbs d.2.natAbs) ∨ ↑n - ↑(max d.1.natAbs d.2.natAbs) ≤ i.1 ∧ i.1 < ↑n) ∧ 0 ≤ i.2 ∧ i.2 < ↑n ∨ (0 ≤ i.1 ∧ i.1 < ↑n) ∧ (0 ≤ i.2 ∧ i.2 < ↑(max d.1.natAbs d.2.natAbs) ∨ ↑n - ↑(max d.1.natAbs d.2.natAbs) ≤ i.2 ∧ i.2 < ↑n) -/ omega,
        card_union_le, card_product, card_product, e]
      --> ⊢ 2 * nm d * #(Ico 0 ↑n) + #(Ico 0 ↑n) * (2 * nm d) ≤ 4 * nm d * n
      simp; /-> ⊢ 2 * nm d * n + n * (2 * nm d) ≤ 4 * nm d * n -/ linarith
    grw [this]; push_cast; rw [mul_div_assoc, sq, div_self_mul_self']; /-> ⊢ 4 * ↑(nm d) * (↑n)⁻¹ ≤ 4 * ↑(nm d) / ↑n -/ rfl
  have := tendsto_tsum_of_dominated_convergence hM.abs (fun d => (k d).mul_const |M d|) (.of_forall fun n d => by
    --> n : ℕ;  d : Z2  ⊢ ‖↑(#({i ∈ SQ n | i - d ∉ SQ n})) / ↑n ^ 2 * |M d|‖ ≤ |M d|
    rw [Real.norm_of_nonneg (by positivity)]
    --> ⊢ ↑(#({i ∈ SQ n | i - d ∉ SQ n})) / ↑n ^ 2 * |M d| ≤ |M d|
    exact mul_le_of_le_one_left (abs_nonneg _) (div_le_one_of_le₀ (by exact_mod_cast (card_filter_le ..).trans_eq (card_SQ n)) (sq_nonneg _)))
  --> this : Tendsto (fun x => ∑' (k : Z2), ↑(#({i ∈ SQ x | i - k ∉ SQ x})) / ↑x ^ 2 * |M k|) atTop (𝓝 (∑' (k : Z2), 0 * |M k|))
  filter_upwards [this.eventually_le_const (u := ε) (by simpa), eventually_gt_atTop 0] with n hn n0
  --> n : ℕ;  hn : ∑' (k : Z2), ↑(#({i ∈ SQ n | i - k ∉ SQ n})) / ↑n ^ 2 * |M k| ≤ ε;  n0 : 0 < n
  have s (i) : Summable fun d => if i - d ∉ SQ n then |M d| else 0 := hM.abs.of_nonneg_of_le (fun _ => by positivity) fun _ => by split_ifs <;> simp
  refine ⟨fun i => ∑' d, if i - d ∉ SQ n then |M d| else 0, ?_, fun i F e h b => ?_⟩
  --> ⊢ ∑ i ∈ SQ n, (fun i => ∑' (d : Z2), if i - d ∉ SQ n then |M d| else 0) i ≤ ↑n ^ 2 * ε
  · simp only [div_mul_eq_mul_div, tsum_div_const] at hn
    --> hn : (∑' (x : Z2), ↑(#({i ∈ SQ n | i - x ∉ SQ n})) * |M x|) / ↑n ^ 2 ≤ ε
    rw [← Summable.tsum_finsetSum fun i _ => s i, ← div_le_iff₀' (by positivity)]
    --> ⊢ (∑' (b : Z2), ∑ i ∈ SQ n, if i - b ∉ SQ n then |M b| else 0) / ↑n ^ 2 ≤ ε
    simpa only [← sum_filter, sum_const, nsmul_eq_mul] using hn
  --> i : Z2;  F : Z2 → ℝ;  e : ℝ;  h : HasSum F e;  b : ∀ (d : Z2), |F d| ≤ M d
  --> ⊢ |∑ j ∈ SQ n, F (i - j) - e| ≤ (fun i => ∑' (d : Z2), if i - d ∉ SQ n then |M d| else 0) i
  refine ((hasSum_sum fun j _ => hasSum_ite_eq (i - j) (F (i - j))).sub h).norm_le_of_bounded (s i).hasSum fun d => ?_
  --> d : Z2
  --> ⊢ ‖(∑ i_1 ∈ SQ n, if d = i - i_1 then F (i - i_1) else 0) - F d‖ ≤ if i - d ∉ SQ n then |M d| else 0
  have this (j) : d = i - j ↔ j = i - d := by constructor <;> rintro rfl <;> simp
  by_cases e : i - d ∈ SQ n <;> simp [this, e, (b d).trans (le_abs_self _)]
def lp (d : Z2) : ℂ := pt d.1 d.2
lemma lp_sub (a b) : lp (a - b) = lp a - lp b := by simp [lp, pt_eq]; /-> ⊢ 76.18 * (↑a.1 - ↑b.1) + 38.09 * (↑a.2 - ↑b.2) + ↑hh * (↑a.2 - ↑b.2) * Complex.I = 76.18 * ↑a.1 + 38.09 * ↑a.2 + ↑hh * ↑a.2 * Complex.I - (76.18 * ↑b.1 + 38.09 * ↑b.2 + ↑hh * ↑b.2 * Complex.I) -/ ring
lemma lp0 : lp 0 = 0 := by simpa using lp_sub 0 0
lemma lp_neg (a) : lp (-a) = -lp a := by simpa [lp0] using lp_sub 0 a
lemma lp_ge (d) : 65 * nm d ≤ ‖lp d‖ := by
  have := max_le (c1_le (lp d)) (c2_le (lp d))
  --> this : max |c1 (lp d)| |c2 (lp d)| ≤ ‖lp d‖ / hh
  rw [le_div_iff₀' hh_pos] at this
  --> this : hh * max |c1 (lp d)| |c2 (lp d)| ≤ ‖lp d‖
  refine le_trans (mul_le_mul (by linarith [hh_gt]) (le_of_eq ?_) (by simp) hh_pos.le) this
  --> ⊢ ↑(nm d) = max |c1 (lp d)| |c2 (lp d)|
  simp [lp, nm]
lemma lp_ne {d} (h : d ≠ 0) : lp d ≠ 0 := fun e => h (by
  --> ⊢ d = 0
  have := lp_ge d; rw [e, norm_zero] at this; norm_cast at this; unfold nm at this; /-> this : 65 * max d.1.natAbs d.2.natAbs ≤ 0 -/ ext <;> simp <;> omega)
def fl2 (t : Fin 2 → ℝ) : Z2 := (⌊t 0⌋, ⌊t 1⌋)
lemma fl2_meas (s) : MeasurableSet (fl2 ⁻¹' s) := ((measurable_pi_apply 0).floor.prodMk (measurable_pi_apply 1).floor) .of_discrete
lemma box_eq (n : ℕ) : volume.restrict (Set.Icc (0 : Fin 2 → ℝ) fun _ => n) = volume.restrict (fl2 ⁻¹' SQ n) := by
  rw [← Measure.restrict_congr_set (μ := volume) Measure.univ_pi_Ico_ae_eq_Icc]; congr 1; ext t
  --> t : Fin 2 → ℝ  ⊢ (t ∈ Set.univ.pi fun i => Set.Ico (0 i) ↑n) ↔ t ∈ fl2 ⁻¹' ↑(SQ n)
  simp [mem_SQ, fl2, Int.floor_nonneg, Int.floor_lt]
lemma cell_eq (f : ℂ → ℝ) (j) : ∫ y, f (y + lp j) ∂bg 1 = ∫ t in fl2 ⁻¹' {j}, f (P2 t) := by
  rw [int_bg', ← Nat.cast_one, box_eq, ← integral_indicator (fl2_meas _), ← integral_indicator (fl2_meas _)]
  --> ⊢ ∫ (x : Fin 2 → ℝ), (fl2 ⁻¹' ↑(SQ 1)).indicator (fun t => f (P2 t + lp j)) x ∂volume = ∫ (x : Fin 2 → ℝ), (fl2 ⁻¹' {j}).indicator (fun t => f (P2 t)) x ∂volume
  symm; rw [← integral_add_right_eq_self _ ![(j.1 : ℝ), j.2]]; congr 1; ext t
  --> t : Fin (Nat.succ 0).succ → ℝ
  --> ⊢ (fl2 ⁻¹' {j}).indicator (fun t => f (P2 t)) (t + ![↑j.1, ↑j.2]) = (fl2 ⁻¹' ↑(SQ 1)).indicator (fun t => f (P2 t + lp j)) t
  classical
  simp only [Set.indicator_apply]; refine if_congr ?_ (congrArg f (by simp [P2, lp, pt_eq, -Matrix.add_cons]; ring)) rfl
  --> ⊢ t + ![↑j.1, ↑j.2] ∈ fl2 ⁻¹' {j} ↔ t ∈ fl2 ⁻¹' ↑(SQ 1)
  simp [fl2, mem_SQ, Prod.ext_iff, Int.floor_nonneg, Int.floor_lt, -Matrix.add_cons]
lemma tile {f : ℂ → ℝ} {n : ℕ} (h : Integrable f (bg n)) : ∫ y, f y ∂bg n = ∑ j ∈ SQ n, ∫ y, f (y + lp j) ∂bg 1 := by
  rw [bg, P2_emb.integrable_map_iff, box_eq] at h
  --> h : Integrable (f ∘ P2) (volume.restrict (fl2 ⁻¹' ↑(SQ n)))
  simp only [cell_eq]; rw [int_bg', box_eq, ← Finset.set_biUnion_preimage_singleton]
  --> ⊢ ∫ (t : Fin 2 → ℝ) in ⋃ y ∈ SQ n, fl2 ⁻¹' {y}, f (P2 t) = ∑ x ∈ SQ n, ∫ (t : Fin 2 → ℝ) in fl2 ⁻¹' {x}, f (P2 t)
  exact integral_biUnion_finset _ (fun _ _ => fl2_meas _) (Set.pairwiseDisjoint_fiber _ _) fun i hi => IntegrableOn.mono_set h (Set.preimage_mono (by simpa))
lemma tile' {f : ℂ → ℝ} (h : Integrable f) (z) : HasSum (fun j => pot f 1 (lp j + z)) (ρ * ∫ y, f y) := by
  have i : Integrable (fun y => f (z - y)) (.map P2 volume) := by rw [map_P2]; /-> ⊢ Integrable (fun y => f (z - y)) (ENNReal.ofReal ρ • volume) -/ exact (h.comp_sub_left z).smul_measure (by simp)
  have := hasSum_integral_iUnion (fun j => fl2_meas {j}) (pairwise_disjoint_fiber _) (P2_emb.integrable_map_iff.1 i).integrableOn
  --> this : HasSum (fun n => ∫ (x : Fin 2 → ℝ) in fl2 ⁻¹' {n}, ((fun y => f (z - y)) ∘ P2) x ∂volume) (∫ (x : Fin 2 → ℝ) in ⋃ n, fl2 ⁻¹' {n}, ((fun y => f (z - y)) ∘ P2) x ∂volume)
  simp only [Function.comp, ← cell_eq fun y => f (z - y)] at this
  --> this : HasSum (fun n => ∫ (y : ℂ), f (z - (y + lp n)) ∂bg 1) (∫ (x : Fin 2 → ℝ) in ⋃ n, fl2 ⁻¹' {n}, f (z - P2 x) ∂volume)
  rw [show ⋃ j, fl2 ⁻¹' {j} = .univ by ext; simp, setIntegral_univ, ← P2_emb.integral_map fun y => f (z - y), map_P2, integral_smul_measure, integral_sub_left_eq_self, ENNReal.toReal_ofReal ρ_pos.le] at this
  --> this : HasSum (fun n => ∫ (y : ℂ), f (z - (y + lp n)) ∂bg 1) (ρ • ∫ (x : ℂ), f x ∂volume)
  refine ((Equiv.neg Z2).hasSum_iff.2 this).congr_fun fun j => ?_
  --> j : Z2  ⊢ pot f 1 (lp j + z) = ((fun n => ∫ (y : ℂ), f (z - (y + lp n)) ∂bg 1) ∘ ⇑(Equiv.neg Z2)) j
  simp [pot, lp_neg]; /-> ⊢ ∫ (y : ℂ), f (lp j + z - y) ∂bg 1 = ∫ (y : ℂ), f (z - (y + -lp j)) ∂bg 1 -/ ring_nf
instance : IsProbabilityMeasure (bg 1) := ⟨by rw [bg, P2_emb.map_apply]; /-> ⊢ (volume.restrict (Set.Icc 0 fun x => 1)) (P2 ⁻¹' Set.univ) = 1 -/ simp [Real.volume_Icc_pi]⟩
lemma bg1_bd : ∀ᵐ y ∂bg 1, ‖y‖ ≤ 150 := by
  rw [bg, P2_emb.ae_map_iff]; refine ae_restrict_of_forall_mem measurableSet_Icc fun t h => abs_le_of_sq_le_sq' ?_ (by simp) |>.2
  --> t : Fin 2 → ℝ;  h : t ∈ Set.Icc 0 fun x => 1  ⊢ ‖P2 t‖ ^ 2 ≤ 150 ^ 2
  have : 0 ≤ t 0 := h.1 0
  have : 0 ≤ t 1 := h.1 1
  rw [P2, norm_pt]; grw [show t 0 ≤ 1 from h.2 0, show t 1 ≤ 1 from h.2 1]; /-> ⊢ 76.18 ^ 2 * (1 ^ 2 + 1 * 1 + 1 ^ 2) ≤ 150 ^ 2 -/ norm_num
def c0 : ℂ := ∫ y, y ∂bg 1
lemma c0_bd : ‖c0‖ ≤ 150 := (norm_integral_le_of_norm_le_const bg1_bd).trans (by simp)
lemma ex_dot (a b) : Ex (bg 1) (dot a b) (dot a b c0) :=
  have i : Integrable (fun y => y) (bg 1) := .of_bound aestronglyMeasurable_id _ bg1_bd
  (Ex.mul ⟨i.re, integral_re i⟩ a).add (Ex.mul ⟨i.im, integral_im i⟩ b)
lemma dot_sub (x y a b) : dot x y (a - b) = dot x y a - dot x y b := by simp [dot]; ring
lemma vc_bg (n z) : Integrable (fun y => vc (z - y)) (bg n) := by
  refine (((intg_bg n (vs_intg.comp_sub_left z)).add ((vl_fub n ![]).1 z)).div_const (√π / 2)).congr ?_
  --> ⊢ (fun x => ((fun t => vs (z - t)) + fun y => ∫ (t : ℝ) in Set.Ioc 0 (1 / 512), (1 - om t) * gs (t ^ 2) (z - y) ∂volume) x / (√π / 2)) =ᵐ[bg n] fun y => vc (z - y)
  filter_upwards [(bg_ac n).ae_le (volume.ae_ne z)] with y hy
  --> y : ℂ;  hy : y ≠ z  ⊢ … y / (√π / 2) = vc (z - y)
  rw [div_eq_iff (by positivity), mul_comm]; /-> ⊢ … = √π / 2 * vc (z - y) -/ exact (vc_split (sub_ne_zero.2 (Ne.symm hy))).symm
lemma pot_bg (n m) {f : ℂ → ℂ} (h : Measurable f) : Integrable (fun y => pot vc n (f y)) (bg m) :=
  .of_bound (Measurable.aestronglyMeasurable (by fun_prop)) _ (ae_of_all _ fun _ => (pot_vc_bd n).choose_spec _)
abbrev μt : Measure ℝ := volume.restrict (Set.Ioi 0)
def gz (t : ℝ) (R : ℂ) : ℝ := if R = 0 then 0 else gs (t ^ 2) R
lemma gz_nn (t R) : 0 ≤ gz t R := by unfold gz gs; /-> ⊢ 0 ≤ if R = 0 then 0 else rexp (-t ^ 2 * ‖R‖ ^ 2) -/ positivity
lemma ex_gz (R) : Ex μt (gz · R) (√π / 2 * vc R) := by
  by_cases h : R = 0
  --> h : R = 0
  · simp [gz, h, Ex, vc]
  --> h : ¬R = 0
  · simp only [gz, h]; /-> ⊢ Ex μt (fun x => if False then 0 else gs (x ^ 2) R) (√π / 2 * vc R) -/ exact ⟨gs_tg h, gs_t R⟩
lemma ex_gz2 (R) : Ex μt (fun t => t ^ 2 * gz t R) (√π / 4 / ‖R‖ ^ 3) := by
  by_cases h : R = 0
  --> h : R = 0
  · simp [gz, h, Ex]
  --> h : ¬R = 0
  suffices e : _ from ⟨.of_integral_ne_zero (ne_of_eq_of_ne e (by positivity : √π / 4 / ‖R‖ ^ 3 ≠ 0)), e⟩
  --> ⊢ ∫ (a : ℝ), a ^ 2 * gz a R ∂μt = √π / 4 / ‖R‖ ^ 3
  have r := norm_pos_iff.2 h
  --> r : 0 < ‖R‖
  refine Eq.trans ?_ ((integral_rpow_mul_exp_neg_mul_rpow (q := 2) two_pos (by norm_num) (pow_pos r 2)).trans ?_)
  --> ⊢ ∫ (a : ℝ), a ^ 2 * gz a R ∂μt = ∫ (x : ℝ) in Set.Ioi 0, x ^ 2 * rexp (-‖R‖ ^ 2 * x ^ 2)
  · simp [gz, h, gs, mul_comm]
  --> ⊢ (‖R‖ ^ 2) ^ (-(2 + 1) / 2) * (1 / 2) * Real.Gamma ((2 + 1) / 2) = √π / 4 / ‖R‖ ^ 3
  rw [← Real.rpow_natCast, ← Real.rpow_mul r.le, show (2 + 1) / 2 = 1 / 2 + (1 : ℝ) by norm_num, Real.Gamma_add_one (by simp), Real.Gamma_one_half_eq]
  --> ⊢ ‖R‖ ^ (↑2 * (-(2 + 1) / 2)) * (1 / 2) * (1 / 2 * √π) = √π / 4 / ‖R‖ ^ 3
  norm_num; field_simp; /-> ⊢ 4 = 2 ^ 2 -/ norm_num
def rt (R w : ℂ) (t : ℝ) : ℝ := gz t (R + w) - gz t R + 2 * dot R.re R.im w * (t ^ 2 * gz t R)
lemma ex_rt (R w) : Ex μt (rt R w) (√π / 2 * rem R w) := (((ex_gz _).sub (ex_gz _)).add ((ex_gz2 _).mul _)).congr (fun _ => rfl) (by unfold rem; /-> ⊢ √π / 2 * vc (R + w) - √π / 2 * vc R + 2 * dot R.re R.im w * (√π / 4 / ‖R‖ ^ 3) = √π / 2 * (vc (R + w) - vc R + dot R.re R.im w / ‖R‖ ^ 3) -/ ring)
lemma dot_le (R w : ℂ) : |dot R.re R.im w| ≤ ‖R‖ * ‖w‖ := by simpa [dot] using Complex.abs_re_le_norm (conj R * w)
lemma rt_far {R w : ℂ} (hR : 2700 ≤ ‖R‖) (hw : ‖w‖ ≤ 450) (t) : |rt R w t| ≤ 9e6 * (t ^ 2 * gz t (R / 2)) := by
  have R0 : R ≠ 0 := norm_pos_iff.1 (by linarith)
  have R1 : R + w ≠ 0 := norm_pos_iff.1 (by linarith [norm_le_add_norm_add R w])
  set y := -(t ^ 2 * (2 * dot R.re R.im w + ‖w‖ ^ 2)) with hy
  have y1 : |y| ≤ t ^ 2 * (1350 * ‖R‖) := by
    rw [hy, abs_neg, abs_mul, abs_sq]; gcongr; grw [abs_add_le, abs_sq, abs_mul, dot_le, hw, abs_two]; /-> ⊢ 2 * (‖R‖ * 450) + 450 ^ 2 ≤ 1350 * ‖R‖ -/ linarith
  have y2 : |y| ≤ t ^ 2 * (‖R‖ ^ 2 / 2) := by grw [y1]; gcongr; /-> ⊢ 1350 * ‖R‖ ≤ ‖R‖ ^ 2 / 2 -/ nlinarith only [hR]
  have e : |Real.exp y - (1 + y)| ≤ |y| ^ 2 * Real.exp |y| := by
    have := Complex.norm_exp_sub_sum_le_norm_mul_exp y 2
    --> this : ‖Complex.exp ↑y - ∑ m ∈ range 2, ↑y ^ m / ↑m.factorial‖ ≤ ‖↑y‖ ^ 2 * rexp ‖↑y‖
    simp [sum_range_succ] at this ⊢; /-> this : ‖Complex.exp ↑y - (1 + ↑y)‖ ≤ y ^ 2 * rexp |y|  ⊢ |rexp y - (1 + y)| ≤ y ^ 2 * rexp |y| -/ exact_mod_cast this
  nth_grw 2 [y2] at e; grw [y1] at e
  --> e : |rexp y - (1 + y)| ≤ (t ^ 2 * (1350 * ‖R‖)) ^ 2 * rexp (t ^ 2 * (‖R‖ ^ 2 / 2))
  rw [show rt R w t = gs (t ^ 2) R * (Real.exp y - (1 + y) - (t * ‖w‖) ^ 2) by
    simp only [rt, gz, R0, R1, if_false]
    --> ⊢ gs (t ^ 2) (R + w) - gs (t ^ 2) R + 2 * dot R.re R.im w * (t ^ 2 * gs (t ^ 2) R) = …
    rw [show gs (t ^ 2) (R + w) = gs (t ^ 2) R * Real.exp y by rw [gs, gs, ← Real.exp_add, nadd, hy]; ring_nf, hy]; /-> ⊢ gs (t ^ 2) R * rexp (-(t ^ 2 * (2 * dot R.re R.im w + ‖w‖ ^ 2))) - gs (t ^ 2) R + … = gs (t ^ 2) R * (rexp (-(t ^ 2 * (2 * dot R.re R.im w + ‖w‖ ^ 2))) - (1 + -(t ^ 2 * (2 * dot R.re R.im w + ‖w‖ ^ 2))) - (t * ‖w‖) ^ 2) -/ ring]
  --> ⊢ |gs (t ^ 2) R * (rexp y - (1 + y) - (t * ‖w‖) ^ 2)| ≤ 9e6 * (t ^ 2 * gz t (R / 2))
  grw [abs_mul, gs_abs, gs, abs_sub, e, abs_sq, mul_pow t, hw]
  --> ⊢ rexp (-t ^ 2 * ‖R‖ ^ 2) * ((t ^ 2 * (1350 * ‖R‖)) ^ 2 * rexp (t ^ 2 * (‖R‖ ^ 2 / 2)) + t ^ 2 * 450 ^ 2) ≤ 9e6 * (t ^ 2 * gz t (R / 2))
  have a := Real.add_one_le_exp (t ^ 2 * ‖R‖ ^ 2 / 4)
  --> a : t ^ 2 * ‖R‖ ^ 2 / 4 + 1 ≤ rexp (t ^ 2 * ‖R‖ ^ 2 / 4)
  have b : 1 ≤ Real.exp (t ^ 2 * ‖R‖ ^ 2 / 4) := Real.one_le_exp (by positivity)
  rw [show gz t (R / 2) = (Real.exp (t ^ 2 * ‖R‖ ^ 2 / 4))⁻¹ by simp [gz, R0, gs, ← Real.exp_neg]; /-> ⊢ t ^ 2 * (‖R‖ / 2) ^ 2 = t ^ 2 * ‖R‖ ^ 2 / 4 -/ ring,
    show -t ^ 2 * ‖R‖ ^ 2 = -((4 : ℕ) * (t ^ 2 * ‖R‖ ^ 2 / 4)) by push_cast; ring, show t ^ 2 * (‖R‖ ^ 2 / 2) = (2 : ℕ) * (t ^ 2 * ‖R‖ ^ 2 / 4) by push_cast; /-> ⊢ t ^ 2 * (‖R‖ ^ 2 / 2) = 2 * (t ^ 2 * ‖R‖ ^ 2 / 4) -/ ring,
    Real.exp_neg, Real.exp_nat_mul, Real.exp_nat_mul]
  --> ⊢ (rexp (t ^ 2 * ‖R‖ ^ 2 / 4) ^ 4)⁻¹ * ((t ^ 2 * (1350 * ‖R‖)) ^ 2 * rexp (t ^ 2 * ‖R‖ ^ 2 / 4) ^ 2 + t ^ 2 * 450 ^ 2) ≤ 9e6 * (t ^ 2 * (rexp (t ^ 2 * ‖R‖ ^ 2 / 4))⁻¹)
  generalize Real.exp (t ^ 2 * ‖R‖ ^ 2 / 4) = E at *
  --> E : ℝ;  a : t ^ 2 * ‖R‖ ^ 2 / 4 + 1 ≤ E;  b : 1 ≤ E
  --> ⊢ (E ^ 4)⁻¹ * ((t ^ 2 * (1350 * ‖R‖)) ^ 2 * E ^ 2 + t ^ 2 * 450 ^ 2) ≤ 9e6 * (t ^ 2 * E⁻¹)
  rw [inv_mul_le_iff₀ (by positivity), show E ^ 4 * (9e6 * (t ^ 2 * E⁻¹)) = 9e6 * (t ^ 2 * E ^ 3) by field_simp]
  --> ⊢ (t ^ 2 * (1350 * ‖R‖)) ^ 2 * E ^ 2 + t ^ 2 * 450 ^ 2 ≤ 9e6 * (t ^ 2 * E ^ 3)
  linarith [mul_le_mul_of_nonneg_left a (sq_nonneg (t * E)), mul_le_mul_of_nonneg_left (one_le_pow₀ (n := 3) b) (sq_nonneg t), sq_nonneg t, sq_nonneg (t * E)]
def kk (R z : ℂ) : ℝ := pot vc 1 (R + z) - vc R + dot R.re R.im (z - c0) / ‖R‖ ^ 3
lemma rt_dom : ∃ M : Z2 → ℝ, Summable M ∧ ∀ d z, ‖z‖ ≤ 300 → Integrable (fun p : ℂ × ℝ => rt (lp d) (z - p.1) p.2) ((bg 1).prod μt) ∧
    ∫ y, ∫ t, ‖rt (lp d) (z - y) t‖ ∂μt ∂bg 1 ≤ M d := by
  obtain ⟨C, hC⟩ := pot_vc_bd 1
  --> C : ℝ;  hC : ∀ (z : ℂ), ‖pot vc 1 z‖ ≤ C
  refine ⟨fun d => if 100 < nm d then 18e6 * √π / nm d ^ 3 else √π / 2 * C + √π / 2 * vc (lp d) + 2 * (‖lp d‖ * 450) * (√π / 4 / ‖lp d‖ ^ 3),
    (tail3 (L := 100) (K := 18e6 * √π) (by simp) (by positivity) fun d h => by rw [if_pos h, abs_of_nonneg (by positivity)]).1, fun d z hz => ?_⟩
  --> d : Z2;  z : ℂ;  hz : ‖z‖ ≤ 300
  --> ⊢ … ∧ … ≤ (fun d => if 100 < nm d then 18e6 * √π / ↑(nm d) ^ 3 else √π / 2 * C + √π / 2 * vc (lp d) + 2 * (‖lp d‖ * 450) * (√π / 4 / ‖lp d‖ ^ 3)) d
  have m : Measurable fun p : ℂ × ℝ => rt (lp d) (z - p.1) p.2 := by
    have : Measurable fun p : ℝ × ℂ => gz p.1 p.2 := .ite (measurable_snd (.singleton 0)) (by fun_prop) (by fun_prop)
    unfold rt; /-> ⊢ Measurable fun p => gz p.2 (lp d + (z - p.1)) - gz p.2 (lp d) + 2 * dot (lp d).re (lp d).im (z - p.1) * (p.2 ^ 2 * gz p.2 (lp d)) -/ fun_prop
  have k {g c} (E : Ex (bg 1) g c) (h : ∀ y, ‖z - y‖ ≤ 450 → ∫ t, ‖rt (lp d) (z - y) t‖ ∂μt ≤ g y) :
      Integrable (fun p : ℂ × ℝ => rt (lp d) (z - p.1) p.2) ((bg 1).prod μt) ∧ ∫ y, ∫ t, ‖rt (lp d) (z - y) t‖ ∂μt ∂bg 1 ≤ c := by
    have h := bg1_bd.mono fun y k => h y (by linarith [norm_sub_le z y])
    --> h : ∀ᵐ (x : ℂ) ∂bg 1, ∫ (t : ℝ), ‖rt (lp d) (z - x) t‖ ∂μt ≤ g x
    have i := E.1.mono' m.norm.aestronglyMeasurable.integral_prod_right' (h.mono fun y h => (Real.norm_of_nonneg (by positivity)).trans_le h)
    --> i : Integrable (fun x => ∫ (y : ℝ), ‖rt (lp d) (z - (x, y).1) (x, y).2‖ ∂μt) (bg 1)
    exact ⟨(integrable_prod_iff m.aestronglyMeasurable).2 ⟨ae_of_all _ fun y => (ex_rt (lp d) (z - y)).1, i⟩, (Ex.of i).le_ae E h⟩
  beta_reduce; split_ifs with h
  --> h : 100 < nm d  ⊢ … ∧ … ≤ 18e6 * √π / ↑(nm d) ^ 3
  · have h : (100 : ℝ) < nm d := by exact_mod_cast h
    refine k (.const _) fun y hy => ((Ex.of (ex_rt _ _).1.norm).le ((ex_gz2 _).mul _) (rt_far (by linarith [lp_ge d]) hy)).trans ?_
    --> y : ℂ;  hy : ‖z - y‖ ≤ 450  ⊢ 9e6 * (√π / 4 / ‖lp d / 2‖ ^ 3) ≤ 18e6 * √π / ↑(nm d) ^ 3
    grw [← show (nm d : ℝ) / 2 ≤ ‖lp d / 2‖ by simp; linarith [lp_ge d]]; apply le_of_eq; /-> ⊢ 9e6 * (√π / 4 / (↑(nm d) / 2) ^ 3) = 18e6 * √π / ↑(nm d) ^ 3 -/ ring
  --> h : ¬100 < nm d
  --> ⊢ Integrable (fun p => rt (lp d) (z - p.1) p.2) ((bg 1).prod μt) ∧ ∫ (y : ℂ), ∫ (t : ℝ), ‖rt (lp d) (z - y) t‖ ∂μt ∂bg 1 ≤ √π / 2 * C + √π / 2 * vc (lp d) + 2 * (‖lp d‖ * 450) * (√π / 4 / ‖lp d‖ ^ 3)
  · refine (k ((((Ex.of (vc_bg 1 (lp d + z))).mul _).add (.const _)).add (.const _)) fun y hy => (Ex.of (ex_rt _ _).1.norm).le
      (((ex_gz (lp d + z - y)).add (ex_gz (lp d))).add ((ex_gz2 (lp d)).mul (2 * (‖lp d‖ * 450)))) fun t => ?_).imp_right fun h => h.trans ?_
    --> y : ℂ;  hy : ‖z - y‖ ≤ 450;  t : ℝ
    --> ⊢ ‖rt (lp d) (z - y) t‖ ≤ gz t (lp d + z - y) + gz t (lp d) + 2 * (‖lp d‖ * 450) * (t ^ 2 * gz t (lp d))
    · have := gz_nn t (lp d)
      --> this : 0 ≤ gz t (lp d)
      grw [rt, norm_add_le, norm_sub_le]; simp only [Real.norm_eq_abs, abs_mul, abs_of_nonneg (gz_nn _ _), abs_sq, abs_two, add_sub_assoc]; /-> ⊢ gz t (lp d + (z - y)) + gz t (lp d) + 2 * |dot (lp d).re (lp d).im (z - y)| * (t ^ 2 * gz t (lp d)) ≤ gz t (lp d + (z - y)) + gz t (lp d) + … -/ grw [dot_le, hy]
    --> h : ∫ (y : ℂ), ∫ (t : ℝ), ‖rt (lp d) (z - y) t‖ ∂μt ∂bg 1 ≤ √π / 2 * ∫ (x : ℂ), vc (lp d + z - x) ∂bg 1 + √π / 2 * vc (lp d) + 2 * (‖lp d‖ * 450) * (√π / 4 / ‖lp d‖ ^ 3)
    --> ⊢ √π / 2 * ∫ (x : ℂ), vc (lp d + z - x) ∂bg 1 + √π / 2 * vc (lp d) + … ≤ √π / 2 * C + √π / 2 * vc (lp d) + 2 * (‖lp d‖ * 450) * (√π / 4 / ‖lp d‖ ^ 3)
    · gcongr; /-> ⊢ ∫ (x : ℂ), vc (lp d + z - x) ∂bg 1 ≤ C -/ exact (le_abs_self _).trans (hC _)
def TH (t : ℝ) : ℝ := ∑' d, gz t (lp d)
lemma gz_le {t : ℝ} (h : 0 < t) (R) (n : ℕ) : gz t R ≤ n.factorial / (t ^ 2 * ‖R‖ ^ 2) ^ n := by
  unfold gz; split_ifs with e
  --> e : R = 0  ⊢ 0 ≤ ↑n.factorial / (t ^ 2 * ‖R‖ ^ 2) ^ n
  · positivity
  --> e : ¬R = 0  ⊢ gs (t ^ 2) R ≤ ↑n.factorial / (t ^ 2 * ‖R‖ ^ 2) ^ n
  rw [gs, neg_mul, Real.exp_neg, ← inv_div]; /-> ⊢ (rexp (t ^ 2 * ‖R‖ ^ 2))⁻¹ ≤ ((t ^ 2 * ‖R‖ ^ 2) ^ n / ↑n.factorial)⁻¹ -/ exact inv_anti₀ (by positivity) (Real.pow_div_factorial_le_exp _ (by positivity) _)
lemma gz_sum {t : ℝ} (h : 0 < t) {f : Z2 → ℝ} {C} (hC : 0 ≤ C) (b : ∀ d, 1 ≤ ‖lp d‖ → |f d| ≤ ‖lp d‖ * C) : Summable fun d => f d * gz t (lp d) := by
  refine (tail3 (K := 2 * C / t ^ 4) one_pos (by positivity) fun d k => ?_).1
  --> d : Z2;  k : 1 < nm d  ⊢ |f d * gz t (lp d)| ≤ 2 * C / t ^ 4 / ↑(nm d) ^ 3
  have k : (1 : ℝ) < nm d := by exact_mod_cast k
  have l : nm d ≤ ‖lp d‖ := by linarith [lp_ge d]
  have := k.trans_le l
  --> this : 1 < ‖lp d‖
  trans 2 * C / t ^ 4 / ‖lp d‖ ^ 3
  --> ⊢ |f d * gz t (lp d)| ≤ 2 * C / t ^ 4 / ‖lp d‖ ^ 3
  · grw [abs_mul, b d this.le, abs_of_nonneg (gz_nn ..), gz_le h _ 2]; norm_num; apply le_of_eq; /-> ⊢ ‖lp d‖ * C * (2 / (t ^ 2 * ‖lp d‖ ^ 2) ^ 2) = 2 * C / t ^ 4 / ‖lp d‖ ^ 3 -/ field_simp
  --> ⊢ 2 * C / t ^ 4 / ‖lp d‖ ^ 3 ≤ 2 * C / t ^ 4 / ↑(nm d) ^ 3
  · gcongr
lemma TH_sum {t : ℝ} (h : 0 < t) : Summable fun d => gz t (lp d) := by simpa using gz_sum h (f := 1) zero_le_one (by simp)
lemma ex_tsum {μ : Measure ℝ} {F : Z2 → ℝ → ℝ} {f : ℝ → ℝ} (i : ∀ d, Integrable (F d) μ) (s : Summable fun d => ∫ t, ‖F d t‖ ∂μ) (h : ∀ᵐ t ∂μ, HasSum (F · t) (f t)) :
    Integrable f μ ∧ HasSum (fun d => ∫ t, F d t ∂μ) (∫ t, f t ∂μ) := by
  refine ⟨⟨aestronglyMeasurable_of_tendsto_ae atTop (fun s => (integrable_finset_sum s fun d _ => i d).1) h, ?_⟩,
    integral_congr_ae (h.mono fun _ => HasSum.tsum_eq) ▸ hasSum_integral_of_summable_integral_norm i s⟩
  --> ⊢ HasFiniteIntegral f μ
  refine (lintegral_mono_ae (h.mono fun t h => h.enorm_le_of_bounded ENNReal.summable.hasSum fun _ => le_rfl)).trans_lt ?_
  --> ⊢ ∫⁻ (a : ℝ), ∑' (b : Z2), ‖F b a‖ₑ ∂μ < ⊤
  rw [lintegral_tsum fun d => (i d).1.enorm]
  --> ⊢ ∑' (i : Z2), ∫⁻ (a : ℝ), ‖F i a‖ₑ ∂μ < ⊤
  simp only [← ofReal_integral_norm_eq_lintegral_enorm (i _)]; /-> ⊢ ∑' (i : Z2), ENNReal.ofReal (∫ (x : ℝ), ‖F i x‖ ∂μ) < ⊤ -/ exact s.tsum_ofReal_lt_top
def eM : ℝ := (∫ t, TH t - ρ * (π / t ^ 2) ∂μt) / √π
lemma madelung : Integrable (fun t => TH t - ρ * (π / t ^ 2)) μt ∧ ∃ M : Z2 → ℝ, Summable M ∧ ∀ z, ‖z‖ ≤ 300 → HasSum (fun d => kk (lp d) z) (-2 * eM) ∧ ∀ d, |kk (lp d) z| ≤ M d := by
  obtain ⟨M, s, h⟩ := rt_dom
  --> M : Z2 → ℝ;  s : Summable M
  --> h : ∀ (d : Z2) (z : ℂ), ‖z‖ ≤ 300 → Integrable (fun p => rt (lp d) (z - p.1) p.2) ((bg 1).prod μt) ∧ ∫ (y : ℂ), ∫ (t : ℝ), ‖rt (lp d) (z - y) t‖ ∂μt ∂bg 1 ≤ M d
  have b (d z) (hz : ‖z‖ ≤ 300) : ∫ t, ‖∫ y, rt (lp d) (z - y) t ∂bg 1‖ ∂μt ≤ M d := by
    obtain ⟨i, l⟩ := h d z hz
    --> i : Integrable (fun p => rt (lp d) (z - p.1) p.2) ((bg 1).prod μt)
    --> l : ∫ (y : ℂ), ∫ (t : ℝ), ‖rt (lp d) (z - y) t‖ ∂μt ∂bg 1 ≤ M d
    rw [integral_integral_swap i.norm] at l
    --> l : ∫ (y : ℝ), ∫ (x : ℂ), ‖rt (lp d) (z - x) y‖ ∂bg 1 ∂μt ≤ M d
    exact (integral_mono i.integral_prod_right.norm i.norm.integral_prod_right fun _ => norm_integral_le_integral_norm _).trans l
  have e (d z) (hz : ‖z‖ ≤ 300) : kk (lp d) z = (∫ t, ∫ y, rt (lp d) (z - y) t ∂bg 1 ∂μt) / (√π / 2) := by
    rw [← integral_integral_swap (h d z hz).1, eq_div_iff (by positivity), mul_comm]
    --> ⊢ √π / 2 * kk (lp d) z = ∫ (x : ℂ), ∫ (y : ℝ), rt (lp d) (z - x) y ∂μt ∂bg 1
    simp only [(ex_rt _ _).2, rem, kk, dot_sub, ← add_sub_assoc]
    --> ⊢ √π / 2 * (pot vc 1 (lp d + z) - vc (lp d) + (dot (lp d).re (lp d).im z - dot (lp d).re (lp d).im c0) / ‖lp d‖ ^ 3) = ∫ (x : ℂ), √π / 2 * (vc (lp d + z - x) - vc (lp d) + (dot (lp d).re (lp d).im z - dot (lp d).re (lp d).im x) / ‖lp d‖ ^ 3) ∂bg 1
    exact ((((Ex.of (vc_bg _ _)).sub (.const _)).add (((Ex.const _).sub (ex_dot _ _)).div _)).mul _).2.symm
  have k (z hz) := ex_tsum (f := fun t => -(TH t - ρ * (π / t ^ 2))) (fun d => (h d z hz).1.integral_prod_right) (s.of_nonneg_of_le (fun _ => by positivity) (b · z hz))
    (ae_restrict_of_forall_mem measurableSet_Ioi fun t (ht : 0 < t) => by
      --> z : ℂ;  hz : ‖z‖ ≤ 300;  t : ℝ;  ht : 0 < t
      --> ⊢ HasSum (fun x => ∫ (x_1 : ℂ), rt (lp x) (z - (x_1, t).1) (x_1, t).2 ∂bg 1) (-(TH t - ρ * (π / t ^ 2)))
      obtain ⟨c, a⟩ := gz_sum ht (norm_nonneg (z - c0)) fun d _ => dot_le (lp d) _
      --> c : ℝ;  a : HasSum (fun d => dot (lp d).re (lp d).im (z - c0) * gz t (lp d)) c
      have c0 : c = -c := a.unique (((Equiv.neg Z2).hasSum_iff.2 a).neg.congr_fun fun d => by simp only [Function.comp, Equiv.neg_apply, lp_neg, gz, gs_neg, neg_eq_zero, dot, Complex.neg_re, Complex.neg_im]; /-> d : Z2  ⊢ (((lp d).re * (z - c0).re + (lp d).im * (z - c0).im) * if lp d = 0 then 0 else gs (t ^ 2) (lp d)) = -((-(lp d).re * (z - c0).re + -(lp d).im * (z - c0).im) * if lp d = 0 then 0 else gs (t ^ 2) (lp d)) -/ ring)
      rw [self_eq_neg.1 c0] at a
      --> a : HasSum (fun d => dot (lp d).re (lp d).im (z - W.c0) * gz t (lp d)) 0
      have := ((tile' (gs_intg (pow_pos ht 2)) z).sub (TH_sum ht).hasSum).add (a.mul_left (2 * t ^ 2))
      --> this : HasSum (fun b => pot (gs (t ^ 2)) 1 (lp b + z) - gz t (lp b) + 2 * t ^ 2 * (dot (lp b).re (lp b).im (z - W.c0) * gz t (lp b))) ((ρ * ∫ (y : ℂ), gs (t ^ 2) y) - ∑' (b : Z2), gz t (lp b) + 2 * t ^ 2 * 0)
      rw [gs_int (pow_pos ht 2), mul_zero, add_zero] at this
      --> this : HasSum … (ρ * (π / t ^ 2) - ∑' (b : Z2), gz t (lp b))
      rw [neg_sub]; refine this.congr_fun fun d => ?_
      --> d : Z2
      --> ⊢ ∫ (x : ℂ), rt (lp d) (z - (x, t).1) (x, t).2 ∂bg 1 = pot (gs (t ^ 2)) 1 (lp d + z) - gz t (lp d) + 2 * t ^ 2 * (dot (lp d).re (lp d).im (z - W.c0) * gz t (lp d))
      have q : (fun y => gs (t ^ 2) (lp d + z - y)) =ᵐ[bg 1] fun y => gz t (lp d + z - y) :=
        Eventually.mono ((bg_ac 1).ae_le (volume.ae_ne (lp d + z))) fun y h => (if_neg (sub_ne_zero.2 (Ne.symm h))).symm
      simp only [rt, dot_sub, ← add_sub_assoc, mul_comm _ (t ^ 2 * _)]
      --> ⊢ ∫ (x : ℂ), gz t (lp d + z - x) - gz t (lp d) + t ^ 2 * gz t (lp d) * (2 * (dot (lp d).re (lp d).im z - dot (lp d).re (lp d).im x)) ∂bg 1 = … + 2 * t ^ 2 * ((dot (lp d).re (lp d).im z - dot (lp d).re (lp d).im W.c0) * gz t (lp d))
      refine ((Ex.sub ⟨(intg_bg 1 ((gs_intg (pow_pos ht 2)).comp_sub_left _)).congr q, integral_congr_ae q.symm⟩ (.const _)).add ((((Ex.const _).sub (ex_dot _ _)).mul _).mul _)).2.trans ?_
      --> ⊢ ∫ (a : ℂ), gs (t ^ 2) (lp d + z - a) ∂bg 1 - gz t (lp d) + t ^ 2 * gz t (lp d) * (2 * …) = pot (gs (t ^ 2)) 1 (lp d + z) - gz t (lp d) + 2 * t ^ 2 * ((dot (lp d).re (lp d).im z - dot (lp d).re (lp d).im W.c0) * gz t (lp d))
      unfold pot; /-> ⊢ … = ∫ (y : ℂ), gs (t ^ 2) (lp d + z - y) ∂bg 1 - gz t (lp d) + … -/ ring)
  --> k : ∀ (z : ℂ), ‖z‖ ≤ 300 → Integrable (fun t => -(TH t - ρ * (π / t ^ 2))) μt ∧ HasSum (fun d => ∫ (t : ℝ), ∫ (x : ℂ), rt (lp d) (z - (x, t).1) (x, t).2 ∂bg 1 ∂μt) (∫ (t : ℝ), -(TH t - ρ * (π / t ^ 2)) ∂μt)
  refine ⟨integrable_neg_iff.1 (k 0 (by simp)).1, _, s.div_const |√π / 2|, fun z hz => ?_⟩
  --> z : ℂ;  hz : ‖z‖ ≤ 300
  --> ⊢ HasSum (fun d => kk (lp d) z) (-2 * eM) ∧ ∀ (d : Z2), |kk (lp d) z| ≤ M d / |√π / 2|
  simp only [e _ z hz]; refine ⟨?_, fun d => ?_⟩
  --> ⊢ HasSum (fun d => (∫ (t : ℝ), ∫ (y : ℂ), rt (lp d) (z - y) t ∂bg 1 ∂μt) / (√π / 2)) (-2 * eM)
  · rw [show -2 * eM = (∫ t, -(TH t - ρ * (π / t ^ 2)) ∂μt) / (√π / 2) by rw [integral_neg, eM]; ring]; /-> ⊢ HasSum … ((∫ (t : ℝ), -(TH t - ρ * (π / t ^ 2)) ∂μt) / (√π / 2)) -/ exact (k z hz).2.div_const _
  --> d : Z2  ⊢ |(∫ (t : ℝ), ∫ (y : ℂ), rt (lp d) (z - y) t ∂bg 1 ∂μt) / (√π / 2)| ≤ M d / |√π / 2|
  · grw [abs_div, abs_integral_le_integral_abs, ← b d z hz]; /-> ⊢ (∫ (a : ℝ), |∫ (y : ℂ), rt (lp d) (z - y) a ∂bg 1| ∂μt) / |√π / 2| ≤ (∫ (t : ℝ), ‖…‖ ∂μt) / |√π / 2| -/ rfl
lemma theta1 {s : ℝ} (h : 0 < s) (h1 : s ≤ 1) (x : ℝ) : ∑' n : ℤ, Real.exp (-s * (n + x) ^ 2) ≤ √(π / s) * (1 + s ^ 2 / 20) := by
  have e := congrArg norm (Complex.tsum_exp_neg_quadratic (a := (π / s : ℝ)) (by rw [Complex.ofReal_re]; positivity) (-Complex.I * x))
  --> e : ‖∑' (n : ℤ), Complex.exp (-↑π * ↑(π / s) * ↑n ^ 2 + 2 * ↑π * (-Complex.I * ↑x) * ↑n)‖ = ‖1 / ↑(π / s) ^ (1 / 2) * ∑' (n : ℤ), Complex.exp (-↑π / ↑(π / s) * (↑n + Complex.I * (-Complex.I * ↑x)) ^ 2)‖
  have e1 (n : ℤ) : Complex.exp (-π / (π / s : ℝ) * (n + Complex.I * (-Complex.I * x)) ^ 2) = Real.exp (-s * (n + x) ^ 2) := by
    simp [← mul_assoc, neg_div]
  simp only [e1, ← Complex.ofReal_tsum] at e
  --> e : … = ‖1 / ↑(π / s) ^ (1 / 2) * ↑(∑' (a : ℤ), rexp (-s * (↑a + x) ^ 2))‖
  rw [norm_mul, norm_div, norm_one, Complex.norm_cpow_eq_rpow_re_of_pos (by positivity), Complex.norm_of_nonneg (by positivity), show (1 / 2 : ℂ).re = 1 / 2 by simp,
    ← Real.sqrt_eq_rpow, one_div_mul_eq_div] at e
  --> e : … = … / √(π / s)
  rw [← div_le_iff₀' (by positivity), ← e]
  --> ⊢ ‖∑' (n : ℤ), Complex.exp (-↑π * ↑(π / s) * ↑n ^ 2 + 2 * ↑π * (-Complex.I * ↑x) * ↑n)‖ ≤ 1 + s ^ 2 / 20
  have s2 : s ^ 2 ≤ 1 := pow_le_one₀ h.le h1
  have q : Real.exp (-(π ^ 2 / s)) ≤ s ^ 2 / 45 := by
    grw [Real.exp_neg, ← Real.pow_div_factorial_le_exp _ (by positivity) 2, ← Real.pi_gt_d2.le]; field_simp; /-> ⊢ ↑(Nat.factorial 2) * 45 ≤ 3.14 ^ 4 -/ norm_num
  have g := hasSum_geometric_of_lt_one (r := s ^ 2 / 45) (by positivity) (by linarith)
  --> g : HasSum (fun n => (s ^ 2 / 45) ^ n) (1 - s ^ 2 / 45)⁻¹
  refine (tsum_of_norm_bounded (HasSum.of_nat_of_neg (f := fun n : ℤ => (s ^ 2 / 45) ^ n.natAbs) (by simpa using g) (by simpa using g)) fun n => ?_).trans ?_
  --> n : ℤ
  --> ⊢ ‖Complex.exp (-↑π * ↑(π / s) * ↑n ^ 2 + 2 * ↑π * (-Complex.I * ↑x) * ↑n)‖ ≤ (s ^ 2 / 45) ^ n.natAbs
  · grw [← q, ← Real.exp_nat_mul, Complex.norm_exp, Real.exp_le_exp]
    --> ⊢ (-↑π * ↑(π / s) * ↑n ^ 2 + 2 * ↑π * (-Complex.I * ↑x) * ↑n).re ≤ ↑n.natAbs * -(π ^ 2 / s)
    have : (n.natAbs : ℝ) ≤ n ^ 2 := by rw [← Int.cast_natCast]; /-> ⊢ ↑↑n.natAbs ≤ ↑n ^ 2 -/ exact_mod_cast Int.natAbs_le_self_sq n
    refine le_trans (le_of_eq ?_) (mul_le_mul_of_nonpos_right this (neg_nonpos.2 (by positivity)))
    --> ⊢ (-↑π * ↑(π / s) * ↑n ^ 2 + 2 * ↑π * (-Complex.I * ↑x) * ↑n).re = ↑n ^ 2 * -(π ^ 2 / s)
    simp [sq]; /-> ⊢ π * (π / s) * (↑n * ↑n) = ↑n * ↑n * (π * π / s) -/ ring
  --> ⊢ (1 - s ^ 2 / 45)⁻¹ + (1 - s ^ 2 / 45)⁻¹ - (s ^ 2 / 45) ^ Int.natAbs 0 ≤ 1 + s ^ 2 / 20
  · have : (1 - s ^ 2 / 45)⁻¹ ≤ 1 + s ^ 2 / 40 := by rw [inv_le_iff_one_le_mul₀ (by linarith)]; /-> ⊢ 1 ≤ (1 + s ^ 2 / 40) * (1 - s ^ 2 / 45) -/ nlinarith only [s2, sq_nonneg s]
    simp; /-> ⊢ (1 - s ^ 2 / 45)⁻¹ + (1 - s ^ 2 / 45)⁻¹ ≤ 1 + s ^ 2 / 20 + 1 -/ linarith
lemma TH_le {t : ℝ} (h : t ∈ Set.Ioc 0 (1 / 4000)) : TH t - ρ * (π / t ^ 2) ≤ -1 + 2e-4 := by
  obtain ⟨h, h1⟩ := h
  --> h : 0 < t;  h1 : t ≤ 1 / 4000
  have H := hh_pos
  --> H : 0 < hh
  have a : HasSum (fun d : Z2 => Real.exp (-(hh * t) ^ 2 * (d.1 + 0) ^ 2) * Real.exp (-(76.18 * t) ^ 2 * (d.2 + d.1 / 2) ^ 2)) (TH t + 1) := by
    refine (Equiv.prodComm ℤ ℤ).hasSum_iff.1 (((TH_sum h).hasSum.add (hasSum_ite_eq 0 1)).congr_fun fun d => Eq.trans (b := gs (t ^ 2) (lp d)) ?_ ?_)
    --> d : Z2  ⊢ (… ∘ ⇑(Equiv.prodComm ℤ ℤ)) d = gs (t ^ 2) (lp d)
    · rw [gs, nsq]; simp [← Real.exp_add, lp, pt]; /-> ⊢ -((hh * t) ^ 2 * ↑d.2 ^ 2) + -((76.18 * t) ^ 2 * (↑d.1 + ↑d.2 / 2) ^ 2) = -(t ^ 2 * ((76.18 * ↑d.1 + 38.09 * ↑d.2) ^ 2 + (hh * ↑d.2) ^ 2)) -/ ring
    --> d : Z2  ⊢ gs (t ^ 2) (lp d) = gz t (lp d) + if d = 0 then 1 else 0
    · by_cases e : d = 0 <;> simp [e, gz, lp0, lp_ne]
  have b := a.tsum_eq
  --> b : ∑' (b : Z2), rexp (-(hh * t) ^ 2 * (↑b.1 + 0) ^ 2) * rexp (-(76.18 * t) ^ 2 * (↑b.2 + ↑b.1 / 2) ^ 2) = TH t + 1
  have s := a.summable.prod
  --> s : Summable fun b => ∑' (c : ℤ), rexp (-(hh * t) ^ 2 * (↑(b, c).1 + 0) ^ 2) * rexp (-(76.18 * t) ^ 2 * (↑(b, c).2 + ↑(b, c).1 / 2) ^ 2)
  rw [a.summable.tsum_prod] at b
  --> b : ∑' (b : ℤ) (c : ℤ), rexp (-(hh * t) ^ 2 * (↑(b, c).1 + 0) ^ 2) * rexp (-(76.18 * t) ^ 2 * (↑(b, c).2 + ↑(b, c).1 / 2) ^ 2) = TH t + 1
  simp only [tsum_mul_left] at b s
  --> b : ∑' (b : ℤ), rexp (-(hh * t) ^ 2 * (↑b + 0) ^ 2) * ∑' (x : ℤ), rexp (-(76.18 * t) ^ 2 * (↑x + ↑b / 2) ^ 2) = TH t + 1
  --> s : Summable fun b => rexp (-(hh * t) ^ 2 * (↑b + 0) ^ 2) * ∑' (x : ℤ), rexp (-(76.18 * t) ^ 2 * (↑x + ↑b / 2) ^ 2)
  have s1 : Summable fun n : ℤ => Real.exp (-(hh * t) ^ 2 * (n + 0) ^ 2) := by
    refine ((TH_sum (t := hh * t / 76.18) (by positivity)).prod_factor 0).congr_cofinite ((eventually_cofinite_ne 0).mono fun n h => ?_)
    --> n : ℤ;  h : n ≠ 0
    --> ⊢ (fun c => gz (hh * t / 76.18) (lp (0, c))) n = (fun n => rexp (-(hh * t) ^ 2 * (↑n + 0) ^ 2)) n
    beta_reduce; rw [gz, if_neg (lp_ne (by simpa)), gs, lp, norm_pt]; congr 1; simp; /-> ⊢ (hh * t / 76.18) ^ 2 * (76.18 ^ 2 * ↑n ^ 2) = (hh * t) ^ 2 * ↑n ^ 2 -/ ring
  have : TH t + 1 ≤ (∑' n : ℤ, Real.exp (-(hh * t) ^ 2 * (n + 0) ^ 2)) * (√(π / (76.18 * t) ^ 2) * (1 + ((76.18 * t) ^ 2) ^ 2 / 20)) := by
    rw [← b, ← tsum_mul_right]
    --> ⊢ ∑' (b : ℤ), rexp (-(hh * t) ^ 2 * (↑b + 0) ^ 2) * ∑' (x : ℤ), rexp (-(76.18 * t) ^ 2 * (↑x + ↑b / 2) ^ 2) ≤ ∑' (x : ℤ), rexp (-(hh * t) ^ 2 * (↑x + 0) ^ 2) * …
    exact s.tsum_le_tsum (fun n => by grw [theta1 (by positivity) (by grw [h1]; norm_num)]) (s1.mul_right _)
  suffices TH t + 1 - ρ * (π / t ^ 2) ≤ 2e-4 by linarith only [this]
  grw [this, theta1 (by positivity) (by grw [h1, hh_gt.2.le]; /-> ⊢ (65.98 * (1 / 4000)) ^ 2 ≤ 1 -/ norm_num)]
  --> ⊢ √(π / (hh * t) ^ 2) * (1 + ((hh * t) ^ 2) ^ 2 / 20) * (√(π / (76.18 * t) ^ 2) * (1 + ((76.18 * t) ^ 2) ^ 2 / 20)) - ρ * (π / t ^ 2) ≤ 2e-4
  rw [Real.sqrt_div Real.pi_pos.le, Real.sqrt_div Real.pi_pos.le, Real.sqrt_sq (by positivity), Real.sqrt_sq (by positivity)]
  --> ⊢ √π / (hh * t) * (1 + ((hh * t) ^ 2) ^ 2 / 20) * (√π / (76.18 * t) * (1 + ((76.18 * t) ^ 2) ^ 2 / 20)) - ρ * (π / t ^ 2) ≤ 2e-4
  calc _ = π / (76.18 * hh) * t ^ 2 * (hh ^ 4 / 20 + 76.18 ^ 4 / 20 + hh ^ 4 * 76.18 ^ 4 * t ^ 4 / 400) := by
        unfold ρ; field_simp; rw [Real.sq_sqrt Real.pi_pos.le]; /-> ⊢ (π * (20 + hh ^ 4 * t ^ 4) * (20 + t ^ 4 * 76.18 ^ 4) - 20 ^ 2 * π) * 400 = t ^ 4 * 20 * π * ((hh ^ 4 + 76.18 ^ 4) * 400 + hh ^ 4 * t ^ 4 * 20 * 76.18 ^ 4) -/ ring
    _ ≤ 4 / (76.18 * 65.97) * (1 / 4000) ^ 2 * (65.98 ^ 4 / 20 + 76.18 ^ 4 / 20 + 65.98 ^ 4 * 76.18 ^ 4 * (1 / 4000) ^ 4 / 400) := by
        gcongr <;> linarith only [hh_gt, Real.pi_le_four]
    _ ≤ _ := by norm_num
lemma ewa_eq {R : ℂ} (h : R ≠ 0) : ∫ t in Set.Ioi (1 / 4000), gz t R = ewa ‖R‖ := by
  have := Ioi_split (a := 1 / 4000) (by simp) ((gs_tg h).mono_set Set.Ioc_subset_Ioi_self) ((gs_tg h).mono_set (by simp))
  --> this : ∫ (t : ℝ) in Set.Ioi 0, gs (t ^ 2) R = (∫ (t : ℝ) in Set.Ioc 0 (1 / 4000), gs (t ^ 2) R) + ∫ (t : ℝ) in Set.Ioi (1 / 4000), gs (t ^ 2) R
  have r := norm_pos_iff.2 h
  --> r : 0 < ‖R‖
  have e : ∫ t in 0..1 / 4000, gs (t ^ 2) R = ‖R‖⁻¹ * ∫ t in 0..‖R‖ / 4000, Real.exp (-t ^ 2) := by
    simpa [gs, ← mul_pow, inv_mul_eq_div] using intervalIntegral.integral_comp_mul_right (a := 0) (b := 1 / 4000) (fun t => Real.exp (-t ^ 2)) r.ne'
  rw [gs_t, ← intervalIntegral.integral_of_le (by simp), e] at this
  --> this : √π / 2 * vc R = (‖R‖⁻¹ * ∫ (t : ℝ) in 0..‖R‖ / 4000, rexp (-t ^ 2)) + …
  simp only [gz, h, if_false, eq_sub_of_add_eq' this.symm, ewa, Numerics.erf, vc]; field_simp
lemma eM_le : eM ≤ madel := by
  have i := madelung.1
  --> i : Integrable (fun t => TH t - ρ * (π / t ^ 2)) μt
  have i1 := IntegrableOn.mono_set i (Set.Ioc_subset_Ioi_self (a := 1 / 4000))
  --> i1 : IntegrableOn (fun t => TH t - ρ * (π / t ^ 2)) (Set.Ioc 0 (1 / 4000)) volume
  have ss : Set.Ioi (1 / 4000 : ℝ) ⊆ Set.Ioi 0 := by simp
  have i2 := IntegrableOn.mono_set i ss
  --> i2 : IntegrableOn (fun t => TH t - ρ * (π / t ^ 2)) (Set.Ioi (1 / 4000)) volume
  have q := int_isq (a := 1 / 4000) (by simp)
  --> q : ∫ (t : ℝ) in Set.Ioi (1 / 4000), π / t ^ 2 = π / (1 / 4000)
  have Q : Ex _ _ _ := ⟨.of_integral_ne_zero (ne_of_eq_of_ne q (by positivity)), q⟩
  --> Q : Ex (volume.restrict (Set.Ioi (1 / 4000))) (fun a => π / a ^ 2) (π / (1 / 4000))
  have j (d) := IntegrableOn.mono_set (ex_gz (lp d)).1 ss
  --> j : ∀ (d : Z2), IntegrableOn (fun x => gz x (lp d)) (Set.Ioi (1 / 4000)) volume
  obtain ⟨s, l⟩ := tail3 (L := 400) (K := 1 / 65 ^ 3) (f := fun d => ∫ t in Set.Ioi (1 / 4000), gz t (lp d)) (by simp) (by simp) fun d h => by
    --> d : Z2;  h : 400 < nm d  ⊢ |∫ (t : ℝ) in Set.Ioi (1 / 4000), gz t (lp d)| ≤ 1 / 65 ^ 3 / ↑(nm d) ^ 3
    have h : (400 : ℝ) < nm d := by exact_mod_cast h
    have r : 26000 ≤ ‖lp d‖ := by linarith [lp_ge d]
    rw [abs_of_nonneg (integral_nonneg fun _ => gz_nn ..)]
    --> ⊢ ∫ (x : ℝ) in Set.Ioi (1 / 4000), gz x (lp d) ≤ 1 / 65 ^ 3 / ↑(nm d) ^ 3
    refine ((Ex.of (j d)).le_ae (Q.mul (1 / (4000 * π * (65 * nm d) ^ 3))) (ae_restrict_of_forall_mem measurableSet_Ioi fun t (ht : 1 / 4000 < t) => ?_)).trans_eq (by field_simp)
    --> t : ℝ;  ht : 1 / 4000 < t  ⊢ gz t (lp d) ≤ 1 / (4000 * π * (65 * ↑(nm d)) ^ 3) * (π / t ^ 2)
    have t0 : 0 < t := ss ht
    have : 0 < ‖lp d‖ := by linarith
    calc _ ≤ _ := gz_le t0 _ 10
      _ = Nat.factorial 10 / (t ^ 18 * ‖lp d‖ ^ 17) / (‖lp d‖ ^ 3 * t ^ 2) := by ring
      _ ≤ 1 / 4000 / ((65 * nm d) ^ 3 * t ^ 2) := by
        gcongr ?_ / (?_ ^ 3 * _)
        --> ⊢ ↑(Nat.factorial 10) / (t ^ 18 * ‖lp d‖ ^ 17) ≤ 1 / 4000
        · grw [← ht.le, ← r]; /-> ⊢ ↑(Nat.factorial 10) / ((1 / 4000) ^ 18 * 26000 ^ 17) ≤ 1 / 4000 -/ norm_num [Nat.factorial]
        --> ⊢ 65 * ↑(nm d) ≤ ‖lp d‖
        · exact lp_ge d
      _ = _ := by field_simp
  --> s : Summable fun d => ∫ (t : ℝ) in Set.Ioi (1 / 4000), gz t (lp d)
  --> l : ∑' (d : Z2), ∫ (t : ℝ) in Set.Ioi (1 / 4000), gz t (lp d) ≤ (∑ d ∈ BX 400, ∫ (t : ℝ) in Set.Ioi (1 / 4000), gz t (lp d)) + 8 * (1 / 65 ^ 3) / ↑400
  obtain ⟨a, b⟩ := ex_tsum (f := TH) j (by simpa only [Real.norm_of_nonneg (gz_nn _ _)] using s) (ae_restrict_of_forall_mem measurableSet_Ioi fun t ht => (TH_sum (ss ht)).hasSum)
  --> a : Integrable TH (volume.restrict (Set.Ioi (1 / 4000)))
  --> b : HasSum (fun d => ∫ (t : ℝ) in Set.Ioi (1 / 4000), gz t (lp d) ∂volume) (∫ (t : ℝ) in Set.Ioi (1 / 4000), TH t ∂volume)
  have e (d) : ∫ t in Set.Ioi (1 / 4000), gz t (lp d) = ewb d.1 d.2 := by
    by_cases h : d = 0
    --> h : d = 0
    · simp [h, ewb, gz, lp0]
    --> h : ¬d = 0
    · rw [ewa_eq (lp_ne h), ewb, if_neg (by simpa [Prod.ext_iff] using h), ← norm_pt, Real.sqrt_sq (norm_nonneg _), lp]
  rw [b.tsum_eq, sum_BX] at l; simp only [e] at l; push_cast at l
  --> l : ∫ (t : ℝ) in Set.Ioi (1 / 4000), TH t ∂volume ≤ ∑ x ∈ range 801, ∑ x_1 ∈ range 801, ewb (↑x - 400) (↑x_1 - 400) + 8 * (1 / 65 ^ 3) / 400
  have c := setIntegral_mono_on i1 (by simp) measurableSet_Ioc fun t h => TH_le h
  --> c : ∫ (x : ℝ) in Set.Ioc 0 (1 / 4000), TH x - ρ * (π / x ^ 2) ∂volume ≤ ∫ (x : ℝ) in Set.Ioc 0 (1 / 4000), -1 + 2e-4 ∂volume
  rw [setIntegral_const, Real.volume_real_Ioc_of_le (by simp), smul_eq_mul] at c
  --> c : ∫ (x : ℝ) in Set.Ioc 0 (1 / 4000), TH x - ρ * (π / x ^ 2) ∂volume ≤ (1 / 4000 - 0) * (-1 + 2e-4)
  rw [eM, madel, Ioi_split (by simp) i1 i2, ((Ex.of a).sub (Q.mul ρ)).2, show hgt = hh from rfl]
  --> ⊢ ((∫ (t : ℝ) in Set.Ioc 0 (1 / 4000), TH t - ρ * (π / t ^ 2)) + (∫ (x : ℝ) in Set.Ioi (1 / 4000), TH x ∂volume - ρ * (π / (1 / 4000)))) / √π ≤ (∑ x ∈ range 801, ∑ y ∈ range 801, ewb (↑x - 400) (↑y - 400) + 8 * (1 / ↑(65 ^ 3)) / 400 - 1 / 4000 + 5e-8 - 4000 * π / (76.18 * hh)) / √π
  unfold ρ at c ⊢
  --> c : ∫ (x : ℝ) in Set.Ioc 0 (1 / 4000), TH x - 1 / (76.18 * hh) * (π / x ^ 2) ∂volume ≤ (1 / 4000 - 0) * (-1 + 2e-4)
  --> ⊢ ((∫ (t : ℝ) in Set.Ioc 0 (1 / 4000), TH t - 1 / (76.18 * hh) * (π / t ^ 2)) + (… - 1 / (76.18 * hh) * (π / (1 / 4000)))) / √π ≤ …
  gcongr ?_ / _; /-> ⊢ … + … ≤ … - 4000 * π / (76.18 * hh) -/ linear_combination l + c
lemma coul_up {ε : ℝ} (hε : 0 < ε) : ∀ᶠ n : ℕ in atTop, ∀ (ι : Type) [Fintype ι] (p : ι → Z2), (∀ f : Z2 → ℝ, ∑ i ∈ SQ n, f i = ∑ i, f (p i)) → ∀ u : ι → ℂ, (∀ i, ‖u i‖ ≤ 104) →
    Ek vc n (fun i => lp (p i) + c0 + u i) ≤ n ^ 2 * (madel + 2 * ε) + 1 / 2 * ∑ i, ∑ j, rem (lp (p i - p j)) (u i - u j) := by
  obtain ⟨M, s, h⟩ := madelung.2
  --> M : Z2 → ℝ;  s : Summable M
  --> h : ∀ (z : ℂ), ‖z‖ ≤ 300 → HasSum (fun d => kk (lp d) z) (-2 * eM) ∧ ∀ (d : Z2), |kk (lp d) z| ≤ M d
  filter_upwards [folner s hε] with n ⟨B, b1, b2⟩ ι _ p hp u hu
  --> n : ℕ;  B : Z2 → ℝ;  b1 : ∑ i ∈ SQ n, B i ≤ ↑n ^ 2 * ε
  --> b2 : ∀ (i : Z2) (F : Z2 → ℝ) (e : ℝ), HasSum F e → (∀ (d : Z2), |F d| ≤ M d) → |∑ j ∈ SQ n, F (i - j) - e| ≤ B i
  --> ι : Type;  p : ι → Z2;  hp : ∀ (f : Z2 → ℝ), ∑ i ∈ SQ n, f i = ∑ i, f (p i);  u : ι → ℂ
  --> hu : ∀ (i : ι), ‖u i‖ ≤ 104
  have k (i z) (hz : ‖z‖ ≤ 300) : |pot vc n (z + lp i) - ∑ j ∈ SQ n, (vc (lp (i - j)) - dot (lp (i - j)).re (lp (i - j)).im (z - c0) / ‖lp (i - j)‖ ^ 3) - -2 * eM| ≤ B i := by
    refine le_of_eq_of_le ?_ (b2 i _ _ (h z hz).1 (h z hz).2)
    --> ⊢ … = |∑ j ∈ SQ n, kk (lp (i - j)) z - -2 * eM|
    rw [pot, tile (vc_bg _ _), ← sum_sub_distrib]; congr! 3 with j
    --> j : Z2;  a✝ : j ∈ SQ n  ⊢ ∫ (y : ℂ), vc (z + lp i - (y + lp j)) ∂bg 1 - … = kk (lp (i - j)) z
    rw [← sub_add, kk, pot]; congr! 5; rw [lp_sub]; /-> ⊢ z + lp i - (x✝ + lp j) = lp i - lp j + z - x✝ -/ ring
  have a : self vc n ≤ ∑ i ∈ SQ n, (∑ j ∈ SQ n, vc (lp (i - j)) - 2 * eM + B i) := by
    rw [self, tile (pot_bg n n measurable_id')]; gcongr with i
    --> i : Z2;  a✝ : i ∈ SQ n
    --> ⊢ ∫ (y : ℂ), pot vc (↑n) (y + lp i) ∂bg 1 ≤ ∑ j ∈ SQ n, vc (lp (i - j)) - 2 * eM + B i
    have := (((Ex.of (pot_bg n 1 (measurable_add_const (lp i)))).sub (.sum (SQ n) fun j _ => (Ex.const (vc (lp (i - j)))).sub
      (((ex_dot (lp (i - j)).re (lp (i - j)).im).sub (.const (dot (lp (i - j)).re (lp (i - j)).im c0))).div (‖lp (i - j)‖ ^ 3)))).sub (.const (-2 * eM))).le_ae (.const (B i))
      (bg1_bd.mono fun z hz => by simpa only [dot_sub] using (abs_le.1 (k i z (by linarith))).2)
    --> this : ∫ (x : ℂ), pot vc (↑n) (x + lp i) ∂bg 1 - ∑ i_1 ∈ SQ n, (vc (lp (i - i_1)) - (dot (lp (i - i_1)).re (lp (i - i_1)).im c0 - dot (lp (i - i_1)).re (lp (i - i_1)).im c0) / ‖lp (i - i_1)‖ ^ 3) - -2 * eM ≤ B i
    simp only [sub_self, zero_div, sub_zero] at this; /-> this : ∫ (x : ℂ), pot vc (↑n) (x + lp i) ∂bg 1 - ∑ x ∈ SQ n, vc (lp (i - x)) - -2 * eM ≤ B i -/ linarith
  have b := sum_le_sum fun i (_ : i ∈ univ) => (abs_le.1 (k (p i) (c0 + u i) (by linarith [norm_add_le c0 (u i), c0_bd, hu i]))).1
  --> b : ∑ i, -B (p i) ≤ ∑ i, (pot vc (↑n) (c0 + u i + lp (p i)) - ∑ j ∈ SQ n, (vc (lp (p i - j)) - dot (lp (p i - j)).re (lp (p i - j)).im (c0 + u i - c0) / ‖lp (p i - j)‖ ^ 3) - -2 * eM)
  set D := fun i j => dot (lp (p i - p j)).re (lp (p i - p j)).im (u i) / ‖lp (p i - p j)‖ ^ 3 with hD
  have c (i j) : rem (lp (p i - p j)) (u i - u j) = vc (lp (p i) + c0 + u i - (lp (p j) + c0 + u j)) - vc (lp (p i - p j)) + D i j + D j i := by
    simp only [rem, D, lp_sub, norm_sub_rev (lp (p j)) (lp (p i)), dot, Complex.sub_re, Complex.sub_im]; ring_nf
  have d : (Fintype.card ι : ℝ) = n ^ 2 := by simpa [card_SQ] using (hp 1).symm
  have e := sum_comm (s := univ) (t := univ) (f := D)
  --> e : ∑ x, ∑ y, D x y = ∑ y, ∑ x, D x y
  simp only [Ek, c, sum_add_distrib, sum_sub_distrib, hp, add_sub_cancel_left, sum_const, card_univ, nsmul_eq_mul, d, sum_neg_distrib, hD] at a b b1 e ⊢
  --> a : self vc ↑n ≤ ∑ x, ∑ i, vc (lp (p x - p i)) - ↑n ^ 2 * (2 * eM) + ∑ x, B (p x)
  --> b : -∑ x, B (p x) ≤ ∑ x, pot vc (↑n) (c0 + u x + lp (p x)) - (∑ x, ∑ x_1, vc (lp (p x - p x_1)) - ∑ x, ∑ x_1, dot (lp (p x - p x_1)).re (lp (p x - p x_1)).im (u x) / ‖lp (p x - p x_1)‖ ^ 3) - ↑n ^ 2 * (-2 * eM)
  --> b1 : ∑ i, B (p i) ≤ ↑n ^ 2 * ε
  --> e : ∑ x, ∑ x_1, dot (lp (p x - p x_1)).re (lp (p x - p x_1)).im (u x) / ‖lp (p x - p x_1)‖ ^ 3 = ∑ x, ∑ x_1, dot (lp (p x_1 - p x)).re (lp (p x_1 - p x)).im (u x_1) / ‖lp (p x_1 - p x)‖ ^ 3
  --> ⊢ (long)
  simp only [add_rotate (lp _) c0]
  linarith [mul_le_mul_of_nonneg_left eM_le (sq_nonneg (n : ℝ)), mul_nonneg hε.le (sq_nonneg (n : ℝ))]
end W
end
noncomputable section
namespace W
open MeasureTheory Finset Filter Topology ComplexConjugate
open scoped Real
set_option maxRecDepth 10000
set_option maxHeartbeats 400000
open Numerics
section
variable {N : ℕ}
def PM (σ : Equiv.Perm (Fin N)) : Cf N ≃L[ℝ] Cf N := (LinearEquiv.funCongrLeft ℝ ℂ σ).toContinuousLinearEquiv
lemma PM_eq (σ) (x : Cf N) : PM σ x = x ∘ σ := rfl
lemma ex_PM {f : Cf N → ℝ} (h : Integrable f) (σ) : Ex volume (fun x => f (PM σ x)) (∫ x, f x) := by
  have := (volume_measurePreserving_piCongrLeft (fun _ => ℂ) σ).symm
  --> this : MeasurePreserving (⇑(MeasurableEquiv.piCongrLeft (fun x => ℂ) σ).symm) volume volume
  exact ⟨(this.integrable_comp_emb (MeasurableEquiv.measurableEmbedding _)).2 h, this.integral_comp' f⟩
lemma fermi (n u : ℕ) (ψ : Cf N → ℝ) (sm : Sm ψ) (cs : HasCompactSupport ψ) (p : 0 < ∫ x, ψ x ^ 2) (b : ℝ)
    (h : ∀ σ : Equiv.Perm (Fin N), (∀ i, (σ i).1 < u ↔ i.1 < u) → ∀ x ∈ tsupport ψ, x ∘ σ ∈ tsupport ψ → σ = 1)
    (H : ∀ ψ, IsState N u ψ → b ≤ energy (coulomb n) ψ) : b * ∫ x, ψ x ^ 2 ≤ En n ψ := by
  let S : Finset (Equiv.Perm (Fin N)) := {σ | ∀ i, (σ i).1 < u ↔ i.1 < u}
  have mS (σ) : σ ∈ S ↔ ∀ i, (σ i).1 < u ↔ i.1 < u := by simp [S]
  clear_value S
  have s0 : 0 < #S := card_pos.2 ⟨1, by simp [mS]⟩
  obtain ⟨c, hc⟩ : ∃ c : ℝ, c ^ 2 = (#S * ∫ x, ψ x ^ 2)⁻¹ := ⟨_, Real.sq_sqrt (by positivity)⟩
  let a (σ : Equiv.Perm (Fin N)) : ℝ := c * (σ.sign : ℤ)
  have a2 (σ) : a σ ^ 2 = c ^ 2 := by rcases Int.units_eq_one_or σ.sign with e | e <;> simp [a, e]
  let F (x) := ∑ σ ∈ S, a σ * ψ (PM σ x)
  have key (x) (f : Equiv.Perm (Fin N) → ℝ) (z : ∀ σ, PM σ x ∉ tsupport ψ → f σ = 0) : (∑ σ ∈ S, a σ * f σ) ^ 2 = ∑ σ ∈ S, c ^ 2 * f σ ^ 2 := by
    rw [sq, sum_mul_sum]; refine sum_congr rfl fun σ hσ => ?_
    --> σ : Equiv.Perm (Fin N);  hσ : σ ∈ S  ⊢ ∑ j ∈ S, a σ * f σ * (a j * f j) = c ^ 2 * f σ ^ 2
    rw [sum_eq_single_of_mem σ hσ, ← sq, mul_pow, a2]
    --> ⊢ ∀ b ∈ S, b ≠ σ → a σ * f σ * (a b * f b) = 0
    intro τ hτ ne
    --> τ : Equiv.Perm (Fin N);  hτ : τ ∈ S;  ne : τ ≠ σ  ⊢ a σ * f σ * (a τ * f τ) = 0
    by_cases k : PM σ x ∈ tsupport ψ; swap; /-> k : (PM σ) x ∉ tsupport ψ -/ simp [z _ k]
    --> k : (PM σ) x ∈ tsupport ψ
    rw [mS] at hσ hτ
    --> hσ : ∀ (i : Fin N), ↑(σ i) < u ↔ ↑i < u;  hτ : ∀ (i : Fin N), ↑(τ i) < u ↔ ↑i < u
    rw [z τ fun l => ne (inv_mul_eq_one.1 (h (σ⁻¹ * τ) (fun i => by rw [← hσ]; simp [hτ]) _ k (by simpa [PM_eq, Function.comp_def] using l))).symm]; /-> ⊢ a σ * f σ * (a τ * 0) = 0 -/ simp
  have d (x i v) : fderiv ℝ F x (Pi.single i v) ^ 2 = ∑ σ ∈ S, c ^ 2 * fderiv ℝ ψ (PM σ x) (Pi.single (σ.symm i) v) ^ 2 := by
    have : HasFDerivAt F _ x := HasFDerivAt.fun_sum fun σ _ => ((sm.differentiable (by simp) _).hasFDerivAt.comp x (PM σ).hasFDerivAt).const_mul (a σ)
    --> this : HasFDerivAt F (∑ i ∈ S, a i • fderiv ℝ ψ ((PM i) x) ∘SL ↑(PM i)) x
    rw [← key x _ fun σ k => by simp [fderiv_of_notMem_tsupport ℝ k], this.fderiv]
    --> ⊢ (∑ i ∈ S, a i • fderiv ℝ ψ ((PM i) x) ∘SL ↑(PM i)) (Pi.single i v) ^ 2 = (∑ σ ∈ S, a σ * …) ^ 2
    simp [PM_eq, Pi.single_comp_equiv]
  have q (x) : F x ^ 2 = _ := key x (fun σ => ψ (PM σ x)) fun _ => image_eq_zero_of_notMem_tsupport
  --> q : ∀ (x : Cf N), F x ^ 2 = ∑ σ ∈ S, c ^ 2 * ψ ((PM σ) x) ^ 2
  have I {f g : Cf N → ℝ} (i : Integrable f) (e : ∀ x, g x = ∑ σ ∈ S, c ^ 2 * f (PM σ x)) : ∫ x, g x = (∫ x, f x) / ∫ x, ψ x ^ 2 := by
    rw [funext e, (Ex.sum S fun σ _ => (ex_PM i σ).mul (c ^ 2)).2, sum_const, nsmul_eq_mul, hc]; /-> ⊢ ↑(#S) * ((↑(#S) * ∫ (x : Cf N), ψ x ^ 2)⁻¹ * ∫ (x : Cf N), f x) = (∫ (x : Cf N), f x) / ∫ (x : Cf N), ψ x ^ 2 -/ field_simp
  have c2 : Continuous fun x => ψ x ^ 2 := sm.continuous.pow 2
  have := H (F ∘ (IO N).symm) ⟨(ContDiff.sum fun σ _ => contDiff_const.mul (sm.comp (PM σ).contDiff)).comp (IO N).symm.contDiff,
    HasCompactSupport.comp_homeomorph (.intro (S.isCompact_biUnion fun σ _ => cs.comp_homeomorph (PM σ).toHomeomorph) fun x k => sum_eq_zero fun σ hσ =>
      mul_eq_zero_of_right _ (image_eq_zero_of_notMem_tsupport (f := ψ ∘ PM σ) fun l => k (Set.mem_biUnion hσ l))) (IO N).symm.toHomeomorph,
    fun i j ne e x => by
      --> i j : Fin N;  ne : i ≠ j;  e : ↑i < u ↔ ↑j < u;  x : Fin N → Space
      --> ⊢ (F ∘ ⇑(IO N).symm) (x ∘ ⇑(Equiv.swap i j)) = -(F ∘ ⇑(IO N).symm) x
      change F ((IO N).symm x ∘ Equiv.swap i j) = -F ((IO N).symm x)
      simp only [F]; rw [← sum_neg_distrib]
      --> ⊢ ∑ σ ∈ S, a σ * ψ ((PM σ) ((IO N).symm x ∘ ⇑(Equiv.swap i j))) = ∑ x_1 ∈ S, -(a x_1 * ψ ((PM x_1) ((IO N).symm x)))
      have this (k) : (Equiv.swap i j k).1 < u ↔ k.1 < u := by rw [Equiv.swap_apply_def]; /-> ⊢ ↑(if k = i then j else if k = j then i else k) < u ↔ ↑k < u -/ split_ifs with h h <;> first | rfl | rw [h, e]
      exact sum_equiv (Equiv.mulLeft (Equiv.swap i j)) (by simp [mS, this]) fun σ _ => by simp [a, ne, PM_eq, Function.comp_assoc],
    by rw [int_IO]; simp only [Function.comp, (IO N).symm_apply_apply]; /-> ⊢ ∫ (x : Cf N), F x ^ 2 = 1 -/ rw [I (c2.integrable_of_hasCompactSupport (sq_cs cs)) q, div_self p.ne']⟩
  --> this : b ≤ energy (coulomb n) (F ∘ ⇑(IO N).symm)
  rw [energy_eq, show (F ∘ (IO N).symm) ∘ IO N = F by ext; simp, En, I (dd_intg sm cs), I (g := fun x => Ek vc n x * F x ^ 2) (Ek_intg n c2 (sq_cs cs))] at this
  --> this : b ≤ 1 / 2 * ((∫ (x : Cf N), ∑ i, ‖dd ψ i x‖ ^ 2) / ∫ (x : Cf N), ψ x ^ 2) + (∫ (x : Cf N), Ek vc (↑n) x * ψ x ^ 2) / ∫ (x : Cf N), ψ x ^ 2
  · rwa [← le_div_iff₀ p, En, add_div, mul_div_assoc]
  --> this : b ≤ 1 / 2 * ((∫ (x : Cf N), ∑ i, ‖dd ψ i x‖ ^ 2) / ∫ (x : Cf N), ψ x ^ 2) + ∫ (x : Fin N → ℂ), Ek vc (↑n) x * F x ^ 2
  --> ⊢ ∀ (x : Cf N), Ek vc (↑n) x * F x ^ 2 = ∑ σ ∈ S, c ^ 2 * (Ek vc (↑n) ((PM σ) x) * ψ ((PM σ) x) ^ 2)
  · intro x; rw [q, mul_sum]; refine sum_congr rfl fun σ _ => ?_
    --> x : Cf N;  σ : Equiv.Perm (Fin N);  x✝ : σ ∈ S
    --> ⊢ Ek vc (↑n) x * (c ^ 2 * ψ ((PM σ) x) ^ 2) = c ^ 2 * (Ek vc (↑n) ((PM σ) x) * ψ ((PM σ) x) ^ 2)
    rw [mul_left_comm]; congr 2; unfold Ek; congr 2
    --> ⊢ (∑ i, ∑ j, vc (x i - x j)) / 2 = (∑ i, ∑ j, vc ((PM σ) x i - (PM σ) x j)) / 2
    · rw [← Equiv.sum_comp σ]; congr 2; ext i; /-> i : Fin N  ⊢ ∑ j, vc (x (σ i) - x j) = ∑ j, vc ((PM σ) x i - (PM σ) x j) -/ exact (Equiv.sum_comp σ _).symm
    --> ⊢ ∑ i, pot vc (↑n) (x i) = ∑ i, pot vc (↑n) ((PM σ) x i)
    · exact (Equiv.sum_comp σ _).symm
  --> this : b ≤ (1 / 2 * ∫ (x : Cf N), ∑ i, ‖dd F i x‖ ^ 2) + ∫ (x : Fin N → ℂ), Ek vc (↑n) x * F x ^ 2
  --> ⊢ ∀ (x : Cf N), ∑ i, ‖dd F i x‖ ^ 2 = ∑ σ ∈ S, c ^ 2 * ∑ i, ‖dd ψ i ((PM σ) x)‖ ^ 2
  · intro x; simp only [norm_dd, d, ← sum_add_distrib (s := S), ← mul_add]
    --> x : Cf N
    --> ⊢ ∑ x_1, ∑ x_2 ∈ S, c ^ 2 * ((fderiv ℝ ψ ((PM x_2) x)) (Pi.single ((Equiv.symm x_2) x_1) 1) ^ 2 + (fderiv ℝ ψ ((PM x_2) x)) (Pi.single ((Equiv.symm x_2) x_1) Complex.I) ^ 2) = ∑ x_1 ∈ S, c ^ 2 * ∑ x_2, ((fderiv ℝ ψ ((PM x_1) x)) (Pi.single x_2 1) ^ 2 + (fderiv ℝ ψ ((PM x_1) x)) (Pi.single x_2 Complex.I) ^ 2)
    rw [sum_comm]; refine sum_congr rfl fun σ _ => ?_
    --> σ : Equiv.Perm (Fin N);  x✝ : σ ∈ S
    --> ⊢ ∑ x_1, c ^ 2 * ((fderiv ℝ ψ ((PM σ) x)) (Pi.single ((Equiv.symm σ) x_1) 1) ^ 2 + (fderiv ℝ ψ ((PM σ) x)) (Pi.single ((Equiv.symm σ) x_1) Complex.I) ^ 2) = c ^ 2 * ∑ x_1, ((fderiv ℝ ψ ((PM σ) x)) (Pi.single x_1 1) ^ 2 + (fderiv ℝ ψ ((PM σ) x)) (Pi.single x_1 Complex.I) ^ 2)
    rw [mul_sum, ← Equiv.sum_comp σ]; /-> ⊢ ∑ i, c ^ 2 * ((fderiv ℝ ψ ((PM σ) x)) (Pi.single ((Equiv.symm σ) (σ i)) 1) ^ 2 + (fderiv ℝ ψ ((PM σ) x)) (Pi.single ((Equiv.symm σ) (σ i)) Complex.I) ^ 2) = ∑ i, c ^ 2 * ((fderiv ℝ ψ ((PM σ) x)) (Pi.single i 1) ^ 2 + (fderiv ℝ ψ ((PM σ) x)) (Pi.single i Complex.I) ^ 2) -/ simp only [Equiv.symm_apply_apply]
end
variable [HNU] {m : ℕ} [NeZero m] [Fact (4 ≤ m)]
abbrev St (m : ℕ) := Tor m × Fin 16
def cp (C : Tor m) : Z2 := (C.1.val, C.2.val)
def ps (s : St m) : Z2 := (4 * (cp s.1).1 + (s.2.1 % 4 : ℕ), 4 * (cp s.1).2 + (s.2.1 / 4 : ℕ))
lemma cp_bd (C : Tor m) : (0 ≤ (cp C).1 ∧ (cp C).1 < m) ∧ 0 ≤ (cp C).2 ∧ (cp C).2 < m := by
  have := C.1.val_lt; have := C.2.val_lt; dsimp only [cp]; /-> this✝ : C.1.val < m;  this : C.2.val < m  ⊢ (0 ≤ ↑C.1.val ∧ ↑C.1.val < ↑m) ∧ 0 ≤ ↑C.2.val ∧ ↑C.2.val < ↑m -/ omega
lemma cp_cast (C : Tor m) : ((cp C).1 : ZMod m) = C.1 ∧ ((cp C).2 : ZMod m) = C.2 := by simp [cp]
lemma cp_add (C D : Tor m) : C + (((cp D - cp C).1 : ZMod m), ((cp D - cp C).2 : ZMod m)) = D := by ext <;> simp [cp_cast]
lemma cp_inj : (cp (m := m)).Injective := fun C D h => by simpa [h, Prod.mk_zero_zero] using cp_add C D
lemma ps_inj : (ps (m := m)).Injective := fun s t h => by
  --> ⊢ s = t
  simp only [ps, Prod.mk.injEq] at h
  --> h : 4 * (cp s.1).1 + ↑(↑s.2 % 4) = 4 * (cp t.1).1 + ↑(↑t.2 % 4) ∧ 4 * (cp s.1).2 + ↑(↑s.2 / 4) = 4 * (cp t.1).2 + ↑(↑t.2 / 4)
  exact Prod.ext (cp_inj (by ext <;> omega)) (by omega)
lemma sum_SQ {ι : Type} [Fintype ι] {p : ι → Z2} {n} (i : p.Injective) (h : ∀ i, p i ∈ SQ n) (c : n ^ 2 = Fintype.card ι) (f : Z2 → ℝ) : ∑ i ∈ SQ n, f i = ∑ i, f (p i) := by
  rw [← sum_image i.injOn, eq_of_subset_of_card_le (image_subset_iff.2 fun i _ => h i) (by rw [card_image_of_injective _ i, card_SQ, c]; /-> ⊢ Fintype.card ι ≤ #univ -/ rfl)]
lemma card_St : (4 * m) ^ 2 = Fintype.card (St m) := by simp; /-> ⊢ (4 * m) ^ 2 = m * m * 16 -/ ring
def Rv (s t : St m) : ℂ := lp (ps s - ps t)
lemma Rv_eq (C D : Tor m) (a b : Fin 16) : (Rv (C, a) (D, b)).re = RX (cp D - cp C).1 (cp D - cp C).2 a b ∧ (Rv (C, a) (D, b)).im = RY (cp D - cp C).2 a b := by
  simp only [Rv, lp, pt, ps, RX, RY, show hgt = hh from rfl, Prod.fst_sub, Prod.snd_sub, Int.cast_sub, Int.cast_add, Int.cast_mul, Int.cast_natCast, Int.cast_ofNat]
  --> ⊢ 76.18 * (4 * ↑(cp C).1 + ↑(↑a % 4) - (4 * ↑(cp D).1 + ↑(↑b % 4))) + 38.09 * (4 * ↑(cp C).2 + ↑(↑a / 4) - (4 * ↑(cp D).2 + ↑(↑b / 4))) = 76.18 * (↑(↑a % 4) - ↑(↑b % 4) - 4 * (↑(cp D).1 - ↑(cp C).1)) + 38.09 * (↑(↑a / 4) - ↑(↑b / 4) - 4 * (↑(cp D).2 - ↑(cp C).2)) ∧ hh * (4 * ↑(cp C).2 + ↑(↑a / 4) - (4 * ↑(cp D).2 + ↑(↑b / 4))) = hh * (↑(↑a / 4) - ↑(↑b / 4) - 4 * (↑(cp D).2 - ↑(cp C).2))
  constructor <;> ring
def pr2 (s t : St m) (ξ : U m) : ℝ := rem (Rv s t) (wv s.1 t.1 s.2 t.2 ξ)
lemma pr2_symm (s t : St m) (ξ) : pr2 s t ξ = pr2 t s ξ := by
  have this (R w) : rem R w = rem (-R) (-w) := by simp only [rem, ← neg_add, vc, norm_neg]; /-> ⊢ 1 / ‖R + w‖ - 1 / ‖R‖ + dot R.re R.im w / ‖R‖ ^ 3 = 1 / ‖R + w‖ - 1 / ‖R‖ + dot (-R).re (-R).im (-w) / ‖R‖ ^ 3 -/ simp [dot]
  rw [pr2, this]; /-> ⊢ rem (-Rv s t) (-wv s.1 t.1 (↑s.2) (↑t.2) ξ) = pr2 t s ξ -/ simp only [pr2, Rv, lp_sub, wv, neg_sub]
def ix (d : Z2) : ℕ := (d.1 + 2 + 5 * (d.2 + 2)).toNat
def Bd (d : Z2) : ℝ := if nL < nm d then 256 * KT / 260 ^ 3 / (1 - dl2) / nm d ^ 3 else if nm d ≤ 2 then nearc (ix d) else farc d.1 d.2
lemma dl2_pos : 0 < 1 - dl2 := sub_pos.2 uf7.2.2.2.1
lemma Bd_sum : Summable Bd ∧ ∑' d, Bd d ≤ pairs := by
  obtain ⟨l, k, -⟩ := uf12
  --> l : 100 ≤ nL;  k : 0 ≤ KT
  have := dl2_pos
  --> this : 0 < 1 - dl2
  refine (tail3 (L := nL) (K := 256 * KT / 260 ^ 3 / (1 - dl2)) (by omega) (by positivity) fun d h => by rw [Bd, if_pos h, abs_of_nonneg (by positivity)]).imp_right fun h => h.trans_eq ?_
  --> h : ∑' (d : Z2), Bd d ≤ ∑ d ∈ BX nL, Bd d + 8 * (256 * KT / 260 ^ 3 / (1 - dl2)) / ↑nL
  --> ⊢ ∑ d ∈ BX nL, Bd d + 8 * (256 * KT / 260 ^ 3 / (1 - dl2)) / ↑nL = pairs
  rw [sum_BX, pairs]; rw [Nat.cast_pow, Nat.cast_ofNat, add_left_inj]; refine sum_congr rfl fun x hx => sum_congr rfl fun y hy => ?_
  --> x : ℕ;  hx : x ∈ range (2 * nL + 1);  y : ℕ;  hy : y ∈ range (2 * nL + 1)
  --> ⊢ Bd (↑x - ↑nL, ↑y - ↑nL) = cell x y
  rw [mem_range] at hx hy
  --> hx : x < 2 * nL + 1;  hy : y < 2 * nL + 1
  rw [Bd, if_neg (by simp only [nm]; omega), cell]
  --> ⊢ (if nm (↑x - ↑nL, ↑y - ↑nL) ≤ 2 then nearc (ix (↑x - ↑nL, ↑y - ↑nL)) else farc ↑(↑x - ↑nL, ↑y - ↑nL).1 ↑(↑x - ↑nL, ↑y - ↑nL).2) = if nL ≤ x + 2 ∧ x ≤ nL + 2 ∧ nL ≤ y + 2 ∧ y ≤ nL + 2 then nearc (x + 2 - nL + 5 * (y + 2 - nL)) else farc (↑x - ↑nL) (↑y - ↑nL)
  exact if_ctx_congr (by simp only [nm]; omega) (fun _ => congrArg _ (by simp only [ix]; omega)) (by simp)
lemma near_le (C D : Tor m) (h : nm (cp D - cp C) ≤ 2) (k : ix (cp D - cp C) ≤ 12) :
    Le ν0 (fun ξ => ∑ a, ∑ b, pr2 (C, a) (D, b) ξ) (nearc (ix (cp D - cp C))) := by
  rw [nearc, min_eq_left (by omega)]; simp only [sum_range]
  --> ⊢ Le ν0 (fun ξ => ∑ a, ∑ b, pr2 (C, a) (D, b) ξ) (∑ i, ∑ i_1, NB (ix (cp D - cp C)) ↑i ↑i_1)
  refine .sum fun a => .sum fun b => ?_
  --> a b : Fin 16  ⊢ Le ν0 (pr2 (C, a) (D, b)) (NB (ix (cp D - cp C)) ↑a ↑b)
  generalize e : ix (cp D - cp C) = d at *
  --> d : ℕ;  e : ix (cp D - cp C) = d;  k : d ≤ 12  ⊢ Le ν0 (pr2 (C, a) (D, b)) (NB d ↑a ↑b)
  have t : d < 25 ∧ (cp D - cp C).1 + 2 = d % 5 ∧ (cp D - cp C).2 + 2 = d / 5 := by unfold ix at e; unfold nm at h; /-> h : max (cp D - cp C).1.natAbs (cp D - cp C).2.natAbs ≤ 2;  e : ((cp D - cp C).1 + 2 + 5 * ((cp D - cp C).2 + 2)).toNat = d -/ omega
  have T := ty_near C t
  --> T : Ty C (C + (↑(cp D - cp C).1, ↑(cp D - cp C).2)) d
  rw [cp_add] at T
  --> T : Ty C D d
  have z : d = 12 ↔ D = C := by rw [← cp_inj.eq_iff, Prod.ext_iff]; simp only [Prod.fst_sub, Prod.snd_sub] at t; /-> t : d < 25 ∧ (cp D).1 - (cp C).1 + 2 = ↑d % 5 ∧ (cp D).2 - (cp C).2 + 2 = ↑d / 5  ⊢ d = 12 ↔ (cp D).1 = (cp C).1 ∧ (cp D).2 = (cp C).2 -/ omega
  rw [NB]; split_ifs with ne
  --> ne : d = 12 ∧ ↑a = ↑b  ⊢ Le ν0 (pr2 (C, a) (D, b)) 0
  · unfold pr2; /-> ⊢ Le ν0 (fun ξ => rem (Rv (C, a) (D, b)) (wv (C, a).1 (D, b).1 (↑(C, a).2) (↑(D, b).2) ξ)) 0 -/ simp [z.1 ne.1, Fin.ext ne.2, Rv, wv, rem, lp0, Le]
  --> ne : ¬(d = 12 ∧ ↑a = ↑b)  ⊢ Le ν0 (pr2 (C, a) (D, b)) (query (dty d) (↑a) (↑b) (d + 100))
  have y : dty d ≤ d ∧ (dty d = 12 ↔ d = 12) := by unfold dty; /-> ⊢ (if d < 6 ∨ d = 9 ∨ d = 10 then 0 else d) ≤ d ∧ ((if d < 6 ∨ d = 9 ∨ d = 10 then 0 else d) = 12 ↔ d = 12) -/ split_ifs <;> simp <;> omega
  have T : Ty C D (dty d) := fun o ho p hp => (T o ho p hp).trans ((show ∀ d ≤ 12, ∀ o < 4, ∀ p < 4, (ov d o p = 1 ↔ ov (dty d) o p = 1) by decide +kernel) d k o ho p hp)
  refine ((law T a b).near (dom C D a b _ (y.2.trans z).1) (by omega) a.2 b.2 (by rwa [y.2]) (R := Rv (C, a) (D, b)) (lp_ne (sub_ne_zero.2 (ps_inj.ne fun h => ne (by cases h; simp [z]))))).mono ?_
  --> ⊢ near (dty d) (↑a) (↑b) (Rv (C, a) (D, b)).re (Rv (C, a) (D, b)).im ≤ query (dty d) (↑a) (↑b) (d + 100)
  rw [query_eq, if_neg (by omega), if_pos (by omega), Nat.add_sub_cancel, (Rv_eq ..).1, (Rv_eq ..).2, show (cp D - cp C).1 = (d % 5 : ℕ) - 2 by omega, show (cp D - cp C).2 = (d / 5 : ℕ) - 2 by omega]
  --> ⊢ near (dty d) (↑a) (↑b) (RX ↑(↑(d % 5) - 2) ↑(↑(d / 5) - 2) ↑a ↑b) (RY ↑(↑(d / 5) - 2) ↑a ↑b) ≤ near (dty d) (↑a) (↑b) (RX (↑(d % 5) - 2) (↑(d / 5) - 2) ↑a ↑b) (RY (↑(d / 5) - 2) ↑a ↑b)
  simp only [Int.cast_sub, Int.cast_natCast, Int.cast_ofNat, le_refl]
lemma Ok.norm {u : U m} (h : Ok u) (C) (a : Fin 16) : ‖uc u C a‖ ≤ 104 := by
  refine (abs_le_of_sq_le_sq' ?_ (by simp)).2
  --> ⊢ ‖uc u C ↑a‖ ^ 2 ≤ 104 ^ 2
  grw [nsq, ← sq_abs, ← sq_abs (Complex.im _), (h.bd C a).1, (h.bd C a).2]; /-> ⊢ 80 ^ 2 + 65.97 ^ 2 ≤ 104 ^ 2 -/ norm_num
lemma pair_le (hm : 2700 ≤ m) (C D : Tor m) : Le ν0 (fun ξ => ∑ a, ∑ b, pr2 (C, a) (D, b) ξ) (Bd (cp D - cp C) + (if nm (cp D - cp C) + 1 < m then 0 else 1e10 / m ^ 3 - Bd (cp D - cp C))) := by
  obtain ⟨l, k, -⟩ := uf12
  --> l : 100 ≤ nL;  k : 0 ≤ KT
  have := dl2_pos
  --> this : 0 < 1 - dl2
  by_cases h : nm (cp D - cp C) ≤ 2
  --> h : nm (cp D - cp C) ≤ 2
  · rw [if_pos (by omega), add_zero, Bd, if_neg (by omega), if_pos h]
    --> ⊢ Le ν0 (fun ξ => ∑ a, ∑ b, pr2 (C, a) (D, b) ξ) (nearc (ix (cp D - cp C)))
    by_cases k : ix (cp D - cp C) ≤ 12
    --> k : ix (cp D - cp C) ≤ 12
    · exact near_le C D h k
    --> k : ¬ix (cp D - cp C) ≤ 12
    obtain ⟨a, b⟩ : nm (cp C - cp D) ≤ 2 ∧ ix (cp C - cp D) + ix (cp D - cp C) = 24 := by simp only [nm, ix, Prod.fst_sub, Prod.snd_sub] at h ⊢; /-> h : max ((cp D).1 - (cp C).1).natAbs ((cp D).2 - (cp C).2).natAbs ≤ 2  ⊢ max ((cp C).1 - (cp D).1).natAbs ((cp C).2 - (cp D).2).natAbs ≤ 2 ∧ ((cp C).1 - (cp D).1 + 2 + 5 * ((cp C).2 - (cp D).2 + 2)).toNat + ((cp D).1 - (cp C).1 + 2 + 5 * ((cp D).2 - (cp C).2 + 2)).toNat = 24 -/ omega
    have := near_le D C a (by omega)
    --> this : Le ν0 (fun ξ => ∑ a, ∑ b, pr2 (D, a) (C, b) ξ) (nearc (ix (cp C - cp D)))
    simp only [pr2_symm (D, _)] at this
    --> this : Le ν0 (fun ξ => ∑ x, ∑ x_1, pr2 (C, x_1) (D, x) ξ) (nearc (ix (cp C - cp D)))
    rw [funext fun ξ => sum_comm]; refine this.mono ?_
    --> ⊢ nearc (ix (cp C - cp D)) ≤ nearc (ix (cp D - cp C))
    rw [nearc, nearc, show min (ix (cp C - cp D)) (24 - ix (cp C - cp D)) = min (ix (cp D - cp C)) (24 - ix (cp D - cp C)) by omega]
  --> h : ¬nm (cp D - cp C) ≤ 2
  have w (a b : Fin 16) : ∀ᵐ ξ ∂ν0, ‖wv C D a b ξ‖ ≤ 208 := ae_ok.mono fun ξ h => by grw [wv, norm_sub_le, h.norm, h.norm]; /-> a b : Fin 16;  ξ : U m;  h : Ok (Lin ξ)  ⊢ 104 + 104 ≤ 208 -/ norm_num
  have r (a b) : 65.97 * (4 * nm (cp D - cp C) - 3) ≤ ‖Rv (C, a) (D, b)‖ := by
    have := max_le (c1_le (Rv (C, a) (D, b))) (c2_le _)
    --> this : max |c1 (Rv (C, a) (D, b))| |c2 (Rv (C, a) (D, b))| ≤ ‖Rv (C, a) (D, b)‖ / hh
    grw [le_div_iff₀' hh_pos, ← hh_gt.1.le] at this; grw [← this]; gcongr
    --> this : 65.97 * max |c1 (Rv (C, a) (D, b))| |c2 (Rv (C, a) (D, b))| ≤ ‖Rv (C, a) (D, b)‖
    --> ⊢ 4 * ↑(nm (cp D - cp C)) - 3 ≤ max |c1 (Rv (C, a) (D, b))| |c2 (Rv (C, a) (D, b))|
    have : 4 * nm (cp D - cp C) ≤ nm (ps (C, a) - ps (D, b)) + 3 := by simp only [nm, ps, Prod.fst_sub, Prod.snd_sub]; /-> ⊢ 4 * max ((cp D).1 - (cp C).1).natAbs ((cp D).2 - (cp C).2).natAbs ≤ max (4 * (cp C).1 + ↑(↑a % 4) - (4 * (cp D).1 + ↑(↑b % 4))).natAbs (4 * (cp C).2 + ↑(↑a / 4) - (4 * (cp D).2 + ↑(↑b / 4))).natAbs + 3 -/ omega
    rw [sub_le_iff_le_add]; /-> ⊢ 4 * ↑(nm (cp D - cp C)) ≤ max |c1 (Rv (C, a) (D, b))| |c2 (Rv (C, a) (D, b))| + 3 -/ simpa [Rv, lp, nm] using (Nat.cast_le (α := ℝ)).2 this
  split_ifs with e
  --> e : nm (cp D - cp C) + 1 < m  ⊢ Le ν0 (fun ξ => ∑ a, ∑ b, pr2 (C, a) (D, b) ξ) (Bd (cp D - cp C) + 0)
  · have T : Ty C D 0 := fun o ho p hp => by
      --> o : ℕ;  ho : o < 4;  p : ℕ;  hp : p < 4  ⊢ D + off p = C + off o ↔ ov 0 o p = 1
      unfold nm at e h
      --> h : ¬max (cp D - cp C).1.natAbs (cp D - cp C).2.natAbs ≤ 2
      --> e : max (cp D - cp C).1.natAbs (cp D - cp C).2.natAbs + 1 < m
      rw [← cp_add C D, off_eq C (by omega) ho hp, ov, Ne.ite_eq_left_iff one_ne_zero]; /-> ⊢ (cp D - cp C).1 + ↑(p % 2) = ↑(o % 2) ∧ (cp D - cp C).2 + ↑(p / 2) = ↑(o / 2) ↔ o % 2 + 2 = 0 % 5 + p % 2 ∧ o / 2 + 2 = 0 / 5 + p / 2 -/ omega
    have h3 : (3 : ℝ) ≤ nm (cp D - cp C) := by norm_cast; /-> ⊢ 3 ≤ nm (cp D - cp C) -/ omega
    refine (Le.sum fun a : Fin 16 => .sum fun b : Fin 16 => (law T a b).far (dom C D a b 0 (by simp)) (w a b) (R := Rv (C, a) (D, b)) (by linarith [r a b])).mono ?_
    --> ⊢ ∑ i, ∑ i_1, far2 (↑i) (↑i_1) (Rv (C, i) (D, i_1)).re (Rv (C, i) (D, i_1)).im / (1 - dl2) ≤ Bd (cp D - cp C) + 0
    rw [add_zero, Bd, if_neg h]; split_ifs with f
    --> f : nL < nm (cp D - cp C)  ⊢ … ≤ 256 * KT / 260 ^ 3 / (1 - dl2) / ↑(nm (cp D - cp C)) ^ 3
    · have h3 : (100 : ℝ) ≤ nm (cp D - cp C) := by norm_cast; /-> ⊢ 100 ≤ nm (cp D - cp C) -/ omega
      trans ∑ a : Fin 16, ∑ b : Fin 16, KT / (260 * nm (cp D - cp C)) ^ 3 / (1 - dl2)
      --> ⊢ … ≤ ∑ a, ∑ b, KT / (260 * ↑(nm (cp D - cp C))) ^ 3 / (1 - dl2)
      · gcongr 3 with a _ b
        --> a : Fin 16;  a✝¹ : a ∈ univ;  b : Fin 16;  a✝ : b ∈ univ
        --> ⊢ far2 (↑a) (↑b) (Rv (C, a) (D, b)).re (Rv (C, a) (D, b)).im ≤ KT / (260 * ↑(nm (cp D - cp C))) ^ 3
        grw [far_le a.2 b.2 (by linarith [r a b])]; gcongr; /-> ⊢ 260 * ↑(nm (cp D - cp C)) ≤ ‖Rv (C, a) (D, b)‖ -/ linarith [r a b]
      --> ⊢ ∑ a, ∑ b, KT / (260 * ↑(nm (cp D - cp C))) ^ 3 / (1 - dl2) ≤ …
      · simp; apply le_of_eq; /-> ⊢ 16 * (16 * (… / (1 - dl2))) = … -/ ring
    --> f : ¬nL < nm (cp D - cp C)  ⊢ … ≤ farc ↑(cp D - cp C).1 ↑(cp D - cp C).2
    · simp only [Rv_eq, farc, sum_div, sum_range, le_refl]
  --> e : ¬nm (cp D - cp C) + 1 < m
  --> ⊢ Le ν0 (fun ξ => ∑ a, ∑ b, pr2 (C, a) (D, b) ξ) (Bd (cp D - cp C) + (1e10 / ↑m ^ 3 - Bd (cp D - cp C)))
  have h3 : (m : ℝ) ≤ nm (cp D - cp C) + 1 := by norm_cast; /-> ⊢ m ≤ nm (cp D - cp C) + 1 -/ omega
  have hm : (2700 : ℝ) ≤ m := by exact_mod_cast hm
  refine (Le.sum fun a => .sum (a := fun _ => 36e6 / m ^ 3) fun b => ?_).mono (by simp [← mul_div_assoc]; gcongr; /-> ⊢ 16 * (16 * 36e6) ≤ 1e10 -/ norm_num)
  --> a b : Fin 16  ⊢ Le ν0 (pr2 (C, a) (D, b)) (36e6 / ↑m ^ 3)
  have B : ∀ᵐ ξ ∂ν0, ‖pr2 (C, a) (D, b) ξ‖ ≤ 36e6 / m ^ 3 := (w a b).mono fun ξ h => by
    --> ξ : U m;  h : ‖wv C D (↑a) (↑b) ξ‖ ≤ 208  ⊢ ‖pr2 (C, a) (D, b) ξ‖ ≤ 36e6 / ↑m ^ 3
    have r : m ≤ ‖Rv (C, a) (D, b)‖ := by linarith [r a b]
    have := (norm_integral_le_integral_norm _).trans ((Ex.of (ex_rt _ _).1.norm).le ((ex_gz2 _).mul _) (rt_far (hm.trans r) (h.trans (by norm_num))))
    --> this : ‖∫ (a_1 : ℝ), rt (Rv (C, a) (D, b)) (wv C D (↑a) (↑b) ξ) a_1 ∂μt‖ ≤ 9e6 * (√π / 4 / ‖Rv (C, a) (D, b) / 2‖ ^ 3)
    grw [(ex_rt _ _).2, norm_mul, Real.norm_of_nonneg (by positivity), norm_div, Complex.norm_two, ← r] at this
    --> this : √π / 2 * ‖rem (Rv (C, a) (D, b)) (wv C D (↑a) (↑b) ξ)‖ ≤ 9e6 * (√π / 4 / (↑m / 2) ^ 3)
    exact le_of_mul_le_mul_left (this.trans_eq (by ring)) (by positivity)
  have me : Measurable (wv C D a b) := by unfold wv; simp only [uc_Lin, Complex.mk_eq_add_mul_I]; /-> ⊢ Measurable fun ξ => ↑(∑ o ∈ range 4, ∑ l, M2 o (↑a) 0 ↑l * ξ (C + off o) l) + ↑(∑ o ∈ range 4, ∑ l, M2 o (↑a) 1 ↑l * ξ (C + off o) l) * Complex.I - (↑(∑ o ∈ range 4, ∑ l, M2 o (↑b) 0 ↑l * ξ (D + off o) l) + ↑(∑ o ∈ range 4, ∑ l, M2 o (↑b) 1 ↑l * ξ (D + off o) l) * Complex.I) -/ fun_prop
  exact ⟨.of_bound (Measurable.aestronglyMeasurable (by unfold pr2 rem; fun_prop)) _ B, (le_abs_self _).trans ((norm_integral_le_of_norm_le_const B).trans (by simp))⟩
def px (u : U m) (s : St m) : ℂ := lp (ps s) + c0 + uc u s.1 s.2
def Lt (a b : Z2) : Prop := a.2 < b.2 ∨ a.2 = b.2 ∧ a.1 < b.1
lemma Ok.row {u : U m} (h : Ok u) (s) : |(px u s).im - c0.im - hh * (ps s).2| ≤ 65.97 := by
  refine le_of_eq_of_le (congrArg _ ?_) (h.bd s.1 s.2).2; simp [px, lp, pt]; /-> ⊢ hh * ↑(ps s).2 + c0.im + (uc u s.1 ↑s.2).im - c0.im - hh * ↑(ps s).2 = (uc u s.1 ↑s.2).im -/ ring
lemma Ok.ord {u : U m} (h : Ok u) {s t} (a : (ps s).2 = (ps t).2) (b : (ps s).1 < (ps t).1) : (px u s).re < (px u t).re := by
  induction e : ((ps t).1 - (ps s).1).toNat generalizing s with
  --> e : ((ps t).1 - (ps s).1).toNat = 0
  | zero => omega
  | succ k ih =>
    --> k : ℕ
    --> ih : ∀ {s : St m}, (ps s).2 = (ps t).2 → (ps s).1 < (ps t).1 → ((ps t).1 - (ps s).1).toNat = k → (px u s).re < (px u t).re
    --> e : ((ps t).1 - (ps s).1).toNat = k + 1
    let r : St m := (nc (s.1, s.2, 4), ⟨nxt s.2 4, by unfold nxt; /-> ⊢ (if 4 = 4 then if ↑s.2 % 4 = 3 then ↑s.2 - 3 else ↑s.2 + 1 else 16) < 16 -/ split_ifs <;> omega⟩)
    have p : (ps r).1 = (ps s).1 + 1 ∧ (ps r).2 = (ps s).2 := by
      have := t.1.1.val_lt
      --> this : t.1.1.val < m
      simp only [ps, cp, r, nc, Prod.fst_add, Prod.snd_add, add_zero, ZMod.val_add, ZMod.val_natCast, Nat.add_mod_mod, crs, nxt, show (4 : Fin 5).1 = 4 from rfl, true_and, if_true] at b ⊢
      --> b : 4 * ↑s.1.1.val + ↑(↑s.2 % 4) < 4 * ↑t.1.1.val + ↑(↑t.2 % 4)
      --> ⊢ 4 * ↑((s.1.1.val + if ↑s.2 % 4 = 3 then 1 else 0) % m) + ↑((if ↑s.2 % 4 = 3 then ↑s.2 - 3 else ↑s.2 + 1) % 4) = 4 * ↑s.1.1.val + ↑(↑s.2 % 4) + 1 ∧ 4 * ↑s.1.2.val + ↑((if ↑s.2 % 4 = 3 then ↑s.2 - 3 else ↑s.2 + 1) / 4) = 4 * ↑s.1.2.val + ↑(↑s.2 / 4)
      split_ifs <;> rw [Nat.mod_eq_of_lt (b := m) (by omega)] <;> omega
    have l : (px u s).re < (px u r).re := by
      have : (uc u s.1 s.2).re - (uc u r.1 r.2).re ≤ 76.179 := by simpa [lf_eq, dot, dx, dy, wall] using h (s.1, s.2, 4)
      simp only [px, Complex.add_re, lp, pt, p]; push_cast; /-> ⊢ 76.18 * ↑(ps s).1 + 38.09 * ↑(ps s).2 + c0.re + (uc u s.1 ↑s.2).re < 76.18 * (↑(ps s).1 + 1) + 38.09 * ↑(ps s).2 + c0.re + (uc u r.1 ↑r.2).re -/ linarith
    clear_value r
    by_cases z : (ps r).1 < (ps t).1
    --> z : (ps r).1 < (ps t).1
    · exact l.trans (ih (by omega) z (by omega))
    --> z : ¬(ps r).1 < (ps t).1
    · rwa [← ps_inj (show ps r = ps t by ext <;> omega)]
lemma Ok.lt {u v : U m} (h : Ok u) (k : Ok v) {s t s' t'} (a : px u s = px v s') (b : px u t = px v t')
    (c : (ps s).2 = (ps t).2) (d : (ps s').2 = (ps t').2) (e : (ps s').1 < (ps t').1) : (ps s).1 < (ps t).1 := by
  have := k.ord d e
  --> this : (px v s').re < (px v t').re
  rw [← a, ← b] at this
  --> this : (px u s).re < (px u t).re
  rcases lt_trichotomy (ps s).1 (ps t).1 with z | z | z
  --> z : (ps s).1 < (ps t).1
  · exact z
  --> z : (ps s).1 = (ps t).1
  · simp [ps_inj (Prod.ext z c)] at this
  --> z : (ps t).1 < (ps s).1
  · exact (this.not_gt (h.ord c.symm z)).elim
lemma rigid {N} (e : Fin N ≃ St m) (σ : Equiv.Perm (Fin N)) {u v : U m} (h : Ok u) (k : Ok v) (a : ∀ i, px u (e (σ i)) = px v (e i))
    (b : ∀ i, (e (σ i)).2.1 / 4 % 2 = 0 ↔ (e i).2.1 / 4 % 2 = 0) : σ = 1 := by
  have r (i) : (ps (e (σ i))).2 = (ps (e i)).2 := by
    have p := abs_le.1 (h.row (e (σ i))); have q := abs_le.1 (k.row (e i))
    --> p : -65.97 ≤ (px u (e (σ i))).im - c0.im - hh * ↑(ps (e (σ i))).2 ∧ (px u (e (σ i))).im - c0.im - hh * ↑(ps (e (σ i))).2 ≤ 65.97
    --> q : -65.97 ≤ (px v (e i)).im - c0.im - hh * ↑(ps (e i)).2 ∧ (px v (e i)).im - c0.im - hh * ↑(ps (e i)).2 ≤ 65.97
    rw [a] at p
    --> p : -65.97 ≤ (px v (e i)).im - c0.im - hh * ↑(ps (e (σ i))).2 ∧ (px v (e i)).im - c0.im - hh * ↑(ps (e (σ i))).2 ≤ 65.97
    have : ((ps (e (σ i))).2 : ℝ) < (ps (e i)).2 + 2 ∧ ((ps (e i)).2 : ℝ) < (ps (e (σ i))).2 + 2 := by
      constructor <;> refine lt_of_mul_lt_mul_left ?_ hh_pos.le <;> linarith [hh_gt]
    have : (ps (e (σ i))).2 < (ps (e i)).2 + 2 ∧ (ps (e i)).2 < (ps (e (σ i))).2 + 2 := by exact_mod_cast this
    have b := b i; simp only [ps] at this ⊢; /-> this : 4 * (cp (e (σ i)).1).2 + ↑(↑(e (σ i)).2 / 4) < 4 * (cp (e i).1).2 + ↑(↑(e i).2 / 4) + 2 ∧ 4 * (cp (e i).1).2 + ↑(↑(e i).2 / 4) < 4 * (cp (e (σ i)).1).2 + ↑(↑(e (σ i)).2 / 4) + 2;  b : ↑(e (σ i)).2 / 4 % 2 = 0 ↔ ↑(e i).2 / 4 % 2 = 0  ⊢ 4 * (cp (e (σ i)).1).2 + ↑(↑(e (σ i)).2 / 4) = 4 * (cp (e i).1).2 + ↑(↑(e i).2 / 4) -/ omega
  have l (i) : (ps (e (σ i))).1 ≤ (ps (e i)).1 := by
    by_contra! z
    --> z : (ps (e i)).1 < (ps (e (σ i))).1  ⊢ False
    obtain ⟨j, p, q⟩ := exists_max_image {i | (ps (e i)).1 < (ps (e (σ i))).1} (fun i => (ps (e i)).1) ⟨i, by simpa⟩
    --> j : Fin N;  p : j ∈ {i | (ps (e i)).1 < (ps (e (σ i))).1}
    --> q : ∀ x' ∈ {i | (ps (e i)).1 < (ps (e (σ i))).1}, (ps (e x')).1 ≤ (ps (e j)).1
    simp only [mem_filter, mem_univ, true_and] at p q
    --> p : (ps (e j)).1 < (ps (e (σ j))).1
    --> q : ∀ (x' : Fin N), (ps (e x')).1 < (ps (e (σ x'))).1 → (ps (e x')).1 ≤ (ps (e j)).1
    exact (q (σ j) (h.lt k (a j) (a (σ j)) (r _).symm (r _).symm p)).not_gt p
  exact Equiv.ext fun i => e.injective (ps_inj (Prod.ext ((sum_eq_sum_iff_of_le fun i _ => l i).1 (Equiv.sum_comp σ fun i => (ps (e i)).1) i (mem_univ _)) (r i)))
lemma exists_e : ∃ e : Fin ((4 * m) ^ 2) ≃ St m, ∀ i, (e i).2.1 / 4 % 2 = 0 ↔ i.1 < (4 * m) ^ 2 / 2 := by
  have c : Fintype.card {i : Fin ((4 * m) ^ 2) // i.1 < (4 * m) ^ 2 / 2} = Fintype.card {s : St m // s.2.1 / 4 % 2 = 0} := by
    rw [Fintype.card_fin_lt_of_le (Nat.div_le_self ..), Fintype.card_subtype, card_filter, Fintype.sum_prod_type]
    --> ⊢ (4 * m) ^ 2 / 2 = ∑ x, ∑ y, if ↑(x, y).2 / 4 % 2 = 0 then 1 else 0
    simp only [show (∑ a : Fin 16, if a.1 / 4 % 2 = 0 then 1 else 0) = 8 by decide]
    --> ⊢ (4 * m) ^ 2 / 2 = ∑ x, 8
    simp [mul_pow, ← sq]; /-> ⊢ 16 * m ^ 2 / 2 = m ^ 2 * 8 -/ omega
  have d := Fintype.card_subtype_compl fun i : Fin ((4 * m) ^ 2) => i.1 < (4 * m) ^ 2 / 2
  --> d : Fintype.card { x // ¬↑x < (4 * m) ^ 2 / 2 } = Fintype.card (Fin ((4 * m) ^ 2)) - Fintype.card { x // ↑x < (4 * m) ^ 2 / 2 }
  rw [c, (Fintype.card_fin _).trans card_St, ← Fintype.card_subtype_compl] at d
  --> d : Fintype.card { x // ¬↑x < (4 * m) ^ 2 / 2 } = Fintype.card { x // ¬↑x.2 / 4 % 2 = 0 }
  refine ⟨(Equiv.sumCompl _).symm.trans (((Fintype.equivOfCardEq c).sumCongr (Fintype.equivOfCardEq d)).trans (Equiv.sumCompl _)), fun i => ?_⟩
  --> i : Fin ((4 * m) ^ 2)
  --> ⊢ ↑(((Equiv.sumCompl fun a => ↑a < (4 * m) ^ 2 / 2).symm.trans (((Fintype.equivOfCardEq c).sumCongr (Fintype.equivOfCardEq d)).trans (Equiv.sumCompl fun s => ↑s.2 / 4 % 2 = 0))) i).2 / 4 % 2 = 0 ↔ ↑i < (4 * m) ^ 2 / 2
  obtain ⟨j, rfl⟩ := (Equiv.sumCompl fun i : Fin ((4 * m) ^ 2) => i.1 < (4 * m) ^ 2 / 2).surjective i
  --> j : { a // ↑a < (4 * m) ^ 2 / 2 } ⊕ { a // ¬↑a < (4 * m) ^ 2 / 2 }
  --> ⊢ ↑(… ((Equiv.sumCompl fun i => ↑i < (4 * m) ^ 2 / 2) j)).2 / 4 % 2 = 0 ↔ ↑((Equiv.sumCompl fun i => ↑i < (4 * m) ^ 2 / 2) j) < (4 * m) ^ 2 / 2
  rw [Equiv.trans_apply, Equiv.symm_apply_apply]
  --> ⊢ ↑(… j).2 / 4 % 2 = 0 ↔ …
  rcases j with j | j
  --> j : { a // ↑a < (4 * m) ^ 2 / 2 }
  --> ⊢ ↑(… (Sum.inl j)).2 / 4 % 2 = 0 ↔ ↑(… (Sum.inl j)) < (4 * m) ^ 2 / 2
  exacts [iff_of_true (Fintype.equivOfCardEq c j).2 j.2, iff_of_false (Fintype.equivOfCardEq d j).2 j.2]
lemma transfer {N} (e : Fin N ≃ St m) (n u : ℕ) (he : ∀ i, (e i).2.1 / 4 % 2 = 0 ↔ i.1 < u) (b : ℝ) (H : ∀ ψ, IsState N u ψ → b ≤ energy (coulomb n) ψ) (hm : 2 * nJ ≤ m) :
    ∃ v, Ex ν0 (fun ξ : U m => Ek vc n (px (Lin ξ))) v ∧ b ≤ m ^ 2 * kin / 2 + v := by
  obtain ⟨A, hA⟩ : ∃ A : U m ≃L[ℝ] Cf N, ∀ u i, A u i = uc u (e i).1 (e i).2 := ⟨LinearEquiv.toContinuousLinearEquiv
    { toFun u i := uc u (e i).1 (e i).2
      invFun x C p := if p.1 % 2 = 0 then (x (e.symm (C, ⟨p / 2, by omega⟩))).re else (x (e.symm (C, ⟨p / 2, by omega⟩))).im
      map_add' _ _ := funext fun _ => uc_add ..
      map_smul' _ _ := funext fun _ => uc_smul ..
      left_inv u := by
        --> he : ∀ (i : Fin N), ↑(e i).2 / 4 % 2 = 0 ↔ ↑i < u✝
        --> H : ∀ (ψ : (Fin N → Space) → ℝ), IsState N u✝ ψ → b ≤ energy (coulomb n) ψ;  u : U m
        --> ⊢ (fun x C p => if ↑p % 2 = 0 then (x (e.symm (C, ⟨↑p / 2, ⋯⟩))).re else (x (e.symm (C, ⟨↑p / 2, ⋯⟩))).im) ((fun u i => uc u (e i).1 ↑(e i).2) u) = u
        ext C p; simp only [Equiv.apply_symm_apply, uc, show p.1 / 2 < 16 by omega, dif_pos]
        --> C : Tor m;  p : Fin 32
        --> ⊢ (if ↑p % 2 = 0 then u C ⟨2 * (↑p / 2), ⋯⟩ else u C ⟨2 * (↑p / 2) + 1, ⋯⟩) = u C p
        split_ifs <;> congr <;> omega
      right_inv x := by ext i; simp [uc, Nat.mul_add_div] }, fun _ _ => rfl⟩
  let B := LQ.trans A
  let x0 : Cf N := fun i => lp (ps (e i)) + c0
  let G : Cf N ≃ₜ U m := (Homeomorph.subRight x0).trans B.symm.toHomeomorph
  have G1 (x i) : px (Lin (G x)) (e i) = x i := by
    rw [px, ← hA]; change x0 i + B (B.symm (x - x0)) i = _; /-> ⊢ x0 i + B (B.symm (x - x0)) i = x i -/ simp
  obtain ⟨c, c0, hc⟩ : ∃ c : NNReal, 0 < c ∧ Measure.map G volume = c • volume := by
    refine ⟨_, Measure.addHaarScalarFactor_pos_of_isAddHaarMeasure (.map B.symm volume) volume, Eq.trans ?_ (Measure.isAddLeftInvariant_eq_smul _ _)⟩
    --> ⊢ Measure.map (⇑G) volume = Measure.map (⇑B.symm) volume
    conv_rhs => rw [← map_sub_right_eq_self volume x0, Measure.map_map B.symm.continuous.measurable (by fun_prop)]
    --> ⊢ Measure.map (⇑G) volume = Measure.map (⇑B.symm ∘ fun x => x - x0) volume
    rfl
  have I (f : U m → ℝ) {g : Cf N → ℝ} (e : ∀ x, g x = f (G x)) : (∫ x, g x = c * ∫ ξ, f ξ) ∧ (Integrable g → Integrable f) := by
    rw [funext e, ← G.measurableEmbedding.integral_map, hc, integral_smul_nnreal_measure]
    --> ⊢ c • ∫ (x : U m), f x ∂volume = ↑c * ∫ (ξ : U m), f ξ ∧ (Integrable (fun x => f (G x)) volume → Integrable f volume)
    refine ⟨rfl, fun h => ?_⟩
    --> h : Integrable (fun x => f (G x)) volume  ⊢ Integrable f volume
    have := G.measurableEmbedding.integrable_map_iff.2 h
    --> this : Integrable f (Measure.map (⇑G) volume)
    rw [hc] at this; /-> this : Integrable f (c • volume) -/ exact (integrable_smul_measure (c := c) (by simpa using c0.ne') (by simp)).1 this
  have s0 : Sm (Ψ (m := m)) := χ_sm.mul Φ_sm
  have sm : Sm (Ψ ∘ G) := s0.comp (B.symm.contDiff.comp (contDiff_id.sub (contDiff_const (c := x0))))
  have cs : HasCompactSupport (Ψ ∘ G) := (χ_cs.mul_right (f' := Φ)).comp_homeomorph G
  have n1 : ∫ x, (Ψ ∘ G) x ^ 2 = c * Zt m := (I _ fun x => Ψ_sq (G x)).1
  have z := Zt_pos (m := m)
  --> z : 0 < Zt m
  have ok : tsupport (Ψ ∘ G) ⊆ {x | Ok (Lin (G x))} := closure_minimal (fun x h => χ_ok (left_ne_zero_of_mul h)) (ok_compact.isClosed.preimage (Lin_cont.comp G.continuous))
  have F := fermi n u _ sm cs (by rw [n1]; positivity) b (fun σ h x p q => rigid e σ (ok p) (ok q) (fun i => by rw [G1, G1]; rfl) (by simpa only [he])) H
  --> F : b * ∫ (x : Cf N), (Ψ ∘ ⇑G) x ^ 2 ≤ En (↑n) (Ψ ∘ ⇑G)
  obtain ⟨v1, v2⟩ := I (fun ξ => Ek vc n (px (Lin ξ)) * Ψ ξ ^ 2) (g := fun x => Ek vc n x * (Ψ ∘ G) x ^ 2) fun x => by
    --> x : Cf N  ⊢ Ek vc (↑n) x * (Ψ ∘ ⇑G) x ^ 2 = Ek vc (↑n) (px (Lin (G x))) * Ψ (G x) ^ 2
    simp only [Ek, ← e.sum_comp, G1, Function.comp]
  --> v1 : ∫ (x : Cf N), Ek vc (↑n) x * (Ψ ∘ ⇑G) x ^ 2 = ↑c * ∫ (ξ : U m), Ek vc (↑n) (px (Lin ξ)) * Ψ ξ ^ 2
  --> v2 : Integrable (fun x => Ek vc (↑n) x * (Ψ ∘ ⇑G) x ^ 2) volume → Integrable (fun ξ => Ek vc (↑n) (px (Lin ξ)) * Ψ ξ ^ 2) volume
  refine ⟨_, ex_ν.2 (((Ex.of (v2 (Ek_intg n (sm.continuous.pow 2) (sq_cs cs)))).div (Zt m)).congr (fun ξ => by rw [Ψ_sq]; ring) rfl), ?_⟩
  --> ⊢ b ≤ ↑m ^ 2 * kin / 2 + (∫ (x : U m), Ek vc (↑n) (px (Lin x)) * Ψ x ^ 2) / Zt m
  have d (v) : Ex volume (fun x => Dv (A v) (Ψ ∘ G) x ^ 2) (c * ∫ ξ, Dv (LQ.symm v) Ψ ξ ^ 2) := by
    refine ⟨((Dv_sm _ sm).pow 2).continuous.integrable_of_hasCompactSupport (sq_cs (cs.fderiv_apply ℝ _)), (I _ fun x => ?_).1⟩
    --> x : Cf N  ⊢ Dv (A v) (Ψ ∘ ⇑G) x ^ 2 = Dv (LQ.symm v) Ψ (G x) ^ 2
    have : HasFDerivAt G _ x := B.symm.hasFDerivAt.comp x ((hasFDerivAt_id x).sub_const x0)
    --> this : HasFDerivAt (⇑G) (↑B.symm ∘SL ContinuousLinearMap.id ℝ (Cf N)) x
    rw [Dv, ((s0.differentiable (by simp) _).hasFDerivAt.comp x this).fderiv]; /-> ⊢ (fderiv ℝ Ψ (G x) ∘SL ↑B.symm ∘SL ContinuousLinearMap.id ℝ (Cf N)) (A v) ^ 2 = Dv (LQ.symm v) Ψ (G x) ^ 2 -/ simp [B, Dv]
  have b (i : Fin N) (k : Fin 2) : A (bs (e i).1 (finProdFinEquiv ((e i).2, k))) = Pi.single i (![1, Complex.I] k) := by
    ext j; simp only [hA, uc, Fin.is_lt, dif_pos, bs_eq, Pi.single_apply, ← e.injective.eq_iff (a := j), Prod.ext_iff (x := e j)]
    --> j : Fin N
    --> ⊢ { re := if (e j).1 = (e i).1 then if ⟨2 * ↑(e j).2, ⋯⟩ = finProdFinEquiv ((e i).2, k) then 1 else 0 else 0, im := if (e j).1 = (e i).1 then if ⟨2 * ↑(e j).2 + 1, ⋯⟩ = finProdFinEquiv ((e i).2, k) then 1 else 0 else 0 } = if (e j).1 = (e i).1 ∧ (e j).2 = (e i).2 then ![1, Complex.I] k else 0
    simp only [Fin.ext_iff, show (finProdFinEquiv ((e i).2, k) : Fin 32).1 = k + 2 * (e i).2.1 from rfl]
    --> ⊢ { re := if (e j).1 = (e i).1 then if 2 * ↑(e j).2 = ↑k + 2 * ↑(e i).2 then 1 else 0 else 0, im := if (e j).1 = (e i).1 then if 2 * ↑(e j).2 + 1 = ↑k + 2 * ↑(e i).2 then 1 else 0 else 0 } = if (e j).1 = (e i).1 ∧ ↑(e j).2 = ↑(e i).2 then ![1, Complex.I] k else 0
    by_cases h : (e j).1 = (e i).1 <;> simp only [h, true_and, false_and, if_true, if_false]; swap; /-> h : ¬(e j).1 = (e i).1  ⊢ { re := 0, im := 0 } = 0 -/ rfl
    --> h : (e j).1 = (e i).1  ⊢ { re := …, im := … } = if ↑(e j).2 = ↑(e i).2 then ![1, Complex.I] k else 0
    fin_cases k <;> dsimp only <;> split_ifs <;> first | omega | rfl
  --> ⊢ b✝ ≤ ↑m ^ 2 * kin / 2 + (∫ (x : U m), Ek vc (↑n) (px (Lin x)) * Ψ x ^ 2) / Zt m
  have k : ∫ x, ∑ i, ‖dd (Ψ ∘ G) i x‖ ^ 2 = c * ∑ C : Tor m, ∑ p, ∫ ξ, Dv (LQ.symm (bs C p)) Ψ ξ ^ 2 := by
    refine ((Ex.sum univ fun i _ => .sum univ fun (k : Fin 2) _ => d (bs (e i).1 (finProdFinEquiv ((e i).2, k)))).congr (fun x => ?_) ?_).2
    --> x : Cf N
    --> ⊢ ∑ i, ∑ i_1, Dv (A (bs (e i).1 (finProdFinEquiv ((e i).2, i_1)))) (Ψ ∘ ⇑G) x ^ 2 = ∑ i, ‖dd (Ψ ∘ ⇑G) i x‖ ^ 2
    · simp only [b, norm_dd, Fin.sum_univ_two]; /-> ⊢ ∑ x_1, (Dv (Pi.single x_1 (![1, Complex.I] 0)) (Ψ ∘ ⇑G) x ^ 2 + Dv (Pi.single x_1 (![1, Complex.I] 1)) (Ψ ∘ ⇑G) x ^ 2) = ∑ x_1, ((fderiv ℝ (Ψ ∘ ⇑G) x) (Pi.single x_1 1) ^ 2 + (fderiv ℝ (Ψ ∘ ⇑G) x) (Pi.single x_1 Complex.I) ^ 2) -/ rfl
    --> ⊢ ∑ i, ∑ i_1, ↑c * ∫ (ξ : U m), Dv (LQ.symm (bs (e i).1 (finProdFinEquiv ((e i).2, i_1)))) Ψ ξ ^ 2 = …
    · rw [← e.symm.sum_comp, Fintype.sum_prod_type]; simp only [e.apply_symm_apply, mul_sum]
      --> ⊢ ∑ x, ∑ x_1, ∑ x_2, ↑c * ∫ (ξ : U m), Dv (LQ.symm (bs x (finProdFinEquiv (x_1, x_2)))) Ψ ξ ^ 2 = ∑ x, ∑ i, ↑c * ∫ (ξ : U m), Dv (LQ.symm (bs x i)) Ψ ξ ^ 2
      refine sum_congr rfl fun C _ => ?_
      --> C : Tor m;  x✝ : C ∈ univ
      --> ⊢ ∑ x, ∑ x_1, ↑c * ∫ (ξ : U m), Dv (LQ.symm (bs C (finProdFinEquiv (x, x_1)))) Ψ ξ ^ 2 = ∑ i, ↑c * ∫ (ξ : U m), Dv (LQ.symm (bs C i)) Ψ ξ ^ 2
      rw [← (finProdFinEquiv (m := 16) (n := 2)).sum_comp, Fintype.sum_prod_type]
  rw [En, n1, v1, k] at F; grw [kin_le hm] at F
  --> F : b✝ * (↑c * Zt m) ≤ 1 / 2 * (↑c * (↑m ^ 2 * kin * Zt m)) + ↑c * ∫ (ξ : U m), Ek vc (↑n) (px (Lin ξ)) * Ψ ξ ^ 2
  exact le_of_mul_le_mul_right (F.trans_eq (by field_simp)) (by positivity)
omit [NeZero m] [Fact (4 ≤ m)]
theorem upper : ¬Claim high := fun H => by
  --> ⊢ False
  obtain ⟨ε, hε, he⟩ := exists_pos_mul_lt (sub_pos.2 uf13) 3
  --> ε : ℝ;  hε : 0 < ε;  he : 3 * ε < high - (madel + kin / 32 + pairs / 32)
  obtain ⟨m, ⟨h1, h2⟩, ⟨B, b1, b2⟩, h3, h4⟩ := (((tendsto_id.const_mul_atTop' (show 0 < 4 by simp)).eventually (Eventually.and H (coul_up hε))).and ((folner Bd_sum.1.abs hε).and
    ((eventually_ge_atTop (2700 + 2 * nJ + nL)).and ((tendsto_const_div_atTop_nhds_zero_nat (1e10 : ℝ)).eventually_le_const hε)))).exists
  --> m : ℕ
  --> h1 : ∀ (ψ : (Fin ((4 * id m) ^ 2) → Space) → ℝ), IsState ((4 * id m) ^ 2) ((4 * id m) ^ 2 / 2) ψ → ↑(4 * id m) ^ 2 * high ≤ energy (coulomb (4 * id m)) ψ
  --> h2 : ∀ (ι : Type) [inst : Fintype ι] (p : ι → Z2), (∀ (f : Z2 → ℝ), ∑ i ∈ SQ (4 * id m), f i = ∑ i, f (p i)) → ∀ (u : ι → ℂ), (∀ (i : ι), ‖u i‖ ≤ 104) → (Ek vc ↑(4 * id m) fun i => lp (p i) + c0 + u i) ≤ ↑(4 * id m) ^ 2 * (madel + 2 * ε) + 1 / 2 * ∑ i, ∑ j, rem (lp (p i - p j)) (u i - u j)
  --> B : Z2 → ℝ;  b1 : ∑ i ∈ SQ m, B i ≤ ↑m ^ 2 * ε
  --> b2 : ∀ (i : Z2) (F : Z2 → ℝ) (e : ℝ), HasSum F e → (∀ (d : Z2), |F d| ≤ |Bd d|) → |∑ j ∈ SQ m, F (i - j) - e| ≤ B i
  --> h3 : 2700 + 2 * nJ + nL ≤ m;  h4 : 1e10 / ↑m ≤ ε
  dsimp only [id] at h1 h2
  --> h1 : ∀ (ψ : (Fin ((4 * m) ^ 2) → Space) → ℝ), IsState ((4 * m) ^ 2) ((4 * m) ^ 2 / 2) ψ → ↑(4 * m) ^ 2 * high ≤ energy (coulomb (4 * m)) ψ
  --> h2 : ∀ (ι : Type) [inst : Fintype ι] (p : ι → Z2), (∀ (f : Z2 → ℝ), ∑ i ∈ SQ (4 * m), f i = ∑ i, f (p i)) → ∀ (u : ι → ℂ), (∀ (i : ι), ‖u i‖ ≤ 104) → (Ek vc ↑(4 * m) fun i => lp (p i) + c0 + u i) ≤ ↑(4 * m) ^ 2 * (madel + 2 * ε) + …
  have m0 : 0 < m := by omega
  have : NeZero m := ⟨by omega⟩
  have : Fact (4 ≤ m) := ⟨by omega⟩
  obtain ⟨e, p⟩ := exists_e (m := m)
  --> e : Fin ((4 * m) ^ 2) ≃ St m
  --> p : ∀ (i : Fin ((4 * m) ^ 2)), ↑(e i).2 / 4 % 2 = 0 ↔ ↑i < (4 * m) ^ 2 / 2
  obtain ⟨v, E, l⟩ := transfer e _ _ p _ h1 (by omega)
  --> v : ℝ;  E : Ex ν0 (fun ξ => Ek vc (↑(4 * m)) (px (Lin ξ))) v
  --> l : ↑(4 * m) ^ 2 * high ≤ ↑m ^ 2 * kin / 2 + v
  have P := (Le.sum fun D => .sum fun C => (pair_le (m := m) (by omega) C D).mono (b := Bd (cp D - cp C) + 1e10 / m ^ 3) (by
    --> D C : Tor m
    --> ⊢ (Bd (cp D - cp C) + if nm (cp D - cp C) + 1 < m then 0 else 1e10 / ↑m ^ 3 - Bd (cp D - cp C)) ≤ Bd (cp D - cp C) + 1e10 / ↑m ^ 3
    gcongr; split_ifs; /-> h✝ : nm (cp D - cp C) + 1 < m  ⊢ 0 ≤ 1e10 / ↑m ^ 3 -/ positivity
    --> h✝ : ¬nm (cp D - cp C) + 1 < m  ⊢ 1e10 / ↑m ^ 3 - Bd (cp D - cp C) ≤ 1e10 / ↑m ^ 3
    have := dl2_pos; have := uf12.2.1
    --> this✝ : 0 < 1 - dl2;  this : 0 ≤ KT
    apply sub_le_self; rw [Bd, if_pos (by omega)]; positivity)).mul (c := 1 / 2) (by simp)
  --> P : Le ν0 (fun x => 1 / 2 * ∑ i, ∑ i_1, ∑ a, ∑ b, pr2 (i_1, a) (i, b) x) (1 / 2 * ∑ i, ∑ i_1, (Bd (cp i - cp i_1) + 1e10 / ↑m ^ 3))
  have a := E.le_ae ((Ex.const ((4 * m : ℕ) ^ 2 * (madel + 2 * ε))).add (.of P.1)) (ae_ok.mono fun ξ h =>
    (h2 (St m) ps (sum_SQ ps_inj (fun s => by have := cp_bd s.1; simp only [mem_SQ, ps]; omega) card_St) (fun s => uc (Lin ξ) s.1 s.2) fun s => h.norm _ _).trans_eq (by
      --> ξ : U m;  h : Ok (Lin ξ)
      --> ⊢ ↑(4 * m) ^ 2 * (madel + 2 * ε) + 1 / 2 * ∑ i, ∑ j, rem (lp (ps i - ps j)) (uc (Lin ξ) i.1 ↑i.2 - uc (Lin ξ) j.1 ↑j.2) = ↑(4 * m) ^ 2 * (madel + 2 * ε) + 1 / 2 * ∑ i, ∑ i_1, ∑ a, ∑ b, pr2 (i_1, a) (i, b) ξ
      congr 2; rw [sum_comm (s := (univ : Finset (Tor m))) (t := (univ : Finset (Tor m)))]; simp only [Fintype.sum_prod_type (α₁ := Tor m)]
      --> ⊢ ∑ x, ∑ x_1, ∑ x_2, ∑ x_3, rem (lp (ps (x, x_1) - ps (x_2, x_3))) (uc (Lin ξ) x ↑x_1 - uc (Lin ξ) x_2 ↑x_3) = ∑ y, ∑ x, ∑ a, ∑ b, pr2 (y, a) (x, b) ξ
      exact sum_congr rfl fun C _ => sum_comm))
  --> a : v ≤ ↑(4 * m) ^ 2 * (madel + 2 * ε) + ∫ (x : U m), 1 / 2 * ∑ i, ∑ i_1, ∑ a, ∑ b, pr2 (i_1, a) (i, b) x ∂ν0
  grw [P.2] at a
  --> a : v ≤ ↑(4 * m) ^ 2 * (madel + 2 * ε) + 1 / 2 * ∑ i, ∑ i_1, (Bd (cp i - cp i_1) + 1e10 / ↑m ^ 3)
  have s := sum_SQ (cp_inj (m := m)) (fun C => mem_SQ.2 (cp_bd C)) (by simp [sq])
  --> s : ∀ (f : Z2 → ℝ), ∑ i ∈ SQ m, f i = ∑ i, f (cp i)
  have b := (sum_le_sum fun i _ => (le_abs_self _).trans (b2 i _ _ Bd_sum.1.hasSum fun _ => le_rfl)).trans b1
  --> b : ∑ i ∈ SQ m, (∑ j ∈ SQ m, Bd (i - j) - ∑' (b : Z2), Bd b) ≤ ↑m ^ 2 * ε
  simp only [s, sum_add_distrib, sum_sub_distrib, sum_const, card_univ, Fintype.card_prod, ZMod.card, nsmul_eq_mul, card_SQ] at a b
  --> a : v ≤ ↑(4 * m) ^ 2 * (madel + 2 * ε) + 1 / 2 * (∑ x, ∑ x_1, Bd (cp x - cp x_1) + ↑(m * m) * (↑(m * m) * (1e10 / ↑m ^ 3)))
  --> b : ∑ x, ∑ i, Bd (cp x - cp i) - ↑(m * m) * ∑' (b : Z2), Bd b ≤ ↑m ^ 2 * ε
  push_cast at a b l
  --> a : v ≤ (4 * ↑m) ^ 2 * (madel + 2 * ε) + 1 / 2 * (∑ x, ∑ x_1, Bd (cp x - cp x_1) + ↑m * ↑m * (↑m * ↑m * (1e10 / ↑m ^ 3)))
  --> b : ∑ x, ∑ i, Bd (cp x - cp i) - ↑m * ↑m * ∑' (b : Z2), Bd b ≤ ↑m ^ 2 * ε
  --> l : (4 * ↑m) ^ 2 * high ≤ ↑m ^ 2 * kin / 2 + v
  rw [show (m * m * (1e10 / m ^ 3) : ℝ) = 1e10 / m by field_simp] at a
  --> a : v ≤ (4 * ↑m) ^ 2 * (madel + 2 * ε) + 1 / 2 * (∑ x, ∑ x_1, Bd (cp x - cp x_1) + ↑m * ↑m * (1e10 / ↑m))
  grw [h4] at a; grw [Bd_sum.2] at b
  --> a : v ≤ (4 * ↑m) ^ 2 * (madel + 2 * ε) + 1 / 2 * (∑ x, ∑ x_1, Bd (cp x - cp x_1) + ↑m * ↑m * ε)
  --> b : ∑ x, ∑ i, Bd (cp x - cp i) - ↑m * ↑m * pairs ≤ ↑m ^ 2 * ε
  have q : (0 : ℝ) < m ^ 2 := by positivity
  linarith [mul_lt_mul_of_pos_left he q, mul_pos q hε]
end W
end

theorem claim_mono {a b : ℝ} (h : a ≤ b) (H : Claim b) : Claim a :=
  Filter.Eventually.mono H fun _ k ψ s => (mul_le_mul_of_nonneg_left h (sq_nonneg _)).trans (k ψ s)
theorem main : Facts → Claim (-0.02482012) ∧ ¬Claim (-0.02431705) := fun h =>
  haveI : W.HNL := ⟨⟨h.1, h.2.1, h.2.2.1, h.2.2.2.1, h.2.2.2.2.1, h.2.2.2.2.2.1, h.2.2.2.2.2.2.1, h.2.2.2.2.2.2.2.1, h.2.2.2.2.2.2.2.2.1, h.2.2.2.2.2.2.2.2.2.1, h.2.2.2.2.2.2.2.2.2.2.1, h.2.2.2.2.2.2.2.2.2.2.2.1, h.2.2.2.2.2.2.2.2.2.2.2.2.1, h.2.2.2.2.2.2.2.2.2.2.2.2.2.1, h.2.2.2.2.2.2.2.2.2.2.2.2.2.2.1, h.2.2.2.2.2.2.2.2.2.2.2.2.2.2.2.1, h.2.2.2.2.2.2.2.2.2.2.2.2.2.2.2.2.1, h.2.2.2.2.2.2.2.2.2.2.2.2.2.2.2.2.2.1, trivial⟩⟩
  haveI : W.HNU := ⟨⟨h.2.2.2.2.2.2.2.2.2.2.2.2.2.2.2.2.2.2.1, h.2.2.2.2.2.2.2.2.2.2.2.2.2.2.2.2.2.2.2.1, h.2.2.2.2.2.2.2.2.2.2.2.2.2.2.2.2.2.2.2.2.1, h.2.2.2.2.2.2.2.2.2.2.2.2.2.2.2.2.2.2.2.2.2.1, h.2.2.2.2.2.2.2.2.2.2.2.2.2.2.2.2.2.2.2.2.2.2.1, h.2.2.2.2.2.2.2.2.2.2.2.2.2.2.2.2.2.2.2.2.2.2.2.1, h.2.2.2.2.2.2.2.2.2.2.2.2.2.2.2.2.2.2.2.2.2.2.2.2.1, h.2.2.2.2.2.2.2.2.2.2.2.2.2.2.2.2.2.2.2.2.2.2.2.2.2.1, h.2.2.2.2.2.2.2.2.2.2.2.2.2.2.2.2.2.2.2.2.2.2.2.2.2.2.1, h.2.2.2.2.2.2.2.2.2.2.2.2.2.2.2.2.2.2.2.2.2.2.2.2.2.2.2.1, h.2.2.2.2.2.2.2.2.2.2.2.2.2.2.2.2.2.2.2.2.2.2.2.2.2.2.2.2.1, h.2.2.2.2.2.2.2.2.2.2.2.2.2.2.2.2.2.2.2.2.2.2.2.2.2.2.2.2.2.1, h.2.2.2.2.2.2.2.2.2.2.2.2.2.2.2.2.2.2.2.2.2.2.2.2.2.2.2.2.2.2.1, h.2.2.2.2.2.2.2.2.2.2.2.2.2.2.2.2.2.2.2.2.2.2.2.2.2.2.2.2.2.2.2.1, trivial⟩⟩
  have k := h.2.2.2.2.2.2.2.2.2.2.2.2.2.2.2.2.2.2.2.2.2.2.2.2.2.2.2.2.2.2.2.2.1
  ⟨claim_mono k.1 W.lower, fun H => W.upper (claim_mono k.2 H)⟩
```
